# The mean number of close neighbours per atom of a solid monolayer of helium-4 in its ground state: bounds proved in Lean

## Problem

I want rigorous lower and upper bounds on the mean number of close neighbours per atom of a solid monolayer of helium-4 in its ground state. A close neighbour is another atom that is less than 3.4 Å away, so this is an integral of the pair distribution function. The atoms are bosons, with ħ²/2m = 6.0596 K Å². They move in a plane, and interact by the HFD-B pair potential of Aziz, McCourt and Wong (1987). There are 2n² of them in a rectangle that is 3.6n Å wide and √3 times as long, in the limit of large n. You may not assume that they form a lattice.

## Result

The exact value is between 1.5511 and 3.9009. The bounds differ by 60% of the upper one.

## The claim in Lean 4

```lean
import Mathlib

open MeasureTheory

abbrev Space := EuclideanSpace ℝ (Fin 2)

/-- The energy in kelvin of two atoms that are `r` ångström apart. -/
noncomputable def pair (r : ℝ) : ℝ :=
  let x := r / 2.963
  let damping := if x < 1.4826 then Real.exp (-(1.4826 / x - 1) ^ 2) else 1
  10.948 * (184431.01 * Real.exp (-10.43329537 * x - 2.27965105 * x ^ 2) -
    damping * (1.36745214 / x ^ 6 + 0.42123807 / x ^ 8 + 0.17473318 / x ^ 10))

/-- The potential energy of particles at `x`. -/
noncomputable def potential {N : ℕ} (x : Fin N → Space) : ℝ :=
  ∑ i, ∑ j ∈ Finset.Iio i, pair ‖x i - x j‖

/-- The arrangements of `N` particles in a rectangle of `L` by `√3 * L`. -/
def box (N : ℕ) (L : ℝ) : Set (Fin N → Space) :=
  {x | ∀ i, x i 0 ∈ Set.Icc 0 L ∧ x i 1 ∈ Set.Icc 0 (√3 * L)}

/-- `ψ` is a normalised state of `N` bosons in the box. -/
def IsState (N : ℕ) (L : ℝ) (ψ : (Fin N → Space) → ℝ) : Prop :=
  ContDiff ℝ (⊤ : ℕ∞) ψ ∧ Function.support ψ ⊆ box N L ∧
    (∀ i j : Fin N, ∀ x, ψ (x ∘ Equiv.swap i j) = ψ x) ∧
    (∫ x, ψ x ^ 2) = 1

noncomputable def kinetic {N : ℕ} (ψ : (Fin N → Space) → ℝ) : ℝ :=
  6.0596 * ∫ x, ∑ i, ∑ k, fderiv ℝ ψ x (Pi.single i (EuclideanSpace.single k 1)) ^ 2

/-- The mean energy of `ψ`, if particles at `x` have the potential energy `V x`. -/
noncomputable def energy {N : ℕ} (V ψ : (Fin N → Space) → ℝ) : ℝ :=
  kinetic ψ + ∫ x, V x * ψ x ^ 2

/-- The number of close neighbours, summed over the particles. -/
noncomputable def neighbours {N : ℕ} (x : Fin N → Space) : ℝ :=
  ∑ i, ∑ j ∈ {i}ᶜ, if ‖x i - x j‖ < 3.4 then 1 else 0

/-- At every large enough size, the mean number of close neighbours is at least `bound`
in every state whose energy per particle is close enough to the lowest. -/
def Claim (bound : ℝ) : Prop :=
  ∃ ε : ℝ, 0 < ε ∧ ∀ᶠ n : ℕ in Filter.atTop, ∀ ψ, IsState (2 * n ^ 2) (3.6 * n) ψ →
    (∀ φ, IsState (2 * n ^ 2) (3.6 * n) φ →
      energy potential ψ ≤ energy potential φ + ε * n ^ 2) →
    2 * n ^ 2 * bound ≤ ∫ x, neighbours x * ψ x ^ 2
```

## Numerical facts

These assertions were checked in ball arithmetic. The proof assumes them, as the proposition `Facts` about exact real numbers, with their definitions in the namespace `Numerics`. A body of `...` stands for an array in the certificate.

```python
# Finite facts behind the bounds. Names ending in U serve the upper bound, in L the lower bound.
bits = 128

# ---- Affine enclosures a + b t +- e, for |t| <= 1, of the potential and its derivative in s = r^2.
def mag(a: Real, b: Real, e: Real) -> Real:
    return abs(a) + abs(b) + e
def mulE(a: Real, b: Real, e: Real, c: Real, d: Real, f: Real) -> Real:
    return abs(b) * abs(d) + e * mag(c, d, f) + (abs(a) + abs(b)) * f
def expE(a: Real, b: Real, e: Real) -> Real:
    return exp(a) * (e + (abs(b) + e) ** 2 * exp(abs(b) + e))
def vA(s: Real, h: Real, k: Nat) -> Real:
    z1a = sqrt(s)
    z1b = h / (2 * sqrt(s))
    z1e = h ** 2 / (2 * sqrt(s) ** 3)
    z2a = (1 / 2.963) * z1a
    z2b = (1 / 2.963) * z1b
    z2e = abs(1 / 2.963) * z1e
    z3a = 1 / z1a
    z3b = -z1b / z1a ** 2
    z3e = (z1e + (abs(z1b) + z1e) ** 2 / sqrt(s - h)) / z1a ** 2
    z4a = (2.963) * z3a
    z4b = (2.963) * z3b
    z4e = abs(2.963) * z3e
    z5a = (-10.43329537) * z2a
    z5b = (-10.43329537) * z2b
    z5e = abs(-10.43329537) * z2e
    z6a = z2a * z2a
    z6b = z2a * z2b + z2b * z2a
    z6e = mulE(z2a, z2b, z2e, z2a, z2b, z2e)
    z7a = (2.27965105) * z6a
    z7b = (2.27965105) * z6b
    z7e = abs(2.27965105) * z6e
    z8a = z5a - z7a
    z8b = z5b - z7b
    z8e = z5e + z7e
    z9a = exp(z8a)
    z9b = exp(z8a) * z8b
    z9e = expE(z8a, z8b, z8e)
    z10a = (184431.01) * z9a
    z10b = (184431.01) * z9b
    z10e = abs(184431.01) * … (the rest is unrolled code or a table)
def vrep(s: Real) -> Real:
    return 10.948 * (184431.01 * exp(-10.43329537 * (sqrt(s) / 2.963) - 2.27965105 * (sqrt(s) / 2.963) ** 2))
def vlo(s: Real, h: Real) -> Real:
    return vA(s, h, 0) - (abs(vA(s, h, 1)) + vA(s, h, 2)) + 46 * (3.2 ** 2 / (3.2 ** 2 + (s + h))) ** 2
assert all(0 < vlo(0.16 + (2 * real(i) + 1) * 0.01, 0.01) for i in range(80000))

# ---- The decay rate in the Agmon estimate.
def rate(s: Real) -> Real:
    return 1 + 358 * max(0.55 - s, 0) + 398 * max(0.28 - s, 0)
assert all(51 * ((real(i) + 1) / 2000) * rate(real(i) / 2000) ** 2 + 133901 < vrep((real(i) + 1) / 2000) for i in range(1050))

# ---- A sum of Gaussians above the potential.
def ga(g: Nat) -> Real: ...
def gc(g: Nat) -> Real: ...
assert all(0 < ga(g) for g in range(24)) and sum(abs(gc(g)) for g in range(24)) < 1000000000
def gsum(k: Nat, s: Real) -> Real:
    return sum(gc(g) * ga(g) ** k * exp(-ga(g) * s) for g in range(24))
def gerr(s: Real, h: Real) -> Real:
    return sum(abs(gsum(0 + (j + 2), s)) * h ** (j + 2) for j in range(4)) + sum(abs(gc(g) * ga(g) ** (0 + 6)) * exp(-ga(g) * (s - h)) for g in range(24)) * h ** 6
def gap0(s: Real, h: Real) -> Real:
    return gsum(0, s) - (abs(-gsum(1, s) * h) + gerr(s, h)) - vrep(s - h)
def gap1(s: Real, h: Real) -> Real:
    return gsum(0, s) - vA(s, h, 0) - (abs(-gsum(1, s) * h - vA(s, h, 1)) + (gerr(s, h) + vA(s, h, 2)))
assert all(0.000001 < gap0(0 + (2 * real(i) + 1) * 0.0001, 0.0001) for i in range(800))
assert all(0.000001 < gap1(0.16 + (2 * real(i) + 1) * 0.001, 0.001) for i in range(15000))
assert all(0.000001 < gap1(30 + (2 * real(i) + 1) * 0.02, 0.02) for i in range(7250))

# ---- Polynomials from their values.
def vinv(n: Nat, k: Nat, j: Nat) -> Real: ...
def node(n: Nat, j: Nat) -> Real:
    return real(j) - real(n // 2)
assert all(sum(vinv(n, k, j) * node(n, j) ** l for j in range(n)) == (factorial(n - 1) if k == l else 0) for n in range(16) for k in range(n) for l in range(n))
@table(16, 15, 15)
def Vi(n: Nat, k: Nat, j: Nat) -> Real:
    return vinv(n, k, j) / factorial(n - 1)
def part(n: Nat, x: Nat, t: Real) -> Real:
    return (2 * real(x) + 1 + t) / n - 1
@table(129, 128, 11, 11)
def Sh(n: Nat, x: Nat, k: Nat, j: Nat) -> Real:
    return sum(Vi(11, k, i) * sum(Vi(11, l, j) * part(n, x, node(11, i)) ** l for l in range(11)) for i in range(11)) if x < n else 0
def gp(n: Nat, x: Nat) -> Real:
    return 2 * real(x) / n - 1
@table(201, 201, 11)
def pw(n: Nat, x: Nat, k: Nat) -> Real:
    return gp(n, x) ** k
@table(201, 11)
def cv(n: Nat, k: Nat) -> Real:
    return k * (real(k) - 1) / 2 / real(n) ** 2
@table(201, 201)
def glo(n: Nat, x: Nat) -> Real:
    return gp(n, x - 1)
@table(201, 201)
def ghi(n: Nat, x: Nat) -> Real:
    return gp(n, min(x + 1, n))
def reach(a: Real, b: Real) -> Real:
    return (sqrt(a) + sqrt(b)) ** 2
def quad1(r: Real, a: Real, ae: Real, l: Real, le: Real, m: Real) -> Nat:
    return 1 if a + ae < r and (abs(l) + le < 0.00000000165 or (abs(l) + le - 0.00000000165) ** 2 < 8 * (r - a - ae) * m) else 0
def quad(r: Real, a: Real, ab: Real, ae: Real, l: Real, lb: Real, le: Real, m: Real, mb: Real, me: Real, z: Nat) -> Nat:
    return quad1(r, a + ab, ae, l + lb, le, m + mb - me) * quad1(r, a - ab, ae, l - lb, le, m - mb - me) if abs(mb) + me < m else quad1(r, a + ab, ae, l + lb, le, 0) * quad1(r, a - ab, ae, l - lb, le, 0) if z == 0 else 0
def step(c: Real, s: Real) -> Real:
    return real(1) if s < c else 0

# ---- Certificate U: splines in s, and Gaussians.
def ncellU() -> Nat: ...
def nsqU() -> Nat: ...
def parU(i: Nat) -> Real: ...
def knotU(i: Nat) -> Real: ...
def bcU(m: Nat, q: Nat, n: Nat) -> Real: ...
def csU(m: Nat, q: Nat) -> Real: ...
def wtU(m: Nat, q: Nat) -> Real: ...
def g0U(q: Nat) -> Real: ...
def tgU(a: Nat) -> Real: ...
def facU(w: Nat, q: Nat, a: Nat) -> Real: ...
def PMU(i: Nat) -> Real: ...
def EZU(i: Nat) -> Real: ...
def npcU(i: Nat) -> Nat: ...
def nsubU(i: Nat, j: Nat, k: Nat, a: Nat) -> Nat: ...
def gridU(n: Nat, a: Nat) -> Nat: ...
ncU = ncellU()
nqU = nsqU()
sgU = parU(0)
tauU = parU(1)
EUU = parU(2)
lamU = parU(3)
alU = parU(4)
@table(ncU + 2)
def knU(i: Nat) -> Real:
    return 0.16 if i == 1 else knotU(i)
assert 1 < ncU and knU(0) == 0 and knU(ncU) == 1600 and knU(ncU + 1) == 6400 and all(knU(i) < knU(i + 1) for i in range(ncU + 1))
assert 0 < nqU and wtU(0, 0) == 2 and 0 < wtU(1, 0) and 2 * wtU(2, 0) == 1 and all(csU(m, 0) == 0 for m in range(3)) and all(0 <= wtU(m, q) for m in range(8) for q in range(nqU))
def sofU(i: Nat, t: Real) -> Real:
    return knU(i) + (knU(i + 1) - knU(i)) / 2 * (1 + t)
@table(ncU - 1, ncU)
def btU(n: Nat, j: Nat) -> Real:
    return (knU(n + 2) - knU(n - 3 + 1)) / prod(1 if n + l - 3 == j else knU(j + 1) - knU(n + l - 3 + 1) for l in range(5)) if 0 < j and n <= j + 3 and j <= n + 1 else 0
@table(9, nqU, ncU)
def coU(m: Nat, q: Nat, j: Nat) -> Real:
    return sum((bcU(m, q, n) - csU(m, q)) * btU(n, j) for n in range(ncU - 1))
def spU(m: Nat, q: Nat, k: Nat, i: Nat, s: Real) -> Real:
    return sum(coU(m, q, j) * (knU(j + 1) - s) ** k if i <= j else 0 for j in range(ncU))
def gfU(m: Nat, q: Nat, i: Nat, t: Real) -> Real:
    return spU(m, q, 3, i, sofU(i, t)) + (csU(m, q) if i < ncU else 0)
def zcU(i: Nat, k: Nat) -> Real: ...
def ZpU(i: Nat, t: Real) -> Real:
    return sum(zcU(i, k) * t ** k for k in range(10))
def phU(i: Nat, t: Real) -> Real:
    return spU(0, 0, 3, i, sofU(i, t)) - 1 / 2 * sofU(i, t) * spU(2, 0, 3, i, sofU(i, t))
assert PMU(ncU) == 0 and EZU(ncU) == 0 and all(zcU(ncU, k) == 0 for k in range(10))
assert 0 < 6 * coU(0, 0, ncU - 1) - 4800 * coU(2, 0, ncU - 1) and 0 < 6 * coU(0, 0, ncU - 1) + (3200 - 5 * knU(ncU - 1)) * coU(2, 0, ncU - 1)
@table(12, 12)
def glU(a: Nat, b: Nat) -> Real:
    return 1 / (4 * (tgU(a) + tgU(b)))
@table(7, 10, 12, 12)
def gcoU(w: Nat, k: Nat, a: Nat, b: Nat) -> Real:
    return sum(facU(3 * w // 4, q, a) * facU((2 * w + 1) // 3 + (1 if w == 5 else 0), q, b) for q in range(24)) / (tgU(a) + tgU(b)) * glU(a, b) ** k
def gvU(w: Nat, k: Nat, s: Real) -> Real:
    return sum(gcoU(w, k, a, b) * exp(-glU(a, b) * s) for a in range(12) for b in range(12))
@table(ncU + 1, 7, 10)
def gabsU(i: Nat, w: Nat, k: Nat) -> Real:
    return sum(abs(gcoU(w, k, a, b)) * exp(-glU(a, b) * knU(i)) for a in range(12) for b in range(12))
assert all(0 < tgU(a) and tgU(a) < 100 for a in range(12)) and all(1600 * gabsU(ncU, w, k) < 0.000000000001 for w in range(7) for k in range(4))
assert 0 < lamU and 1 < alU and alU < 100 and 0 < tauU and tauU < 0.25 and 1 / wtU(1, 0) + 0.01301 + 2 * gvU(2, 1, 0) + 2 * gvU(3, 1, 0) + gvU(4, 0, 0) < 6.0596 * (0.999999 + tauU) * alU + 4 * g0U(0)
boundU = (4 * pi / (6.48 * sqrt(3)) * sum(sum(facU(0, q, a) for a in range(12)) ** 2 for q in range(24)) - sum(wtU(0, q) * g0U(q) ** 2 for q in range(nqU)) - gvU(0, 0, 0) - 4 * gvU(6, 1, 0) - alU * (EUU + 0.0172) - 0.34) / lamU

# The inequality for two atoms.
def polyU(i: Nat, w: Nat, t: Real) -> Real:
    s = sofU(i, t)
    m = 2 * spU(2, 0, 3, i, s) - 3 * s * spU(2, 0, 2, i, s) + 6 * spU(0, 0, 2, i, s)
    return (sum(sum(wtU(n, q) * gfU(n, q, i, t) * gfU(n, q, i, t) for q in range(nqU)) * s ** n for n in range(8)) + phU(i, t) * (0.01 * phU(i, t) - 4 / 6.0596 * ZpU(i, t)) * s
        + 2 * sum(wtU(0, q) * g0U(q) * gfU(0, q, i, t) for q in range(nqU)) + 2 * (spU(8, 0, 3, i, s) - spU(1, 0, 3, i, s)) - 6 * s * (spU(8, 0, 2, i, s) - spU(1, 0, 2, i, s)) if w == 0
        else 4 * s * (6 * s * spU(2, 0, 1, i, s) - 9 * spU(2, 0, 2, i, s) - 12 * spU(0, 0, 1, i, s)) + 6 * m - spU(8, 0, 3, i, s) if w == 1
        else m if w == 2 else phU(i, t) if w == 3 else phU(i, t) + s * spU(2, 0, 3, i, s) if w == 4 else ZpU(i, t) if w == 5 else s)
@table(ncU, 7, 15)
def pvU(i: Nat, w: Nat, j: Nat) -> Real:
    return polyU(i, w, node(15, j))
@table(ncU, 7, 15)
def pcU(i: Nat, w: Nat, k: Nat) -> Real:
    return sum(Vi(15, k, j) * pvU(i, w, j) for j in range(15))
def pAU(i: Nat, w: Nat, t: Real) -> Real:
    return sum(pcU(i, w, k) * t ** k for k in range(15))
def pBU(i: Nat, w: Nat, t: Real, d: Real) -> Real:
    return sum(pcU(i, w, k) * (k * t ** (k - 1)) for k in range(15)) * d
@table(ncU, 7)
def pEU(i: Nat, w: Nat) -> Real:
    return sum(abs(pcU(i, w, k)) * (k * (real(k) - 1) / 2) for k in range(15))
def roomU(i: Nat, s: Real, h: Real) -> Real:
    return min(lamU * sgU * step(11.56 - sgU * 0.0001, s - h), lamU * sgU * step(11.56 - sgU * 0.0001, s + h)) + (real(90000000000000) if i == 0 else 0) - 0.017 * alU * step(4, s - h - 0.000000001) - PMU(i) * EZU(i)
def pieceU(i: Nat, t: Real, d: Real, s: Real, h: Real) -> Nat:
    @table(12, 12)
    def ex(a: Nat, b: Nat) -> Real:
        return exp(-glU(a, b) * s)
    @table(7, 9)
    def GV(w: Nat, k: Nat) -> Real:
        return sum(gcoU(w, k, a, b) * ex(a, b) for a in range(12) for b in range(12))
    def GE(w: Nat, k: Nat) -> Real:
        return sum(abs(GV(w, k + (j + 2))) * h ** (j + 2) for j in range(4)) + gabsU(i, w, k + 6) * h ** 6
    z1a = pAU(i, 0, t)
    z1b = pBU(i, 0, t, d)
    z1e = pEU(i, 0) * d ** 2
    z2a = pAU(i, 1, t)
    z2b = pBU(i, 1, t, d)
    z2e = pEU(i, 1) * d ** 2
    z3a = pAU(i, 2, t)
    z3b = pBU(i, 2, t, d)
    z3e = pEU(i, 2) * d ** 2
    z4a = pAU(i, 3, t)
    z4b = pBU(i, 3, t, d)
    z4e = pEU(i, 3) * d ** 2
    z5a = pAU(i, 4, t)
    z5b = pBU(i, 4, t, d)
    z5e = pEU(i, 4) * d ** 2
    z6a = pAU(i, 5, t)
    z6b = pBU(i, 5, t, d)
    z6e = pEU(i, 5) * d **… (the rest is unrolled code or a table)
assert all(0 < npcU(i) and all(pieceU(i, part(npcU(i), x, 0), 1 / npcU(i), sofU(i, part(npcU(i), x, 0)), (knU(i + 1) - knU(i)) / 2 / npcU(i)) == 1 for x in range(npcU(i))) for i in range(ncU))

# The inequality for three atoms.
@table(ncU + 1, 11, 8, nqU)
def gNU(i: Nat, a: Nat, m: Nat, q: Nat) -> Real:
    return gfU(m, q, i, node(11, a))
@table(ncU + 1, 11)
def phNU(i: Nat, a: Nat) -> Real:
    return phU(i, node(11, a))
@table(ncU + 1, 11)
def ZNU(i: Nat, a: Nat) -> Real:
    return ZpU(i, node(11, a))
@table(ncU + 1, 11)
def sNU(i: Nat, a: Nat) -> Real:
    return sofU(i, node(11, a))
@table(ncU, ncU + 1, 11, 11, 9)
def KNU(i: Nat, j: Nat, a: Nat, b: Nat, m: Nat) -> Real:
    return sum(wtU(m, q) * gNU(i, a, m, q) * gNU(j, b, m, q) for q in range(nqU)) if m < 8 else 0.01 * phNU(i, a) * phNU(j, b) - 2 / 6.0596 * (phNU(i, a) * ZNU(j, b) + ZNU(i, a) * phNU(j, b))
def TNU(i: Nat, j: Nat, a: Nat, b: Nat, s: Real) -> Real:
    w = sNU(i, a) * sNU(j, b)
    e = sNU(i, a) + sNU(j, b) - s
    b6 = KNU(i, j, a, b, 6) + e * KNU(i, j, a, b, 7)
    b5 = KNU(i, j, a, b, 5) + e * b6 - w * KNU(i, j, a, b, 7)
    b4 = KNU(i, j, a, b, 4) + e * b5 - w * b6
    b3 = KNU(i, j, a, b, 3) + e * b4 - w * b5
    b2 = KNU(i, j, a, b, 2) + e * b3 - w * b4
    return KNU(i, j, a, b, 0) + 0.5 * e * (KNU(i, j, a, b, 1) + KNU(i, j, a, b, 8) + e * b2 - w * b3) - w * b2
def satU(i: Nat, n: Nat, x: Nat, t: Real) -> Real:
    return sofU(i, part(n, x, t))
def allowU(i: Nat, j: Nat, k: Nat) -> Real:
    return (real(10000000000) if i == 0 else 0) - (PMU(i) * (EZU(j) + EZU(k)) + PMU(j) * (EZU(i) + EZU(k)) + PMU(k) * (EZU(i) + EZU(j))) / 3
def cellU(i: Nat, j: Nat, k: Nat, n1: Nat, n2: Nat, n3: Nat) -> Nat:
    @table(11, 11, 11)
    def F(b: Nat, c: Nat, a: Nat) -> Real:
        return TNU(i, j, a, b, sNU(k, c)) + TNU(j, k, b, c, sNU(i, a)) + TNU(i, k, a, c, sNU(j, b))
    def box3(x: Nat, y: Nat, z: Nat, G1: Nat, G2: Nat, G3: Nat) -> Nat:
        @table(11, 11, 11)
        def C1(a: Nat, c: Nat, b: Nat) -> Real:
            return sum(Sh(n1, x, a, l) * F(b, c, l) for l in range(11))
        @table(11, 11, 11)
        def C2(a: Nat, b: Nat, c: Nat) -> Real:
            return sum(Sh(n2, y, b, l) * C1(a, c, l) for l in range(11))
        @table(11, 11, 11)
        def C(c: Nat, b: Nat, a: Nat) -> Real:
            return sum(Sh(n3, z, c, l) * C2(a, b, l) for l in range(11))
        lim = allowU(i, j, k) - sum(abs(C(c, b, a)) * (cv(G1, a) + cv(G2, b) + cv(G3, c)) for c in range(11) for b in range(11) for a in range(11))
        @table(G3 + 1)
        def lo3(w: Nat) -> Real:
            return satU(k, n3, z, glo(G3, w)) - 0.000000001
        @table(G3 + 1)
        def hi3(w: Nat) -> Real:
            return satU(k, n3, z, ghi(G3, w)) + 0.000000001
        @table(G1 + 1, 11, 11)
        def E1(u: Nat, c: Nat, b: Nat) -> Real:
            return sum(C(c, b, a) * pw(G1, u, a) for a in range(11))
        def line(u: Nat, v: Nat, lo: Real, hi: Real) -> Nat:
            @table(11)
            def E2(c: Nat) -> Real:
                return sum(E1(u, c, b) * pw(G2, v, b) for b in range(11))
            return 1 if all(hi < lo3(w) or hi3(w) < lo or sum(E2(c) * pw(G3, w, c) for c in range(11)) < lim for w in range(G3 + 1)) else 0
        return 1 if all(satU(j, n2, y, ghi(G2, v)) + 0.000000001 < satU(i, n1, x, glo(G1, u)) or line(u, v, satU(j, n2, y, glo(G2, v)), reach(satU(i, n1, x, ghi(G1, u)), satU(j, n2, y, ghi(G2, v)))) == 1 for u in range(G1 + 1) for v in range(G2 + 1)) else 0
    def G(x: Nat, y: Nat, z: Nat, a: Nat) -> Nat:
        return gridU(nsubU(i, j, k, 3) + (x * n2 + y) * n3 + z, a) + 1
    return 1 if all(satU(j, n2, y, 1) + 0.000000001 < satU(i, n1, x, -1) or satU(k, n3, z, 1) + 0.000000001 < satU(j, n2, y, -1) or reach(satU(i, n1, x, 1), satU(j, n2, y, 1)) + 0.000000001 < satU(k, n3, z, -1)
        or box3(x, y, z, G(x, y, z, 0), G(x, y, z, 1), G(x, y, z, 2)) == 1 for x in range(n1) for y in range(n2) for z in range(n3)) else 0
@table(ncU, ncU, ncU + 1)
def tripleU(i: Nat, j: Nat, k: Nat) -> Nat:
    return cellU(i, j, k, nsubU(i, j, k, 0) + 1, nsubU(i, j, k, 1) + 1, nsubU(i, j, k, 2) + 1) if i <= j and j <= k and knU(k) < reach(knU(i + 1), knU(j + 1)) + 0.000000001 else 1
assert all(tripleU(i, j, k) == 1 for i in range(ncU) for j in range(ncU) for k in range(ncU + 1))

# ---- Certificate L: splines in s, and Gaussians.
def ncellL() -> Nat: ...
def nsqL() -> Nat: ...
def parL(i: Nat) -> Real: ...
def knotL(i: Nat) -> Real: ...
def bcL(m: Nat, q: Nat, n: Nat) -> Real: ...
def csL(m: Nat, q: Nat) -> Real: ...
def wtL(m: Nat, q: Nat) -> Real: ...
def g0L(q: Nat) -> Real: ...
def tgL(a: Nat) -> Real: ...
def facL(w: Nat, q: Nat, a: Nat) -> Real: ...
def PML(i: Nat) -> Real: ...
def EZL(i: Nat) -> Real: ...
def npcL(i: Nat) -> Nat: ...
def nsubL(i: Nat, j: Nat, k: Nat, a: Nat) -> Nat: ...
def gridL(n: Nat, a: Nat) -> Nat: ...
ncL = ncellL()
nqL = nsqL()
sgL = parL(0)
tauL = parL(1)
EUL = parL(2)
lamL = parL(3)
alL = parL(4)
@table(ncL + 2)
def knL(i: Nat) -> Real:
    return 0.16 if i == 1 else knotL(i)
assert 1 < ncL and knL(0) == 0 and knL(ncL) == 1600 and knL(ncL + 1) == 6400 and all(knL(i) < knL(i + 1) for i in range(ncL + 1))
assert 0 < nqL and wtL(0, 0) == 2 and 0 < wtL(1, 0) and 2 * wtL(2, 0) == 1 and all(csL(m, 0) == 0 for m in range(3)) and all(0 <= wtL(m, q) for m in range(8) for q in range(nqL))
def sofL(i: Nat, t: Real) -> Real:
    return knL(i) + (knL(i + 1) - knL(i)) / 2 * (1 + t)
@table(ncL - 1, ncL)
def btL(n: Nat, j: Nat) -> Real:
    return (knL(n + 2) - knL(n - 3 + 1)) / prod(1 if n + l - 3 == j else knL(j + 1) - knL(n + l - 3 + 1) for l in range(5)) if 0 < j and n <= j + 3 and j <= n + 1 else 0
@table(9, nqL, ncL)
def coL(m: Nat, q: Nat, j: Nat) -> Real:
    return sum((bcL(m, q, n) - csL(m, q)) * btL(n, j) for n in range(ncL - 1))
def spL(m: Nat, q: Nat, k: Nat, i: Nat, s: Real) -> Real:
    return sum(coL(m, q, j) * (knL(j + 1) - s) ** k if i <= j else 0 for j in range(ncL))
def gfL(m: Nat, q: Nat, i: Nat, t: Real) -> Real:
    return spL(m, q, 3, i, sofL(i, t)) + (csL(m, q) if i < ncL else 0)
def zcL(i: Nat, k: Nat) -> Real: ...
def ZpL(i: Nat, t: Real) -> Real:
    return sum(zcL(i, k) * t ** k for k in range(10))
def phL(i: Nat, t: Real) -> Real:
    return spL(0, 0, 3, i, sofL(i, t)) - 1 / 2 * sofL(i, t) * spL(2, 0, 3, i, sofL(i, t))
assert PML(ncL) == 0 and EZL(ncL) == 0 and all(zcL(ncL, k) == 0 for k in range(10))
assert 0 < 6 * coL(0, 0, ncL - 1) - 4800 * coL(2, 0, ncL - 1) and 0 < 6 * coL(0, 0, ncL - 1) + (3200 - 5 * knL(ncL - 1)) * coL(2, 0, ncL - 1)
@table(12, 12)
def glL(a: Nat, b: Nat) -> Real:
    return 1 / (4 * (tgL(a) + tgL(b)))
@table(7, 10, 12, 12)
def gcoL(w: Nat, k: Nat, a: Nat, b: Nat) -> Real:
    return sum(facL(3 * w // 4, q, a) * facL((2 * w + 1) // 3 + (1 if w == 5 else 0), q, b) for q in range(24)) / (tgL(a) + tgL(b)) * glL(a, b) ** k
def gvL(w: Nat, k: Nat, s: Real) -> Real:
    return sum(gcoL(w, k, a, b) * exp(-glL(a, b) * s) for a in range(12) for b in range(12))
@table(ncL + 1, 7, 10)
def gabsL(i: Nat, w: Nat, k: Nat) -> Real:
    return sum(abs(gcoL(w, k, a, b)) * exp(-glL(a, b) * knL(i)) for a in range(12) for b in range(12))
assert all(0 < tgL(a) and tgL(a) < 100 for a in range(12)) and all(1600 * gabsL(ncL, w, k) < 0.000000000001 for w in range(7) for k in range(4))
assert 0 < lamL and 1 < alL and alL < 100 and 0 < tauL and tauL < 0.25 and 1 / wtL(1, 0) + 0.01301 + 2 * gvL(2, 1, 0) + 2 * gvL(3, 1, 0) + gvL(4, 0, 0) < 6.0596 * (0.999999 + tauL) * alL + 4 * g0L(0)
boundL = (4 * pi / (6.48 * sqrt(3)) * sum(sum(facL(0, q, a) for a in range(12)) ** 2 for q in range(24)) - sum(wtL(0, q) * g0L(q) ** 2 for q in range(nqL)) - gvL(0, 0, 0) - 4 * gvL(6, 1, 0) - alL * (EUL + 0.0172) - 0.34) / lamL

# The inequality for two atoms.
def polyL(i: Nat, w: Nat, t: Real) -> Real:
    s = sofL(i, t)
    m = 2 * spL(2, 0, 3, i, s) - 3 * s * spL(2, 0, 2, i, s) + 6 * spL(0, 0, 2, i, s)
    return (sum(sum(wtL(n, q) * gfL(n, q, i, t) * gfL(n, q, i, t) for q in range(nqL)) * s ** n for n in range(8)) + phL(i, t) * (0.01 * phL(i, t) - 4 / 6.0596 * ZpL(i, t)) * s
        + 2 * sum(wtL(0, q) * g0L(q) * gfL(0, q, i, t) for q in range(nqL)) + 2 * (spL(8, 0, 3, i, s) - spL(1, 0, 3, i, s)) - 6 * s * (spL(8, 0, 2, i, s) - spL(1, 0, 2, i, s)) if w == 0
        else 4 * s * (6 * s * spL(2, 0, 1, i, s) - 9 * spL(2, 0, 2, i, s) - 12 * spL(0, 0, 1, i, s)) + 6 * m - spL(8, 0, 3, i, s) if w == 1
        else m if w == 2 else phL(i, t) if w == 3 else phL(i, t) + s * spL(2, 0, 3, i, s) if w == 4 else ZpL(i, t) if w == 5 else s)
@table(ncL, 7, 15)
def pvL(i: Nat, w: Nat, j: Nat) -> Real:
    return polyL(i, w, node(15, j))
@table(ncL, 7, 15)
def pcL(i: Nat, w: Nat, k: Nat) -> Real:
    return sum(Vi(15, k, j) * pvL(i, w, j) for j in range(15))
def pAL(i: Nat, w: Nat, t: Real) -> Real:
    return sum(pcL(i, w, k) * t ** k for k in range(15))
def pBL(i: Nat, w: Nat, t: Real, d: Real) -> Real:
    return sum(pcL(i, w, k) * (k * t ** (k - 1)) for k in range(15)) * d
@table(ncL, 7)
def pEL(i: Nat, w: Nat) -> Real:
    return sum(abs(pcL(i, w, k)) * (k * (real(k) - 1) / 2) for k in range(15))
def roomL(i: Nat, s: Real, h: Real) -> Real:
    return min(lamL * sgL * step(11.56 - sgL * 0.0001, s - h), lamL * sgL * step(11.56 - sgL * 0.0001, s + h)) + (real(90000000000000) if i == 0 else 0) - 0.017 * alL * step(4, s - h - 0.000000001) - PML(i) * EZL(i)
def pieceL(i: Nat, t: Real, d: Real, s: Real, h: Real) -> Nat:
    @table(12, 12)
    def ex(a: Nat, b: Nat) -> Real:
        return exp(-glL(a, b) * s)
    @table(7, 9)
    def GV(w: Nat, k: Nat) -> Real:
        return sum(gcoL(w, k, a, b) * ex(a, b) for a in range(12) for b in range(12))
    def GE(w: Nat, k: Nat) -> Real:
        return sum(abs(GV(w, k + (j + 2))) * h ** (j + 2) for j in range(4)) + gabsL(i, w, k + 6) * h ** 6
    z1a = pAL(i, 0, t)
    z1b = pBL(i, 0, t, d)
    z1e = pEL(i, 0) * d ** 2
    z2a = pAL(i, 1, t)
    z2b = pBL(i, 1, t, d)
    z2e = pEL(i, 1) * d ** 2
    z3a = pAL(i, 2, t)
    z3b = pBL(i, 2, t, d)
    z3e = pEL(i, 2) * d ** 2
    z4a = pAL(i, 3, t)
    z4b = pBL(i, 3, t, d)
    z4e = pEL(i, 3) * d ** 2
    z5a = pAL(i, 4, t)
    z5b = pBL(i, 4, t, d)
    z5e = pEL(i, 4) * d ** 2
    z6a = pAL(i, 5, t)
    z6b = pBL(i, 5, t, d)
    z6e = pEL(i, 5) * d **… (the rest is unrolled code or a table)
assert all(0 < npcL(i) and all(pieceL(i, part(npcL(i), x, 0), 1 / npcL(i), sofL(i, part(npcL(i), x, 0)), (knL(i + 1) - knL(i)) / 2 / npcL(i)) == 1 for x in range(npcL(i))) for i in range(ncL))

# The inequality for three atoms.
@table(ncL + 1, 11, 8, nqL)
def gNL(i: Nat, a: Nat, m: Nat, q: Nat) -> Real:
    return gfL(m, q, i, node(11, a))
@table(ncL + 1, 11)
def phNL(i: Nat, a: Nat) -> Real:
    return phL(i, node(11, a))
@table(ncL + 1, 11)
def ZNL(i: Nat, a: Nat) -> Real:
    return ZpL(i, node(11, a))
@table(ncL + 1, 11)
def sNL(i: Nat, a: Nat) -> Real:
    return sofL(i, node(11, a))
@table(ncL, ncL + 1, 11, 11, 9)
def KNL(i: Nat, j: Nat, a: Nat, b: Nat, m: Nat) -> Real:
    return sum(wtL(m, q) * gNL(i, a, m, q) * gNL(j, b, m, q) for q in range(nqL)) if m < 8 else 0.01 * phNL(i, a) * phNL(j, b) - 2 / 6.0596 * (phNL(i, a) * ZNL(j, b) + ZNL(i, a) * phNL(j, b))
def TNL(i: Nat, j: Nat, a: Nat, b: Nat, s: Real) -> Real:
    w = sNL(i, a) * sNL(j, b)
    e = sNL(i, a) + sNL(j, b) - s
    b6 = KNL(i, j, a, b, 6) + e * KNL(i, j, a, b, 7)
    b5 = KNL(i, j, a, b, 5) + e * b6 - w * KNL(i, j, a, b, 7)
    b4 = KNL(i, j, a, b, 4) + e * b5 - w * b6
    b3 = KNL(i, j, a, b, 3) + e * b4 - w * b5
    b2 = KNL(i, j, a, b, 2) + e * b3 - w * b4
    return KNL(i, j, a, b, 0) + 0.5 * e * (KNL(i, j, a, b, 1) + KNL(i, j, a, b, 8) + e * b2 - w * b3) - w * b2
def satL(i: Nat, n: Nat, x: Nat, t: Real) -> Real:
    return sofL(i, part(n, x, t))
def allowL(i: Nat, j: Nat, k: Nat) -> Real:
    return (real(10000000000) if i == 0 else 0) - (PML(i) * (EZL(j) + EZL(k)) + PML(j) * (EZL(i) + EZL(k)) + PML(k) * (EZL(i) + EZL(j))) / 3
def cellL(i: Nat, j: Nat, k: Nat, n1: Nat, n2: Nat, n3: Nat) -> Nat:
    @table(11, 11, 11)
    def F(b: Nat, c: Nat, a: Nat) -> Real:
        return TNL(i, j, a, b, sNL(k, c)) + TNL(j, k, b, c, sNL(i, a)) + TNL(i, k, a, c, sNL(j, b))
    def box3(x: Nat, y: Nat, z: Nat, G1: Nat, G2: Nat, G3: Nat) -> Nat:
        @table(11, 11, 11)
        def C1(a: Nat, c: Nat, b: Nat) -> Real:
            return sum(Sh(n1, x, a, l) * F(b, c, l) for l in range(11))
        @table(11, 11, 11)
        def C2(a: Nat, b: Nat, c: Nat) -> Real:
            return sum(Sh(n2, y, b, l) * C1(a, c, l) for l in range(11))
        @table(11, 11, 11)
        def C(c: Nat, b: Nat, a: Nat) -> Real:
            return sum(Sh(n3, z, c, l) * C2(a, b, l) for l in range(11))
        lim = allowL(i, j, k) - sum(abs(C(c, b, a)) * (cv(G1, a) + cv(G2, b) + cv(G3, c)) for c in range(11) for b in range(11) for a in range(11))
        @table(G3 + 1)
        def lo3(w: Nat) -> Real:
            return satL(k, n3, z, glo(G3, w)) - 0.000000001
        @table(G3 + 1)
        def hi3(w: Nat) -> Real:
            return satL(k, n3, z, ghi(G3, w)) + 0.000000001
        @table(G1 + 1, 11, 11)
        def E1(u: Nat, c: Nat, b: Nat) -> Real:
            return sum(C(c, b, a) * pw(G1, u, a) for a in range(11))
        def line(u: Nat, v: Nat, lo: Real, hi: Real) -> Nat:
            @table(11)
            def E2(c: Nat) -> Real:
                return sum(E1(u, c, b) * pw(G2, v, b) for b in range(11))
            return 1 if all(hi < lo3(w) or hi3(w) < lo or sum(E2(c) * pw(G3, w, c) for c in range(11)) < lim for w in range(G3 + 1)) else 0
        return 1 if all(satL(j, n2, y, ghi(G2, v)) + 0.000000001 < satL(i, n1, x, glo(G1, u)) or line(u, v, satL(j, n2, y, glo(G2, v)), reach(satL(i, n1, x, ghi(G1, u)), satL(j, n2, y, ghi(G2, v)))) == 1 for u in range(G1 + 1) for v in range(G2 + 1)) else 0
    def G(x: Nat, y: Nat, z: Nat, a: Nat) -> Nat:
        return gridL(nsubL(i, j, k, 3) + (x * n2 + y) * n3 + z, a) + 1
    return 1 if all(satL(j, n2, y, 1) + 0.000000001 < satL(i, n1, x, -1) or satL(k, n3, z, 1) + 0.000000001 < satL(j, n2, y, -1) or reach(satL(i, n1, x, 1), satL(j, n2, y, 1)) + 0.000000001 < satL(k, n3, z, -1)
        or box3(x, y, z, G(x, y, z, 0), G(x, y, z, 1), G(x, y, z, 2)) == 1 for x in range(n1) for y in range(n2) for z in range(n3)) else 0
@table(ncL, ncL, ncL + 1)
def tripleL(i: Nat, j: Nat, k: Nat) -> Nat:
    return cellL(i, j, k, nsubL(i, j, k, 0) + 1, nsubL(i, j, k, 1) + 1, nsubL(i, j, k, 2) + 1) if i <= j and j <= k and knL(k) < reach(knL(i + 1), knL(j + 1)) + 0.000000001 else 1
assert all(tripleL(i, j, k) == 1 for i in range(ncL) for j in range(ncL) for k in range(ncL + 1))

# ---- Moments of the weight (1 - x^2)^4, on eight cells of [-1, 1].
def xc(c: Nat) -> Real:
    return real(c) / 4 - 7 / 8
@table(8, 37, 80)
def nu(c: Nat, m: Nat, i: Nat) -> Real:
    return sum(xc(c) ** (m - r) * choose(m, r) * (((1 / 8) ** (r + i + 1) - (-(1 / 8)) ** (r + i + 1)) / (real(r + i) + 1)) for r in range(m + 1))
@table(8, 29, 80)
def mu(c: Nat, m: Nat, i: Nat) -> Real:
    return sum((-1) ** l * choose(4, l) * nu(c, m + 2 * l, i) for l in range(5))
@table(80, 80)
def bino(j: Nat, i: Nat) -> Real:
    return (-1) ** (i + j) * choose(j, i)
@table(15, 29, 29, 80)
def Mom(e: Nat, m: Nat, n: Nat, j: Nat) -> Real:
    return sum(sum(bino(j, i) * (mu(c, m, i) * mu(d, n, j - i)) for i in range(j + 1)) if c + 7 == d + e else 0 for c in range(8) for d in range(8))
def tayl(a: Real, x: Real, j: Nat) -> Real:
    return exp(-a * x ** 2) * sum((-a) ** k / factorial(k) * (2 * x) ** (k - l) * choose(k, l) if k + l == j else 0 for k in range(40) for l in range(k + 1))
def mono(m: Nat) -> Real:
    return (1 - (-1) ** (m + 1)) / (real(m) + 1)
def ec(d: Nat, a: Nat, l: Nat) -> Real:
    return (-1) ** l * choose(2, l) * real(a + 2 * l) ** d
@table(2, 15, 15)
def ov(d: Nat, a: Nat, b: Nat) -> Real:
    return sum(ec(d, a, l) * ec(d, b, k) * mono((a + 2 * l - d) + (b + 2 * k - d)) for l in range(3) for k in range(3))
def px(k: Nat) -> Nat: ...
def py(k: Nat) -> Nat: ...
def pix(k: Nat, l: Nat) -> Nat: ...
def dix(k: Nat, m: Nat) -> Nat: ...
assert all(pix(k, l) < 435 and px(pix(k, l)) == px(k) + px(l) and py(pix(k, l)) == py(k) + py(l) and dix(k, pix(k, l)) == l for k in range(120) for l in range(120))
def pr(a: Nat, b: Nat) -> Nat:
    return max(a, b) * (max(a, b) + 1) // 2 + min(a, b)

# ---- Trial state U: a stack of matrix product states, on strips four atoms wide.
def dimU(i: Nat) -> Nat: ...
def geoU(i: Nat) -> Real: ...
def orbU(t: Nat, a: Nat, k: Nat) -> Real: ...
def mpsU(t: Nat, j: Nat, i: Nat, a: Nat) -> Real: ...
def sigU(t: Nat, i: Nat) -> Real: ...
def dlU(i: Nat) -> Real: ...
def tyU(y: Nat, i: Nat) -> Nat: ...
def tidU(s: Nat, t: Nat, D: Nat) -> Nat: ...
def opU(y: Nat, r: Nat, s: Nat, q: Nat) -> Real: ...
def shiftU(y: Nat) -> Real: ...
ndU = dimU(0)
nxU = dimU(1)
ntyU = dimU(2)
npU = ndU * (ndU + 1) // 2
wwU = geoU(4)
laU = geoU(5)
lhU = geoU(6)
assert 1 < wwU and wwU < 2 and 3 < laU and 0 < lhU and all(0 <= geoU(t) and geoU(t) + 7 < 2 * lhU for t in range(4)) and all(ga(g) * wwU ** 2 < 13 for g in range(24)) and 250005 * laU * (1000002 * lhU) < 6.48 * sqrt(3) * (1 - tauU) * 1000000000000
assert all(px(pr(a, b)) == min(a, b) and px(pr(a, b)) + py(pr(a, b)) == max(a, b) for a in range(ndU) for b in range(ndU))
@table(2, 2, 4, npU)
def oneU(d: Nat, e: Nat, t: Nat, q: Nat) -> Real:
    return sum(orbU(t, px(q), k) * orbU(t, px(q) + py(q), l) * (ov(d, px(k), px(l)) * ov(e, py(k), py(l))) for k in range(120) for l in range(120))
def SSU(t: Nat, a: Nat, b: Nat) -> Real:
    return oneU(0, 0, t, pr(a, b))
def TTU(t: Nat, a: Nat, b: Nat) -> Real:
    return (1 / wwU) ** 2 * oneU(1, 0, t, pr(a, b)) + (1 / wwU) ** 2 * oneU(0, 1, t, pr(a, b))
@table(4, npU, 435)
def denU(t: Nat, q: Nat, m: Nat) -> Real:
    return sum(orbU(t, px(q), k) * orbU(t, px(q) + py(q), dix(k, m)) if dix(k, m) < 120 and pix(k, dix(k, m)) == m else 0 for k in range(120))
@table(dimU(3), 24, 15, 80)
def tcoU(i: Nat, g: Nat, e: Nat, j: Nat) -> Real:
    return tayl(ga(g) * wwU ** 2, dlU(i) / wwU + (real(e) - 7) / 4, j)
@table(dimU(3), 29, 29, 24)
def M1U(i: Nat, m: Nat, n: Nat, g: Nat) -> Real:
    return sum(tcoU(i, g, e, j) * Mom(e, m, n, j) for e in range(15) for j in range(80))
@table(ntyU, 435, 435)
def M2U(y: Nat, m: Nat, n: Nat) -> Real:
    return sum(gc(g) * (M1U(tyU(y, 2), px(m), px(n), g) * M1U(tyU(y, 3), py(m), py(n), g)) for g in range(24))
@table(ntyU, 435, npU)
def M3U(y: Nat, m: Nat, q: Nat) -> Real:
    return sum(denU((tyU(y, 0) + tyU(y, 1)) % 4, q, n) * M2U(y, m, n) for n in range(435))
@table(ntyU, npU, npU)
def M4U(y: Nat, q: Nat, p: Nat) -> Real:
    return sum(denU(tyU(y, 0), p, m) * M3U(y, m, q) for m in range(435))
@table(4, nxU, ndU, nxU)
def SAU(t: Nat, v: Nat, a: Nat, u: Nat) -> Real:
    return sum(SSU(t, a, b) * mpsU(t, v, u, b) for b in range(ndU))
def dgU(t: Nat, i: Nat, u: Nat) -> Real:
    return sigU(t, i) if i == u else 0
@table(4, nxU, nxU)
def fwdU(t: Nat, j: Nat, v: Nat) -> Real:
    return sum(mpsU(t, j, i, a) * (sigU(t, i) * SAU(t, v, a, i)) for i in range(nxU) for a in range(ndU))
@table(4, nxU, nxU)
def bwdU(t: Nat, i: Nat, u: Nat) -> Real:
    return sum(mpsU(t, j, i, a) * SAU(t, j, a, u) for j in range(nxU) for a in range(ndU))
@table(4, ndU, ndU)
def rdmU(t: Nat, a: Nat, b: Nat) -> Real:
    return sum(mpsU(t, j, i, a) * sigU(t, i) * mpsU(t, j, i, b) for j in range(nxU) for i in range(nxU))
assert all(all(0 < sigU(t, i) for i in range(nxU)) and 1 < sum(sigU(t, i) for i in range(nxU))
    and psd(nxU, lambda i, j: 1.000000000001 * dgU((t + 1) % 4, i, j) - fwdU(t, i, j))
    and psd(nxU, lambda i, j: fwdU(t, i, j) - 0.999999999999 * dgU((t + 1) % 4, i, j))
    and psd(nxU, lambda i, j: 1.000000000001 * (real(1) if i == j else 0) - bwdU(t, i, j))
    and psd(ndU, lambda a, b: TTU(t, a, b)) for t in range(4))
def winU(t: Nat, k: Nat, y: Nat, r: Nat) -> Real:
    @table(nxU, nxU, ndU)
    def Y0(v: Nat, i: Nat, a: Nat) -> Real:
        return sigU((t + 0) % 4, i) * sum(opU(y, r, 0, pr(a, b)) * mpsU((t + 0) % 4, v, i, b) for b in range(ndU))
    @table(nxU, nxU)
    def X0(j: Nat, v: Nat) -> Real:
        return sum(mpsU((t + 0) % 4, j, i, a) * Y0(v, i, a) for i in range(nxU) for a in range(ndU))
    @table(nxU if 1 < k else 0, nxU, ndU)
    def Y1(v: Nat, i: Nat, a: Nat) -> Real:
        return sum(X0(i, u) * SAU((t + 1) % 4, v, a, u) for u in range(nxU))
    @table(nxU if 1 < k else 0, nxU)
    def X1(j: Nat, v: Nat) -> Real:
        return sum(mpsU((t + 1) % 4, j, i, a) * Y1(v, i, a) for i in range(nxU) for a in range(ndU))
    @table(nxU if 2 < k else 0, nxU, ndU)
    def Y2(v: Nat, i: Nat, a: Nat) -> Real:
        return sum(X1(i, u) * SAU((t + 2) % 4, v, a, u) for u in range(nxU))
    @table(nxU if 2 < k else 0, nxU)
    def X2(j: Nat, v: Nat) -> Real:
        return sum(mpsU((t + 2) % 4, j, i, a) * Y2(v, i, a) for i in range(nxU) for a in range(ndU))
    @table(nxU if 3 < k else 0, nxU, ndU)
    def Y3(v: Nat, i: Nat, a: Nat) -> Real:
        return sum(X2(i, u) * SAU((t + 3) % 4, v, a, u) for u in range(nxU))
    @table(nxU if 3 < k else 0, nxU)
    def X3(j: Nat, v: Nat) -> Real:
        return sum(mpsU((t + 3) % 4, j, i, a) * Y3(v, i, a) for i in range(nxU) for a in range(ndU))
    @table(nxU if 4 < k else 0, nxU, ndU)
    … (22 more lines like those above)
        return sum(mpsU((t + 7) % 4, j, i, a) * Y7(v, i, a) for i in range(nxU) for a in range(ndU))
    @table(nxU, nxU)
    def X(i: Nat, u: Nat) -> Real:
        return X0(i, u) if k == 1 else X1(i, u) if k == 2 else X2(i, u) if k == 3 else X3(i, u) if k == 4 else X4(i, u) if k == 5 else X5(i, u) if k == 6 else X6(i, u) if k == 7 else X7(i, u)
    @table(nxU, ndU, nxU)
    def OA(v: Nat, a: Nat, u: Nat) -> Real:
        return sum(opU(y, r, 1, pr(a, b)) * mpsU((t + k) % 4, v, u, b) for b in range(ndU))
    return sum(mpsU((t + k) % 4, j, i, a) * sum(X(i, u) * OA(j, a, u) for u in range(nxU)) for j in range(nxU) for i in range(nxU) for a in range(ndU))
@table(ntyU, dimU(4))
def winsU(y: Nat, r: Nat) -> Real:
    return winU(tyU(y, 0), tyU(y, 1) - 20, y, r) if r < tyU(y, 5) else 0
def VSU(y: Nat, p: Nat, q: Nat) -> Real:
    return M4U(y, q, p) + shiftU(y) * (oneU(0, 0, tyU(y, 0), p) * oneU(0, 0, (tyU(y, 0) + tyU(y, 1)) % 4, q))
@table(ntyU, npU, npU)
def LRU(y: Nat, p: Nat, q: Nat) -> Real:
    return sum(opU(y, r, 0, p) * opU(y, r, 1, q) for r in range(tyU(y, 5)))
def resU(y: Nat, c: Nat, p: Nat, q: Nat) -> Real:
    return VSU(y, p, q) if c == 0 else opU(y, 0, 0, p) * oneU(0, 0, (tyU(y, 0) + tyU(y, 1)) % 4, q) + oneU(0, 0, tyU(y, 0), p) * opU(y, 0, 1, q) - VSU(y, p, q) if c == 1 else LRU(y, p, q) if c == 2 else LRU(y, p, q) - VSU(y, p, q)
def flatU(y: Nat, c: Nat, i: Nat, j: Nat) -> Real:
    return resU(y, c, pr(i // ndU, j // ndU), pr(i % ndU, j % ndU))
assert all(psd(ndU * ndU, lambda i, j: flatU(y, 0, i, j)) if tyU(y, 4) == 1
    else psd(ndU * ndU, lambda i, j: flatU(y, 1, i, j)) and all(psd(ndU, lambda a, b: opU(y, 0, s, pr(a, b))) for s in range(2)) if tyU(y, 5) == 0
    else psd(ndU * ndU, lambda i, j: flatU(y, 2, i, j)) and psd(ndU * ndU, lambda i, j: flatU(y, 3, i, j)) and tyU(y, 1) < 29 for y in range(ntyU))
@table(ntyU)
def valU(y: Nat) -> Real:
    t = tyU(y, 0)
    u = (tyU(y, 0) + tyU(y, 1)) % 4
    return (1.00001 * (1.00001 * sum(rdmU(t, a, b) * sum(rdmU(u, c, d) * VSU(y, pr(a, b), pr(c, d)) for c in range(ndU) for d in range(ndU)) for a in range(ndU) for b in range(ndU))) if tyU(y, 4) == 1
        else 1.00001 * sum(rdmU(t, a, b) * opU(y, 0, 0, pr(a, b)) for a in range(ndU) for b in range(ndU)) + 1.00001 * sum(rdmU(u, a, b) * opU(y, 0, 1, pr(a, b)) for a in range(ndU) for b in range(ndU)) if tyU(y, 5) == 0
        else 1.00001 * sum(winsU(y, r) for r in range(tyU(y, 5)))) - shiftU(y)
def posxU(m: Nat) -> Real:
    return laU * (real(m // 4) + real(m % 4) / 2)
def dxU(t: Nat, D: Nat) -> Real:
    return posxU(t + 20) - posxU(t + D)
def dyU(s: Nat, t: Nat, D: Nat) -> Real:
    return geoU(t) - geoU((t + D) % 4) - s * lhU
assert all(tyU(tidU(s, t, D), 0) == t and tyU(tidU(s, t, D), 1) == D and dlU(tyU(tidU(s, t, D), 2)) == dxU(t, D) and dlU(tyU(tidU(s, t, D), 3)) == dyU(s, t, D) and tyU(tidU(s, t, D), 4) == s and (s == 1 or 20 < D) if tidU(s, t, D) < ntyU
    else s == 0 and D <= 20 or 3 + 2 * wwU < abs(dxU(t, D)) or 3 + 2 * wwU < abs(dyU(s, t, D)) for s in range(2) for t in range(4) for D in range(41))
def bondU(s: Nat, t: Nat, D: Nat) -> Real:
    return valU(tidU(s, t, D)) if tidU(s, t, D) < ntyU else 0
def siteU(t: Nat) -> Real:
    return 6.0596 * (1.00001 * sum(rdmU(t, a, b) * TTU(t, a, b) for a in range(ndU) for b in range(ndU))) + sum(bondU(s, t, D) for s in range(2) for D in range(41))
assert all(sum(abs(bondU(s, t, D)) for s in range(2) for D in range(41)) < 100 for t in range(4)) and show(sum(siteU(t) for t in range(4)) / 4 + 0.005) < EUU and all((abs(dlU(tyU(y, 2))) + 2 * wwU) ** 2 + (abs(dlU(tyU(y, 3))) + 2 * wwU) ** 2 < 320 for y in range(ntyU))

# ---- Trial state L: a stack of matrix product states, on strips four atoms wide.
def dimL(i: Nat) -> Nat: ...
def geoL(i: Nat) -> Real: ...
def orbL(t: Nat, a: Nat, k: Nat) -> Real: ...
def mpsL(t: Nat, j: Nat, i: Nat, a: Nat) -> Real: ...
def sigL(t: Nat, i: Nat) -> Real: ...
def dlL(i: Nat) -> Real: ...
def tyL(y: Nat, i: Nat) -> Nat: ...
def tidL(s: Nat, t: Nat, D: Nat) -> Nat: ...
def opL(y: Nat, r: Nat, s: Nat, q: Nat) -> Real: ...
def shiftL(y: Nat) -> Real: ...
ndL = dimL(0)
nxL = dimL(1)
ntyL = dimL(2)
npL = ndL * (ndL + 1) // 2
wwL = geoL(4)
laL = geoL(5)
lhL = geoL(6)
assert 1 < wwL and wwL < 2 and 3 < laL and 0 < lhL and all(0 <= geoL(t) and geoL(t) + 7 < 2 * lhL for t in range(4)) and all(ga(g) * wwL ** 2 < 13 for g in range(24)) and 250005 * laL * (1000002 * lhL) < 6.48 * sqrt(3) * (1 - tauL) * 1000000000000
assert all(px(pr(a, b)) == min(a, b) and px(pr(a, b)) + py(pr(a, b)) == max(a, b) for a in range(ndL) for b in range(ndL))
@table(2, 2, 4, npL)
def oneL(d: Nat, e: Nat, t: Nat, q: Nat) -> Real:
    return sum(orbL(t, px(q), k) * orbL(t, px(q) + py(q), l) * (ov(d, px(k), px(l)) * ov(e, py(k), py(l))) for k in range(120) for l in range(120))
def SSL(t: Nat, a: Nat, b: Nat) -> Real:
    return oneL(0, 0, t, pr(a, b))
def TTL(t: Nat, a: Nat, b: Nat) -> Real:
    return (1 / wwL) ** 2 * oneL(1, 0, t, pr(a, b)) + (1 / wwL) ** 2 * oneL(0, 1, t, pr(a, b))
@table(4, npL, 435)
def denL(t: Nat, q: Nat, m: Nat) -> Real:
    return sum(orbL(t, px(q), k) * orbL(t, px(q) + py(q), dix(k, m)) if dix(k, m) < 120 and pix(k, dix(k, m)) == m else 0 for k in range(120))
@table(dimL(3), 24, 15, 80)
def tcoL(i: Nat, g: Nat, e: Nat, j: Nat) -> Real:
    return tayl(ga(g) * wwL ** 2, dlL(i) / wwL + (real(e) - 7) / 4, j)
@table(dimL(3), 29, 29, 24)
def M1L(i: Nat, m: Nat, n: Nat, g: Nat) -> Real:
    return sum(tcoL(i, g, e, j) * Mom(e, m, n, j) for e in range(15) for j in range(80))
@table(ntyL, 435, 435)
def M2L(y: Nat, m: Nat, n: Nat) -> Real:
    return sum(gc(g) * (M1L(tyL(y, 2), px(m), px(n), g) * M1L(tyL(y, 3), py(m), py(n), g)) for g in range(24))
@table(ntyL, 435, npL)
def M3L(y: Nat, m: Nat, q: Nat) -> Real:
    return sum(denL((tyL(y, 0) + tyL(y, 1)) % 4, q, n) * M2L(y, m, n) for n in range(435))
@table(ntyL, npL, npL)
def M4L(y: Nat, q: Nat, p: Nat) -> Real:
    return sum(denL(tyL(y, 0), p, m) * M3L(y, m, q) for m in range(435))
@table(4, nxL, ndL, nxL)
def SAL(t: Nat, v: Nat, a: Nat, u: Nat) -> Real:
    return sum(SSL(t, a, b) * mpsL(t, v, u, b) for b in range(ndL))
def dgL(t: Nat, i: Nat, u: Nat) -> Real:
    return sigL(t, i) if i == u else 0
@table(4, nxL, nxL)
def fwdL(t: Nat, j: Nat, v: Nat) -> Real:
    return sum(mpsL(t, j, i, a) * (sigL(t, i) * SAL(t, v, a, i)) for i in range(nxL) for a in range(ndL))
@table(4, nxL, nxL)
def bwdL(t: Nat, i: Nat, u: Nat) -> Real:
    return sum(mpsL(t, j, i, a) * SAL(t, j, a, u) for j in range(nxL) for a in range(ndL))
@table(4, ndL, ndL)
def rdmL(t: Nat, a: Nat, b: Nat) -> Real:
    return sum(mpsL(t, j, i, a) * sigL(t, i) * mpsL(t, j, i, b) for j in range(nxL) for i in range(nxL))
assert all(all(0 < sigL(t, i) for i in range(nxL)) and 1 < sum(sigL(t, i) for i in range(nxL))
    and psd(nxL, lambda i, j: 1.000000000001 * dgL((t + 1) % 4, i, j) - fwdL(t, i, j))
    and psd(nxL, lambda i, j: fwdL(t, i, j) - 0.999999999999 * dgL((t + 1) % 4, i, j))
    and psd(nxL, lambda i, j: 1.000000000001 * (real(1) if i == j else 0) - bwdL(t, i, j))
    and psd(ndL, lambda a, b: TTL(t, a, b)) for t in range(4))
def winL(t: Nat, k: Nat, y: Nat, r: Nat) -> Real:
    @table(nxL, nxL, ndL)
    def Y0(v: Nat, i: Nat, a: Nat) -> Real:
        return sigL((t + 0) % 4, i) * sum(opL(y, r, 0, pr(a, b)) * mpsL((t + 0) % 4, v, i, b) for b in range(ndL))
    @table(nxL, nxL)
    def X0(j: Nat, v: Nat) -> Real:
        return sum(mpsL((t + 0) % 4, j, i, a) * Y0(v, i, a) for i in range(nxL) for a in range(ndL))
    @table(nxL if 1 < k else 0, nxL, ndL)
    def Y1(v: Nat, i: Nat, a: Nat) -> Real:
        return sum(X0(i, u) * SAL((t + 1) % 4, v, a, u) for u in range(nxL))
    @table(nxL if 1 < k else 0, nxL)
    def X1(j: Nat, v: Nat) -> Real:
        return sum(mpsL((t + 1) % 4, j, i, a) * Y1(v, i, a) for i in range(nxL) for a in range(ndL))
    @table(nxL if 2 < k else 0, nxL, ndL)
    def Y2(v: Nat, i: Nat, a: Nat) -> Real:
        return sum(X1(i, u) * SAL((t + 2) % 4, v, a, u) for u in range(nxL))
    @table(nxL if 2 < k else 0, nxL)
    def X2(j: Nat, v: Nat) -> Real:
        return sum(mpsL((t + 2) % 4, j, i, a) * Y2(v, i, a) for i in range(nxL) for a in range(ndL))
    @table(nxL if 3 < k else 0, nxL, ndL)
    def Y3(v: Nat, i: Nat, a: Nat) -> Real:
        return sum(X2(i, u) * SAL((t + 3) % 4, v, a, u) for u in range(nxL))
    @table(nxL if 3 < k else 0, nxL)
    def X3(j: Nat, v: Nat) -> Real:
        return sum(mpsL((t + 3) % 4, j, i, a) * Y3(v, i, a) for i in range(nxL) for a in range(ndL))
    @table(nxL if 4 < k else 0, nxL, ndL)
    … (22 more lines like those above)
        return sum(mpsL((t + 7) % 4, j, i, a) * Y7(v, i, a) for i in range(nxL) for a in range(ndL))
    @table(nxL, nxL)
    def X(i: Nat, u: Nat) -> Real:
        return X0(i, u) if k == 1 else X1(i, u) if k == 2 else X2(i, u) if k == 3 else X3(i, u) if k == 4 else X4(i, u) if k == 5 else X5(i, u) if k == 6 else X6(i, u) if k == 7 else X7(i, u)
    @table(nxL, ndL, nxL)
    def OA(v: Nat, a: Nat, u: Nat) -> Real:
        return sum(opL(y, r, 1, pr(a, b)) * mpsL((t + k) % 4, v, u, b) for b in range(ndL))
    return sum(mpsL((t + k) % 4, j, i, a) * sum(X(i, u) * OA(j, a, u) for u in range(nxL)) for j in range(nxL) for i in range(nxL) for a in range(ndL))
@table(ntyL, dimL(4))
def winsL(y: Nat, r: Nat) -> Real:
    return winL(tyL(y, 0), tyL(y, 1) - 20, y, r) if r < tyL(y, 5) else 0
def VSL(y: Nat, p: Nat, q: Nat) -> Real:
    return M4L(y, q, p) + shiftL(y) * (oneL(0, 0, tyL(y, 0), p) * oneL(0, 0, (tyL(y, 0) + tyL(y, 1)) % 4, q))
@table(ntyL, npL, npL)
def LRL(y: Nat, p: Nat, q: Nat) -> Real:
    return sum(opL(y, r, 0, p) * opL(y, r, 1, q) for r in range(tyL(y, 5)))
def resL(y: Nat, c: Nat, p: Nat, q: Nat) -> Real:
    return VSL(y, p, q) if c == 0 else opL(y, 0, 0, p) * oneL(0, 0, (tyL(y, 0) + tyL(y, 1)) % 4, q) + oneL(0, 0, tyL(y, 0), p) * opL(y, 0, 1, q) - VSL(y, p, q) if c == 1 else LRL(y, p, q) if c == 2 else LRL(y, p, q) - VSL(y, p, q)
def flatL(y: Nat, c: Nat, i: Nat, j: Nat) -> Real:
    return resL(y, c, pr(i // ndL, j // ndL), pr(i % ndL, j % ndL))
assert all(psd(ndL * ndL, lambda i, j: flatL(y, 0, i, j)) if tyL(y, 4) == 1
    else psd(ndL * ndL, lambda i, j: flatL(y, 1, i, j)) and all(psd(ndL, lambda a, b: opL(y, 0, s, pr(a, b))) for s in range(2)) if tyL(y, 5) == 0
    else psd(ndL * ndL, lambda i, j: flatL(y, 2, i, j)) and psd(ndL * ndL, lambda i, j: flatL(y, 3, i, j)) and tyL(y, 1) < 29 for y in range(ntyL))
@table(ntyL)
def valL(y: Nat) -> Real:
    t = tyL(y, 0)
    u = (tyL(y, 0) + tyL(y, 1)) % 4
    return (1.00001 * (1.00001 * sum(rdmL(t, a, b) * sum(rdmL(u, c, d) * VSL(y, pr(a, b), pr(c, d)) for c in range(ndL) for d in range(ndL)) for a in range(ndL) for b in range(ndL))) if tyL(y, 4) == 1
        else 1.00001 * sum(rdmL(t, a, b) * opL(y, 0, 0, pr(a, b)) for a in range(ndL) for b in range(ndL)) + 1.00001 * sum(rdmL(u, a, b) * opL(y, 0, 1, pr(a, b)) for a in range(ndL) for b in range(ndL)) if tyL(y, 5) == 0
        else 1.00001 * sum(winsL(y, r) for r in range(tyL(y, 5)))) - shiftL(y)
def posxL(m: Nat) -> Real:
    return laL * (real(m // 4) + real(m % 4) / 2)
def dxL(t: Nat, D: Nat) -> Real:
    return posxL(t + 20) - posxL(t + D)
def dyL(s: Nat, t: Nat, D: Nat) -> Real:
    return geoL(t) - geoL((t + D) % 4) - s * lhL
assert all(tyL(tidL(s, t, D), 0) == t and tyL(tidL(s, t, D), 1) == D and dlL(tyL(tidL(s, t, D), 2)) == dxL(t, D) and dlL(tyL(tidL(s, t, D), 3)) == dyL(s, t, D) and tyL(tidL(s, t, D), 4) == s and (s == 1 or 20 < D) if tidL(s, t, D) < ntyL
    else s == 0 and D <= 20 or 3 + 2 * wwL < abs(dxL(t, D)) or 3 + 2 * wwL < abs(dyL(s, t, D)) for s in range(2) for t in range(4) for D in range(41))
def bondL(s: Nat, t: Nat, D: Nat) -> Real:
    return valL(tidL(s, t, D)) if tidL(s, t, D) < ntyL else 0
def siteL(t: Nat) -> Real:
    return 6.0596 * (1.00001 * sum(rdmL(t, a, b) * TTL(t, a, b) for a in range(ndL) for b in range(ndL))) + sum(bondL(s, t, D) for s in range(2) for D in range(41))
assert all(sum(abs(bondL(s, t, D)) for s in range(2) for D in range(41)) < 100 for t in range(4)) and show(sum(siteL(t) for t in range(4)) / 4 + 0.005) < EUL and all((abs(dlL(tyL(y, 2))) + 2 * wwL) ** 2 + (abs(dlL(tyL(y, 3))) + 2 * wwL) ** 2 < 320 for y in range(ntyL))

def goal(i: Nat) -> Nat:
    return 15511 if i == 0 else 39009
assert goal(0) / 10000 < show(boundL) and sgL == 1 and -(goal(1) / 10000) < show(boundU) and sgU == -1
```

The certificate's arrays, by value or by size: ncellU = 54; nsqU = 56; parU = [-1.0, 0.1349480217103773, 12.219522272741191, 102.75791389989895, 6.984025017893789]; knotU: 56; bcU: 9 × 56 × 53; csU: 9 × 56; wtU: 8 × 56; g0U: 56; tgU: 12; facU: 5 × 24 × 12; PMU: 55; EZU: 55; npcU: 54; nsubU: 54 × 54 × 55 × 4; gridU: 76851 × 3; zcU: 55 × 10; dimU = [22, 64, 72, 21, 25]; geoU = [0.0, 2.8988027572631836, 5.797605514526367, 8.69640827178955, 1.6, 3.3348426818847656, 11.645212173461914]; orbU: 4 × 22 × 120; mpsU: 4 × 64 × 64 × 22; sigU: 4 × 64; dlU: 21; tyU: 72 × 6; tidU: 2 × 4 × 41; opU: 72 × 25 × 2 × 253; shiftU: 72; ncellL = 54; nsqL = 56; parL = [1.0, 0.041934905765256575, 7.569748573859731, 305.2820911798581, 7.312912197323117]; knotL: 56; bcL: 9 × 56 × 53; csL: 9 × 56; wtL: 8 × 56; g0L: 56; tgL: 12; facL: 5 × 24 × 12; PML: 55; EZL: 55; npcL: 54; nsubL: 54 × 54 × 55 × 4; gridL: 76177 × 3; zcL: 55 × 10; dimL = [18, 48, 60, 19, 24]; geoL = [0.0, 3.051328659057617, 6.102657318115234, 9.153985977172852, 1.67, 3.50955867767334, 12.255316734313965]; orbL: 4 × 18 × 120; mpsL: 4 × 48 × 48 × 18; sigL: 4 × 48; dlL: 19; tyL: 60 × 6; tidL: 2 × 4 × 41; opL: 60 × 24 × 2 × 171; shiftL: 60; ga: 24; gc: 24; vinv: 16 × 15 × 15; px: 435; py: 435; pix: 120 × 120; dix: 120 × 435.

The calls to `show` printed:

```text
[12.21893179727119055355368 +/- 1.80e-23]
[7.569099054769269486315485 +/- 6.42e-24]
[1.551160631251584413976804 +/- 2.16e-25]
[-3.900880560588237221176623 +/- 6.84e-26]
```

## Proof

Comments that start with `-->` or `/->` are Lean's own output: what is new in the first goal and its hypotheses before the next tactic, apart from very long entries. In them, … is a subterm that hasn't changed since that goal or hypothesis was last shown.

```lean
/-! Bounds on the number of close neighbours in a helium-4 monolayer.

A matrix product state and convexity bound a combination of the energy and the pressure. Approximate ground
states obey hypervirial, Bochner and Agmon inequalities. A three-point sum-of-squares certificate combines these. -/

noncomputable section
open MeasureTheory Filter Topology Finset

/-! ## Calculus on configuration space -/

abbrev Conf (ι : Type) := ι → Space

section Calculus
variable {ι : Type} [Fintype ι] [DecidableEq ι]

instance confHaar : (volume : Measure (Conf ι)).IsAddHaarMeasure := Measure.pi.isAddHaarMeasure _

def ev (a : ι × Fin 2) : Conf ι := Pi.single a.1 (EuclideanSpace.single a.2 1)
def pd (a : ι × Fin 2) (f : Conf ι → ℝ) (x : Conf ι) : ℝ := fderiv ℝ f x (ev a)

lemma ev_apply (a : ι × Fin 2) (i k) : ev a i k = if a = (i, k) then 1 else 0 := by
  obtain ⟨j, l⟩ := a
  --> j : ι;  l : Fin 2  ⊢ (ev (j, l) i).ofLp k = if (j, l) = (i, k) then 1 else 0
  by_cases h : i = j
  --> h : i = j
  · subst h; /-> ⊢ (ev (i, l) i).ofLp k = if (i, l) = (i, k) then 1 else 0 -/ simp [ev, eq_comm]
  --> h : ¬i = j
  · simp [ev, h, Ne.symm h]

/-- `f` is C¹, with gradient `g`. -/
structure HG (f : Conf ι → ℝ) (g : ι × Fin 2 → Conf ι → ℝ) : Prop where
  c1 : ContDiff ℝ 1 f
  eq : ∀ a x, pd a f x = g a x

variable {f g ψ φ V W : Conf ι → ℝ} {f' g' : ι × Fin 2 → Conf ι → ℝ}

lemma ContDiff.hg (h : ContDiff ℝ 1 f) : HG f (fun a => pd a f) := ⟨h, fun _ _ => rfl⟩
@[fun_prop] lemma pd_cont (a) (h : ContDiff ℝ 1 f) : Continuous (pd a f) :=
  (h.continuous_fderiv one_ne_zero).clm_apply continuous_const
lemma pd_smooth (a) (h : ContDiff ℝ (⊤ : ℕ∞) f) : ContDiff ℝ (⊤ : ℕ∞) (pd a f) :=
  (h.fderiv_right (by simp)).clm_apply contDiff_const
lemma HG.d (h : HG f f') (x) : DifferentiableAt ℝ f x := h.c1.differentiable one_ne_zero x
lemma HG.c (h : HG f f') : Continuous f := h.c1.continuous
lemma HG.c' (h : HG f f') (a) : Continuous (f' a) := (pd_cont a h.c1).congr (h.eq a)
lemma HG.congr (h : HG f f') (e : ∀ a x, f' a x = g' a x) : HG f g' :=
  ⟨h.1, fun a x => (h.2 a x).trans (e a x)⟩
lemma HG.const (c : ℝ) : HG (fun _ : Conf ι => c) (fun _ _ => 0) := ⟨contDiff_const, by simp [pd]⟩
lemma HG.add (h : HG f f') (k : HG g g') : HG (fun x => f x + g x) (fun a x => f' a x + g' a x) :=
  ⟨h.1.add k.1, fun a x => by simp [← h.2, ← k.2, pd, fderiv_fun_add (h.d x) (k.d x)]⟩
lemma HG.sub (h : HG f f') (k : HG g g') : HG (fun x => f x - g x) (fun a x => f' a x - g' a x) :=
  ⟨h.1.sub k.1, fun a x => by simp [← h.2, ← k.2, pd, fderiv_fun_sub (h.d x) (k.d x)]⟩
lemma HG.mul (h : HG f f') (k : HG g g') :
    HG (fun x => f x * g x) (fun a x => f' a x * g x + f x * g' a x) :=
  ⟨h.1.mul k.1, fun a x => by simp [← h.2, ← k.2, pd, fderiv_fun_mul (h.d x) (k.d x)]; /-> ⊢ f x * (fderiv ℝ g x) (ev a) + g x * (fderiv ℝ f x) (ev a) = (fderiv ℝ f x) (ev a) * g x + f x * (fderiv ℝ g x) (ev a) -/ ring⟩
lemma HG.sum {α : Type} (s : Finset α) {f : α → Conf ι → ℝ} {f' : α → ι × Fin 2 → Conf ι → ℝ}
    (h : ∀ i, HG (f i) (f' i)) : HG (fun x => ∑ i ∈ s, f i x) (fun a x => ∑ i ∈ s, f' i a x) :=
  ⟨ContDiff.sum fun i _ => (h i).1, fun a x => by
    --> ⊢ pd a (fun x => ∑ i ∈ s, f i x) x = ∑ i ∈ s, f' i a x
    simp [← (h _).2, pd, fderiv_fun_sum fun i _ => (h i).d x]⟩

structure D1 (u u' : ℝ → ℝ) : Prop where
  d : ∀ s, HasDerivAt u (u' s) s
  c' : Continuous u'

section
variable {u u' w w' : ℝ → ℝ}
lemma D1.c1 (h : D1 u u') : ContDiff ℝ 1 u :=
  contDiff_one_iff_deriv.2 ⟨fun s => (h.d s).differentiableAt, h.c'.congr fun s => (h.d s).deriv.symm⟩
lemma D1.c (h : D1 u u') : Continuous u := h.c1.continuous
lemma ContDiff.d1 (h : ContDiff ℝ 1 u) : D1 u (deriv u) :=
  ⟨fun s => (h.differentiable one_ne_zero s).hasDerivAt, h.continuous_deriv le_rfl⟩
lemma D1.congr (h : D1 u u') (e : ∀ s, u' s = w' s) : D1 u w' := funext e ▸ h
lemma D1.const (c : ℝ) : D1 (fun _ => c) (fun _ => 0) := ⟨fun _ => hasDerivAt_const _ _, by fun_prop⟩
lemma D1.id : D1 (fun s => s) (fun _ => 1) := ⟨hasDerivAt_id, by fun_prop⟩
lemma D1.add (h : D1 u u') (k : D1 w w') : D1 (fun s => u s + w s) (fun s => u' s + w' s) :=
  ⟨fun s => (h.d s).add (k.d s), h.2.add k.2⟩
lemma D1.sub (h : D1 u u') (k : D1 w w') : D1 (fun s => u s - w s) (fun s => u' s - w' s) :=
  ⟨fun s => (h.d s).sub (k.d s), h.2.sub k.2⟩
lemma D1.mul (h : D1 u u') (k : D1 w w') : D1 (fun s => u s * w s) (fun s => u' s * w s + u s * w' s) :=
  ⟨fun s => (h.d s).mul (k.d s), (h.2.mul k.c).add (h.c.mul k.2)⟩
lemma D1.cmul (h : D1 u u') (c : ℝ) : D1 (fun s => c * u s) (fun s => c * u' s) :=
  ((D1.const c).mul h).congr (by simp)
lemma D1.comp (h : D1 u u') (k : D1 w w') : D1 (fun s => u (w s)) (fun s => u' (w s) * w' s) :=
  ⟨fun s => (h.d _).comp s (k.d s), (h.2.comp k.c).mul k.2⟩
lemma D1.exp : D1 Real.exp Real.exp := ⟨Real.hasDerivAt_exp, by fun_prop⟩
lemma HG.comp (h : HG f f') (k : D1 u u') : HG (fun x => u (f x)) (fun a x => u' (f x) * f' a x) :=
  ⟨k.c1.comp h.1, fun a x => by
    --> ⊢ pd a (fun x => u (f x)) x = u' (f x) * f' a x
    have := ((k.d (f x)).comp_hasFDerivAt x (h.d x).hasFDerivAt).fderiv
    --> this : fderiv ℝ (u ∘ f) x = u' (f x) • fderiv ℝ f x
    simp only [Function.comp_def] at this
    --> this : fderiv ℝ (fun x => u (f x)) x = u' (f x) • fderiv ℝ f x
    simp [← h.2, pd, this]⟩
end

lemma HG.sq (h : HG f f') : HG (fun x => f x ^ 2) (fun a x => 2 * f x * f' a x) := by
  simp only [pow_two]; /-> ⊢ HG (fun x => f x * f x) fun a x => 2 * f x * f' a x -/ exact (h.mul h).congr fun _ _ => by ring
lemma HG.sqrt (h : HG f f') (p : ∀ x, 0 < f x) :
    HG (fun x => √(f x)) (fun a x => f' a x / (2 * √(f x))) :=
  ⟨h.1.sqrt fun x => (p x).ne', fun a x => by simp [← h.2, pd, fderiv_sqrt (h.d x) (p x).ne']; /-> ⊢ (√(f x))⁻¹ * 2⁻¹ * (fderiv ℝ f x) (ev a) = (fderiv ℝ f x) (ev a) / (2 * √(f x)) -/ ring⟩
lemma HG.coord (i : ι) (k) : HG (fun x : Conf ι => x i k) (fun a _ => if a = (i, k) then 1 else 0) := by
  let L : Conf ι →L[ℝ] ℝ := (EuclideanSpace.proj k).comp (ContinuousLinearMap.proj (φ := fun _ : ι => Space) i)
  refine ⟨L.contDiff, fun a x => ?_⟩
  --> a : ι × Fin 2;  x : Conf ι  ⊢ pd a (fun x => (x i).ofLp k) x = if a = (i, k) then 1 else 0
  show fderiv ℝ L x _ = _
  --> ⊢ (fderiv ℝ (⇑L) x) (ev a) = if a = (i, k) then 1 else 0
  rw [L.fderiv]; /-> ⊢ L (ev a) = if a = (i, k) then 1 else 0 -/ exact ev_apply a i k
lemma HG.shift (h : HG f f') (y) : HG (fun x => f (x + y)) (fun a x => f' a (x + y)) :=
  ⟨h.1.comp (by fun_prop), fun a x => by simp [← h.2, pd, fderiv_comp_add_right]⟩
lemma fderiv_pd (f : Conf ι → ℝ) (x y) : fderiv ℝ f x y = ∑ a : ι × Fin 2, y a.1 a.2 * pd a f x := by
  have : y = ∑ a : ι × Fin 2, y a.1 a.2 • ev a := by ext i k; /-> i : ι;  k : Fin 2  ⊢ (y i).ofLp k = ((∑ a, (y a.1).ofLp a.2 • ev a) i).ofLp k -/ simp [ev_apply]
  conv_lhs => rw [this]
  --> ⊢ (fderiv ℝ f x) (∑ a, (y a.1).ofLp a.2 • ev a) = ∑ a, (y a.1).ofLp a.2 * pd a f x
  simp [pd]
lemma pd_lin {κ : Type} [Fintype κ] [DecidableEq κ] (L : Conf κ →L[ℝ] Conf ι) (h : ContDiff ℝ 1 f) :
    HG (fun x => f (L x)) (fun a x => ∑ b : ι × Fin 2, L (ev a) b.1 b.2 * pd b f (L x)) :=
  ⟨h.comp L.contDiff, fun a x => by
    --> ⊢ pd a (fun x => f (L x)) x = ∑ b, (L (ev a) b.1).ofLp b.2 * pd b f (L x)
    rw [← fderiv_pd]
    --> ⊢ pd a (fun x => f (L x)) x = (fderiv ℝ f (L x)) (L (ev a))
    exact congrArg (· (ev a)) ((h.hg.d _).hasFDerivAt.comp x L.hasFDerivAt).fderiv⟩
lemma pd_reidx {κ : Type} [Fintype κ] [DecidableEq κ] (e : ι → κ) (h : ContDiff ℝ 1 f) :
    HG (fun x : Conf κ => f (x ∘ e)) (fun a x => ∑ i, if a.1 = e i then pd (i, a.2) f (x ∘ e) else 0) := by
  refine (pd_lin (ContinuousLinearMap.pi fun i => ContinuousLinearMap.proj (φ := fun _ : κ => Space) (e i)) h).congr ?_
  --> ⊢ ∀ (a : κ × Fin 2) (x : Conf κ), ∑ b, ((ContinuousLinearMap.pi fun i => ContinuousLinearMap.proj (e i)) (ev a) b.1).ofLp b.2 * pd b f ((ContinuousLinearMap.pi fun i => ContinuousLinearMap.proj (e i)) x) = …
  rintro ⟨j, l⟩ x
  --> j : κ;  l : Fin 2;  x : Conf κ
  --> ⊢ ∑ b, (… (ev (j, l)) b.1).ofLp b.2 * … = ∑ i, if (j, l).1 = e i then pd (i, (j, l).2) f (x ∘ e) else 0
  simp [ev_apply, Fintype.sum_prod_type, ite_and]; /-> ⊢ (∑ x_1, if j = e x_1 then pd (x_1, l) f fun i => x (e i) else 0) = ∑ x_1, if j = e x_1 then pd (x_1, l) f (x ∘ e) else 0 -/ rfl

/-- C¹ with compact support. -/
structure Tf (f : Conf ι → ℝ) : Prop where
  c1 : ContDiff ℝ 1 f
  cs : HasCompactSupport f
/-- Continuous with compact support. -/
structure Cc (f : Conf ι → ℝ) : Prop where
  c : Continuous f
  cs : HasCompactSupport f

lemma Tf.hg (h : Tf f) : HG f (fun a => pd a f) := h.1.hg
lemma Tf.c (h : Tf f) : Continuous f := h.1.continuous
lemma Tf.cc (h : Tf f) : Cc f := ⟨h.c, h.2⟩
lemma Tf.cp (h : Tf f) (a) : Cc (pd a f) := ⟨pd_cont a h.1, h.2.fderiv_apply ℝ _⟩
lemma Cc.i (h : Cc f) : Integrable f := h.1.integrable_of_hasCompactSupport h.2
lemma Cc.add (h : Cc f) (k : Cc g) : Cc (fun x => f x + g x) := ⟨h.1.add k.1, h.2.add k.2⟩
lemma Cc.sub (h : Cc f) (k : Cc g) : Cc (fun x => f x - g x) := ⟨h.1.sub k.1, h.2.sub k.2⟩
lemma Cc.ml (h : Cc f) (k : Continuous g) : Cc (fun x => g x * f x) := ⟨k.mul h.1, h.2.mul_left⟩
lemma Cc.mr (h : Cc f) (k : Continuous g) : Cc (fun x => f x * g x) := ⟨h.1.mul k, h.2.mul_right⟩
lemma Cc.cm (h : Cc f) (c : ℝ) : Cc (fun x => c * f x) := h.ml continuous_const
lemma Cc.sq (h : Cc f) : Cc (fun x => f x ^ 2) := by simpa only [pow_two] using h.ml h.1
lemma Cc.sum {α : Type} (s : Finset α) {f : α → Conf ι → ℝ} (h : ∀ i, Cc (f i)) :
    Cc (fun x => ∑ i ∈ s, f i x) := by
  classical
  induction s using Finset.induction with
  --> ⊢ Cc fun x => ∑ i ∈ ∅, f i x
  | empty => exact ⟨continuous_const (y := (0:ℝ)), HasCompactSupport.zero⟩
  --> a : α;  ha : a ∉ s;  ih : Cc fun x => ∑ i ∈ s, f i x  ⊢ Cc fun x => ∑ i ∈ insert a s, f i x
  | insert a s ha ih => simpa only [sum_insert ha] using (h a).add ih
lemma Tf.ml (h : Tf f) (k : ContDiff ℝ 1 g) : Tf (fun x => g x * f x) := ⟨k.mul h.1, h.2.mul_left⟩
lemma Tf.of (h : Tf f) (c : Continuous g) (z : ∀ x, f x = 0 → (∀ a, pd a f x = 0) → g x = 0) : Cc g :=
  ⟨c, HasCompactSupport.intro h.2 fun x hx => z x (image_eq_zero_of_notMem_tsupport hx)
    fun a => by simp [pd, fderiv_of_notMem_tsupport ℝ hx]⟩

macro "cc " h:term : tactic => `(tactic|
  (have h1 := Tf.c1 $h; have h2 := Tf.c $h
   exact Tf.of $h (by fun_prop) (fun x e1 e2 => by simp [e1, e2])))
macro "ci " h:term : tactic => `(tactic| (apply Cc.i; cc $h))

/-- `f` is integrable with integral `c`. -/
structure HI {α : Type} [MeasureSpace α] (f : α → ℝ) (c : ℝ) : Prop where
  i : Integrable f
  eq : ∫ x, f x = c
section
variable {α : Type} [MeasureSpace α] {f g : α → ℝ} {a b : ℝ}
lemma HI.add (h : HI f a) (k : HI g b) : HI (fun x => f x + g x) (a + b) :=
  ⟨h.1.add k.1, by rw [integral_add h.1 k.1, h.2, k.2]⟩
lemma HI.sub (h : HI f a) (k : HI g b) : HI (fun x => f x - g x) (a - b) :=
  ⟨h.1.sub k.1, by rw [integral_sub h.1 k.1, h.2, k.2]⟩
lemma HI.cm (h : HI f a) (c : ℝ) : HI (fun x => c * f x) (c * a) :=
  ⟨h.1.const_mul c, by rw [integral_const_mul, h.2]⟩
lemma HI.sum {β : Type} (s : Finset β) {f : β → α → ℝ} {a : β → ℝ} (h : ∀ i ∈ s, HI (f i) (a i)) :
    HI (fun x => ∑ i ∈ s, f i x) (∑ i ∈ s, a i) := …  -- left out, as it's much like another proof
lemma HI.le (h : HI f a) (k : HI g b) (l : ∀ x, f x ≤ g x) : a ≤ b := by
  rw [← h.2, ← k.2]; exact integral_mono h.1 k.1 l
lemma HI.congr (h : HI f a) (l : ∀ x, f x = g x) (e : a = b) : HI g b := by
  rwa [← e, ← funext l]
lemma HI.uniq (h : HI f a) (k : HI g b) (l : ∀ x, f x = g x) : a = b := by
  rw [← h.2, ← k.2, funext l]
lemma HI.nn (h : HI f a) (l : ∀ x, 0 ≤ f x) : 0 ≤ a := h.2 ▸ integral_nonneg l
end
lemma Cc.hi (h : Cc f) : HI f (∫ x, f x) := ⟨h.i, rfl⟩

lemma HG.ibp (h : HG f f') (c : HasCompactSupport f) (a) : HI (f' a) 0 := by
  have t : Tf f := ⟨h.1, c⟩
  refine (t.cp a).hi.congr (h.2 a) ?_
  --> ⊢ ∫ (x : Conf ι), pd a f x = 0
  have := integral_mul_fderiv_eq_neg_fderiv_mul_of_integrable (μ := volume) (f := fun _ => (1:ℝ)) (g := f)
    (v := ev a) (by simp) ((t.cp a).cm 1).i (t.cc.cm 1).i (by simp) (fun x _ => h.d x)
  --> this : ∫ (x : Conf ι), 1 * (fderiv ℝ f x) (ev a) = -∫ (x : Conf ι), (fderiv ℝ (fun x => 1) x) (ev a) * f x
  simpa [pd] using this

def nrm (f : Conf ι → ℝ) : ℝ := ∫ x, f x ^ 2
/-- The quadratic form of the Hamiltonian with potential `V`. -/
def QF (V ψ : Conf ι → ℝ) : ℝ := ∫ x, 6.0596 * ∑ a, pd a ψ x ^ 2 + V x * ψ x ^ 2
def BF (V ψ φ : Conf ι → ℝ) : ℝ := ∫ x, 6.0596 * ∑ a, pd a ψ x * pd a φ x + V x * ψ x * φ x
def Ham (V ψ : Conf ι → ℝ) (x : Conf ι) : ℝ := V x * ψ x - 6.0596 * ∑ a, pd a (pd a ψ) x

lemma nrm_nn (f : Conf ι → ℝ) : 0 ≤ nrm f := integral_nonneg fun _ => sq_nonneg _
lemma Cc.n (h : Cc f) : HI (fun x => f x ^ 2) (nrm f) := h.sq.hi
lemma Tf.q (h : Tf ψ) (c : Continuous V) :
    HI (fun x => 6.0596 * ∑ a, pd a ψ x ^ 2 + V x * ψ x ^ 2) (QF V ψ) := Cc.hi (by cc h)
lemma Tf.b (h : Tf ψ) (k : ContDiff ℝ 1 φ) (c : Continuous V) :
    HI (fun x => 6.0596 * ∑ a, pd a ψ x * pd a φ x + V x * ψ x * φ x) (BF V ψ φ) := by
  have := k.continuous
  --> this : Continuous φ
  exact Cc.hi (by cc h)
lemma Tf.q_mono (h : Tf ψ) (c : Continuous V) (d : Continuous W) (l : ∀ x, ψ x ≠ 0 → V x ≤ W x) :
    QF V ψ ≤ QF W ψ := (h.q c).le (h.q d) fun x => by
  --> ⊢ 6.0596 * ∑ a, pd a ψ x ^ 2 + V x * ψ x ^ 2 ≤ 6.0596 * ∑ a, pd a ψ x ^ 2 + W x * ψ x ^ 2
  by_cases e : ψ x = 0
  --> e : ψ x = 0
  · simp [e]
  --> e : ¬ψ x = 0
  · gcongr; /-> ⊢ V x ≤ W x -/ exact l x e
lemma Tf.q_sub (h : Tf ψ) (c : Continuous V) (E : ℝ) : QF (fun x => V x - E) ψ = QF V ψ - E * nrm ψ :=
  (h.q (by fun_prop)).uniq ((h.q c).sub (h.cc.n.cm E)) fun x => by ring
lemma Tf.q_eq (h : Tf ψ) (c : Continuous V) : QF V ψ = 6.0596 * ∑ a, nrm (pd a ψ) + ∫ x, V x * ψ x ^ 2 :=
  (((HI.sum univ fun a _ => (h.cp a).n).cm 6.0596).add (h.cc.sq.ml c).hi).2
lemma Tf.q_ge (h : Tf ψ) (c : Continuous V) {E} (l : ∀ x, ψ x ≠ 0 → E ≤ V x) : E * nrm ψ ≤ QF V ψ :=
  (h.cc.n.cm E).le (h.q c) fun x => le_add_of_nonneg_of_le (by positivity) (by
    --> ⊢ E * ψ x ^ 2 ≤ V x * ψ x ^ 2
    by_cases e : ψ x = 0
    --> e : ψ x = 0
    · simp [e]
    --> e : ¬ψ x = 0
    · gcongr; /-> ⊢ E ≤ V x -/ exact l x e)
lemma Tf.q_cm (h : Tf ψ) (V) (c : ℝ) : QF V (fun x => c * ψ x) = c ^ 2 * QF V ψ := by
  simp only [QF, ((HG.const c).mul h.hg).2, zero_mul, zero_add, mul_pow, ← mul_sum, ← integral_const_mul]
  --> ⊢ ∫ (x : Conf ι), 6.0596 * (c ^ 2 * ∑ i, pd i ψ x ^ 2) + V x * (c ^ 2 * ψ x ^ 2) = ∫ (a : Conf ι), c ^ 2 * (6.0596 * ∑ a_1, pd a_1 ψ a ^ 2 + V a * ψ a ^ 2)
  congr 1; ext x; /-> x : Conf ι  ⊢ … = c ^ 2 * (6.0596 * ∑ a, pd a ψ x ^ 2 + V x * ψ x ^ 2) -/ ring
lemma Tf.normalize (h : Tf ψ) (c : Continuous V) (l : QF V ψ < 0) :
    ∃ c : ℝ, nrm (fun x => c * ψ x) = 1 ∧ QF V (fun x => c * ψ x) < 0 := by
  obtain ⟨E, hE⟩ := h.2.bddBelow_image c.continuousOn
  --> E : ℝ;  hE : E ∈ lowerBounds (V '' tsupport ψ)
  have := h.q_ge c (E := E) fun x hx => hE ⟨x, subset_tsupport _ hx, rfl⟩
  --> this : E * nrm ψ ≤ QF V ψ
  have p : 0 < nrm ψ := (nrm_nn ψ).lt_of_ne fun e => by rw [← e] at this; /-> this : E * 0 ≤ QF V ψ;  e : 0 = nrm ψ  ⊢ False -/ linarith
  refine ⟨(√(nrm ψ))⁻¹, ?_, ?_⟩
  --> ⊢ (nrm fun x => (√(nrm ψ))⁻¹ * ψ x) = 1
  · rw [nrm]; simp only [mul_pow, integral_const_mul, inv_pow, Real.sq_sqrt p.le]
    --> ⊢ (nrm ψ)⁻¹ * ∫ (a : Conf ι), ψ a ^ 2 = 1
    exact inv_mul_cancel₀ p.ne'
  --> ⊢ (QF V fun x => (√(nrm ψ))⁻¹ * ψ x) < 0
  · rw [h.q_cm]; /-> ⊢ (√(nrm ψ))⁻¹ ^ 2 * QF V ψ < 0 -/ exact mul_neg_of_pos_of_neg (by positivity) l

structure Sm (f : Conf ι → ℝ) : Prop where
  s : ContDiff ℝ (⊤ : ℕ∞) f
  cs : HasCompactSupport f
lemma Sm.tf (h : Sm f) : Tf f := ⟨h.1.of_le (by simp), h.2⟩
lemma Sm.p (h : Sm f) (a) : Sm (pd a f) := ⟨pd_smooth a h.1, (h.tf.cp a).2⟩
lemma Sm.ham (h : Sm f) (k : ContDiff ℝ 1 V) : Tf (Ham V f) :=
  ⟨(k.mul h.tf.1).sub (contDiff_const.mul (ContDiff.sum fun a _ => ((h.p a).p a).tf.1)),
    ((h.tf.cc.ml k.continuous).sub ((Cc.sum _ fun a => (h.p a).tf.cp a).cm _)).2⟩
lemma Sm.bf (h : Sm ψ) (k : ContDiff ℝ 1 V) (u : ContDiff ℝ 1 φ) : HI (fun x => Ham V ψ x * φ x) (BF V ψ φ) := by
  refine ((h.tf.b u k.continuous).sub ((HI.sum univ fun a _ =>
    ((h.p a).tf.hg.mul u.hg).ibp (h.p a).2.mul_right a).cm 6.0596)).congr (fun x => ?_) (by simp)
  --> x : Conf ι
  --> ⊢ 6.0596 * ∑ a, pd a ψ x * pd a φ x + V x * ψ x * φ x - 6.0596 * ∑ i, (pd i (pd i ψ) x * φ x + pd i ψ x * pd i φ x) = Ham V ψ x * φ x
  simp only [sum_add_distrib, ← sum_mul, Ham]; /-> ⊢ … - 6.0596 * ((∑ i, pd i (pd i ψ) x) * φ x + ∑ a, pd a ψ x * pd a φ x) = (V x * ψ x - 6.0596 * ∑ i, pd i (pd i ψ) x) * φ x -/ ring

lemma cont_int {F : ℝ → Conf ι → ℝ} (c : Continuous fun p : ℝ × Conf ι => F p.1 p.2) {K} (k : IsCompact K)
    (z : ∀ t, ∀ x ∉ K, F t x = 0) : Continuous fun t => ∫ x, F t x :=
  (continuous_parametric_integral_of_continuous (μ := volume) (f := F) c k).congr fun t =>
    setIntegral_eq_integral_of_forall_compl_eq_zero (z t)

lemma ex_pos {P : ℝ → Prop} (h : ∀ᶠ t in 𝓝 0, P t) : ∃ t, 0 < t ∧ P t := h.exists_gt
lemma small {f : ℝ → ℝ} {c} (h : ContinuousAt f 0) (l : f 0 < c) : ∃ t, 0 < t ∧ f t < c :=
  ex_pos (h.eventually (gt_mem_nhds l))

/-- The regularised square root of a density has at most its Fisher information. -/
lemma sqrt_lemma {ρ k : Conf ι → ℝ} (h : Tf ρ) (p : ∀ x, 0 ≤ ρ x) (c : Continuous V) {I}
    (hk : HI (fun x => 6.0596 * k x + V x * ρ x) I) (k0 : ∀ x, 0 ≤ k x)
    (l : ∀ x, ∑ a, pd a ρ x ^ 2 ≤ 4 * ρ x * k x) (n : I < 0) :
    ∃ ε : ℝ, 0 < ε ∧ Tf (fun x => √(ρ x + ε) - √ε) ∧ QF V (fun x => √(ρ x + ε) - √ε) < 0 := by
  have cr := h.c
  --> cr : Continuous ρ
  have := cont_int (F := fun ε x => V x * ((√(ρ x + ε) - √ε) ^ 2 - ρ x)) (by fun_prop) h.2
    fun t x hx => by simp [image_eq_zero_of_notMem_tsupport hx]
  --> this : Continuous fun t => ∫ (x : Conf ι), V x * ((√(ρ x + t) - √t) ^ 2 - ρ x)
  obtain ⟨ε, e0, e⟩ := small this.continuousAt (c := -I) (by simpa [Real.sq_sqrt (p _)])
  --> ε : ℝ;  e0 : 0 < ε;  e : ∫ (x : Conf ι), V x * ((√(ρ x + ε) - √ε) ^ 2 - ρ x) < -I
  have pp := fun x => add_pos_of_nonneg_of_pos (p x) e0
  --> pp : ∀ (x : Conf ι), 0 < ρ x + ε
  have g := ((h.hg.add (HG.const ε)).sqrt pp).sub (HG.const √ε)
  --> g : HG (fun x => √(ρ x + ε) - √ε) fun a x => (pd a ρ x + 0) / (2 * √(ρ x + ε)) - 0
  have t : Tf (fun x => √(ρ x + ε) - √ε) := ⟨g.1, Cc.cs (by cc h)⟩
  have i : Cc fun x => V x * ((√(ρ x + ε) - √ε) ^ 2 - ρ x) := by cc h
  refine ⟨ε, e0, t, ((t.q c).le (hk.add i.hi) fun x => ?_).trans_lt (by linarith)⟩
  --> x : Conf ι
  --> ⊢ 6.0596 * ∑ a, pd a (fun x => √(ρ x + ε) - √ε) x ^ 2 + V x * (√(ρ x + ε) - √ε) ^ 2 ≤ 6.0596 * k x + V x * ρ x + V x * ((√(ρ x + ε) - √ε) ^ 2 - ρ x)
  simp only [g.2, add_zero, sub_zero, div_pow, ← sum_div, mul_pow, Real.sq_sqrt (pp x).le]
  --> ⊢ 6.0596 * ((∑ i, pd i ρ x ^ 2) / (2 ^ 2 * (ρ x + ε))) + V x * (√(ρ x + ε) - √ε) ^ 2 ≤ …
  have : (∑ a, pd a ρ x ^ 2) / (2 ^ 2 * (ρ x + ε)) ≤ k x := by
    rw [div_le_iff₀ (by linarith [pp x])]; /-> ⊢ ∑ a, pd a ρ x ^ 2 ≤ k x * (2 ^ 2 * (ρ x + ε)) -/ nlinarith [l x, k0 x]
  linarith

lemma diamag (c : Continuous V) (nn : ∀ φ, Tf φ → 0 ≤ QF V φ) (h : Tf ψ) (k : Tf φ)
    {Y : ι × Fin 2 → Conf ι → ℝ} (hY : ∀ a, Continuous (Y a)) (t : ℝ) :
    0 ≤ ∫ x, 6.0596 * ∑ a, ((pd a ψ x + t ^ 2 * Y a x * φ x) ^ 2 + t ^ 2 * (pd a φ x - Y a x * ψ x) ^ 2)
      + V x * (ψ x ^ 2 + t ^ 2 * φ x ^ 2) := by
  by_contra! n
  --> n : ∫ (x : Conf ι), 6.0596 * ∑ a, ((pd a ψ x + t ^ 2 * Y a x * φ x) ^ 2 + t ^ 2 * (pd a φ x - Y a x * ψ x) ^ 2) + V x * (ψ x ^ 2 + t ^ 2 * φ x ^ 2) < 0
  --> ⊢ False
  have g := h.hg.sq.add ((HG.const (t ^ 2)).mul k.hg.sq)
  --> g : HG (fun x => ψ x ^ 2 + t ^ 2 * φ x ^ 2) fun a x => 2 * ψ x * pd a ψ x + (0 * φ x ^ 2 + t ^ 2 * (2 * φ x * pd a φ x))
  have r := h.cc.sq.add (k.cc.sq.cm (t ^ 2))
  --> r : Cc fun x => ψ x ^ 2 + t ^ 2 * φ x ^ 2
  have i := ((Cc.sum univ fun a => ((h.cp a).add (k.cc.ml ((hY a).const_mul (t ^ 2)))).sq.add
    (((k.cp a).sub (h.cc.ml (hY a))).sq.cm (t ^ 2))).cm 6.0596).add (r.ml c)
  --> i : Cc fun x => 6.0596 * ∑ i, ((pd i ψ x + t ^ 2 * Y i x * φ x) ^ 2 + t ^ 2 * (pd i φ x - Y i x * ψ x) ^ 2) + V x * (ψ x ^ 2 + t ^ 2 * φ x ^ 2)
  obtain ⟨ε, _, a, b⟩ := sqrt_lemma ⟨g.1, r.2⟩ (fun x => by positivity) c i.hi (fun x => by positivity)
    (fun x => by
      --> x : Conf ι
      --> ⊢ ∑ a, pd a (fun x => ψ x ^ 2 + t ^ 2 * φ x ^ 2) x ^ 2 ≤ 4 * (ψ x ^ 2 + t ^ 2 * φ x ^ 2) * ∑ i, ((pd i ψ x + t ^ 2 * Y i x * φ x) ^ 2 + t ^ 2 * (pd i φ x - Y i x * ψ x) ^ 2)
      rw [mul_sum]; refine sum_le_sum fun a _ => ?_
      --> a : ι × Fin 2;  x✝ : a ∈ univ
      --> ⊢ … ≤ 4 * (ψ x ^ 2 + t ^ 2 * φ x ^ 2) * ((pd a ψ x + t ^ 2 * Y a x * φ x) ^ 2 + t ^ 2 * (pd a φ x - Y a x * ψ x) ^ 2)
      rw [g.2]
      --> ⊢ (2 * ψ x * pd a ψ x + (0 * φ x ^ 2 + t ^ 2 * (2 * φ x * pd a φ x))) ^ 2 ≤ …
      linarith [sq_nonneg (t * φ x * (pd a ψ x + t ^ 2 * Y a x * φ x) - ψ x * t * (pd a φ x - Y a x * ψ x))]) n
  --> ε : ℝ;  left✝ : 0 < ε;  a : Tf fun x => √(ψ x ^ 2 + t ^ 2 * φ x ^ 2 + ε) - √ε
  --> b : (QF V fun x => √(ψ x ^ 2 + t ^ 2 * φ x ^ 2 + ε) - √ε) < 0
  exact (nn _ a).not_gt b

end Calculus

end

noncomputable section
open MeasureTheory Filter Topology Finset

/-! ## Mollification, and approximate ground states -/

section Mollify
variable {ι : Type} [Fintype ι] [DecidableEq ι] {f g ψ φ V W η : Conf ι → ℝ} {h : ℝ}

lemma jensen {Y : Type} [MeasureSpace Y] {η F : Y → ℝ} (h : HI η 1) (p : ∀ y, 0 ≤ η y)
    (i1 : Integrable fun y => η y * F y) (i2 : Integrable fun y => η y * F y ^ 2) :
    (∫ y, η y * F y) ^ 2 ≤ ∫ y, η y * F y ^ 2 := by
  set m := ∫ y, η y * F y
  --> ⊢ m ^ 2 ≤ ∫ (y : Y), η y * F y ^ 2
  have := (HI.cm (a := m) ⟨i1, rfl⟩ (2 * m)).le ((h.cm (m ^ 2)).add ⟨i2, rfl⟩) fun y => by
    --> y : Y  ⊢ 2 * m * (η y * F y) ≤ m ^ 2 * η y + η y * F y ^ 2
    linarith [mul_nonneg (p y) (sq_nonneg (F y - m))]
  --> this : 2 * m * m ≤ m ^ 2 * 1 + ∫ (x : Y), η x * F x ^ 2
  linarith

lemma int_mul {Y : Type} [MeasurableSpace Y] [MetricSpace Y] [OpensMeasurableSpace Y] {μ : Measure Y}
    {η F : Y → ℝ} {K} (i : IntegrableOn η K μ) (k : IsCompact K) (c : Continuous F) (z : ∀ y ∉ K, η y * F y = 0) :
    Integrable (fun y => η y * F y) μ :=
  (i.mul_continuousOn c.continuousOn k).integrable_of_forall_notMem_eq_zero z

lemma minkowski {Y : Type} [MeasureSpace Y] [MetricSpace Y] [BorelSpace Y] [SigmaFinite (volume : Measure Y)]
    {η : Y → ℝ} (F : Conf ι → Y → ℝ) (h : HI η 1) (p : ∀ y, 0 ≤ η y) {K} (k : IsCompact K)
    (z : ∀ y ∉ K, η y = 0) (c : Continuous fun p : Conf ι × Y => F p.1 p.2) {R B : ℝ}
    (zz : ∀ y ∈ K, ∀ x, R < ‖x‖ → F x y = 0) (b : ∀ y ∈ K, ∫ x, F x y ^ 2 ≤ B) :
    nrm (fun x => ∫ y, η y * F x y) ≤ B := by
  have i : Integrable (fun p : Conf ι × Y => η p.2 * F p.1 p.2 ^ 2) (volume.prod volume) := by
    refine int_mul ?_ ((isCompact_closedBall 0 R).prod k) (c.pow 2) ?_
    --> ⊢ IntegrableOn (fun p => η p.2) (Metric.closedBall 0 R ×ˢ K) (volume.prod volume)
    · rw [IntegrableOn, ← Measure.prod_restrict]
      --> ⊢ Integrable (fun p => η p.2) ((volume.restrict (Metric.closedBall 0 R)).prod (volume.restrict K))
      have : Fact (volume (Metric.closedBall (0 : Conf ι) R) < ⊤) := ⟨measure_closedBall_lt_top⟩
      exact h.1.restrict.comp_snd _
    --> ⊢ ∀ y ∉ Metric.closedBall 0 R ×ˢ K, η y.2 * F y.1 y.2 ^ 2 = 0
    · rintro ⟨x, y⟩ n
      --> x : Conf ι;  y : Y;  n : (x, y) ∉ Metric.closedBall 0 R ×ˢ K
      --> ⊢ η (x, y).2 * F (x, y).1 (x, y).2 ^ 2 = 0
      by_cases e : y ∈ K
      --> e : y ∈ K
      · simp [zz y e x (by simpa [e] using n)]
      --> e : y ∉ K
      · simp [z y e]
  calc _ ≤ ∫ x, ∫ y, η y * F x y ^ 2 := by
        refine integral_mono_of_nonneg (.of_forall fun _ => sq_nonneg _) i.integral_prod_left (.of_forall fun x => ?_)
        --> x : Conf ι
        --> ⊢ (fun x => (fun x => ∫ (y : Y), η y * F x y) x ^ 2) x ≤ (fun x => ∫ (y : Y), η y * F x y ^ 2) x
        have c' : Continuous (F x) := c.comp (Continuous.prodMk_right x)
        exact jensen h p (int_mul h.1.integrableOn k c' fun y e => by simp [z y e])
          (int_mul h.1.integrableOn k (c'.pow 2) fun y e => by simp [z y e])
    _ = ∫ y, ∫ x, η y * F x y ^ 2 := integral_integral_swap i
    _ ≤ B * 1 := HI.le ⟨i.integral_prod_right, rfl⟩ (h.cm B) fun y => by
        --> y : Y  ⊢ ∫ (x : Conf ι), η (x, y).2 * F (x, y).1 (x, y).2 ^ 2 ≤ B * η y
        simp only [integral_const_mul]
        --> ⊢ η y * ∫ (a : Conf ι), F a y ^ 2 ≤ B * η y
        by_cases e : y ∈ K
        --> e : y ∈ K
        · nlinarith [b y e, p y]
        --> e : y ∉ K
        · simp [z y e]
    _ = B := mul_one _

structure Bump (η : Conf ι → ℝ) (h : ℝ) : Prop where
  s : Sm η
  p : ∀ y, 0 ≤ η y
  i : HI η 1
  z : ∀ y ∉ Metric.closedBall 0 h, η y = 0
  n : ∀ y, η (-y) = η y

lemma ex_bump (p : 0 < h) : ∃ η : Conf ι → ℝ, Bump η h ∧ ∃ c > 0, ∀ y ∈ Metric.closedBall 0 (h / 2), η y = c := by
  let b : ContDiffBump (0 : Conf ι) := ⟨h / 2, h, by positivity, by linarith⟩
  refine ⟨b.normed volume, ⟨⟨b.contDiff_normed, b.hasCompactSupport_normed⟩, b.nonneg_normed,
    ⟨b.integrable_normed, b.integral_normed⟩, fun y e => image_eq_zero_of_notMem_tsupport
    (by rwa [b.tsupport_normed_eq]), b.normed_neg⟩, 1 / ∫ x, b x, one_div_pos.2 b.integral_pos, fun y e => ?_⟩
  --> y : Conf ι;  e : y ∈ Metric.closedBall 0 (h / 2)  ⊢ b.normed volume y = 1 / ∫ (x : Conf ι), ↑b x
  rw [b.normed_def, b.one_of_mem_closedBall e]

def mol (η f : Conf ι → ℝ) (x : Conf ι) : ℝ := ∫ y, η y * f (x - y)

lemma Sm.mo (b : Sm η) (c : Cc f) : Sm (mol η f) :=
  ⟨b.2.contDiff_convolution_left (μ := volume) (ContinuousLinearMap.mul ℝ ℝ) b.1 c.1.locallyIntegrable,
   b.2.convolution (μ := volume) (ContinuousLinearMap.mul ℝ ℝ) c.2⟩
lemma mol_comm : mol η f = mol f η := by
  ext x; rw [mol, ← integral_sub_left_eq_self _ volume x]; /-> x : Conf ι  ⊢ ∫ (x_1 : Conf ι), η (x - x_1) * f (x - (x - x_1)) = mol f η x -/ simp [mol, mul_comm]
lemma pd_mol (b : Cc η) (c : Tf f) (a) : pd a (mol η f) = mol η (pd a f) := by
  ext x
  --> x : Conf ι  ⊢ pd a (mol η f) x = mol η (pd a f) x
  have l := b.1.locallyIntegrable (μ := volume)
  --> l : LocallyIntegrable η volume
  refine (congrArg (· (ev a)) (c.2.hasFDerivAt_convolution_right (ContinuousLinearMap.mul ℝ ℝ) l c.1 x).fderiv).trans ?_
  --> ⊢ (MeasureTheory.convolution η (fderiv ℝ f) (ContinuousLinearMap.precompR (Conf ι) (ContinuousLinearMap.mul ℝ ℝ)) volume x) (ev a) = mol η (pd a f) x
  exact convolution_precompR_apply _ l (c.2.fderiv ℝ) (c.1.continuous_fderiv one_ne_zero) _ _

lemma cs_far {E : Type} [Zero E] {f : Conf ι → E} (c : HasCompactSupport f) (h : ℝ) :
    ∃ R, ∀ y ∈ Metric.closedBall 0 h, ∀ x, R < ‖x‖ → f (x - y) = 0 := by
  obtain ⟨R, r⟩ := c.isCompact.isBounded.exists_norm_le
  --> R : ℝ;  r : ∀ x ∈ tsupport f, ‖x‖ ≤ R
  refine ⟨R + h, fun y e x l => image_eq_zero_of_notMem_tsupport fun m => ?_⟩
  --> y : Conf ι;  e : y ∈ Metric.closedBall 0 h;  x : Conf ι;  l : R + h < ‖x‖;  m : x - y ∈ tsupport f
  --> ⊢ False
  linarith [r _ m, norm_sub_norm_le x y, mem_closedBall_zero_iff.1 e]

lemma HI.shift {c} (k : HI f c) (y) : HI (fun x => f (x - y)) c :=
  ⟨k.1.comp_sub_right y, by rw [integral_sub_right_eq_self, k.2]⟩

lemma Bump.young (b : Bump η h) (c : Cc f) : nrm (mol η f) ≤ nrm f := by
  obtain ⟨R, r⟩ := cs_far c.2 h
  --> R : ℝ;  r : ∀ y ∈ Metric.closedBall 0 h, ∀ (x : Conf ι), R < ‖x‖ → f (x - y) = 0
  have := c.1
  --> this : Continuous f
  exact minkowski _ b.i b.p (isCompact_closedBall _ _) b.z (by fun_prop) r fun y _ => (c.n.shift y).2.le

lemma Bump.comm (b : Bump η h) (c : Cc f) (v : Continuous V) {ε}
    (u : ∀ y ∈ Metric.closedBall 0 h, ∀ x, |V x - V (x - y)| ≤ ε) :
    nrm (fun x => V x * mol η f x - mol η (fun x => V x * f x) x) ≤ ε ^ 2 * nrm f := by
  obtain ⟨R, r⟩ := cs_far c.2 h
  --> R : ℝ;  r : ∀ y ∈ Metric.closedBall 0 h, ∀ (x : Conf ι), R < ‖x‖ → f (x - y) = 0
  have := c.1
  --> this : Continuous f
  refine le_of_eq_of_le ?_ (minkowski (fun x y => (V x - V (x - y)) * f (x - y)) b.i b.p
    (isCompact_closedBall _ _) b.z (by fun_prop) (R := R) (fun y e x l => by simp [r y e x l]) fun y e => ?_)
  --> ⊢ … = nrm fun x => ∫ (y : Conf ι), η y * ((V x - V (x - y)) * f (x - y))
  · congr 1; ext x
    --> x : Conf ι
    --> ⊢ V x * mol η f x - mol η (fun x => V x * f x) x = ∫ (y : Conf ι), η y * ((V x - V (x - y)) * f (x - y))
    refine ((((b.s.tf.cc.mr (by fun_prop)).hi.cm (V x)).sub (b.s.tf.cc.mr (by fun_prop)).hi).congr (fun y => ?_) rfl).2.symm
    --> y : Conf ι
    --> ⊢ V x * (η y * f (x - y)) - η y * (fun x => V x * f x) (x - y) = η y * ((V x - V (x - y)) * f (x - y))
    ring
  --> y : Conf ι;  e : y ∈ Metric.closedBall 0 h
  --> ⊢ ∫ (x : Conf ι), ((V x - V (x - y)) * f (x - y)) ^ 2 ≤ ε ^ 2 * nrm f
  · have k := (c.n.shift y).cm (ε ^ 2)
    --> k : HI (fun x => ε ^ 2 * f (x - y) ^ 2) (ε ^ 2 * nrm f)
    rw [← k.2]
    --> ⊢ ∫ (x : Conf ι), ((V x - V (x - y)) * f (x - y)) ^ 2 ≤ ∫ (x : Conf ι), ε ^ 2 * f (x - y) ^ 2
    refine integral_mono_of_nonneg (.of_forall fun _ => sq_nonneg _) k.1 (.of_forall fun x => ?_)
    --> x : Conf ι  ⊢ (fun x => ((V x - V (x - y)) * f (x - y)) ^ 2) x ≤ (fun x => ε ^ 2 * f (x - y) ^ 2) x
    dsimp only; rw [mul_pow, ← sq_abs]; gcongr; /-> ⊢ |V x - V (x - y)| ≤ ε -/ exact u y e x

lemma Bump.diff (b : Bump η h) (c : Tf f) :
    nrm (fun x => f x - mol η f x) ≤ h ^ 2 * Fintype.card (ι × Fin 2) * ∑ a, nrm (pd a f) := by
  obtain ⟨R, r⟩ := cs_far c.2 h
  --> R : ℝ;  r : ∀ y ∈ Metric.closedBall 0 h, ∀ (x : Conf ι), R < ‖x‖ → f (x - y) = 0
  obtain ⟨R', r'⟩ := cs_far (c.2.fderiv ℝ) h
  --> R' : ℝ;  r' : ∀ y ∈ Metric.closedBall 0 h, ∀ (x : Conf ι), R' < ‖x‖ → fderiv ℝ f (x - y) = 0
  have := c.c
  --> this : Continuous f
  have cd := c.1.continuous_fderiv one_ne_zero
  --> cd : Continuous (fderiv ℝ f)
  refine le_of_eq_of_le ?_ (minkowski (fun x y => f x - f (x - y)) b.i b.p
    (isCompact_closedBall _ _) b.z (by fun_prop) (R := R) (fun y e x l => ?_) fun y e => ?_)
  --> ⊢ (nrm fun x => f x - mol η f x) = nrm fun x => ∫ (y : Conf ι), η y * (f x - f (x - y))
  · congr 1; ext x
    --> x : Conf ι  ⊢ f x - mol η f x = ∫ (y : Conf ι), η y * (f x - f (x - y))
    refine (((b.i.cm (f x)).sub (b.s.tf.cc.mr (g := fun y => f (x - y)) (by fun_prop)).hi).congr (fun y => ?_) (by simp [mol])).2.symm
    --> y : Conf ι  ⊢ f x * η y - η y * f (x - y) = η y * (f x - f (x - y))
    ring
  --> y : Conf ι;  e : y ∈ Metric.closedBall 0 h;  x : Conf ι;  l : R < ‖x‖  ⊢ f x - f (x - y) = 0
  · simpa [r y e x l] using r 0 (Metric.mem_closedBall_self (dist_nonneg.trans e)) x l
  --> y : Conf ι;  e : y ∈ Metric.closedBall 0 h
  --> ⊢ ∫ (x : Conf ι), (f x - f (x - y)) ^ 2 ≤ h ^ 2 * ↑(Fintype.card (ι × Fin 2)) * ∑ a, nrm (pd a f)
  have e' := mem_closedBall_zero_iff.1 e
  --> e' : ‖y‖ ≤ h
  refine le_of_eq_of_le ?_ (minkowski (η := (Set.Icc (0:ℝ) 1).indicator 1) (fun x t => fderiv ℝ f (x - t • y) y)
    ⟨(integrable_indicator_iff measurableSet_Icc).2 continuous_const.integrableOn_Icc, by simp [integral_indicator_one]⟩
    (Set.indicator_nonneg (by simp)) isCompact_Icc (fun y e => Set.indicator_of_notMem e _) (by fun_prop) (R := R')
    (fun t m x l => ?_) fun t _ => ?_)
  --> ⊢ … = nrm fun x => ∫ (y_1 : ℝ), (Set.Icc 0 1).indicator 1 y_1 * (fderiv ℝ f (x - y_1 • y)) y
  · congr 1; ext x
    --> x : Conf ι  ⊢ (f x - f (x - y)) ^ 2 = (fun x => …) x ^ 2
    have := intervalIntegral.integral_eq_sub_of_hasDerivAt (a := 0) (b := 1) (f := fun t => -f (x - t • y))
      (f' := fun t => fderiv ℝ f (x - t • y) y) (fun t _ => by
        --> t : ℝ;  x✝ : t ∈ Set.uIcc 0 1  ⊢ HasDerivAt (fun t => -f (x - t • y)) ((fderiv ℝ f (x - t • y)) y) t
        simpa using ((c.hg.d _).hasFDerivAt.comp_hasDerivAt t (((hasDerivAt_id t).smul_const y).const_sub x)).fun_neg)
      (Continuous.intervalIntegrable (by fun_prop) _ _)
    --> this : ∫ (y_1 : ℝ) in 0..1, (fderiv ℝ f (x - y_1 • y)) y = -f (x - 1 • y) - -f (x - 0 • y)
    rw [intervalIntegral.integral_of_le zero_le_one, ← integral_Icc_eq_integral_Ioc, ← integral_indicator measurableSet_Icc] at this
    --> this : ∫ (x_1 : ℝ), (Set.Icc 0 1).indicator (fun t => (fderiv ℝ f (x - t • y)) y) x_1 ∂volume = -f (x - 1 • y) - -f (x - 0 • y)
    simp [Set.indicator_apply] at this ⊢; rw [this]; /-> this : ∫ (x_1 : ℝ), if 0 ≤ x_1 ∧ x_1 ≤ 1 then (fderiv ℝ f (x - x_1 • y)) y else 0 ∂volume = -f (x - y) + f x  ⊢ (f x - f (x - y)) ^ 2 = (-f (x - y) + f x) ^ 2 -/ ring
  --> t : ℝ;  m : t ∈ Set.Icc 0 1;  x : Conf ι;  l : R' < ‖x‖  ⊢ (fderiv ℝ f (x - t • y)) y = 0
  · rw [r' _ _ x l]; /-> ⊢ 0 y = 0 -/ rfl
    --> ⊢ t • y ∈ Metric.closedBall 0 h
    rw [mem_closedBall_zero_iff, norm_smul, Real.norm_of_nonneg m.1]; /-> ⊢ t * ‖y‖ ≤ h -/ nlinarith [m.2, norm_nonneg y]
  --> t : ℝ;  x✝ : t ∈ Set.Icc 0 1
  --> ⊢ ∫ (x : Conf ι), (fderiv ℝ f (x - t • y)) y ^ 2 ≤ h ^ 2 * ↑(Fintype.card (ι × Fin 2)) * ∑ a, nrm (pd a f)
  · have k := ((HI.sum univ fun a _ => (c.cp a).n).shift (t • y)).cm (h ^ 2 * Fintype.card (ι × Fin 2))
    --> k : HI (fun x => h ^ 2 * ↑(Fintype.card (ι × Fin 2)) * ∑ i, pd i f (x - t • y) ^ 2) (h ^ 2 * ↑(Fintype.card (ι × Fin 2)) * ∑ i, nrm (pd i f))
    rw [← k.2]
    --> ⊢ … ≤ ∫ (x : Conf ι), h ^ 2 * ↑(Fintype.card (ι × Fin 2)) * ∑ i, pd i f (x - t • y) ^ 2
    refine integral_mono_of_nonneg (.of_forall fun _ => sq_nonneg _) k.1 (.of_forall fun x => ?_)
    --> x : Conf ι  ⊢ (fun x => (fderiv ℝ f (x - t • y)) y ^ 2) x ≤ (fun x => …) x
    dsimp only; rw [fderiv_pd]
    --> ⊢ (∑ a, (y a.1).ofLp a.2 * pd a f (x - t • y)) ^ 2 ≤ …
    refine (sum_mul_sq_le_sq_mul_sq _ _ _).trans ?_
    --> ⊢ (∑ i, (y i.1).ofLp i.2 ^ 2) * ∑ i, pd i f (x - t • y) ^ 2 ≤ …
    gcongr
    --> ⊢ ∑ i, (y i.1).ofLp i.2 ^ 2 ≤ h ^ 2 * ↑(Fintype.card (ι × Fin 2))
    refine (sum_le_sum (g := fun _ => h ^ 2) fun a _ => ?_).trans (by simp [mul_comm])
    --> a : ι × Fin 2;  x✝ : a ∈ univ  ⊢ (y a.1).ofLp a.2 ^ 2 ≤ h ^ 2
    rw [← sq_abs]; gcongr
    --> ⊢ |(y a.1).ofLp a.2| ≤ h
    exact (PiLp.norm_apply_le (y a.1) a.2).trans ((norm_le_pi_norm y _).trans e')

lemma Bump.adj (b : Bump η h) (c : Cc f) (d : Cc g) : ∫ x, mol η f x * g x = ∫ x, f x * mol η g x := by
  have := c.1; have := d.1; have := b.s.tf.c
  --> this✝¹ : Continuous f;  this✝ : Continuous g;  this : Continuous η
  rw [mol_comm, mol_comm (f := g)]
  --> ⊢ ∫ (x : Conf ι), mol f η x * g x = ∫ (x : Conf ι), f x * mol g η x
  simp only [mol, ← integral_mul_const, ← integral_const_mul]
  --> ⊢ ∫ (x : Conf ι) (a : Conf ι), f a * η (x - a) * g x = ∫ (x : Conf ι) (a : Conf ι), f x * (g a * η (x - a))
  rw [integral_integral_swap_of_hasCompactSupport (by fun_prop)]
  --> ⊢ ∫ (y : Conf ι) (x : Conf ι), f y * η (x - y) * g x = ∫ (x : Conf ι) (a : Conf ι), f x * (g a * η (x - a))
  · congr 1; ext x; congr 1; ext y; rw [← b.n, neg_sub]; /-> x y : Conf ι  ⊢ f x * η (x - y) * g y = f x * (g y * η (x - y)) -/ ring
  --> ⊢ HasCompactSupport (Function.uncurry fun x a => f a * η (x - a) * g x)
  · refine HasCompactSupport.intro (IsCompact.prod d.2 c.2) fun p e => ?_
    --> p : Conf ι × Conf ι;  e : p ∉ tsupport g ×ˢ tsupport f
    --> ⊢ Function.uncurry (fun x a => f a * η (x - a) * g x) p = 0
    rcases not_and_or.1 e with e | e <;> simp [Function.uncurry, image_eq_zero_of_notMem_tsupport e]

lemma Sm.young (b : Sm η) : ∃ C, ∀ f, Cc f → nrm (mol η f) ≤ C * nrm f := by
  obtain ⟨R, p, r⟩ := b.2.isCompact.isBounded.exists_pos_norm_le
  --> R : ℝ;  p : R > 0;  r : ∀ x ∈ tsupport η, ‖x‖ ≤ R
  obtain ⟨ζ, z, c, c0, e⟩ := ex_bump (ι := ι) (h := 2 * R) (by positivity)
  --> ζ : Conf ι → ℝ;  z : Bump ζ (2 * R);  c : ℝ;  c0 : c > 0
  --> e : ∀ y ∈ Metric.closedBall 0 (2 * R / 2), ζ y = c
  obtain ⟨M, m⟩ := b.2.exists_bound_of_continuous b.tf.c
  --> M : ℝ;  m : ∀ (x : Conf ι), ‖η x‖ ≤ M
  have M0 := (norm_nonneg _).trans (m 0)
  --> M0 : 0 ≤ M
  refine ⟨(M / c) ^ 2, fun f k => ?_⟩
  --> f : Conf ι → ℝ;  k : Cc f  ⊢ nrm (mol η f) ≤ (M / c) ^ 2 * nrm f
  have a : Cc fun x => |f x| := ⟨k.1.abs, k.2.abs⟩
  have := z.young a
  --> this : nrm (mol ζ fun x => |f x|) ≤ nrm fun x => |f x|
  rw [show nrm (fun x => |f x|) = nrm f by simp [nrm]] at this
  --> this : nrm (mol ζ fun x => |f x|) ≤ nrm f
  refine ((b.mo k).tf.cc.n.le ((z.s.mo a).tf.cc.n.cm ((M / c) ^ 2)) fun x => ?_).trans (by gcongr)
  --> x : Conf ι  ⊢ mol η f x ^ 2 ≤ (M / c) ^ 2 * mol ζ (fun x => |f x|) x ^ 2
  rw [← mul_pow, ← sq_abs]; gcongr
  --> ⊢ |mol η f x| ≤ M / c * mol ζ (fun x => |f x|) x
  have := k.1
  --> this : Continuous f
  rw [mol, mol, ← integral_const_mul, ← Real.norm_eq_abs]
  --> ⊢ ‖∫ (y : Conf ι), η y * f (x - y)‖ ≤ ∫ (a : Conf ι), M / c * (ζ a * |f (x - a)|)
  refine norm_integral_le_of_norm_le ((z.s.tf.cc.mr (by fun_prop)).cm _).i (.of_forall fun y => ?_)
  --> y : Conf ι  ⊢ ‖η y * f (x - y)‖ ≤ M / c * (ζ y * |f (x - y)|)
  rw [norm_mul, ← mul_assoc, Real.norm_eq_abs (f _)]; gcongr
  --> ⊢ ‖η y‖ ≤ M / c * ζ y
  by_cases t : y ∈ tsupport η
  --> t : y ∈ tsupport η
  · rw [e y (by simpa using r y t), div_mul_cancel₀ _ c0.ne']; /-> ⊢ ‖η y‖ ≤ M -/ exact m y
  --> t : y ∉ tsupport η
  · have := z.p y
    --> this : 0 ≤ ζ y
    rw [image_eq_zero_of_notMem_tsupport t, norm_zero]; /-> ⊢ 0 ≤ M / c * ζ y -/ positivity

lemma Tf.b_eq (h : Tf ψ) (k : Tf φ) (c : Continuous V) :
    BF V ψ φ = 6.0596 * (∑ a, ∫ x, pd a ψ x * pd a φ x) + ∫ x, V x * ψ x * φ x :=
  (((HI.sum univ fun a _ => ((h.cp a).mr (k.cp a).1).hi).cm 6.0596).add ((h.cc.ml c).mr k.c).hi).2

def Bd {α : Type} (f : α → ℝ) : Prop := ∃ C, ∀ x, |f x| ≤ C
section
variable {α : Type} {f g : α → ℝ}
lemma Bd.const (c : ℝ) : Bd fun _ : α => c := ⟨_, fun _ => le_rfl⟩
lemma Bd.add : Bd f → Bd g → Bd fun x => f x + g x := fun ⟨_, a⟩ ⟨_, b⟩ =>
  ⟨_, fun x => (abs_add_le _ _).trans (add_le_add (a x) (b x))⟩
lemma Bd.sub : Bd f → Bd g → Bd fun x => f x - g x := fun ⟨_, a⟩ ⟨_, b⟩ =>
  ⟨_, fun x => (abs_sub _ _).trans (add_le_add (a x) (b x))⟩
lemma abs_mul_le' {a b c d : ℝ} (h : |a| ≤ c) (k : |b| ≤ d) : |a * b| ≤ c * d := by
  rw [abs_mul]; exact mul_le_mul h k (abs_nonneg _) ((abs_nonneg _).trans h)
lemma Bd.mul : Bd f → Bd g → Bd fun x => f x * g x := fun ⟨_, a⟩ ⟨_, b⟩ =>
  ⟨_, fun x => abs_mul_le' (a x) (b x)⟩
lemma Bd.sum {β : Type} (s : Finset β) {f : β → α → ℝ} (h : ∀ i, Bd (f i)) : Bd fun x => ∑ i ∈ s, f i x := by
  choose C c using h
  exact ⟨_, fun x => (abs_sum_le_sum_abs _ _).trans (sum_le_sum fun i _ => c i x)⟩
lemma Bd.comp {β : Type} (h : Bd f) (g : β → α) : Bd fun x => f (g x) := h.imp fun _ a _ => a _
lemma Bd.congr (h : Bd f) (e : ∀ x, f x = g x) : Bd g := funext e ▸ h
end

lemma quasi (v : ContDiff ℝ 1 V) (bd : Bd V) (uc : UniformContinuous V) (nn : ∀ φ, Tf φ → 0 ≤ QF V φ)
    (mn : ∀ δ > 0, ∃ ψ, Tf ψ ∧ nrm ψ = 1 ∧ QF V ψ < δ) {ε} (e0 : 0 < ε) :
    ∃ φ, Sm φ ∧ 1 / 4 ≤ nrm φ ∧ nrm φ ≤ 1 ∧ nrm (Ham V φ) ≤ 4 * ε ^ 2 := by
  have c := v.continuous
  --> c : Continuous V
  obtain ⟨M, m⟩ := bd
  --> M : ℝ;  m : ∀ (x : Conf ι), |V x| ≤ M
  have M0 := (abs_nonneg _).trans (m 0)
  --> M0 : 0 ≤ M
  obtain ⟨d, d0, hd⟩ := Metric.uniformContinuous_iff.1 uc ε e0
  --> d : ℝ;  d0 : d > 0;  hd : ∀ ⦃a b : Conf ι⦄, dist a b < d → dist (V a) (V b) < ε
  obtain ⟨h, h0, h1, h2⟩ := ex_pos (Eventually.and (gt_mem_nhds d0) (ContinuousAt.eventually_lt
    (f := fun h : ℝ => h ^ 2 * Fintype.card (ι × Fin 2) * (M + 1)) (g := fun _ => 1 / 4) (by fun_prop) (by fun_prop) (by simp)))
  --> h : ℝ;  h0 : 0 < h;  h1 : h < d;  h2 : h ^ 2 * ↑(Fintype.card (ι × Fin 2)) * (M + 1) < 1 / 4
  obtain ⟨η, b, -⟩ := ex_bump (ι := ι) h0
  --> η : Conf ι → ℝ;  b : Bump η h
  obtain ⟨C, C0, hC⟩ : ∃ C > 0, ∀ f, Cc f → QF V (mol η f) ≤ C * nrm f := by
    choose C hC using fun a => (b.s.p a).young
    --> C : ι × Fin 2 → ℝ;  hC : ∀ (a : ι × Fin 2) (f : Conf ι → ℝ), Cc f → nrm (mol (pd a η) f) ≤ C a * nrm f
    refine ⟨max 1 (6.0596 * ∑ a, C a + M), by positivity, fun f k => ?_⟩
    --> f : Conf ι → ℝ;  k : Cc f  ⊢ QF V (mol η f) ≤ max 1 (6.0596 * ∑ a, C a + M) * nrm f
    have t := (b.s.mo k).tf
    --> t : Tf (mol η f)
    have h1 : ∑ a, nrm (pd a (mol η f)) ≤ (∑ a, C a) * nrm f := by
      rw [sum_mul]; refine sum_le_sum fun a _ => ?_
      --> a : ι × Fin 2;  x✝ : a ∈ univ  ⊢ nrm (pd a (mol η f)) ≤ C a * nrm f
      rw [mol_comm, pd_mol k b.s.tf, mol_comm]; /-> ⊢ nrm (mol (pd a η) f) ≤ C a * nrm f -/ exact hC a f k
    have h2 := (t.cc.sq.ml c).hi.le (t.cc.n.cm M) fun x => by gcongr; /-> x : Conf ι  ⊢ V x ≤ M -/ exact (abs_le.1 (m x)).2
    --> h2 : ∫ (x : Conf ι), V x * mol η f x ^ 2 ≤ M * nrm (mol η f)
    rw [t.q_eq c]
    --> ⊢ 6.0596 * ∑ a, nrm (pd a (mol η f)) + ∫ (x : Conf ι), V x * mol η f x ^ 2 ≤ …
    nlinarith [b.young k, le_max_right 1 (6.0596 * ∑ a, C a + M), nrm_nn f]
  obtain ⟨ψ, t, n1, q⟩ := mn (min 1 (ε ^ 2 / (2 * C))) (by positivity)
  --> ψ : Conf ι → ℝ;  t : Tf ψ;  n1 : nrm ψ = 1;  q : QF V ψ < min 1 (ε ^ 2 / (2 * C))
  rw [lt_min_iff, lt_div_iff₀ (by positivity)] at q
  --> q : QF V ψ < 1 ∧ QF V ψ * (2 * C) < ε ^ 2
  have s := b.s.mo t.cc
  --> s : Sm (mol η ψ)
  refine ⟨_, s, ?_, n1 ▸ b.young t.cc, ?_⟩
  --> ⊢ 1 / 4 ≤ nrm (mol η ψ)
  · have h3 := (t.cc.n.cm (-M)).le (t.cc.sq.ml c).hi fun x => by gcongr; /-> x : Conf ι  ⊢ -M ≤ V x -/ exact (abs_le.1 (m x)).1
    --> h3 : -M * nrm ψ ≤ ∫ (x : Conf ι), V x * ψ x ^ 2
    have h4 : ∑ a, nrm (pd a ψ) ≤ M + 1 := by rw [n1] at h3; /-> h3 : -M * 1 ≤ ∫ (x : Conf ι), V x * ψ x ^ 2 -/ linarith [t.q_eq c, q.1]
    have h5 := ((b.diff t).trans (by gcongr)).trans h2.le
    --> h5 : (nrm fun x => ψ x - mol η ψ x) ≤ 1 / 4
    have := t.cc.n.le ((s.tf.cc.n.add (t.cc.sub s.tf.cc).n).cm 2) fun x => by
      --> x : Conf ι  ⊢ ψ x ^ 2 ≤ 2 * (mol η ψ x ^ 2 + (ψ x - mol η ψ x) ^ 2)
      linarith [sq_nonneg (ψ x - 2 * mol η ψ x)]
    --> this : nrm ψ ≤ 2 * (nrm (mol η ψ) + nrm fun x => ψ x - mol η ψ x)
    linarith
  --> ⊢ nrm (Ham V (mol η ψ)) ≤ 4 * ε ^ 2
  have tr := s.ham v
  --> tr : Tf (Ham V (mol η ψ))
  have e1 := tr.cc.n.uniq (s.bf v tr.1) fun x => by ring
  --> e1 : nrm (Ham V (mol η ψ)) = BF V (mol η ψ) (Ham V (mol η ψ))
  generalize Ham V (mol η ψ) = r at *
  --> r : Conf ι → ℝ;  tr : Tf r;  e1 : nrm r = BF V (mol η ψ) r  ⊢ nrm r ≤ 4 * ε ^ 2
  have tm := (b.s.mo tr.cc).tf
  --> tm : Tf (mol η r)
  have tv := (b.s.mo (t.cc.ml c)).tf.cc
  --> tv : Cc (mol η fun x => V x * ψ x)
  have e2 := t.b_eq tm c
  --> e2 : BF V ψ (mol η r) = (6.0596 * ∑ a, ∫ (x : Conf ι), pd a ψ x * pd a (mol η r) x) + ∫ (x : Conf ι), V x * ψ x * mol η r x
  rw [s.tf.b_eq tr c] at e1
  --> e1 : nrm r = (6.0596 * ∑ a, ∫ (x : Conf ι), pd a (mol η ψ) x * pd a r x) + ∫ (x : Conf ι), V x * mol η ψ x * r x
  simp only [pd_mol b.s.tf.cc t] at e1
  --> e1 : nrm r = (6.0596 * ∑ x, ∫ (x_1 : Conf ι), mol η (pd x ψ) x_1 * pd x r x_1) + …
  simp only [pd_mol b.s.tf.cc tr, ← b.adj (t.cp _) (tr.cp _), ← b.adj (t.cc.ml c) tr.cc] at e2
  --> e2 : BF V ψ (mol η r) = (6.0596 * ∑ x, ∫ (x_1 : Conf ι), mol η (pd x ψ) x_1 * pd x r x_1) + ∫ (x : Conf ι), mol η (fun x => V x * ψ x) x * r x
  have e3 := b.comm t.cc c (ε := ε) fun y e x => (hd (by
    --> y : Conf ι;  e : y ∈ Metric.closedBall 0 h;  x : Conf ι  ⊢ dist x (x - y) < d
    rw [dist_eq_norm, sub_sub_cancel]; exact (mem_closedBall_zero_iff.1 e).trans_lt h1)).le
  --> e3 : (nrm fun x => V x * mol η ψ x - mol η (fun x => V x * ψ x) x) ≤ ε ^ 2 * nrm ψ
  have e4 := ((((s.tf.cc.ml c).mr tr.c).hi.sub (tv.mr tr.c).hi).cm 2).le
    (((s.tf.cc.ml c).sub tv).n.add tr.cc.n) fun x => by
      --> x : Conf ι
      --> ⊢ 2 * (V x * mol η ψ x * r x - mol η (fun x => V x * ψ x) x * r x) ≤ (V x * mol η ψ x - mol η (fun x => V x * ψ x) x) ^ 2 + r x ^ 2
      linarith [sq_nonneg (V x * mol η ψ x - mol η (fun x => V x * ψ x) x - r x)]
  --> e4 : 2 * ((∫ (x : Conf ι), V x * mol η ψ x * r x) - ∫ (x : Conf ι), mol η (fun x => V x * ψ x) x * r x) ≤ (nrm fun x => V x * mol η ψ x - mol η (fun x => V x * ψ x) x) + nrm r
  have g := ((HG.const (2 * C)).mul t.hg).sub tm.hg
  --> g : HG (fun x => 2 * C * ψ x - mol η r x) fun a x => 0 * ψ x + 2 * C * pd a ψ x - pd a (mol η r) x
  have tg : Tf _ := ⟨g.1, ((t.cc.cm _).sub tm.cc).2⟩
  --> tg : Tf fun x => 2 * C * ψ x - mol η r x
  have e5 := (tg.q c).uniq ((((t.q c).cm (4 * C ^ 2)).sub ((t.b tm.1 c).cm (4 * C))).add (tm.q c)) fun x => by
    --> x : Conf ι
    --> ⊢ 6.0596 * ∑ a, pd a (fun x => 2 * C * ψ x - mol η r x) x ^ 2 + V x * (2 * C * ψ x - mol η r x) ^ 2 = 4 * C ^ 2 * (6.0596 * ∑ a, pd a ψ x ^ 2 + V x * ψ x ^ 2) - 4 * C * (6.0596 * ∑ a, pd a ψ x * pd a (mol η r) x + V x * ψ x * mol η r x) + (6.0596 * ∑ a, pd a (mol η r) x ^ 2 + V x * mol η r x ^ 2)
    simp only [g.2]
    --> ⊢ 6.0596 * ∑ x_1, (0 * ψ x + 2 * C * pd x_1 ψ x - pd x_1 (mol η r) x) ^ 2 + V x * (2 * C * ψ x - mol η r x) ^ 2 = …
    simp only [zero_mul, zero_add, sub_sq, mul_pow, mul_assoc, sum_add_distrib, sum_sub_distrib, ← mul_sum]; /-> ⊢ 6.0596 * (2 ^ 2 * (C ^ 2 * ∑ i, pd i ψ x ^ 2) - 2 * (2 * (C * ∑ i, pd i ψ x * pd i (mol η r) x)) + ∑ x_1, pd x_1 (mol η r) x ^ 2) + V x * (2 ^ 2 * (C ^ 2 * ψ x ^ 2) - 2 * (2 * (C * (ψ x * mol η r x))) + mol η r x ^ 2) = 4 * (C ^ 2 * …) - 4 * (C * (… + V x * (ψ x * mol η r x))) + … -/ ring
  --> e5 : (QF V fun x => 2 * C * ψ x - mol η r x) = 4 * C ^ 2 * QF V ψ - 4 * C * BF V ψ (mol η r) + QF V (mol η r)
  have e6 : 0 ≤ C * (4 * C * QF V ψ - 4 * BF V ψ (mol η r) + nrm r) := by linarith [nn _ tg, hC r tr.cc]
  rw [n1] at e3
  --> e3 : (nrm fun x => V x * mol η ψ x - mol η (fun x => V x * ψ x) x) ≤ ε ^ 2 * 1
  linarith [nonneg_of_mul_nonneg_right e6 C0, q.2]

/-- A sequence of smooth approximate ground states, at energy zero. -/
structure QM (V : Conf ι → ℝ) (ψ : ℕ → Conf ι → ℝ) : Prop where
  v : ContDiff ℝ 1 V
  bd : Bd V
  nn : ∀ φ, Tf φ → 0 ≤ QF V φ
  s : ∀ n, Sm (ψ n)
  lo : ∀ n, 1 / 4 ≤ nrm (ψ n)
  hi : ∀ n, nrm (ψ n) ≤ 1
  r : Tendsto (fun n => nrm (Ham V (ψ n))) atTop (𝓝 0)

lemma ex_QM (v : ContDiff ℝ 1 V) (bd : Bd V) (uc : UniformContinuous V) {E1} (t : Tf ψ)
    (l : QF (fun x => V x - E1) ψ < 0) : ∃ E ≤ E1, ∃ ψ, QM (fun x => V x - E) ψ := by
  have c := v.continuous
  --> c : Continuous V
  let S := {E | ∃ ψ, Tf ψ ∧ nrm ψ = 1 ∧ QF V ψ = E}
  have k : ∀ E ψ, Tf ψ → QF (fun x => V x - E) ψ < 0 → ∃ e ∈ S, e < E := fun E ψ t l => by
    --> t✝ : Tf ψ✝;  l✝ : QF (fun x => V x - E1) ψ✝ < 0;  E : ℝ;  l : QF (fun x => V x - E) ψ < 0
    --> ⊢ ∃ e ∈ S, e < E
    obtain ⟨a, n, q⟩ := t.normalize (by fun_prop) l
    --> a : ℝ;  n : (nrm fun x => a * ψ x) = 1;  q : (QF (fun x => V x - E) fun x => a * ψ x) < 0
    have t' := t.ml (contDiff_const (c := a))
    --> t' : Tf fun x => a * ψ x
    rw [t'.q_sub c, n] at q
    --> q : (QF V fun x => a * ψ x) - E * 1 < 0
    exact ⟨_, ⟨_, t', n, rfl⟩, by linarith⟩
  have bb : BddBelow S := by
    obtain ⟨M, m⟩ := bd
    --> M : ℝ;  m : ∀ (x : Conf ι), |V x| ≤ M
    use -M; rintro _ ⟨ψ, t, n, rfl⟩
    --> t✝ : Tf ψ✝;  l : QF (fun x => V x - E1) ψ✝ < 0;  n : nrm ψ = 1  ⊢ -M ≤ QF V ψ
    simpa [n] using t.q_ge c fun x _ => (abs_le.1 (m x)).1
  obtain ⟨e, es, el⟩ := k _ _ t l
  --> e : ℝ;  es : e ∈ S;  el : e < E1
  have nn : ∀ φ, Tf φ → 0 ≤ QF (fun x => V x - sInf S) φ := fun φ t => not_lt.1 fun l => by
    --> φ : Conf ι → ℝ;  t : Tf φ;  l : QF (fun x => V x - sInf S) φ < 0  ⊢ False
    obtain ⟨e, es, el⟩ := k _ _ t l
    --> es✝ : e✝ ∈ S;  el✝ : e✝ < E1;  el : e < sInf S
    exact (csInf_le bb es).not_gt el
  have v' : ContDiff ℝ 1 fun x => V x - sInf S := by fun_prop
  choose φ a b d r using fun n : ℕ => quasi v' (bd.sub (.const _)) (uc.sub uniformContinuous_const) nn (fun δ p => by
    --> n : ℕ;  δ : ℝ;  p : δ > 0  ⊢ ∃ ψ, Tf ψ ∧ nrm ψ = 1 ∧ QF (fun x => V x - sInf S) ψ < δ
    obtain ⟨_, ⟨ψ, t, n, rfl⟩, l⟩ := exists_lt_of_csInf_lt ⟨e, es⟩ (lt_add_of_pos_right (sInf S) p)
    --> t✝ : Tf ψ✝;  l✝ : QF (fun x => V x - E1) ψ✝ < 0;  n : nrm ψ = 1;  l : QF V ψ < sInf S + δ
    exact ⟨ψ, t, n, by rw [t.q_sub c, n]; linarith⟩) (ε := 1 / (n + 1)) (by positivity)
  --> φ : ℕ → Conf ι → ℝ;  a : ∀ (n : ℕ), Sm (φ n);  b : ∀ (n : ℕ), 1 / 4 ≤ nrm (φ n)
  --> d : ∀ (n : ℕ), nrm (φ n) ≤ 1
  --> r : ∀ (n : ℕ), nrm (Ham (fun x => V x - sInf S) (φ n)) ≤ 4 * (1 / (↑n + 1)) ^ 2
  refine ⟨_, (csInf_le bb es).trans el.le, φ, v', bd.sub (.const _), nn, a, b, d, squeeze_zero (fun _ => nrm_nn _) r ?_⟩
  --> ⊢ Tendsto (fun t => 4 * (1 / (↑t + 1)) ^ 2) atTop (𝓝 0)
  simpa using ((tendsto_one_div_add_atTop_nhds_zero_nat (𝕜 := ℝ)).pow 2).const_mul 4

lemma smoothen (c : Continuous V) (t : Tf ψ) (l : QF V ψ < 0) :
    ∃ φ, Sm φ ∧ QF V φ < 0 ∧ ∀ x, φ x ≠ 0 → ∃ y, ‖y‖ ≤ 1 ∧ ψ (x - y) ≠ 0 := by
  obtain ⟨R, r⟩ := cs_far t.2 1
  --> R : ℝ;  r : ∀ y ∈ Metric.closedBall 0 1, ∀ (x : Conf ι), R < ‖x‖ → ψ (x - y) = 0
  have cp := t.c
  --> cp : Continuous ψ
  have K := isCompact_closedBall (0 : Conf ι) R
  --> K : IsCompact (Metric.closedBall 0 R)
  obtain ⟨ε, e0, e⟩ := small (continuous_parametric_integral_of_continuous (μ := volume)
    (f := fun (ε : ℝ) x => |V x| * (ε * (ε + |2 * ψ x|))) (by fun_prop) K).continuousAt (c := -QF V ψ) (by simpa)
  --> ε : ℝ;  e0 : 0 < ε
  --> e : ∫ (y : Conf ι) in Metric.closedBall 0 R, |V y| * (ε * (ε + |2 * ψ y|)) < -QF V ψ
  obtain ⟨d, d0, hd⟩ := Metric.uniformContinuous_iff_le.1 (t.2.uniformContinuous_of_continuous cp) ε e0
  --> d : ℝ;  d0 : d > 0;  hd : ∀ ⦃a b : Conf ι⦄, dist a b ≤ d → dist (ψ a) (ψ b) ≤ ε
  obtain ⟨η, b, -⟩ := ex_bump (ι := ι) (lt_min one_pos d0)
  --> η : Conf ι → ℝ;  b : Bump η (min 1 d)
  have s := b.s.mo t.cc
  --> s : Sm (mol η ψ)
  have su : ∀ x, mol η ψ x ≠ 0 → ∃ y, ‖y‖ ≤ 1 ∧ ψ (x - y) ≠ 0 := fun x n => by
    --> x : Conf ι;  n : mol η ψ x ≠ 0
    obtain ⟨y, n⟩ := exists_ne_zero_of_integral_ne_zero n
    --> y : Conf ι;  n : η y * ψ (x - y) ≠ 0
    exact ⟨y, (mem_closedBall_zero_iff.1 (not_imp_comm.1 (b.z y) (left_ne_zero_of_mul n))).trans (min_le_left _ _), right_ne_zero_of_mul n⟩
  refine ⟨_, s, ?_, su⟩
  --> ⊢ QF V (mol η ψ) < 0
  have h1 : ∑ a, nrm (pd a (mol η ψ)) ≤ ∑ a, nrm (pd a ψ) :=
    sum_le_sum fun a _ => pd_mol b.s.tf.cc t a ▸ b.young (t.cp a)
  have h2 (x) : |mol η ψ x - ψ x| ≤ ε := by
    have i := (b.s.tf.cc.mr (g := fun y => ψ (x - y)) (by fun_prop)).hi.sub (b.i.cm (ψ x))
    --> i : HI (fun x_1 => η x_1 * ψ (x - x_1) - ψ x * η x_1) ((∫ (x_1 : Conf ι), η x_1 * ψ (x - x_1)) - ψ x * 1)
    have j := b.i.cm ε
    --> j : HI (fun x => ε * η x) (ε * 1)
    rw [mul_one] at i j
    --> i : HI (fun x_1 => η x_1 * ψ (x - x_1) - ψ x * η x_1) ((∫ (x_1 : Conf ι), η x_1 * ψ (x - x_1)) - ψ x)
    --> j : HI (fun x => ε * η x) ε
    rw [mol, ← i.2, ← j.2, ← Real.norm_eq_abs]
    --> ⊢ ‖∫ (x_1 : Conf ι), η x_1 * ψ (x - x_1) - ψ x * η x_1‖ ≤ ∫ (x : Conf ι), ε * η x
    refine norm_integral_le_of_norm_le j.1 (.of_forall fun y => ?_)
    --> y : Conf ι  ⊢ ‖η y * ψ (x - y) - ψ x * η y‖ ≤ ε * η y
    by_cases m : y ∈ Metric.closedBall 0 (min 1 d)
    --> m : y ∈ Metric.closedBall 0 (min 1 d)
    · rw [mul_comm, ← sub_mul]
      --> ⊢ ‖(ψ (x - y) - ψ x) * η y‖ ≤ ε * η y
      exact abs_mul_le' (hd (by simp at m; simpa using m.2)) (abs_of_nonneg (b.p y)).le
    --> m : y ∉ Metric.closedBall 0 (min 1 d)
    · simp [b.z y m]
  have h3 := ((s.tf.cc.sq.ml c).hi.sub (t.cc.sq.ml c).hi).le
    ⟨(integrable_indicator_iff K.measurableSet).2 (ContinuousOn.integrableOn_compact
      (f := fun x => |V x| * (ε * (ε + |2 * ψ x|))) K (by fun_prop)), integral_indicator K.measurableSet⟩ fun x => by
    --> x : Conf ι
    --> ⊢ V x * mol η ψ x ^ 2 - V x * ψ x ^ 2 ≤ (Metric.closedBall 0 R).indicator (fun x => |V x| * (ε * (ε + |2 * ψ x|))) x
    by_cases m : x ∈ Metric.closedBall 0 R
    --> m : x ∈ Metric.closedBall 0 R
    · rw [Set.indicator_of_mem m]
      --> ⊢ V x * mol η ψ x ^ 2 - V x * ψ x ^ 2 ≤ |V x| * (ε * (ε + |2 * ψ x|))
      have := abs_mul_le' (le_refl |V x|) (abs_mul_le' (h2 x) ((abs_add_le _ (2 * ψ x)).trans (add_le_add (h2 x) le_rfl)))
      --> this : |V x * ((mol η ψ x - ψ x) * (mol η ψ x - ψ x + 2 * ψ x))| ≤ |V x| * (ε * (ε + |2 * ψ x|))
      linarith [(abs_le.1 this).2]
    --> m : x ∉ Metric.closedBall 0 R
    · rw [Set.indicator_of_notMem m]
      --> ⊢ V x * mol η ψ x ^ 2 - V x * ψ x ^ 2 ≤ 0
      simp at m r
      --> m : R < ‖x‖;  r : ∀ (y : Conf ι), ‖y‖ ≤ 1 → ∀ (x : Conf ι), R < ‖x‖ → ψ (x - y) = 0
      have a : ψ x = 0 := by simpa using r 0 (by simp) x m
      have : mol η ψ x = 0 := by_contra fun n => let ⟨y, a, b⟩ := su x n; b (r y a x m)
      simp [a, this]
  --> h3 : (∫ (x : Conf ι), V x * mol η ψ x ^ 2) - ∫ (x : Conf ι), V x * ψ x ^ 2 ≤ ∫ (x : Conf ι) in Metric.closedBall 0 R, |V x| * (ε * (ε + |2 * ψ x|))
  linarith [s.tf.q_eq c, t.q_eq c]

end Mollify

end

noncomputable section
open MeasureTheory Filter Topology Finset

/-! ## Stationarity of ground states -/

section Stationary
variable {ι : Type} [Fintype ι] [DecidableEq ι] {f g V W : Conf ι → ℝ} {ψ u F G : ℕ → Conf ι → ℝ}
  {f' g' : ι × Fin 2 → Conf ι → ℝ}

/-- The integral of `F n` is nonnegative in the limit. -/
def Po (F : ℕ → Conf ι → ℝ) : Prop := ∀ ε > 0, ∀ᶠ n in atTop, ∃ g c, HI g c ∧ (∀ x, g x ≤ F n x) ∧ -ε ≤ c

lemma Po.mono (h : Po F) (l : ∀ n x, F n x ≤ G n x) : Po G := fun ε e =>
  (h ε e).mono fun n ⟨g, c, a, b, d⟩ => ⟨g, c, a, fun x => (b x).trans (l n x), d⟩
lemma Po.of {c : ℕ → ℝ} (h : ∀ n, HI (F n) (c n)) (l : ∀ n, 0 ≤ c n) : Po F := fun ε e =>
  .of_forall fun n => ⟨_, _, h n, fun _ => le_rfl, by linarith [l n]⟩
lemma Po.add (h : Po F) (k : Po G) : Po fun n x => F n x + G n x := fun ε e => by
  --> ⊢ ∀ᶠ (n : ℕ) in atTop, ∃ g c, HI g c ∧ (∀ (x : Conf ι), g x ≤ (fun n x => F n x + G n x) n x) ∧ -ε ≤ c
  filter_upwards [h _ (half_pos e), k _ (half_pos e)] with n ⟨_, _, a, b, c⟩ ⟨_, _, a', b', c'⟩
  --> n : ℕ;  w✝³ : Conf ι → ℝ;  a : HI w✝³ w✝²;  b : ∀ (x : Conf ι), w✝³ x ≤ F n x;  c : -(ε / 2) ≤ w✝²
  --> w✝¹ : Conf ι → ℝ;  a' : HI w✝¹ w✝;  b' : ∀ (x : Conf ι), w✝¹ x ≤ G n x;  c' : -(ε / 2) ≤ w✝
  --> ⊢ ∃ g c, HI g c ∧ (∀ (x : Conf ι), g x ≤ F n x + G n x) ∧ -ε ≤ c
  exact ⟨_, _, a.add a', fun x => add_le_add (b x) (b' x), by linarith⟩
lemma Po.cm (h : Po F) (c : ℝ) (p : 0 ≤ c := by positivity) : Po fun n x => c * F n x := fun ε e => by
  --> ⊢ ∀ᶠ (n : ℕ) in atTop, ∃ g c_1, HI g c_1 ∧ (∀ (x : Conf ι), g x ≤ (fun n x => c * F n x) n x) ∧ -ε ≤ c_1
  obtain ⟨d, d0, l⟩ := exists_pos_mul_lt e c
  --> d : ℝ;  d0 : 0 < d;  l : c * d < ε
  filter_upwards [h _ d0] with n ⟨_, _, a, b, k⟩
  --> n : ℕ;  w✝¹ : Conf ι → ℝ;  a : HI w✝¹ w✝;  b : ∀ (x : Conf ι), w✝¹ x ≤ F n x;  k : -d ≤ w✝
  --> ⊢ ∃ g c_1, HI g c_1 ∧ (∀ (x : Conf ι), g x ≤ c * F n x) ∧ -ε ≤ c_1
  exact ⟨_, _, a.cm c, fun x => mul_le_mul_of_nonneg_left (b x) p, by nlinarith⟩
lemma Po.sum {α : Type} (s : Finset α) {F : α → ℕ → Conf ι → ℝ} (h : ∀ i ∈ s, Po (F i)) :
    Po fun n x => ∑ i ∈ s, F i n x := by
  classical
  induction s using Finset.induction with
  --> h : ∀ i ∈ ∅, Po (F i)  ⊢ Po fun n x => ∑ i ∈ ∅, F i n x
  | empty => exact .of (c := fun _ => 0) (fun n => ⟨by simp, by simp⟩) (by simp)
  --> a : α;  ha : a ∉ s;  ih : (∀ i ∈ s, Po (F i)) → Po fun n x => ∑ i ∈ s, F i n x
  --> h : ∀ i ∈ insert a s, Po (F i)  ⊢ Po fun n x => ∑ i ∈ insert a s, F i n x
  | insert a s ha ih => simpa only [sum_insert ha] using (h a (by simp)).add (ih fun i e => h i (by simp [e]))

structure L2 (u : ℕ → Conf ι → ℝ) : Prop where
  c : ∀ n, Cc (u n)
  b : ∃ C, ∀ n, nrm (u n) ≤ C

lemma L2.add : L2 F → L2 G → L2 fun n x => F n x + G n x := fun ⟨a, A, b⟩ ⟨c, C, d⟩ =>
  ⟨fun n => (a n).add (c n), 2 * (A + C), fun n => (((a n).add (c n)).n.le (((a n).n.add (c n).n).cm 2)
    fun x => by linarith [sq_nonneg (F n x - G n x)]).trans (by linarith [b n, d n])⟩
lemma L2.ml : L2 F → Continuous f → Bd f → L2 fun n x => f x * F n x := fun ⟨a, A, b⟩ c ⟨C, d⟩ =>
  ⟨fun n => (a n).ml c, C ^ 2 * A, fun n => (((a n).ml c).n.le ((a n).n.cm (C ^ 2))
    fun x => by rw [mul_pow, ← sq_abs]; gcongr; exact d x).trans (by gcongr; /-> ⊢ nrm (F n) ≤ A -/ exact b n)⟩
lemma L2.cm (h : L2 F) (c : ℝ) : L2 fun n x => c * F n x := h.ml continuous_const (.const c)

namespace QM
variable (h : QM V ψ)
include h
lemma t (n) : Tf (ψ n) := (h.s n).tf
lemma l0 : L2 ψ := ⟨fun n => (h.t n).cc, 1, h.hi⟩
lemma l2 (a) : L2 fun n => pd a (pd a (ψ n)) := by
  have r : L2 fun n => Ham V (ψ n) := ⟨fun n => ((h.s n).ham h.v).cc, h.r.bddAbove_range.imp fun _ a n => a ⟨n, rfl⟩⟩
  obtain ⟨c, C, k⟩ := (h.l0.ml h.v.continuous h.bd).add (r.cm (-1))
  --> c : ∀ (n : ℕ), Cc fun x => V x * ψ n x + -1 * Ham V (ψ n) x;  C : ℝ
  --> k : ∀ (n : ℕ), (nrm fun x => V x * ψ n x + -1 * Ham V (ψ n) x) ≤ C
  refine ⟨fun n => ((h.s n).p a).tf.cp a, C, fun n => le_trans ?_ (k n)⟩
  --> n : ℕ  ⊢ nrm (pd a (pd a (ψ n))) ≤ nrm fun x => V x * ψ n x + -1 * Ham V (ψ n) x
  have sw (f : Conf ι → ℝ) (s : Sm f) (a b) : pd a (pd b f) = pd b (pd a f) := by
    ext x
    --> x : Conf ι  ⊢ pd a (pd b f) x = pd b (pd a f) x
    have d := (s.1.fderiv_right (m := 1) (by norm_cast)).differentiable one_ne_zero x
    --> d : DifferentiableAt ℝ (fderiv ℝ f) x
    unfold pd
    --> ⊢ (fderiv ℝ (fun x => (fderiv ℝ f x) (ev b)) x) (ev a) = (fderiv ℝ (fun x => (fderiv ℝ f x) (ev a)) x) (ev b)
    simp [fderiv_clm_apply d]
    --> ⊢ ((fderiv ℝ (fderiv ℝ f) x) (ev a)) (ev b) = ((fderiv ℝ (fderiv ℝ f) x) (ev b)) (ev a)
    exact (s.1.contDiffAt.isSymmSndFDerivAt (by simp; norm_cast)) _ _
  have s := h.s n
  --> s : Sm (ψ n)
  have i (b) : HI (fun x => pd a (pd a (ψ n)) x * pd b (pd b (ψ n)) x) (nrm (pd a (pd b (ψ n)))) := by
    have i1 := ((s.p a).tf.hg.mul ((s.p b).p b).tf.hg).ibp (s.p a).2.mul_right a
    --> i1 : HI (fun x => pd a (pd a (ψ n)) x * pd b (pd b (ψ n)) x + pd a (ψ n) x * pd a (pd b (pd b (ψ n))) x) 0
    have i2 := ((s.p a).tf.hg.mul ((s.p b).p a).tf.hg).ibp (s.p a).2.mul_right b
    --> i2 : HI (fun x => pd b (pd a (ψ n)) x * pd a (pd b (ψ n)) x + pd a (ψ n) x * pd b (pd a (pd b (ψ n))) x) 0
    refine ((i1.sub i2).add ((s.p b).tf.cp a).n).congr (fun x => ?_) (by simp)
    --> x : Conf ι
    --> ⊢ … + pd a (ψ n) x * pd a (pd b (pd b (ψ n))) x - (pd b (pd a (ψ n)) x * pd a (pd b (ψ n)) x + pd a (ψ n) x * pd b (pd a (pd b (ψ n))) x) + pd a (pd b (ψ n)) x ^ 2 = pd a (pd a (ψ n)) x * pd b (pd b (ψ n)) x
    simp only [sw _ (s.p b) a b, sw _ s b a]; /-> ⊢ … + … - (pd a (pd b (ψ n)) x * pd a (pd b (ψ n)) x + pd a (ψ n) x * pd b (pd a (pd b (ψ n))) x) + pd a (pd b (ψ n)) x ^ 2 = … -/ ring
  have l := single_le_sum (f := fun b => nrm (pd a (pd b (ψ n)))) (fun _ _ => nrm_nn _) (mem_univ a)
  --> l : nrm (pd a (pd a (ψ n))) ≤ ∑ x, nrm (pd a (pd x (ψ n)))
  have := ((HI.sum univ fun b _ => i b).cm 2).le ((c n).n.add ((s.p a).tf.cp a).n) fun x => by
    --> x : Conf ι
    --> ⊢ 2 * ∑ i, pd a (pd a (ψ n)) x * pd i (pd i (ψ n)) x ≤ (V x * ψ n x + -1 * Ham V (ψ n) x) ^ 2 + pd a (pd a (ψ n)) x ^ 2
    simp only [← mul_sum, Ham]
    --> ⊢ 2 * (pd a (pd a (ψ n)) x * ∑ i, pd i (pd i (ψ n)) x) ≤ (V x * ψ n x + -1 * (V x * ψ n x - 6.0596 * ∑ i, pd i (pd i (ψ n)) x)) ^ 2 + pd a (pd a (ψ n)) x ^ 2
    linarith [sq_nonneg (∑ b, pd b (pd b (ψ n)) x - pd a (pd a (ψ n)) x), sq_nonneg (∑ b, pd b (pd b (ψ n)) x)]
  --> this : 2 * ∑ i, nrm (pd a (pd i (ψ n))) ≤ (nrm fun x => V x * ψ n x + -1 * Ham V (ψ n) x) + nrm (pd a (pd a (ψ n)))
  linarith
lemma l1 (a) : L2 fun n => pd a (ψ n) := by
  obtain ⟨c, C, k⟩ := h.l2 a
  --> c : ∀ (n : ℕ), Cc (pd a (pd a (ψ n)));  C : ℝ;  k : ∀ (n : ℕ), nrm (pd a (pd a (ψ n))) ≤ C
  refine ⟨fun n => (h.t n).cp a, (C + 1) / 2, fun n => ?_⟩
  --> n : ℕ  ⊢ nrm (pd a (ψ n)) ≤ (C + 1) / 2
  have := ((((h.t n).cp a).n.sub (((h.t n).hg.mul ((h.s n).p a).tf.hg).ibp (h.s n).2.mul_right a)).cm 2).le
    ((c n).n.add (h.t n).cc.n) fun x => by linarith [sq_nonneg (ψ n x + pd a (pd a (ψ n)) x)]
  --> this : 2 * (nrm (pd a (ψ n)) - 0) ≤ nrm (pd a (pd a (ψ n))) + nrm (ψ n)
  linarith [k n, h.hi n]

lemma null (k : L2 u) {ε} (e : 0 < ε) : ∀ᶠ n in atTop, ∫ x, Ham V (ψ n) x * u n x ≤ ε := by
  obtain ⟨c, C, k⟩ := k
  --> c : ∀ (n : ℕ), Cc (u n);  C : ℝ;  k : ∀ (n : ℕ), nrm (u n) ≤ C
  obtain ⟨d, d0, l⟩ := exists_pos_mul_lt e C
  --> d : ℝ;  d0 : 0 < d;  l : C * d < ε
  filter_upwards [h.r.eventually (gt_mem_nhds (mul_pos e d0))] with n r
  --> n : ℕ;  r : nrm (Ham V (ψ n)) < ε * d
  have t := (h.s n).ham h.v
  --> t : Tf (Ham V (ψ n))
  have := (((c n).ml t.c).hi.cm (2 * d)).le (t.cc.n.add ((c n).n.cm (d ^ 2))) fun x => by
    --> x : Conf ι  ⊢ 2 * d * (Ham V (ψ n) x * u n x) ≤ Ham V (ψ n) x ^ 2 + d ^ 2 * u n x ^ 2
    linarith [sq_nonneg (Ham V (ψ n) x - d * u n x)]
  --> this : 2 * d * ∫ (x : Conf ι), Ham V (ψ n) x * u n x ≤ nrm (Ham V (ψ n)) + d ^ 2 * nrm (u n)
  refine le_of_mul_le_mul_left ?_ d0
  --> ⊢ d * ∫ (x : Conf ι), Ham V (ψ n) x * u n x ≤ d * ε
  linarith [mul_le_mul_of_nonneg_left (k n) (sq_nonneg d), mul_lt_mul_of_pos_left l d0]

lemma po (k : L2 u) : Po fun n x => Ham V (ψ n) x * u n x := fun ε e => by
  --> ⊢ ∀ᶠ (n : ℕ) in atTop, ∃ g c, HI g c ∧ (∀ (x : Conf ι), g x ≤ (fun n x => Ham V (ψ n) x * u n x) n x) ∧ -ε ≤ c
  filter_upwards [h.null (k.cm (-1)) e] with n r
  --> n : ℕ;  r : ∫ (x : Conf ι), Ham V (ψ n) x * (-1 * u n x) ≤ ε
  --> ⊢ ∃ g c, HI g c ∧ (∀ (x : Conf ι), g x ≤ Ham V (ψ n) x * u n x) ∧ -ε ≤ c
  refine ⟨_, _, ((k.1 n).ml ((h.s n).ham h.v).c).hi, fun _ => le_rfl, ?_⟩
  --> ⊢ -ε ≤ ∫ (x : Conf ι), Ham V (ψ n) x * u n x
  simp [integral_neg] at r; /-> r : -∫ (a : Conf ι), Ham V (ψ n) a * u n a ≤ ε -/ linarith

lemma weak (k : L2 u) {u' : ℕ → ι × Fin 2 → Conf ι → ℝ} (d : ∀ n, HG (u n) (u' n)) :
    Po fun n x => 6.0596 * ∑ a, pd a (ψ n) x * u' n a x + V x * ψ n x * u n x :=
  ((h.po k).add (.of (fun n => ((h.t n).b (d n).1 h.v.continuous).sub ((h.s n).bf h.v (d n).1)) (by simp))).mono
    fun n x => by simp [(d n).2]

lemma en : Po fun n x => -(6.0596 * ∑ a, pd a (ψ n) x ^ 2 + V x * ψ n x ^ 2) :=
  (h.weak (h.l0.cm (-1)) fun n => (HG.const _).mul (h.t n).hg).mono fun n x => by
    --> ⊢ 6.0596 * ∑ a, pd a (ψ n) x * (0 * ψ n x + -1 * pd a (ψ n) x) + V x * ψ n x * (-1 * ψ n x) ≤ -(6.0596 * ∑ a, pd a (ψ n) x ^ 2 + V x * ψ n x ^ 2)
    simp [pow_two]; /-> ⊢ V x * (ψ n x * ψ n x) ≤ V x * ψ n x * ψ n x -/ linarith

lemma absurd {c} (p : Po fun n x => c * ψ n x ^ 2) : 0 ≤ c := by
  by_contra! l
  --> l : c < 0  ⊢ False
  obtain ⟨n, g, a, i, b, d⟩ := (p (-c / 8) (by linarith)).exists
  --> n : ℕ;  g : Conf ι → ℝ;  a : ℝ;  i : HI g a;  b : ∀ (x : Conf ι), g x ≤ (fun n x => c * ψ n x ^ 2) n x
  --> d : -(-c / 8) ≤ a
  nlinarith [i.le ((h.t n).cc.n.cm c) b, h.lo n]

lemma div (d : HG f f') (a) : Po fun n x => f' a x * ψ n x ^ 2 + f x * (2 * ψ n x * pd a (ψ n) x) :=
  .of (fun n => (d.mul (h.t n).hg.sq).ibp (h.t n).cc.sq.2.mul_left a) (by simp)

/-- The hypervirial theorem. -/
lemma hyper (a) (d : HG f f') (d' : HG (f' a) g') (b : Bd f) (b' : Bd (f' a)) :
    Po fun n x => 6.0596 * (2 * pd a (ψ n) x * ∑ b, f' b x * pd b (ψ n) x + ψ n x * ∑ b, g' b x * pd b (ψ n) x)
      - f x * pd a V x * ψ n x ^ 2 := by
  have p := h.weak ((((h.l1 a).ml d.c b).cm 2).add (h.l0.ml d'.c b')) fun n =>
    ((HG.const 2).mul (d.mul ((h.s n).p a).tf.hg)).add (d'.mul (h.t n).hg)
  --> p : Po fun n x => 6.0596 * ∑ a_1, pd a_1 (ψ n) x * (0 * (f x * pd a (ψ n) x) + 2 * (f' a_1 x * pd a (ψ n) x + f x * pd a_1 (pd a (ψ n)) x) + (g' a_1 x * ψ n x + f' a x * pd a_1 (ψ n) x)) + V x * ψ n x * (2 * (f x * pd a (ψ n) x) + f' a x * ψ n x)
  have sw (f : Conf ι → ℝ) (s : Sm f) (b) : pd a (pd b f) = pd b (pd a f) := by
    ext x
    --> x : Conf ι  ⊢ pd a (pd b f) x = pd b (pd a f) x
    have d := (s.1.fderiv_right (m := 1) (by norm_cast)).differentiable one_ne_zero x
    --> d : DifferentiableAt ℝ (fderiv ℝ f) x
    unfold pd
    --> ⊢ (fderiv ℝ (fun x => (fderiv ℝ f x) (ev b)) x) (ev a) = (fderiv ℝ (fun x => (fderiv ℝ f x) (ev a)) x) (ev b)
    simp [fderiv_clm_apply d]
    --> ⊢ ((fderiv ℝ (fderiv ℝ f) x) (ev a)) (ev b) = ((fderiv ℝ (fderiv ℝ f) x) (ev b)) (ev a)
    exact (s.1.contDiffAt.isSymmSndFDerivAt (by simp; norm_cast)) _ _
  have q := Po.of (fun n => (((HI.sum univ fun b _ => (d.mul ((h.s n).p b).tf.hg.sq).ibp
    ((h.t n).cp b).sq.2.mul_left a).cm 6.0596).add
    (((d.mul h.v.hg).mul (h.t n).hg.sq).ibp (h.t n).cc.sq.2.mul_left a)).cm (-1)) (by simp)
  --> q : Po fun n x => -1 * (6.0596 * ∑ i, (f' a x * pd i (ψ n) x ^ 2 + f x * (2 * pd i (ψ n) x * pd a (pd i (ψ n)) x)) + ((f' a x * V x + f x * pd a V x) * ψ n x ^ 2 + f x * V x * (2 * ψ n x * pd a (ψ n) x)))
  refine (p.add q).mono fun n x => ?_
  --> n : ℕ;  x : Conf ι  ⊢ (long)
  have : ∑ b, pd b (ψ n) x * (0 * (f x * pd a (ψ n) x) + 2 * (f' b x * pd a (ψ n) x + f x * pd b (pd a (ψ n)) x)
      + (g' b x * ψ n x + f' a x * pd b (ψ n) x)) = ∑ b, (f' a x * pd b (ψ n) x ^ 2 + f x * (2 * pd b (ψ n) x * pd a (pd b (ψ n)) x))
      + (2 * pd a (ψ n) x * ∑ b, f' b x * pd b (ψ n) x + ψ n x * ∑ b, g' b x * pd b (ψ n) x) := by
    simp only [mul_sum, ← sum_add_distrib]
    --> ⊢ … = ∑ x_1, (f' a x * pd x_1 (ψ n) x ^ 2 + f x * (2 * pd x_1 (ψ n) x * pd a (pd x_1 (ψ n)) x) + (2 * pd a (ψ n) x * (f' x_1 x * pd x_1 (ψ n) x) + ψ n x * (g' x_1 x * pd x_1 (ψ n) x)))
    exact sum_congr rfl fun b _ => by rw [sw _ (h.s n) b]; /-> b : ι × Fin 2;  x✝ : b ∈ univ  ⊢ … = f' a x * pd b (ψ n) x ^ 2 + f x * (2 * pd b (ψ n) x * pd b (pd a (ψ n)) x) + (2 * pd a (ψ n) x * (f' b x * pd b (ψ n) x) + ψ n x * (g' b x * pd b (ψ n) x)) -/ ring
  linarith

/-- The Bochner inequality for one row of the Hessian of `-log ψ`. -/
lemma bochner (a) {Y : ι × Fin 2 → Conf ι → ℝ} {Y' : ι × Fin 2 → ι × Fin 2 → Conf ι → ℝ}
    (d : ∀ b, HG (Y b) (Y' b)) (bd : ∀ b, Bd (Y b)) :
    Po fun n x => 6.0596 * (ψ n x ^ 2 * ∑ b, Y b x ^ 2 - 4 * pd a (ψ n) x * ∑ b, Y b x * pd b (ψ n) x
      - 2 * ψ n x * pd a (ψ n) x * ∑ b, Y' b b x) - pd a V x * ψ n x * pd a (ψ n) x := fun ε e => by
  --> ⊢ ∀ᶠ (n : ℕ) in atTop, ∃ g c, HI g c ∧ (∀ (x : Conf ι), g x ≤ (fun n x => 6.0596 * (ψ n x ^ 2 * ∑ b, Y b x ^ 2 - 4 * pd a (ψ n) x * ∑ b, Y b x * pd b (ψ n) x - 2 * ψ n x * pd a (ψ n) x * ∑ b, Y' b b x) - pd a V x * ψ n x * pd a (ψ n) x) n x) ∧ -ε ≤ c
  choose C hC using fun b => ((h.l1 a).ml (d b).c (bd b)).2
  --> C : ι × Fin 2 → ℝ;  hC : ∀ (b : ι × Fin 2) (n : ℕ), (nrm fun x => Y b x * pd a (ψ n) x) ≤ C b
  obtain ⟨t, t0, ht⟩ := small (f := fun t => t ^ 2 * ∑ b, C b) (c := ε / 21) (by fun_prop) (by simpa)
  --> t : ℝ;  t0 : 0 < t;  ht : t ^ 2 * ∑ b, C b < ε / 21
  filter_upwards [h.null h.l0 (ε := t ^ 2 * (ε / 3)) (by positivity),
    h.null ((h.l2 a).cm (-1)) (ε := ε / 3) (by positivity)] with n r1 r2
  --> n : ℕ;  r1 : ∫ (x : Conf ι), Ham V (ψ n) x * ψ n x ≤ t ^ 2 * (ε / 3)
  --> r2 : ∫ (x : Conf ι), Ham V (ψ n) x * (-1 * pd a (pd a (ψ n)) x) ≤ ε / 3
  --> ⊢ ∃ g c, HI g c ∧ (∀ (x : Conf ι), g x ≤ …) ∧ -ε ≤ c
  have r3 := mul_le_mul_of_nonneg_left (sum_le_sum (s := univ) fun b _ => hC b n) (sq_nonneg t)
  --> r3 : (t ^ 2 * ∑ i, nrm fun x => Y i x * pd a (ψ n) x) ≤ t ^ 2 * ∑ i, C i
  have s := h.s n
  --> s : Sm (ψ n)
  generalize ψ n = φ at *
  --> φ : Conf ι → ℝ;  r1 : ∫ (x : Conf ι), Ham V φ x * φ x ≤ t ^ 2 * (ε / 3)
  --> r2 : ∫ (x : Conf ι), Ham V φ x * (-1 * pd a (pd a φ) x) ≤ ε / 3
  --> r3 : (t ^ 2 * ∑ i, nrm fun x => Y i x * pd a φ x) ≤ t ^ 2 * ∑ i, C i;  s : Sm φ
  --> ⊢ ∃ g c, HI g c ∧ (∀ (x : Conf ι), g x ≤ 6.0596 * (φ x ^ 2 * ∑ b, Y b x ^ 2 - 4 * pd a φ x * ∑ b, Y b x * pd b φ x - 2 * φ x * pd a φ x * ∑ b, Y' b b x) - pd a V x * φ x * pd a φ x) ∧ -ε ≤ c
  have c1 := fun b => (d b).c
  --> c1 : ∀ (b : ι × Fin 2), Continuous (Y b)
  have c2 := fun b => (d b).c' b
  --> c2 : ∀ (b : ι × Fin 2), Continuous (Y' b b)
  have v := h.v
  --> v : ContDiff ℝ 1 V
  have c := v.continuous
  --> c : Continuous V
  have r := s.ham v
  --> r : Tf (Ham V φ)
  have s' := s.p a
  --> s' : Sm (pd a φ)
  have i : Cc fun x => 6.0596 * (φ x ^ 2 * ∑ b, Y b x ^ 2 - 4 * pd a φ x * ∑ b, Y b x * pd b φ x
      - 2 * φ x * pd a φ x * ∑ b, Y' b b x) - pd a V x * φ x * pd a φ x := by cc s.tf
  refine ⟨_, _, i.hi, fun _ => le_rfl, ?_⟩
  --> ⊢ -ε ≤ ∫ (x : Conf ι), …
  have sw (f : Conf ι → ℝ) (s : Sm f) (b) : pd a (pd b f) = pd b (pd a f) := by
    ext x
    --> x : Conf ι  ⊢ pd a (pd b f) x = pd b (pd a f) x
    have d := (s.1.fderiv_right (m := 1) (by norm_cast)).differentiable one_ne_zero x
    --> d : DifferentiableAt ℝ (fderiv ℝ f) x
    unfold pd
    --> ⊢ (fderiv ℝ (fun x => (fderiv ℝ f x) (ev b)) x) (ev a) = (fderiv ℝ (fun x => (fderiv ℝ f x) (ev a)) x) (ev b)
    simp [fderiv_clm_apply d]
    --> ⊢ ((fderiv ℝ (fderiv ℝ f) x) (ev a)) (ev b) = ((fderiv ℝ (fderiv ℝ f) x) (ev b)) (ev a)
    exact (s.1.contDiffAt.isSymmSndFDerivAt (by simp; norm_cast)) _ _
  have gr : HG (Ham V φ) _ := (v.hg.mul s.tf.hg).sub ((HG.const _).mul (HG.sum univ fun b => ((s.p b).p b).tf.hg))
  --> gr : HG (Ham V φ) fun a x => pd a V x * φ x + V x * pd a φ x - (0 * ∑ a, pd a (pd a φ) x + 6.0596 * ∑ i, pd a (pd i (pd i φ)) x)
  have i1 : HI (fun x => pd a V x * φ x * pd a φ x + (6.0596 * ∑ b, pd b (pd a φ) x ^ 2 + V x * pd a φ x ^ 2))
      (∫ x, Ham V φ x * (-1 * pd a (pd a φ) x)) := by
    refine ((((((s'.tf.cp a).cm (-1)).ml r.c).hi.add ((gr.mul s'.tf.hg).ibp r.2.mul_right a)).sub
      (s'.bf v s'.tf.1)).add (s'.tf.b s'.tf.1 c)).congr (fun x => ?_) (by ring)
    --> x : Conf ι
    --> ⊢ Ham V φ x * (-1 * pd a (pd a φ) x) + ((pd a V x * φ x + V x * pd a φ x - (0 * ∑ a, pd a (pd a φ) x + 6.0596 * ∑ i, pd a (pd i (pd i φ)) x)) * pd a φ x + Ham V φ x * pd a (pd a φ) x) - Ham V (pd a φ) x * pd a φ x + (6.0596 * ∑ a_1, pd a_1 (pd a φ) x * pd a_1 (pd a φ) x + V x * pd a φ x * pd a φ x) = …
    have : ∑ b, pd a (pd b (pd b φ)) x = ∑ b, pd b (pd b (pd a φ)) x :=
      sum_congr rfl fun b _ => by rw [sw _ (s.p b), sw _ s]
    simp only [this, Ham, pow_two]; ring
  rw [(s.bf v s.tf.1).2] at r1
  --> r1 : BF V φ φ ≤ t ^ 2 * (ε / 3)
  have i2 := HI.sum univ fun b _ => ((d b).mul (s.tf.hg.mul s'.tf.hg)).ibp s.2.mul_right.mul_left b
  --> i2 : HI (fun x => ∑ i, (Y' i i x * (φ x * pd a φ x) + Y i x * (pd i φ x * pd a φ x + φ x * pd i (pd a φ) x))) (∑ i, 0)
  have i3 := HI.sum univ fun b _ => (s'.tf.cc.ml (c1 b)).n
  --> i3 : HI (fun x => ∑ i, (Y i x * pd a φ x) ^ 2) (∑ i, nrm fun x => Y i x * pd a φ x)
  have k := diamag c h.nn s.tf s'.tf (Y := fun b x => -Y b x) (fun b => (c1 b).neg) t
  --> k : 0 ≤ ∫ (x : Conf ι), 6.0596 * ∑ a_1, ((pd a_1 φ x + t ^ 2 * -Y a_1 x * pd a φ x) ^ 2 + t ^ 2 * (pd a_1 (pd a φ) x - -Y a_1 x * φ x) ^ 2) + V x * (φ x ^ 2 + t ^ 2 * pd a φ x ^ 2)
  have i4 := (s.tf.b s.tf.1 c).add (((i.hi.add i1).add (((i2.cm 2).add (i3.cm (t ^ 2))).cm 6.0596)).cm (t ^ 2))
  replace k := k.trans_eq (i4.congr (fun x => by
    --> x : Conf ι  ⊢ (long)
    have : ∑ b, ((pd b φ x + t ^ 2 * -Y b x * pd a φ x) ^ 2 + t ^ 2 * (pd b (pd a φ) x - -Y b x * φ x) ^ 2)
      = ∑ b, pd b φ x * pd b φ x + t ^ 2 * (φ x ^ 2 * ∑ b, Y b x ^ 2 - 4 * pd a φ x * ∑ b, Y b x * pd b φ x
      - 2 * φ x * pd a φ x * ∑ b, Y' b b x + ∑ b, pd b (pd a φ) x ^ 2 + t ^ 2 * ∑ b, (Y b x * pd a φ x) ^ 2
      + 2 * ∑ b, (Y' b b x * (φ x * pd a φ x) + Y b x * (pd b φ x * pd a φ x + φ x * pd b (pd a φ) x))) := by
      simp only [mul_sum, ← sum_add_distrib, ← sum_sub_distrib]
      --> ⊢ … = ∑ x_1, (pd x_1 φ x * pd x_1 φ x + t ^ 2 * (φ x ^ 2 * Y x_1 x ^ 2 - 4 * pd a φ x * (Y x_1 x * pd x_1 φ x) - 2 * φ x * pd a φ x * Y' x_1 x_1 x + pd x_1 (pd a φ) x ^ 2 + t ^ 2 * (Y x_1 x * pd a φ x) ^ 2 + 2 * (Y' x_1 x_1 x * (φ x * pd a φ x) + Y x_1 x * (pd x_1 φ x * pd a φ x + φ x * pd x_1 (pd a φ) x))))
      exact sum_congr rfl fun b _ => by ring
    rw [this]; ring) rfl).2
  --> k : 0 ≤ BF V φ φ + t ^ 2 * (((∫ (x : Conf ι), 6.0596 * (φ x ^ 2 * ∑ b, Y b x ^ 2 - 4 * pd a φ x * ∑ b, Y b x * pd b φ x - 2 * φ x * pd a φ x * ∑ b, Y' b b x) - pd a V x * φ x * pd a φ x) + ∫ (x : Conf ι), Ham V φ x * (-1 * pd a (pd a φ) x)) + 6.0596 * (2 * ∑ i, 0 + t ^ 2 * ∑ i, nrm fun x => Y i x * pd a φ x))
  rw [sum_const_zero] at k
  --> k : 0 ≤ BF V φ φ + t ^ 2 * (… + 6.0596 * (2 * 0 + …))
  rw [← sub_nonneg]; refine nonneg_of_mul_nonneg_right ?_ (pow_pos t0 2)
  --> ⊢ 0 ≤ t ^ 2 * ((∫ (x : Conf ι), …) - -ε)
  have z (a b c d : ℝ) (k : 0 ≤ a + t ^ 2 * (b + c + 6.0596 * (2 * 0 + d))) (r1 : a ≤ t ^ 2 * (ε / 3)) (r2 : c ≤ ε / 3) (r3 : d ≤ ε / 21) :
      0 ≤ t ^ 2 * (b - -ε) := by
    linear_combination k + r1 + t ^ 2 * (r2 + 6.0596 * r3 + 9404 / 210000 * le_of_lt e)
  exact z _ _ _ _ k r1 r2 (r3.trans ht.le)

/-- Translating a piece of the state can't lower the energy. -/
lemma transl (d : HG g g') (y n) : 0 ≤ ∫ x, Ham V (ψ n) x * (g x ^ 2 * ψ n x) +
    (6.0596 * ∑ a, g' a x ^ 2 + g x ^ 2 * (V (x + y) - V x)) * ψ n x ^ 2 := by
  have c := h.v.continuous
  --> c : Continuous V
  have t := (h.t n).ml d.1
  --> t : Tf fun x => g x * ψ n x
  have k := d.mul (h.t n).hg
  --> k : HG (fun x => g x * ψ n x) fun a x => g' a x * ψ n x + g x * pd a (ψ n) x
  have t' : Tf _ := ⟨(k.shift (-y)).1, t.2.comp_homeomorph (Homeomorph.addRight (-y))⟩
  --> t' : Tf fun x => g (x + -y) * ψ n (x + -y)
  have k2 := d.sq.mul (h.t n).hg
  --> k2 : HG (fun x => g x ^ 2 * ψ n x) fun a x => 2 * g x * g' a x * ψ n x + g x ^ 2 * pd a (ψ n) x
  refine (h.nn _ t').trans_eq ((((t'.q c).shift (-y)).add (((h.s n).bf h.v k2.1).sub
    ((h.t n).b k2.1 c))).congr (fun x => ?_) (by ring)).2.symm
  --> x : Conf ι
  --> ⊢ 6.0596 * ∑ a, pd a (fun x => g (x + -y) * ψ n (x + -y)) (x - -y) ^ 2 + V (x - -y) * (g (x - -y + -y) * ψ n (x - -y + -y)) ^ 2 + (Ham V (ψ n) x * (g x ^ 2 * ψ n x) - (6.0596 * ∑ a, pd a (ψ n) x * pd a (fun x => g x ^ 2 * ψ n x) x + V x * ψ n x * (g x ^ 2 * ψ n x))) = …
  simp only [(k.shift (-y)).2, k2.2, sub_neg_eq_add, add_neg_cancel_right]
  --> ⊢ 6.0596 * ∑ x_1, (g' x_1 x * ψ n x + g x * pd x_1 (ψ n) x) ^ 2 + V (x + y) * (g x * ψ n x) ^ 2 + (Ham V (ψ n) x * (g x ^ 2 * ψ n x) - (6.0596 * ∑ x_1, pd x_1 (ψ n) x * (2 * g x * g' x_1 x * ψ n x + g x ^ 2 * pd x_1 (ψ n) x) + V x * ψ n x * (g x ^ 2 * ψ n x))) = …
  have : ∑ a, (g' a x * ψ n x + g x * pd a (ψ n) x) ^ 2 = ψ n x ^ 2 * ∑ a, g' a x ^ 2 +
      ∑ a, pd a (ψ n) x * (2 * g x * g' a x * ψ n x + g x ^ 2 * pd a (ψ n) x) := by
    simp only [mul_sum, ← sum_add_distrib]
    --> ⊢ … = ∑ x_1, (ψ n x ^ 2 * g' x_1 x ^ 2 + pd x_1 (ψ n) x * (2 * g x * g' x_1 x * ψ n x + g x ^ 2 * pd x_1 (ψ n) x))
    exact sum_congr rfl fun b _ => by ring
  rw [this]; /-> ⊢ 6.0596 * (ψ n x ^ 2 * ∑ a, g' a x ^ 2 + ∑ a, pd a (ψ n) x * (2 * g x * g' a x * ψ n x + g x ^ 2 * pd a (ψ n) x)) + V (x + y) * (g x * ψ n x) ^ 2 + … = … -/ ring
end QM

/-- A C¹ function of one particle, with its gradient. -/
structure H1 (b : Space → ℝ) (b' : Fin 2 → Space → ℝ) : Prop where
  c : Continuous b
  c' : ∀ k, Continuous (b' k)
  g : ∀ {κ : Type} [Fintype κ] [DecidableEq κ] (i : κ),
    HG (fun x : Conf κ => b (x i)) (fun a x => if a.1 = i then b' a.2 (x i) else 0)

/-- Moving particle `i` to a random place can't lower the energy. -/
lemma QM.move (h : QM V ψ) (d : HG g g') (bd : Bd g) (i : ι) {b b'} (hb : H1 b b') {K} (k : IsCompact K)
    (z : ∀ y ∉ K, b y = 0 ∧ ∀ k, b' k y = 0) {A} (A0 : 0 < A) (hA : ∫ y, b y ^ 2 = A)
    (l : ∀ x, ∫ y, 128 * ∑ k, b' k y ^ 2 + b y ^ 2 * (V (Function.update x i y) - V x) ≤ A * W x) :
    Po fun n x => (6.37 * ∑ a, g' a x ^ 2 + g x ^ 2 * W x) * ψ n x ^ 2 := by
  have c := h.v.continuous
  --> c : Continuous V
  have c1 := hb.c; have c2 := hb.c'; have c3 := d.c; have c4 := d.c'
  --> c1 : Continuous b;  c2 : ∀ (k : Fin 2), Continuous (b' k);  c3 : Continuous g
  --> c4 : ∀ (a : ι × Fin 2), Continuous (g' a)
  suffices p : Po fun n x => A * (Ham V (ψ n) x * (g x ^ 2 * ψ n x) + (6.37 * ∑ a, g' a x ^ 2 + g x ^ 2 * W x) * ψ n x ^ 2) by
    --> p : Po fun n x => A * (Ham V (ψ n) x * (g x ^ 2 * ψ n x) + (6.37 * ∑ a, g' a x ^ 2 + g x ^ 2 * W x) * ψ n x ^ 2)
    refine ((p.cm A⁻¹).add (h.po (((h.l0.ml c3 bd).ml c3 bd).cm (-1)))).mono fun n x => ?_
    --> n : ℕ;  x : Conf ι
    --> ⊢ A⁻¹ * (A * (Ham V (ψ n) x * (g x ^ 2 * ψ n x) + …)) + Ham V (ψ n) x * (-1 * (g x * (g x * ψ n x))) ≤ (6.37 * ∑ a, g' a x ^ 2 + g x ^ 2 * W x) * ψ n x ^ 2
    rw [inv_mul_cancel_left₀ A0.ne']; /-> ⊢ Ham V (ψ n) x * (g x ^ 2 * ψ n x) + … + … ≤ … -/ linarith
  refine fun ε e => .of_forall fun n => ?_
  --> ε : ℝ;  e : ε > 0;  n : ℕ
  --> ⊢ ∃ g_1 c, HI g_1 c ∧ (∀ (x : Conf ι), g_1 x ≤ (fun n x => …) n x) ∧ -ε ≤ c
  have c5 := (h.t n).c; have c6 := ((h.s n).ham h.v).c
  --> c5 : Continuous (ψ n);  c6 : Continuous (Ham V (ψ n))
  have c7 : Continuous fun y : Space => (Pi.single i y : Conf ι) := continuous_single (A := fun _ => Space) i
  let F (x : Conf ι) (y : Space) := Ham V (ψ n) x * ((g x * b (x i + y)) ^ 2 * ψ n x) +
    (6.0596 * ∑ a, (g' a x * b (x i + y) + g x * ((if a.1 = i then 1 else 0) * b' a.2 (x i + y))) ^ 2
      + (g x * b (x i + y)) ^ 2 * (V (x + Pi.single i y) - V x)) * ψ n x ^ 2
  have I : Integrable (fun p : Conf ι × Space => F p.1 p.2) (volume.prod volume) := by
    refine Continuous.integrable_of_hasCompactSupport (by fun_prop) (HasCompactSupport.intro
      ((IsCompact.prod (h.t n).2 k).image (f := fun p => (p.1, p.2 - p.1 i)) (by fun_prop)) ?_)
    --> ⊢ ∀ x ∉ (fun p => (p.1, p.2 - p.1 i)) '' tsupport (ψ n) ×ˢ K, F x.1 x.2 = 0
    rintro ⟨x, y⟩ m
    --> x : Conf ι;  y : Space;  m : (x, y) ∉ (fun p => (p.1, p.2 - p.1 i)) '' tsupport (ψ n) ×ˢ K
    --> ⊢ F (x, y).1 (x, y).2 = 0
    by_cases a : x ∈ tsupport (ψ n)
    --> a : x ∈ tsupport (ψ n)
    · have := z (x i + y) fun b => m ⟨(x, x i + y), ⟨a, b⟩, by simp⟩
      --> this : b (x i + y) = 0 ∧ ∀ (k : Fin 2), b' k (x i + y) = 0
      simp [F, this.1, this.2]
    --> a : x ∉ tsupport (ψ n)
    · simp [F, image_eq_zero_of_notMem_tsupport a]
  refine ⟨_, _, ⟨I.integral_prod_left, integral_integral_swap I⟩, fun x => ?_, (neg_nonpos.2 e.le).trans (integral_nonneg fun y => ?_)⟩
  --> x : Conf ι  ⊢ ∫ (y : Space), F (x, y).1 (x, y).2 ≤ …
  · have int (f : Space → ℝ) (c : Continuous f) (zz : ∀ y ∉ K, f y = 0) : HI f (∫ y, f y) :=
      ⟨c.integrable_of_hasCompactSupport (.intro k zz), rfl⟩
    have i1 := int (fun y => b y ^ 2) (by fun_prop) fun y m => by simp [(z y m).1]
    --> i1 : HI (fun y => b y ^ 2) (∫ (y : Space), b y ^ 2)
    have i2 := int (fun y => 128 * ∑ k, b' k y ^ 2 + b y ^ 2 * (V (Function.update x i y) - V x)) (by fun_prop)
      fun y m => by simp [(z y m).1, (z y m).2]
    --> i2 : HI (fun y => 128 * ∑ k, b' k y ^ 2 + b y ^ 2 * (V (Function.update x i y) - V x)) (∫ (y : Space), 128 * ∑ k, b' k y ^ 2 + b y ^ 2 * (V (Function.update x i y) - V x))
    have i3 := int (fun y => F x (y - x i)) (by fun_prop) fun y m => by simp [F, (z y m).1, (z y m).2]
    --> i3 : HI (fun y => F x (y - x i)) (∫ (y : Space), F x (y - x i))
    rw [integral_sub_right_eq_self (F x)] at i3
    --> i3 : HI (fun y => F x (y - x i)) (∫ (x_1 : Space), F x x_1 ∂volume)
    refine (i3.le ((i1.cm (Ham V (ψ n) x * (g x ^ 2 * ψ n x) + 6.37 * (∑ a, g' a x ^ 2) * ψ n x ^ 2)).add
      (i2.cm ((g x * ψ n x) ^ 2))) fun y => ?_).trans ?_
    --> y : Space
    --> ⊢ F x (y - x i) ≤ (Ham V (ψ n) x * (g x ^ 2 * ψ n x) + (6.37 * ∑ a, g' a x ^ 2) * ψ n x ^ 2) * b y ^ 2 + (g x * ψ n x) ^ 2 * (128 * ∑ k, b' k y ^ 2 + b y ^ 2 * (V (Function.update x i y) - V x))
    · have e : x + Pi.single i (y - x i) = Function.update x i y := by
        ext1 j; /-> j : ι  ⊢ (x + Pi.single i (y - x i)) j = Function.update x i y j -/ by_cases e : j = i <;> simp [e]
      simp only [F, add_sub_cancel, e]
      --> ⊢ Ham V (ψ n) x * ((g x * b y) ^ 2 * ψ n x) + (6.0596 * ∑ x_1, (g' x_1 x * b y + g x * ((if x_1.1 = i then 1 else 0) * b' x_1.2 y)) ^ 2 + (g x * b y) ^ 2 * (V (Function.update x i y) - V x)) * ψ n x ^ 2 ≤ …
      have : 6.0596 * ∑ a, (g' a x * b y + g x * ((if a.1 = i then 1 else 0) * b' a.2 y)) ^ 2 ≤
          6.37 * b y ^ 2 * ∑ a, g' a x ^ 2 + 128 * g x ^ 2 * ∑ a : ι × Fin 2, ((if a.1 = i then 1 else 0) * b' a.2 y) ^ 2 := by
        simp only [mul_sum, ← sum_add_distrib]
        --> ⊢ ∑ i_1, 6.0596 * (g' i_1 x * b y + g x * ((if i_1.1 = i then 1 else 0) * b' i_1.2 y)) ^ 2 ≤ ∑ x_1, (6.37 * b y ^ 2 * g' x_1 x ^ 2 + 128 * g x ^ 2 * ((if x_1.1 = i then 1 else 0) * b' x_1.2 y) ^ 2)
        refine sum_le_sum fun a _ => ?_
        --> a : ι × Fin 2;  x✝ : a ∈ univ
        --> ⊢ 6.0596 * (g' a x * b y + g x * ((if a.1 = i then 1 else 0) * b' a.2 y)) ^ 2 ≤ 6.37 * b y ^ 2 * g' a x ^ 2 + 128 * g x ^ 2 * ((if a.1 = i then 1 else 0) * b' a.2 y) ^ 2
        generalize (if a.1 = i then 1 else 0) * b' a.2 y = w
        --> w : ℝ  ⊢ 6.0596 * (g' a x * b y + g x * w) ^ 2 ≤ 6.37 * b y ^ 2 * g' a x ^ 2 + 128 * g x ^ 2 * w ^ 2
        linarith [sq_nonneg (g' a x * b y - 20 * g x * w), sq_nonneg (g' a x * b y), sq_nonneg (g x * w)]
      rw [show ∑ a : ι × Fin 2, ((if a.1 = i then 1 else 0) * b' a.2 y) ^ 2 = ∑ k, b' k y ^ 2 by
        simp [Fintype.sum_prod_type]] at this
      --> this : … ≤ 6.37 * b y ^ 2 * ∑ a, g' a x ^ 2 + 128 * g x ^ 2 * ∑ k, b' k y ^ 2
      linarith [mul_le_mul_of_nonneg_left this (sq_nonneg (ψ n x))]
    --> ⊢ ((Ham V (ψ n) x * (g x ^ 2 * ψ n x) + (6.37 * ∑ a, g' a x ^ 2) * ψ n x ^ 2) * ∫ (y : Space), b y ^ 2) + (g x * ψ n x) ^ 2 * ∫ (y : Space), 128 * ∑ k, b' k y ^ 2 + b y ^ 2 * (V (Function.update x i y) - V x) ≤ …
    · rw [hA]; /-> ⊢ (Ham V (ψ n) x * (g x ^ 2 * ψ n x) + (6.37 * ∑ a, g' a x ^ 2) * ψ n x ^ 2) * A + (g x * ψ n x) ^ 2 * ∫ (y : Space), 128 * ∑ k, b' k y ^ 2 + b y ^ 2 * (V (Function.update x i y) - V x) ≤ (fun n x => A * (Ham V (ψ n) x * (g x ^ 2 * ψ n x) + (6.37 * ∑ a, g' a x ^ 2 + g x ^ 2 * W x) * ψ n x ^ 2)) n x -/ linarith [mul_le_mul_of_nonneg_left (l x) (sq_nonneg (g x * ψ n x))]
  --> y : Space  ⊢ 0 y ≤ ∫ (x : Conf ι), F (x, y).1 (x, y).2
  · simpa [F] using h.transl (d.mul ((hb.g i).shift (Pi.single i y))) (Pi.single i y) n

end Stationary

end

noncomputable section
open MeasureTheory Filter Topology Finset

/-! ## Sums over pairs, and packing -/

def sd (a b : Space) : ℝ := (a 0 - b 0) ^ 2 + (a 1 - b 1) ^ 2
lemma sd_eq (a b) : sd a b = ‖a - b‖ ^ 2 := by simp [sd, EuclideanSpace.norm_sq_eq]
lemma sd_nn (a b) : 0 ≤ sd a b := by unfold sd; /-> ⊢ 0 ≤ (a.ofLp 0 - b.ofLp 0) ^ 2 + (a.ofLp 1 - b.ofLp 1) ^ 2 -/ positivity
lemma sd_comm (a b) : sd a b = sd b a := by unfold sd; /-> ⊢ (a.ofLp 0 - b.ofLp 0) ^ 2 + (a.ofLp 1 - b.ofLp 1) ^ 2 = (b.ofLp 0 - a.ofLp 0) ^ 2 + (b.ofLp 1 - a.ofLp 1) ^ 2 -/ ring
@[simp] lemma sd_self (a) : sd a a = 0 := by simp [sd]
def kap (R s : ℝ) : ℝ := (R ^ 2 / (R ^ 2 + s)) ^ 2
def cl (c s : ℝ) : ℝ := if s < c then 1 else 0
lemma kap_nn (R s) : 0 ≤ kap R s := sq_nonneg _
lemma cl_nn (c s) : 0 ≤ cl c s := by unfold cl; positivity
lemma cl_le (c s) : cl c s ≤ 1 := by unfold cl; /-> ⊢ (if s < c then 1 else 0) ≤ 1 -/ split_ifs <;> simp
lemma kap_anti {R s t : ℝ} (p : 0 < R) (a : 0 ≤ s) (b : s ≤ t) : kap R t ≤ kap R s := by
  have := a.trans b
  --> this : 0 ≤ t
  unfold kap; /-> ⊢ (R ^ 2 / (R ^ 2 + t)) ^ 2 ≤ (R ^ 2 / (R ^ 2 + s)) ^ 2 -/ gcongr
lemma kap_q {s} (a : 0 ≤ s) (b : s ≤ 1600) : 1 / 4 ≤ kap 40 s :=
  le_trans (by norm_num [kap]) (kap_anti (by simp) a b)
lemma kap_far {s} (b : 1600 ≤ s) : 640000 / s ^ 2 ≤ kap 40 s := by
  rw [kap, div_pow, div_le_div_iff₀ (by positivity) (by positivity)]; /-> ⊢ 640000 * (40 ^ 2 + s) ^ 2 ≤ (40 ^ 2) ^ 2 * s ^ 2 -/ nlinarith
lemma kap_le {s} (a : 0 ≤ s) : kap 3.2 s ≤ kap 40 s := by
  unfold kap; gcongr ?_ ^ 2
  --> ⊢ 3.2 ^ 2 / (3.2 ^ 2 + s) ≤ 40 ^ 2 / (40 ^ 2 + s)
  rw [div_le_div_iff₀ (by positivity) (by positivity)]; /-> ⊢ 3.2 ^ 2 * (40 ^ 2 + s) ≤ 40 ^ 2 * (3.2 ^ 2 + s) -/ linarith
lemma kap_one {s} (a : 0 ≤ s) : kap 40 s ≤ 1 := (kap_anti (by simp) le_rfl a).trans (by norm_num [kap])

lemma radial {f F : ℝ → ℝ} (d : ∀ r, HasDerivAt F (r * f r) r) (p : ∀ r, 0 ≤ f r) (l : Tendsto F atTop (𝓝 0))
    (z : Space) : HI (fun y : Space => f ‖y - z‖) (-2 * Real.pi * F 0) := by
  have p' : ∀ r ∈ Set.Ioi 0, 0 ≤ r * f r := fun r h => mul_nonneg (le_of_lt h) (p r)
  constructor
  --> ⊢ Integrable (fun y => f ‖y - z‖) volume
  · refine Integrable.comp_sub_right (f := fun y => f ‖y‖) ((integrable_fun_norm_addHaar _).2 ?_) z
    --> ⊢ IntegrableOn (fun y => y ^ (Module.finrank ℝ Space - 1) • f y) (Set.Ioi 0) volume
    simpa using integrableOn_Ioi_deriv_of_nonneg' (fun r _ => d r) p' l
  --> ⊢ ∫ (x : Space), f ‖x - z‖ = -2 * Real.pi * F 0
  · rw [integral_sub_right_eq_self (fun y : Space => f ‖y‖), integral_fun_norm_addHaar]
    --> ⊢ Module.finrank ℝ Space • volume.real (Metric.ball 0 1) • ∫ (y : ℝ) in Set.Ioi 0, y ^ (Module.finrank ℝ Space - 1) • f y = -2 * Real.pi * F 0
    simp [integral_Ioi_of_hasDerivAt_of_nonneg' (fun r _ => d r) p' l, Measure.real, Real.pi_pos.le]; /-> ⊢ 2 * (Real.pi * F 0) = 2 * Real.pi * F 0 -/ ring

lemma kap_int {R} (p : 0 < R) (z : Space) : HI (fun y => kap R (sd y z)) (Real.pi * R ^ 2) := by
  refine (radial (f := fun r => kap R (r ^ 2)) (F := fun r => -(R ^ 4 / 2) / (R ^ 2 + r ^ 2)) (fun r => ?_)
    (fun _ => kap_nn _ _) (tendsto_const_nhds.div_atTop (tendsto_atTop_add_const_left _ _ (tendsto_pow_atTop (by simp)))) z).congr
    (by simp [sd_eq]) (by simp; /-> ⊢ -(2 * Real.pi * (-(R ^ 4 / 2) / R ^ 2)) = Real.pi * R ^ 2 -/ field_simp)
  --> r : ℝ  ⊢ HasDerivAt (fun r => -(R ^ 4 / 2) / (R ^ 2 + r ^ 2)) (r * kap R (r ^ 2)) r
  refine ((hasDerivAt_const _ _).div ((hasDerivAt_pow 2 r).const_add _) (by positivity)).congr_deriv ?_
  --> ⊢ (0 * (R ^ 2 + r ^ 2) - -(R ^ 4 / 2) * (↑2 * r ^ (2 - 1))) / (R ^ 2 + r ^ 2) ^ 2 = r * kap R (r ^ 2)
  simp [kap]; /-> ⊢ R ^ 4 / 2 * (2 * r) / (R ^ 2 + r ^ 2) ^ 2 = r * (R ^ 2 / (R ^ 2 + r ^ 2)) ^ 2 -/ field_simp

section Pairs
variable {ι : Type} [Fintype ι] [DecidableEq ι] {f g : ℝ → ℝ}

def RS (f : ℝ → ℝ) (x : Conf ι) (i : ι) : ℝ := ∑ j ∈ {i}ᶜ, f (sd (x i) (x j))
def PS (f : ℝ → ℝ) (x : Conf ι) : ℝ := ∑ i, RS f x i
lemma ss_comm (F : ι → ι → ℝ) : ∑ i, ∑ j ∈ {i}ᶜ, F i j = ∑ i, ∑ j ∈ {i}ᶜ, F j i :=
  sum_comm' (by simp [eq_comm])
lemma sum_split (i : ι) (F : ι → ℝ) : ∑ j, F j = F i + ∑ j ∈ {i}ᶜ, F j := Fintype.sum_eq_add_sum_compl _ _
lemma RS_le (x : Conf ι) (i) (l : ∀ s, 0 ≤ s → f s ≤ g s) : RS f x i ≤ RS g x i :=
  sum_le_sum fun _ _ => l _ (sd_nn _ _)
lemma RS_nn (x : Conf ι) (i) (l : ∀ s, 0 ≤ f s) : 0 ≤ RS f x i := sum_nonneg fun _ _ => l _
lemma PS_le (x : Conf ι) (l : ∀ s, 0 ≤ s → f s ≤ g s) : PS f x ≤ PS g x := sum_le_sum fun i _ => RS_le x i l
lemma PS_nn (x : Conf ι) (l : ∀ s, 0 ≤ f s) : 0 ≤ PS f x := sum_nonneg fun i _ => RS_nn x i l
lemma RS_add (x : Conf ι) (i) : RS (fun s => f s + g s) x i = RS f x i + RS g x i := sum_add_distrib
lemma RS_sub (x : Conf ι) (i) : RS (fun s => f s - g s) x i = RS f x i - RS g x i := by simp [RS]
lemma RS_cm (x : Conf ι) (i c) : RS (fun s => c * f s) x i = c * RS f x i := by simp [RS, mul_sum]
lemma PS_add (x : Conf ι) : PS (fun s => f s + g s) x = PS f x + PS g x := by simp [PS, RS_add, sum_add_distrib]
lemma PS_sub (x : Conf ι) : PS (fun s => f s - g s) x = PS f x - PS g x := by simp [PS, RS_sub]
lemma PS_cm (x : Conf ι) (c) : PS (fun s => c * f s) x = c * PS f x := by simp [PS, RS_cm, mul_sum]
@[fun_prop] lemma PS_cont (c : Continuous f) : Continuous (PS f : Conf ι → ℝ) := by
  unfold PS RS sd; /-> ⊢ Continuous fun x => ∑ i, ∑ j ∈ {i}ᶜ, f (((x i).ofLp 0 - (x j).ofLp 0) ^ 2 + ((x i).ofLp 1 - (x j).ofLp 1) ^ 2) -/ fun_prop

lemma PS_update (x : Conf ι) (i y) :
    PS f (Function.update x i y) - PS f x = 2 * (∑ j ∈ {i}ᶜ, f (sd y (x j)) - RS f x i) := by
  have k (x : Conf ι) : PS f x + Fintype.card ι * f 0 = f 0 + 2 * RS f x i + ∑ j ∈ {i}ᶜ, ∑ k ∈ {i}ᶜ, f (sd (x j) (x k)) := by
    trans ∑ j, ∑ k, f (sd (x j) (x k))
    --> ⊢ PS f x + ↑(Fintype.card ι) * f 0 = ∑ j, ∑ k, f (sd (x j) (x k))
    · rw [sum_congr rfl fun j _ => sum_split j _]; /-> ⊢ PS f x + ↑(Fintype.card ι) * f 0 = ∑ j, (f (sd (x j) (x j)) + ∑ j_1 ∈ {j}ᶜ, f (sd (x j) (x j_1))) -/ simp [sum_add_distrib, PS, RS, add_comm]
    --> ⊢ ∑ j, ∑ k, f (sd (x j) (x k)) = f 0 + 2 * RS f x i + ∑ j ∈ {i}ᶜ, ∑ k ∈ {i}ᶜ, f (sd (x j) (x k))
    · simp [sum_split i, sum_add_distrib, RS, sd_comm _ (x i)]; /-> ⊢ f 0 + ∑ k ∈ {i}ᶜ, f (sd (x i) (x k)) + (∑ k ∈ {i}ᶜ, f (sd (x i) (x k)) + ∑ x_1 ∈ {i}ᶜ, ∑ k ∈ {i}ᶜ, f (sd (x x_1) (x k))) = f 0 + 2 * ∑ k ∈ {i}ᶜ, f (sd (x i) (x k)) + ∑ x_1 ∈ {i}ᶜ, ∑ k ∈ {i}ᶜ, f (sd (x x_1) (x k)) -/ ring
  have a := k (Function.update x i y)
  --> a : PS f (Function.update x i y) + ↑(Fintype.card ι) * f 0 = f 0 + 2 * RS f (Function.update x i y) i + ∑ j ∈ {i}ᶜ, ∑ k ∈ {i}ᶜ, f (sd (Function.update x i y j) (Function.update x i y k))
  have e : ∀ j ∈ ({i}ᶜ : Finset ι), Function.update x i y j = x j := by simp +contextual
  simp +contextual only [RS, e, Function.update_self] at a
  --> a : … = f 0 + 2 * ∑ x_1 ∈ {i}ᶜ, f (sd y (x x_1)) + ∑ x_1 ∈ {i}ᶜ, ∑ x_2 ∈ {i}ᶜ, f (sd (x x_1) (x x_2))
  linarith [k x]

lemma pack0 (x : Conf ι) {r I : ℝ} (r0 : 0 < r) {d f : ι → ℝ} (hd : ∀ j, 1 + RS (cl (4 * r ^ 2)) x j ≤ d j)
    {F : Space → ℝ} (i : HI F I) (p : ∀ y, 0 ≤ F y) (l : ∀ j y, dist y (x j) < r → f j ≤ F y) :
    Real.pi * r ^ 2 * ∑ j, f j / d j ≤ I := by
  rw [mul_sum]
  --> ⊢ ∑ i, Real.pi * r ^ 2 * (f i / d i) ≤ I
  refine (HI.sum univ (f := fun j => (Metric.ball (x j) r).indicator fun _ => f j / d j) fun j _ => ⟨?_, ?_⟩).le i fun y => ?_
  --> j : ι;  x✝ : j ∈ univ  ⊢ Integrable ((Metric.ball (x j) r).indicator fun x => f j / d j) volume
  · exact (integrable_indicator_iff measurableSet_ball).2 (integrableOn_const measure_ball_ne_top)
  --> j : ι;  x✝ : j ∈ univ
  --> ⊢ ∫ (x_1 : Space), (Metric.ball (x j) r).indicator (fun x => f j / d j) x_1 = Real.pi * r ^ 2 * (f j / d j)
  · rw [integral_indicator_const _ measurableSet_ball]
    --> ⊢ volume.real (Metric.ball (x j) r) • (f j / d j) = Real.pi * r ^ 2 * (f j / d j)
    simp [Measure.real, Real.pi_pos.le, r0.le, mul_comm]
  --> y : Space  ⊢ ∑ i, (Metric.ball (x i) r).indicator (fun x => f i / d i) y ≤ F y
  simp only [Set.indicator, Metric.mem_ball, ← sum_filter]
  --> ⊢ ∑ a with dist y (x a) < r, f a / d a ≤ F y
  set S := univ.filter fun j => dist y (x j) < r
  --> ⊢ ∑ a ∈ S, f a / d a ≤ F y
  have := p y
  --> this : 0 ≤ F y
  refine (sum_le_sum (g := fun _ => F y / S.card) fun j m => ?_).trans ?_
  --> j : ι;  m : j ∈ S  ⊢ f j / d j ≤ F y / ↑(#S)
  · have m' := (mem_filter.1 m).2
    --> m' : dist y (x j) < r
    refine div_le_div₀ this (l j y m') (Nat.cast_pos.2 (card_pos.2 ⟨j, m⟩)) (le_trans ?_ (hd j))
    --> ⊢ ↑(#S) ≤ 1 + RS (cl (4 * r ^ 2)) x j
    rw [natCast_card_filter, sum_split j, if_pos m', RS]
    --> ⊢ (1 + ∑ j ∈ {j}ᶜ, if dist y (x j) < r then 1 else 0) ≤ 1 + ∑ j_1 ∈ {j}ᶜ, cl (4 * r ^ 2) (sd (x j) (x j_1))
    gcongr with k
    --> k : ι;  a✝ : k ∈ {j}ᶜ  ⊢ (if dist y (x k) < r then 1 else 0) ≤ cl (4 * r ^ 2) (sd (x j) (x k))
    split_ifs with e
    --> e : dist y (x k) < r  ⊢ 1 ≤ cl (4 * r ^ 2) (sd (x j) (x k))
    · rw [cl, if_pos]; rw [sd_eq, ← dist_eq_norm]
      --> ⊢ dist (x j) (x k) ^ 2 < 4 * r ^ 2
      nlinarith [dist_triangle_left (x j) (x k) y, dist_nonneg (x := x j) (y := x k)]
    --> e : ¬dist y (x k) < r  ⊢ 0 ≤ cl (4 * r ^ 2) (sd (x j) (x k))
    · exact cl_nn _ _
  --> ⊢ ∑ i ∈ S, F y / ↑(#S) ≤ F y
  · rw [sum_const, nsmul_eq_mul]
    --> ⊢ ↑(#S) * (F y / ↑(#S)) ≤ F y
    by_cases e : (S.card : ℝ) = 0
    --> e : ↑(#S) = 0
    · rwa [e, zero_mul]
    --> e : ¬↑(#S) = 0
    · rw [mul_div_cancel₀ _ e]

structure Pk (R c S : ℝ) : Prop where
  ex : 0 < R ∧ ∃ r > 0, c = 4 * r ^ 2 ∧ (R / r + 1 + r / R) ^ 2 ≤ S
lemma pk3 : Pk 3.2 0.16 292 := ⟨by norm_num, 0.2, by norm_num⟩
lemma pk40 : Pk 40 0.16 41000 := ⟨by norm_num, 0.2, by norm_num⟩
lemma pk4 : Pk 40 4 1700 := ⟨by norm_num, 1, by norm_num⟩

variable {R c S : ℝ}
lemma Pk.one (h : Pk R c S) (x : Conf ι) {d : ι → ℝ} (hd : ∀ j, RS (cl c) x j ≤ d j) (i) :
    ∑ j ∈ {i}ᶜ, kap R (sd (x i) (x j)) / (1 + d j) ≤ S := by
  obtain ⟨R0, r, r0, rfl, l⟩ := h
  --> R0 : 0 < R;  r : ℝ;  r0 : r > 0;  l : (R / r + 1 + r / R) ^ 2 ≤ S
  --> hd : ∀ (j : ι), RS (cl (4 * r ^ 2)) x j ≤ d j
  have := pack0 x r0 (d := fun j => 1 + d j) (f := fun j => kap R (sd (x i) (x j))) (by simpa)
    ((kap_int R0 (x i)).cm (((R ^ 2 + r * R + r ^ 2) / R ^ 2) ^ 2)) (fun _ => by unfold kap; positivity) fun j y e => by
    --> j : ι;  y : Space;  e : dist y (x j) < r
    --> ⊢ kap R (sd (x i) (x j)) ≤ ((R ^ 2 + r * R + r ^ 2) / R ^ 2) ^ 2 * kap R (sd y (x i))
    simp only [kap, ← mul_pow, sd_eq, ← dist_eq_norm]
    --> ⊢ (R ^ 2 / (R ^ 2 + dist (x i) (x j) ^ 2)) ^ 2 ≤ ((R ^ 2 + r * R + r ^ 2) / R ^ 2 * (R ^ 2 / (R ^ 2 + dist y (x i) ^ 2))) ^ 2
    gcongr ?_ ^ 2
    --> ⊢ R ^ 2 / (R ^ 2 + dist (x i) (x j) ^ 2) ≤ (R ^ 2 + r * R + r ^ 2) / R ^ 2 * …
    rw [div_mul_div_cancel₀ (by positivity), div_le_div_iff₀ (by positivity) (by positivity)]
    --> ⊢ R ^ 2 * (R ^ 2 + dist y (x i) ^ 2) ≤ (R ^ 2 + r * R + r ^ 2) * (R ^ 2 + dist (x i) (x j) ^ 2)
    grw [dist_triangle_right y (x i) (x j), e.le]
    --> ⊢ R ^ 2 * (R ^ 2 + (r + dist (x i) (x j)) ^ 2) ≤ (R ^ 2 + r * R + r ^ 2) * (R ^ 2 + dist (x i) (x j) ^ 2)
    linarith [mul_nonneg (mul_pos r0 R0).le (sq_nonneg (R - dist (x i) (x j))), sq_nonneg (r * dist (x i) (x j))]
  --> this : Real.pi * r ^ 2 * ∑ j, kap R (sd (x i) (x j)) / (1 + d j) ≤ ((R ^ 2 + r * R + r ^ 2) / R ^ 2) ^ 2 * (Real.pi * R ^ 2)
  refine le_trans (le_of_mul_le_mul_left (le_trans ?_ (this.trans_eq (by field_simp))) (by positivity : 0 < Real.pi * r ^ 2)) l
  --> ⊢ Real.pi * r ^ 2 * … ≤ Real.pi * r ^ 2 * ∑ j, kap R (sd (x i) (x j)) / (1 + d j)
  rw [sum_split i]; gcongr ?_ * ?_
  --> ⊢ … ≤ kap R (sd (x i) (x i)) / (1 + d i) + ∑ j ∈ {i}ᶜ, kap R (sd (x i) (x j)) / (1 + d j)
  exact le_add_of_nonneg_left (div_nonneg (kap_nn _ _) (by linarith [hd i, RS_nn x i (cl_nn (4 * r ^ 2))]))

lemma Pk.two (h : Pk R c S) (x : Conf ι) {d : ι → ℝ} (hd : ∀ j, RS (cl c) x j ≤ d j) {a b : ℝ} (a0 : 0 ≤ a) (b0 : 0 ≤ b) :
    ∑ i, (a + b * d i) * RS (kap R) x i ≤ S * ∑ i, (a + b * d i) * (1 + d i) := by
  have p (i) := (RS_nn x i (cl_nn c)).trans (hd i)
  --> p : ∀ (i : ι), 0 ≤ d i
  let F (i j) := (a + b * d i) * (1 + d i) * (kap R (sd (x i) (x j)) / (1 + d j)) - (a + b * d i) * kap R (sd (x i) (x j))
  have h1 : 0 ≤ ∑ i, ∑ j ∈ {i}ᶜ, (F i j + F j i) := sum_nonneg fun i _ => sum_nonneg fun j _ => by
    --> i : ι;  x✝¹ : i ∈ univ;  j : ι;  x✝ : j ∈ {i}ᶜ  ⊢ 0 ≤ F i j + F j i
    have := p i; have := p j; have := kap_nn R (sd (x i) (x j))
    --> this✝¹ : 0 ≤ d i;  this✝ : 0 ≤ d j;  this : 0 ≤ kap R (sd (x i) (x j))
    refine le_of_le_of_eq (b := kap R (sd (x i) (x j)) * (d i - d j) ^ 2 * (a + b * (1 + d i + d j)) / (1 + d i) / (1 + d j)) (by positivity) ?_
    --> ⊢ kap R (sd (x i) (x j)) * (d i - d j) ^ 2 * (a + b * (1 + d i + d j)) / (1 + d i) / (1 + d j) = F i j + F j i
    simp only [F, sd_comm (x j)]; field_simp; /-> ⊢ … = kap R (sd (x i) (x j)) * ((1 + d i) * (a + d i * b) * (1 + d i - (1 + d j)) + (1 + d j) * (a + d j * b) * (1 + d j - (1 + d i))) -/ ring
  have h2 : ∑ i, ∑ j ∈ {i}ᶜ, F i j ≤ ∑ i, (S * ((a + b * d i) * (1 + d i)) - (a + b * d i) * RS (kap R) x i) :=
    sum_le_sum fun i _ => by
      --> i : ι;  x✝ : i ∈ univ
      --> ⊢ ∑ j ∈ {i}ᶜ, F i j ≤ S * ((a + b * d i) * (1 + d i)) - (a + b * d i) * RS (kap R) x i
      have := p i
      --> this : 0 ≤ d i
      simp only [F, sum_sub_distrib, ← mul_sum, RS]; grw [h.one x hd i]; /-> ⊢ (a + b * d i) * (1 + d i) * S - (a + b * d i) * ∑ i_1 ∈ {i}ᶜ, kap R (sd (x i) (x i_1)) ≤ S * ((a + b * d i) * (1 + d i)) - (a + b * d i) * ∑ i_1 ∈ {i}ᶜ, kap R (sd (x i) (x i_1)) -/ linarith
  simp only [sum_add_distrib, ← ss_comm F] at h1
  --> h1 : 0 ≤ ∑ x, ∑ x_1 ∈ {x}ᶜ, F x x_1 + ∑ x, ∑ x_1 ∈ {x}ᶜ, F x x_1
  rw [sum_sub_distrib, ← mul_sum] at h2
  --> h2 : ∑ i, ∑ j ∈ {i}ᶜ, F i j ≤ S * ∑ i, (a + b * d i) * (1 + d i) - ∑ x_1, (a + b * d x_1) * RS (kap R) x x_1
  linarith

lemma Pk.ps (h : Pk R c S) (x : Conf ι) : PS (kap R) x ≤ S * (Fintype.card ι + PS (cl c) x) := by
  simpa [sum_add_distrib, PS] using h.two x (fun _ => le_rfl) zero_le_one le_rfl

/-- A measure of crowding. -/
def crowd (x : Conf ι) : ℝ := ∑ i, RS (cl 0.16) x i * (1 + RS (cl 0.16) x i)
lemma crowd_eq (x : Conf ι) : crowd x = PS (cl 0.16) x + ∑ i, RS (cl 0.16) x i ^ 2 := by
  simp [crowd, PS, mul_add, sum_add_distrib, pow_two]
lemma crowd0 (x : Conf ι) : PS (cl 0.16) x ≤ crowd x := by
  rw [crowd_eq]; /-> ⊢ PS (cl 0.16) x ≤ PS (cl 0.16) x + ∑ i, RS (cl 0.16) x i ^ 2 -/ exact le_add_of_nonneg_right (by positivity)
lemma crowd_nn (x : Conf ι) : 0 ≤ crowd x := (PS_nn x (cl_nn _)).trans (crowd0 x)
lemma crowd1 (x : Conf ι) : PS (kap 40) x ≤ 41000 * (Fintype.card ι + crowd x) := by
  linarith [pk40.ps x, crowd0 x]
lemma crowd2 (x : Conf ι) : ∑ i, RS (cl 0.16) x i * RS (kap 40) x i ≤ 41000 * crowd x := by
  simpa [crowd] using pk40.two x (fun _ => le_rfl) le_rfl zero_le_one
lemma crowd3 (x : Conf ι) : ∑ i, RS (kap 40) x i ^ 2 ≤ 41000 ^ 2 * (Fintype.card ι + 2 * crowd x) := by
  have p (i) : 0 < 1 + RS (cl 0.16) x i := by linarith [RS_nn x i (cl_nn 0.16)]
  have h1 (i) : RS (kap 40) x i ^ 2 ≤ 41000 * ∑ j ∈ {i}ᶜ, (1 + RS (cl 0.16) x j) * kap 40 (sd (x j) (x i)) := by
    have q (j) (_ : j ∈ ({i}ᶜ : Finset ι)) := mul_nonneg (p j).le (kap_nn 40 (sd (x j) (x i)))
    --> q : ∀ j ∈ {i}ᶜ, 0 ≤ (1 + RS (cl 0.16) x j) * kap 40 (sd (x j) (x i))
    refine le_trans ?_ (mul_le_mul_of_nonneg_right (pk40.one x (fun _ => le_rfl) i) (sum_nonneg q))
    --> ⊢ RS (kap 40) x i ^ 2 ≤ (∑ j ∈ {i}ᶜ, kap 40 (sd (x i) (x j)) / (1 + RS (cl 0.16) x j)) * …
    refine sum_sq_le_sum_mul_sum_of_sq_le_mul _ (fun j _ => div_nonneg (kap_nn _ _) (p j).le) q fun j _ => le_of_eq ?_
    --> j : ι;  x✝ : j ∈ {i}ᶜ
    --> ⊢ kap 40 (sd (x i) (x j)) ^ 2 = … * ((1 + RS (cl 0.16) x j) * kap 40 (sd (x j) (x i)))
    have := p j
    --> this : 0 < 1 + RS (cl 0.16) x j
    rw [sd_comm]; /-> ⊢ kap 40 (sd (x j) (x i)) ^ 2 = kap 40 (sd (x j) (x i)) / (1 + RS (cl 0.16) x j) * … -/ field_simp
  have h2 := sum_le_sum (s := univ) fun i _ => h1 i
  --> h2 : ∑ i, RS (kap 40) x i ^ 2 ≤ ∑ i, 41000 * ∑ j ∈ {i}ᶜ, (1 + RS (cl 0.16) x j) * kap 40 (sd (x j) (x i))
  rw [← mul_sum, ss_comm] at h2
  --> h2 : ∑ i, RS (kap 40) x i ^ 2 ≤ 41000 * ∑ i, ∑ j ∈ {i}ᶜ, (1 + RS (cl 0.16) x i) * kap 40 (sd (x i) (x j))
  simp only [← mul_sum, ← RS.eq_1] at h2
  --> h2 : ∑ i, RS (kap 40) x i ^ 2 ≤ 41000 * ∑ x_1, (1 + RS (cl 0.16) x x_1) * RS (kap 40) x x_1
  have h3 := pk40.two x (fun _ => le_rfl) zero_le_one zero_le_one
  --> h3 : ∑ i, (1 + 1 * RS (cl 0.16) x i) * RS (kap 40) x i ≤ 41000 * ∑ i, (1 + 1 * RS (cl 0.16) x i) * (1 + RS (cl 0.16) x i)
  have h4 : ∑ i, (1 + RS (cl 0.16) x i) * (1 + RS (cl 0.16) x i) = Fintype.card ι + PS (cl 0.16) x + crowd x := by
    simp [add_mul, sum_add_distrib, crowd, PS]
  simp only [one_mul] at h3
  --> h3 : ∑ x_1, (1 + RS (cl 0.16) x x_1) * RS (kap 40) x x_1 ≤ 41000 * ∑ x_1, (1 + RS (cl 0.16) x x_1) * (1 + RS (cl 0.16) x x_1)
  linarith [crowd0 x]

lemma stable (x : Conf ι) (l : ∀ s, 0 ≤ s → 14000 * cl 0.16 s - 47 * kap 3.2 s ≤ f s) :
    -14000 * Fintype.card ι ≤ PS f x := by
  have := PS_le x l
  --> this : PS (fun s => 14000 * cl 0.16 s - 47 * kap 3.2 s) x ≤ PS f x
  simp only [PS_sub, PS_cm] at this
  --> this : 14000 * PS (cl 0.16) x - 47 * PS (kap 3.2) x ≤ PS f x
  linarith [pk3.ps x, PS_nn x (cl_nn 0.16), (Fintype.card ι).cast_nonneg (α := ℝ)]

/-- A function of `x i - x j`, with its gradient. -/
def PG (i j : ι) (f : Conf ι → ℝ) (g : Fin 2 → Conf ι → ℝ) : Prop :=
  HG f fun a x => ((if a.1 = i then 1 else 0) - (if a.1 = j then 1 else 0)) * g a.2 x
section
variable {i j : ι} {F G : Conf ι → ℝ} {F' G' : Fin 2 → Conf ι → ℝ}
lemma PG.const (i j : ι) (c : ℝ) : PG i j (fun _ => c) (fun _ _ => 0) := (HG.const c).congr (by simp)
lemma PG.congr (h : PG i j F F') (e : ∀ l x, F' l x = G' l x) : PG i j F G' := HG.congr h (by simp [e])
lemma PG.add (h : PG i j F F') (k : PG i j G G') : PG i j (fun x => F x + G x) (fun l x => F' l x + G' l x) :=
  (HG.add h k).congr fun _ _ => by ring
lemma PG.mul (h : PG i j F F') (k : PG i j G G') :
    PG i j (fun x => F x * G x) (fun l x => F' l x * G x + F x * G' l x) := (HG.mul h k).congr fun _ _ => by ring
lemma PG.z (i j : ι) (k) : PG i j (fun x => x i k - x j k) (fun l _ => if l = k then 1 else 0) :=
  ((HG.coord i k).sub (HG.coord j k)).congr fun ⟨a, l⟩ _ => by by_cases e : l = k <;> simp [e]
lemma D1.pg (h : D1 f g) (i j : ι) :
    PG i j (fun x => f (sd (x i) (x j))) (fun l x => 2 * g (sd (x i) (x j)) * (x i l - x j l)) :=
  (((HG.sq (PG.z i j 0)).add (HG.sq (PG.z i j 1))).comp h).congr fun ⟨a, l⟩ _ => by
    fin_cases l <;> simp [sd] <;> ring
end

lemma D1.ps (h : D1 f g) : HG (PS f : Conf ι → ℝ)
    fun a x => 4 * ∑ j ∈ {a.1}ᶜ, g (sd (x a.1) (x j)) * (x a.1 a.2 - x j a.2) :=
  (HG.sum univ fun i => HG.sum {i}ᶜ fun j => h.pg i j).congr fun ⟨a, l⟩ x => by
    --> ⊢ ∑ i, ∑ i_1 ∈ {i}ᶜ, ((if (a, l).1 = i then 1 else 0) - if (a, l).1 = i_1 then 1 else 0) * (fun l x => 2 * g (sd (x i) (x i_1)) * ((x i).ofLp l - (x i_1).ofLp l)) (a, l).2 x = 4 * ∑ j ∈ {(a, l).1}ᶜ, g (sd (x (a, l).1) (x j)) * ((x (a, l).1).ofLp (a, l).2 - (x j).ofLp (a, l).2)
    simp only [sub_mul, sum_sub_distrib]
    --> ⊢ ∑ x_1, ∑ x_2 ∈ {x_1}ᶜ, (if a = x_1 then 1 else 0) * (2 * g (sd (x x_1) (x x_2)) * ((x x_1).ofLp l - (x x_2).ofLp l)) - ∑ x_1, ∑ x_2 ∈ {x_1}ᶜ, (if a = x_2 then 1 else 0) * (2 * g (sd (x x_1) (x x_2)) * ((x x_1).ofLp l - (x x_2).ofLp l)) = 4 * ∑ x_1 ∈ {a}ᶜ, g (sd (x a) (x x_1)) * ((x a).ofLp l - (x x_1).ofLp l)
    conv_lhs => rhs; rw [ss_comm]
    --> ⊢ … - ∑ i, ∑ j ∈ {i}ᶜ, (if a = i then 1 else 0) * (2 * g (sd (x j) (x i)) * ((x j).ofLp l - (x i).ofLp l)) = …
    simp [mul_sum, sd_comm _ (x a)]
    --> ⊢ ∑ x_1 ∈ {a}ᶜ, 2 * g (sd (x a) (x x_1)) * ((x a).ofLp l - (x x_1).ofLp l) - ∑ x_1 ∈ {a}ᶜ, 2 * g (sd (x a) (x x_1)) * ((x x_1).ofLp l - (x a).ofLp l) = ∑ i ∈ {a}ᶜ, 4 * (g (sd (x a) (x i)) * ((x a).ofLp l - (x i).ofLp l))
    rw [← sum_sub_distrib]; /-> ⊢ ∑ x_1 ∈ {a}ᶜ, (… - …) = … -/ exact sum_congr rfl fun _ _ => by ring
end Pairs

lemma D1.pos (n : ℕ) : D1 (fun s => max s 0 ^ (n + 2)) (fun s => (n + 2) * max s 0 ^ (n + 1)) := by
  refine ⟨hasDerivAt_of_hasDerivAt_of_ne' (x := 0) (fun s e => ?_) (by fun_prop) (by fun_prop), by fun_prop⟩
  --> s : ℝ;  e : s ≠ 0  ⊢ HasDerivAt (fun s => max s 0 ^ (n + 2)) ((↑n + 2) * max s 0 ^ (n + 1)) s
  rcases e.lt_or_gt with e | e
  --> e : s < 0
  · exact ((hasDerivAt_const s (0:ℝ)).congr_of_eventuallyEq ((eventually_lt_nhds e).mono fun t e => by simp [e.le])).congr_deriv (by simp [e.le])
  --> e : 0 < s
  · exact ((hasDerivAt_pow (n + 2) s).congr_of_eventuallyEq ((eventually_gt_nhds e).mono fun t e => by simp [e.le])).congr_deriv (by simp [e.le])
lemma D1.tp (n : ℕ) (t : ℝ) : D1 (fun s => max (t - s) 0 ^ (n + 2)) (fun s => -(n + 2) * max (t - s) 0 ^ (n + 1)) :=
  ((D1.pos n).comp ((D1.const t).sub .id)).congr fun _ => by ring

abbrev st := Real.smoothTransition
lemma st_d : D1 st (deriv st) := (Real.smoothTransition.contDiff (n := 1)).d1
lemma st_z {t} (h : t ∉ Set.Icc (0:ℝ) 1) : deriv st t = 0 := by
  rcases not_and_or.1 h with h | h <;> rw [not_le] at h
  --> h : t < 0
  · exact (EventuallyEq.deriv_eq (f := fun _ => 0) ((eventually_lt_nhds h).mono fun t e => Real.smoothTransition.zero_of_nonpos e.le)).trans (by simp)
  --> h : 1 < t
  · exact (EventuallyEq.deriv_eq (f := fun _ => 1) ((eventually_gt_nhds h).mono fun t e => Real.smoothTransition.one_of_one_le e.le)).trans (by simp)
lemma st_bd {f : ℝ → ℝ} (c : Continuous f) : ∃ C > 0, ∀ t, |deriv st t * f t| ≤ C := by
  obtain ⟨C, h⟩ := (HasCompactSupport.intro isCompact_Icc fun _ => st_z).mul_right.exists_bound_of_continuous (st_d.2.mul c)
  --> C : ℝ;  h : ∀ (x : ℝ), ‖(deriv st * f) x‖ ≤ C
  exact ⟨max C 1, by positivity, fun t => le_max_of_le_left (h t)⟩
lemma st_nn (t) : 0 ≤ st t := Real.smoothTransition.nonneg t
lemma st_le (t) : st t ≤ 1 := Real.smoothTransition.le_one t
lemma st0 {t} (h : t ≤ 0) : st t = 0 := Real.smoothTransition.zero_of_nonpos h
lemma st1 {t} (h : 1 ≤ t) : st t = 1 := Real.smoothTransition.one_of_one_le h

end

noncomputable section
open MeasureTheory Filter Topology Finset

/-! ## The pair potential, as a function of the squared distance -/

def rep (x : ℝ) : ℝ := 184431.01 * Real.exp (-10.43329537 * x - 2.27965105 * x ^ 2)
def dmp (k : ℕ) (y : ℝ) : ℝ := Real.exp (-1 * max (1.4826 * y - 1) 0 ^ 2) * y ^ k
def att (y : ℝ) : ℝ := 1.36745214 * dmp 6 y + 0.42123807 * dmp 8 y + 0.17473318 * dmp 10 y
def dmp' (k : ℕ) (y : ℝ) : ℝ := k * dmp (k + 1) y - 2.9652 * max (1.4826 * y - 1) 0 * dmp (k + 2) y
def att' (y : ℝ) : ℝ := 1.36745214 * dmp' 6 y + 0.42123807 * dmp' 8 y + 0.17473318 * dmp' 10 y
def pair' (r : ℝ) : ℝ := 10.948 / 2.963 * (att' (2.963 / r) - (10.43329537 + 4.5593021 * (r / 2.963)) * rep (r / 2.963))
def vv (s : ℝ) : ℝ := pair √s
def dv (s : ℝ) : ℝ := pair' √s / (2 * √s)

lemma pair_eq {r} (p : 0 ≤ r) : pair r = 10.948 * (rep (r / 2.963) - att (2.963 / r)) := by
  rcases p.eq_or_lt with rfl | p
  --> p : 0 ≤ 0  ⊢ pair 0 = 10.948 * (rep (0 / 2.963) - att (2.963 / 0))
  · simp [pair, rep, att, dmp]
  --> p : 0 < r
  have q : 0 < r / 2.963 := by positivity
  rw [← inv_div r, pair]
  --> ⊢ 10.948 * (184431.01 * Real.exp (-10.43329537 * (r / 2.963) - 2.27965105 * (r / 2.963) ^ 2) - (if r / 2.963 < 1.4826 then Real.exp (-(1.4826 / (r / 2.963) - 1) ^ 2) else 1) * (1.36745214 / (r / 2.963) ^ 6 + 0.42123807 / (r / 2.963) ^ 8 + 0.17473318 / (r / 2.963) ^ 10)) = 10.948 * (rep (r / 2.963) - att (r / 2.963)⁻¹)
  generalize r / 2.963 = x at *
  --> x : ℝ;  q : 0 < x
  --> ⊢ 10.948 * (184431.01 * Real.exp (-10.43329537 * x - 2.27965105 * x ^ 2) - (if x < 1.4826 then Real.exp (-(1.4826 / x - 1) ^ 2) else 1) * (1.36745214 / x ^ 6 + 0.42123807 / x ^ 8 + 0.17473318 / x ^ 10)) = 10.948 * (rep x - att x⁻¹)
  simp only [rep, att, dmp, ← div_eq_mul_inv, neg_one_mul]
  --> ⊢ … = 10.948 * (184431.01 * Real.exp (-10.43329537 * x - 2.27965105 * x ^ 2) - (1.36745214 * (Real.exp (-max (1.4826 / x - 1) 0 ^ 2) * x⁻¹ ^ 6) + 0.42123807 * (Real.exp (-max (1.4826 / x - 1) 0 ^ 2) * x⁻¹ ^ 8) + 0.17473318 * (Real.exp (-max (1.4826 / x - 1) 0 ^ 2) * x⁻¹ ^ 10)))
  split_ifs with h
  --> h : x < 1.4826  ⊢ 10.948 * (… - Real.exp (-(1.4826 / x - 1) ^ 2) * …) = …
  · rw [max_eq_left (sub_nonneg.2 ((one_le_div q).2 h.le))]; /-> ⊢ … = 10.948 * (… - (1.36745214 * (Real.exp (-(1.4826 / x - 1) ^ 2) * x⁻¹ ^ 6) + 0.42123807 * (Real.exp (-(1.4826 / x - 1) ^ 2) * x⁻¹ ^ 8) + 0.17473318 * (Real.exp (-(1.4826 / x - 1) ^ 2) * x⁻¹ ^ 10))) -/ ring
  --> h : ¬x < 1.4826  ⊢ 10.948 * (… - 1 * …) = …
  · rw [max_eq_right (sub_nonpos.2 ((div_le_one q).2 (not_lt.1 h))), show Real.exp (-0 ^ 2) = 1 by simp]; /-> ⊢ … = 10.948 * (… - (1.36745214 * (1 * x⁻¹ ^ 6) + 0.42123807 * (1 * x⁻¹ ^ 8) + 0.17473318 * (1 * x⁻¹ ^ 10))) -/ ring

lemma dmp_nn (k) {y} (p : 0 ≤ y) : 0 ≤ dmp k y := by unfold dmp; /-> ⊢ 0 ≤ Real.exp (-1 * max (1.4826 * y - 1) 0 ^ 2) * y ^ k -/ positivity
lemma dmp_succ (k y) : dmp (k + 1) y = y * dmp k y := by unfold dmp; /-> ⊢ Real.exp (-1 * max (1.4826 * y - 1) 0 ^ 2) * y ^ (k + 1) = y * (Real.exp (-1 * max (1.4826 * y - 1) 0 ^ 2) * y ^ k) -/ ring
lemma exp_ge (n : ℕ) : (2.7:ℝ) ^ n ≤ Real.exp n := by
  rw [← Real.exp_one_pow]; gcongr; linarith [Real.exp_one_gt_d9]
lemma dmp_le (k) {y} (p : 0 ≤ y) (h : k ≤ 13 := by omega) : dmp k y ≤ 405 := by
  have a : y ≤ Real.exp (0.37 * y) := by nlinarith [Real.exp_one_mul_le_exp (x := 0.37 * y), Real.exp_one_gt_d9]
  have b : y ^ k ≤ Real.exp (0.37 * y) ^ 13 := (pow_le_pow_left₀ p a k).trans (pow_le_pow_right₀ (Real.one_le_exp (by positivity)) h)
  grw [dmp, b, ← Real.exp_nat_mul, ← Real.exp_add]
  --> ⊢ Real.exp (-1 * max (1.4826 * y - 1) 0 ^ 2 + ↑13 * (0.37 * y)) ≤ 405
  trans Real.exp 1 ^ 6
  --> ⊢ Real.exp (-1 * max (1.4826 * y - 1) 0 ^ 2 + ↑13 * (0.37 * y)) ≤ Real.exp 1 ^ 6
  · rw [Real.exp_one_pow]; gcongr; push_cast
    --> ⊢ -1 * max (1.4826 * y - 1) 0 ^ 2 + 13 * (0.37 * y) ≤ 6
    linarith [le_max_left (1.4826 * y - 1) 0, sq_nonneg (max (1.4826 * y - 1) 0 - 1.625)]
  --> ⊢ Real.exp 1 ^ 6 ≤ 405
  · grw [Real.exp_one_lt_d9.le]; /-> ⊢ 2.7182818286 ^ 6 ≤ 405 -/ norm_num
lemma att_bd {y} (p : 0 ≤ y) : 0 ≤ att y ∧ att y ≤ 800 ∧ y * att y ≤ 800 := by
  unfold att
  --> ⊢ 0 ≤ 1.36745214 * dmp 6 y + 0.42123807 * dmp 8 y + 0.17473318 * dmp 10 y ∧ 1.36745214 * dmp 6 y + 0.42123807 * dmp 8 y + 0.17473318 * dmp 10 y ≤ 800 ∧ y * (1.36745214 * dmp 6 y + 0.42123807 * dmp 8 y + 0.17473318 * dmp 10 y) ≤ 800
  refine ⟨by unfold dmp; positivity, by linarith [dmp_le 6 p, dmp_le 8 p, dmp_le 10 p], ?_⟩
  --> ⊢ y * (1.36745214 * dmp 6 y + 0.42123807 * dmp 8 y + 0.17473318 * dmp 10 y) ≤ 800
  linarith [dmp_le 7 p, dmp_le 9 p, dmp_le 11 p, dmp_succ 6 y, dmp_succ 8 y, dmp_succ 10 y]
lemma rep_pos (x) : 0 < rep x := by unfold rep; positivity
lemma rep_anti {x y} (p : 0 ≤ x) (l : x ≤ y) : rep y ≤ rep x := by
  unfold rep; gcongr _ * Real.exp ?_; nlinarith

lemma pair_d {r} (p : 0 < r) : HasDerivAt pair (pair' r) r := by
  have y := (hasDerivAt_const r (2.963:ℝ)).fun_div (hasDerivAt_id' r) p.ne'
  --> y : HasDerivAt (fun y => 2.963 / y) ((0 * r - 2.963 * 1) / r ^ 2) r
  have x := (hasDerivAt_id' r).div_const 2.963
  --> x : HasDerivAt (fun x => x / 2.963) (1 / 2.963) r
  have d (k) : HasDerivAt (fun r => dmp (k + 1) (2.963 / r)) (-dmp' (k + 1) (2.963 / r) / 2.963) r := by
    refine ((((D1.exp.comp (((D1.pos 0).comp ((D1.id.cmul 1.4826).sub (.const 1))).cmul (-1))).d _).comp r y).mul (y.fun_pow (k + 1))).congr_deriv ?_
    --> ⊢ Real.exp (-1 * max (1.4826 * (2.963 / r) - 1) 0 ^ (0 + 2)) * (-1 * ((↑0 + 2) * max (1.4826 * (2.963 / r) - 1) 0 ^ (0 + 1) * (1.4826 * 1 - 0))) * ((0 * r - 2.963 * 1) / r ^ 2) * (2.963 / r) ^ (k + 1) + ((fun s => Real.exp (-1 * max (1.4826 * s - 1) 0 ^ (0 + 2))) ∘ fun y => 2.963 / y) r * (↑(k + 1) * (2.963 / r) ^ (k + 1 - 1) * ((0 * r - 2.963 * 1) / r ^ 2)) = -dmp' (k + 1) (2.963 / r) / 2.963
    simp only [dmp', dmp, Function.comp, zero_add, pow_succ (2.963 / r), Nat.add_sub_cancel]
    generalize Real.exp _ = e; generalize max _ (0:ℝ) = m; generalize (2.963 / r) ^ k = z
    --> e m z : ℝ
    --> ⊢ e * (-1 * ((↑0 + 2) * m ^ 1 * (1.4826 * 1 - 0))) * ((0 * r - 2.963 * 1) / r ^ 2) * (z * (2.963 / r)) + e * (↑(k + 1) * z * ((0 * r - 2.963 * 1) / r ^ 2)) = -(↑(k + 1) * (e * (z * (2.963 / r) * (2.963 / r))) - 2.9652 * m * (e * (z * (2.963 / r) * (2.963 / r) * (2.963 / r)))) / 2.963
    ring
  refine ((((((x.const_mul (-10.43329537)).fun_sub ((x.fun_pow 2).const_mul 2.27965105)).exp.const_mul 184431.01).fun_sub
    ((((d 5).const_mul 1.36745214).fun_add ((d 7).const_mul 0.42123807)).fun_add ((d 9).const_mul 0.17473318))).const_mul 10.948).congr_of_eventuallyEq
    ((eventually_gt_nhds p).mono fun t e => pair_eq e.le)).congr_deriv ?_
  --> ⊢ 10.948 * (184431.01 * (Real.exp (-10.43329537 * (r / 2.963) - 2.27965105 * (r / 2.963) ^ 2) * (-10.43329537 * (1 / 2.963) - 2.27965105 * (↑2 * (r / 2.963) ^ (2 - 1) * (1 / 2.963)))) - (1.36745214 * (-dmp' (5 + 1) (2.963 / r) / 2.963) + 0.42123807 * (-dmp' (7 + 1) (2.963 / r) / 2.963) + 0.17473318 * (-dmp' (9 + 1) (2.963 / r) / 2.963))) = pair' r
  simp only [pair', att', rep]; generalize Real.exp _ = e; /-> e : ℝ  ⊢ 10.948 * (184431.01 * (e * …) - …) = 10.948 / 2.963 * (1.36745214 * dmp' 6 (2.963 / r) + 0.42123807 * dmp' 8 (2.963 / r) + 0.17473318 * dmp' 10 (2.963 / r) - (10.43329537 + 4.5593021 * (r / 2.963)) * (184431.01 * e)) -/ ring
lemma vv_d {s} (p : 0 < s) : HasDerivAt vv (dv s) s :=
  ((pair_d (Real.sqrt_pos.2 p)).comp s (Real.hasDerivAt_sqrt p.ne')).congr_deriv (by unfold dv; /-> ⊢ pair' √s * (1 / (2 * √s)) = pair' √s / (2 * √s) -/ ring)
lemma dv_c {s} (p : 0 < s) : ContinuousAt dv s := by
  unfold dv pair' att' dmp' dmp rep; fun_prop (disch := positivity)
lemma vv_eq (s) : vv s = 10.948 * (rep (√s / 2.963) - att (2.963 / √s)) := pair_eq (Real.sqrt_nonneg _)
@[fun_prop] lemma vv_c : Continuous vv := …  -- left out, as it's proved elsewhere

lemma pair'_bd {r} (p : 0 ≤ r) : |pair' r| ≤ 8e6 := by
  have y0 : 0 ≤ 2.963 / r := by positivity
  have x0 : 0 ≤ r / 2.963 := by positivity
  unfold pair' att'
  --> ⊢ |10.948 / 2.963 * (1.36745214 * dmp' 6 (2.963 / r) + 0.42123807 * dmp' 8 (2.963 / r) + 0.17473318 * dmp' 10 (2.963 / r) - (10.43329537 + 4.5593021 * (r / 2.963)) * rep (r / 2.963))| ≤ 8e6
  generalize 2.963 / r = y at *; generalize r / 2.963 = x at *
  --> y : ℝ;  y0 : 0 ≤ y;  x : ℝ;  x0 : 0 ≤ x
  --> ⊢ |10.948 / 2.963 * (1.36745214 * dmp' 6 y + 0.42123807 * dmp' 8 y + 0.17473318 * dmp' 10 y - (10.43329537 + 4.5593021 * x) * rep x)| ≤ 8e6
  have d (k : ℕ) (h : k ≤ 10) : -6000 ≤ dmp' k y ∧ dmp' k y ≤ 6000 := by
    have a : max (1.4826 * y - 1) 0 ≤ 1.5 * y := max_le (by linarith) (by linarith)
    have : (k:ℝ) ≤ 10 := mod_cast h
    have b := dmp_nn (k + 2) y0; have c := dmp_nn (k + 1) y0
    --> b : 0 ≤ dmp (k + 2) y;  c : 0 ≤ dmp (k + 1) y
    unfold dmp'; constructor
    --> ⊢ -6000 ≤ ↑k * dmp (k + 1) y - 2.9652 * max (1.4826 * y - 1) 0 * dmp (k + 2) y
    · linarith [mul_le_mul_of_nonneg_right a b, mul_nonneg k.cast_nonneg c, dmp_le (k + 2 + 1) y0, dmp_succ (k + 2) y]
    --> ⊢ ↑k * dmp (k + 1) y - 2.9652 * max (1.4826 * y - 1) 0 * dmp (k + 2) y ≤ 6000
    · linarith [mul_nonneg (le_max_right (1.4826 * y - 1) 0) b, mul_le_mul_of_nonneg_right this c, dmp_le (k + 1) y0]
  have a : (10.43329537 + 4.5593021 * x) * rep x ≤ 2e6 := by
    trans 10.5 * Real.exp (-(-10.43329537 * x - 2.27965105 * x ^ 2)) * rep x
    --> ⊢ (10.43329537 + 4.5593021 * x) * rep x ≤ 10.5 * Real.exp (-(-10.43329537 * x - 2.27965105 * x ^ 2)) * rep x
    · gcongr ?_ * _; /-> ⊢ 0 ≤ rep x -/ exact (rep_pos x).le
      --> ⊢ 10.43329537 + 4.5593021 * x ≤ 10.5 * Real.exp (-(-10.43329537 * x - 2.27965105 * x ^ 2))
      linarith [Real.add_one_le_exp (-(-10.43329537 * x - 2.27965105 * x ^ 2)), sq_nonneg x]
    --> ⊢ 10.5 * Real.exp (-(-10.43329537 * x - 2.27965105 * x ^ 2)) * rep x ≤ 2e6
    · rw [rep, mul_mul_mul_comm, ← Real.exp_add, neg_add_cancel]; /-> ⊢ 10.5 * 184431.01 * Real.exp 0 ≤ 2e6 -/ norm_num
  have b : 0 ≤ (10.43329537 + 4.5593021 * x) * rep x := by unfold rep; /-> ⊢ 0 ≤ (10.43329537 + 4.5593021 * x) * (184431.01 * Real.exp (-10.43329537 * x - 2.27965105 * x ^ 2)) -/ positivity
  obtain ⟨_, _⟩ := d 6 (by simp); obtain ⟨_, _⟩ := d 8 (by simp); obtain ⟨_, _⟩ := d 10 (by simp)
  --> left✝² : -6000 ≤ dmp' 6 y;  right✝² : dmp' 6 y ≤ 6000;  left✝¹ : -6000 ≤ dmp' 8 y
  --> right✝¹ : dmp' 8 y ≤ 6000;  left✝ : -6000 ≤ dmp' 10 y;  right✝ : dmp' 10 y ≤ 6000
  rw [abs_le]; /-> ⊢ -8e6 ≤ … ∧ 10.948 / 2.963 * (1.36745214 * dmp' 6 y + 0.42123807 * dmp' 8 y + 0.17473318 * dmp' 10 y - (10.43329537 + 4.5593021 * x) * rep x) ≤ 8e6 -/ constructor <;> linarith

lemma pair_far {r} (p : 40 ≤ r) : |pair r| ≤ 10300 / r ^ 6 ∧ |pair' r| ≤ 62000 / r ^ 7 := by
  have y0 : 0 ≤ 2.963 / r := by positivity
  have x0 : 13 ≤ r / 2.963 := by field_simp; /-> ⊢ 13 * 2.963 ≤ r -/ linarith
  have e : r / 2.963 * (2.963 / r) = 1 := by field_simp
  rw [pair_eq (by linarith), pair', show 10300 / r ^ 6 = 10300 / 2.963 ^ 6 * (2.963 / r) ^ 6 by ring,
    show 62000 / r ^ 7 = 62000 / 2.963 ^ 7 * (2.963 / r) ^ 7 by ring]
  --> ⊢ |10.948 * (rep (r / 2.963) - att (2.963 / r))| ≤ 10300 / 2.963 ^ 6 * (2.963 / r) ^ 6 ∧ |10.948 / 2.963 * (att' (2.963 / r) - (10.43329537 + 4.5593021 * (r / 2.963)) * rep (r / 2.963))| ≤ 62000 / 2.963 ^ 7 * (2.963 / r) ^ 7
  generalize 2.963 / r = y at *; generalize r / 2.963 = x at *
  --> y : ℝ;  y0 : 0 ≤ y;  x : ℝ;  x0 : 13 ≤ x;  e : x * y = 1
  --> ⊢ |10.948 * (rep x - att y)| ≤ 10300 / 2.963 ^ 6 * y ^ 6 ∧ |10.948 / 2.963 * (att' y - (10.43329537 + 4.5593021 * x) * rep x)| ≤ 62000 / 2.963 ^ 7 * y ^ 7
  have y1 : y ≤ 0.077 := by nlinarith
  have r0 := rep_pos x
  --> r0 : 0 < rep x
  have a : rep x * x ^ 8 * 2.7 ^ 30 ≤ 184431.01 := by
    trans rep x * Real.exp x ^ 8 * Real.exp (30:ℕ)
    --> ⊢ rep x * x ^ 8 * 2.7 ^ 30 ≤ rep x * Real.exp x ^ 8 * Real.exp ↑30
    · gcongr; linarith [Real.add_one_le_exp x]; /-> ⊢ 2.7 ^ 30 ≤ Real.exp ↑30 -/ exact exp_ge _
    --> ⊢ rep x * Real.exp x ^ 8 * Real.exp ↑30 ≤ 184431.01
    · simp only [rep, mul_assoc, ← Real.exp_nat_mul, ← Real.exp_add]
      --> ⊢ 184431.01 * Real.exp (-10.43329537 * x - 2.27965105 * x ^ 2 + ↑8 * x + ↑30) ≤ 184431.01
      exact mul_le_of_le_one_right (by norm_num) (Real.exp_le_one_iff.2 (by push_cast; /-> ⊢ -10.43329537 * x - 2.27965105 * x ^ 2 + 8 * x + 30 ≤ 0 -/ linarith [sq_nonneg x]))
  have b : rep x * x * (x * y) ^ 7 ≤ 1e-6 * y ^ 7 := by nlinarith [pow_nonneg y0 7]
  rw [e] at b
  --> b : rep x * x * 1 ^ 7 ≤ 1e-6 * y ^ 7
  have c := mul_le_mul_of_nonneg_left x0 r0.le
  --> c : rep x * 13 ≤ rep x * x
  have k (n : ℕ) := mul_le_mul_of_nonneg_left y1 (pow_nonneg y0 n)
  --> k : ∀ (n : ℕ), y ^ n * y ≤ y ^ n * 77e-3
  have l := pow_nonneg y0
  --> l : ∀ (n : ℕ), 0 ≤ y ^ n
  simp only [att, att', dmp', dmp, max_eq_right (show 1.4826 * y - 1 ≤ 0 by linarith), abs_le,
    show Real.exp (-1 * 0 ^ 2) = 1 by simp]
  push_cast
  refine ⟨⟨?_, ?_⟩, ?_, ?_⟩ <;> linarith only [b, c, r0, k 6, k 7, k 8, k 9, k 10, l 11]

lemma vv_far {s} (p : 1600 ≤ s) : |vv s| ≤ 1.01e-5 * kap 40 s ∧ |pair' √s| ≤ 1.6e-6 * kap 40 s ∧ |s * dv s| ≤ 0.049 / s * kap 40 s := by
  have q : 40 ≤ √s := Real.le_sqrt_of_sq_le (by linarith)
  obtain ⟨a, b⟩ := pair_far q
  --> a : |pair √s| ≤ 10300 / √s ^ 6;  b : |pair' √s| ≤ 62000 / √s ^ 7
  have e := Real.sq_sqrt (show 0 ≤ s by linarith)
  --> e : √s ^ 2 = s
  grw [← kap_far p, vv, dv, abs_mul, abs_div, a, b]
  --> ⊢ 10300 / √s ^ 6 ≤ 101e-7 * (640000 / s ^ 2) ∧ 62000 / √s ^ 7 ≤ 16e-7 * (640000 / s ^ 2) ∧ |s| * (62000 / √s ^ 7 / |2 * √s|) ≤ 49e-3 / s * (640000 / s ^ 2)
  generalize √s = r at *; subst e
  --> r : ℝ;  q : 40 ≤ r;  a : |pair r| ≤ 10300 / r ^ 6;  b : |pair' r| ≤ 62000 / r ^ 7;  p : 1600 ≤ r ^ 2
  --> ⊢ 10300 / r ^ 6 ≤ 101e-7 * (640000 / (r ^ 2) ^ 2) ∧ 62000 / r ^ 7 ≤ 16e-7 * (640000 / (r ^ 2) ^ 2) ∧ |r ^ 2| * (62000 / r ^ 7 / |2 * r|) ≤ 49e-3 / r ^ 2 * (640000 / (r ^ 2) ^ 2)
  rw [abs_of_pos (by positivity), abs_of_pos (by positivity)]
  --> ⊢ … ∧ … ∧ r ^ 2 * (62000 / r ^ 7 / (2 * r)) ≤ …
  refine ⟨?_, ?_, ?_⟩ <;> field_simp <;> linarith [pow_le_pow_left₀ (by simp) q 2, pow_le_pow_left₀ (by simp) q 3]

lemma vv_neg {s} (p : 9 ≤ s) : vv s ≤ 0 := by
  have q : 3 ≤ √s := Real.le_sqrt_of_sq_le (by linarith)
  rw [vv_eq]; generalize √s = r at *
  --> r : ℝ;  q : 3 ≤ r  ⊢ 10.948 * (rep (r / 2.963) - att (2.963 / r)) ≤ 0
  have y0 : 0 ≤ 2.963 / r := by positivity
  have x0 : 1 ≤ r / 2.963 := by field_simp; /-> ⊢ 2.963 ≤ r -/ linarith
  have e : r / 2.963 * (2.963 / r) = 1 := by field_simp
  generalize 2.963 / r = y at *; generalize r / 2.963 = x at *
  --> y : ℝ;  y0 : 0 ≤ y;  x : ℝ;  x0 : 1 ≤ x;  e : x * y = 1  ⊢ 10.948 * (rep x - att y) ≤ 0
  have y1 : y ≤ 1 := by nlinarith
  have r0 := rep_pos x
  --> r0 : 0 < rep x
  have a : rep x * x ^ 6 * 2.7 ^ 12 * 1.5 ≤ 184431.01 := by
    trans rep x * Real.exp (x - 1) ^ 6 * Real.exp (12:ℕ) * Real.exp 0.5
    --> ⊢ rep x * x ^ 6 * 2.7 ^ 12 * 1.5 ≤ rep x * Real.exp (x - 1) ^ 6 * Real.exp ↑12 * Real.exp 0.5
    · gcongr; linarith [Real.add_one_le_exp (x - 1)]; exact exp_ge _; /-> ⊢ 1.5 ≤ Real.exp 0.5 -/ linarith [Real.add_one_le_exp 0.5]
    --> ⊢ rep x * Real.exp (x - 1) ^ 6 * Real.exp ↑12 * Real.exp 0.5 ≤ 184431.01
    · simp only [rep, mul_assoc, ← Real.exp_nat_mul, ← Real.exp_add]
      --> ⊢ 184431.01 * Real.exp (-10.43329537 * x - 2.27965105 * x ^ 2 + ↑6 * (x - 1) + ↑12 + 0.5) ≤ 184431.01
      exact mul_le_of_le_one_right (by norm_num) (Real.exp_le_one_iff.2 (by push_cast; /-> ⊢ -10.43329537 * x - 2.27965105 * x ^ 2 + 6 * (x - 1) + 12 + 0.5 ≤ 0 -/ nlinarith))
  have b : rep x * (x * y) ^ 6 ≤ y ^ 6 := by nlinarith [pow_nonneg y0 6]
  rw [e] at b
  --> b : rep x * 1 ^ 6 ≤ y ^ 6
  have : 0.75 * y ^ 6 ≤ dmp 6 y := by
    unfold dmp; gcongr; grw [← Real.add_one_le_exp]
    --> ⊢ 0.75 ≤ -1 * max (1.4826 * y - 1) 0 ^ 2 + 1
    nlinarith [le_max_right (1.4826 * y - 1) 0, show max (1.4826 * y - 1) 0 ≤ 0.5 from max_le (by linarith) (by linarith)]
  unfold att; /-> ⊢ 10.948 * (rep x - (1.36745214 * dmp 6 y + 0.42123807 * dmp 8 y + 0.17473318 * dmp 10 y)) ≤ 0 -/ linarith [dmp_nn 8 y0, dmp_nn 10 y0]

lemma vv_rep (s) : vv s ≤ 10.948 * rep (√s / 2.963) ∧ 10.948 * rep (√s / 2.963) - 8800 ≤ vv s := by
  obtain ⟨a, b, -⟩ := att_bd (y := 2.963 / √s) (by positivity)
  --> a : 0 ≤ att (2.963 / √s);  b : att (2.963 / √s) ≤ 800
  rw [vv_eq]; /-> ⊢ 10.948 * (rep (√s / 2.963) - att (2.963 / √s)) ≤ 10.948 * rep (√s / 2.963) ∧ 10.948 * rep (√s / 2.963) - 8800 ≤ 10.948 * (rep (√s / 2.963) - att (2.963 / √s)) -/ constructor <;> linarith
lemma vv_exp (s) : vv s ≤ 2.02e6 * Real.exp (-3.52 * √s) := by
  grw [(vv_rep s).1, rep, ← mul_assoc]; gcongr ?_ * Real.exp ?_
  --> ⊢ 10.948 * 184431.01 ≤ 202e4
  · norm_num
  --> ⊢ -10.43329537 * (√s / 2.963) - 2.27965105 * (√s / 2.963) ^ 2 ≤ -3.52 * √s
  · field_simp; /-> ⊢ √s * (-(10.43329537 * 2.963) - √s * 2.27965105) ≤ -(√s * 2.963 ^ 2 * 3.52) -/ nlinarith [Real.sqrt_nonneg s]
lemma vv_core {s} (h : s < 0.16) : 2e4 ≤ vv s := by
  have : √s ≤ 0.4 := Real.sqrt_le_iff.2 ⟨by norm_num, by linarith⟩
  grw [← (vv_rep s).2, ← rep_anti (y := 0.14) (by positivity) (by field_simp; linarith), rep, ← Real.exp_le_exp.2 (show ((2:ℕ):ℝ) * (-0.8) ≤ -10.43329537 * 0.14 - 2.27965105 * 0.14 ^ 2 by norm_num),
    Real.exp_nat_mul]
  --> ⊢ 2e4 ≤ 10.948 * (184431.01 * Real.exp (-0.8) ^ 2) - 8800
  nlinarith [Real.add_one_le_exp (-0.8)]
lemma sdv_bd {s} (p : 0 ≤ s) : |s * dv s| ≤ 4e6 * √s := by
  rw [show s * dv s = pair' √s * (s / √s / 2) by unfold dv; ring, Real.div_sqrt]
  --> ⊢ |pair' √s * (√s / 2)| ≤ 4e6 * √s
  exact (abs_mul_le' (pair'_bd (by positivity)) (abs_of_nonneg (by positivity)).le).trans (by linarith)
lemma sdv_c {s} (p : 0 ≤ s) : ContinuousWithinAt (fun s => s * dv s) (Set.Ici 0) s := by
  rcases p.eq_or_lt with rfl | p
  --> p : 0 ≤ 0  ⊢ ContinuousWithinAt (fun s => s * dv s) (Set.Ici 0) 0
  · rw [ContinuousWithinAt, zero_mul]
    --> ⊢ Tendsto (fun s => s * dv s) (𝓝[≥] 0) (𝓝 0)
    exact squeeze_zero_norm' (a := fun s => 4e6 * √s) (eventually_nhdsWithin_of_forall fun s h => sdv_bd h)
      (tendsto_nhdsWithin_of_tendsto_nhds (Continuous.tendsto' (by fun_prop) _ _ (by simp)))
  --> p : 0 < s
  · exact (continuousAt_id.mul (dv_c p)).continuousWithinAt

lemma vv_dilate {ε} (e : 0 < ε) : ∀ᶠ t in 𝓝 0, 0 < t → ∀ s, 0 ≤ s → vv (Real.exp t * s) ≤ vv s + t * (s * dv s + ε * kap 40 s) := by
  obtain ⟨S, S1, S2⟩ : ∃ S, 1600 ≤ S ∧ 0.049 / S < ε / 2 :=
    ((eventually_ge_atTop _).and ((tendsto_const_nhds.div_atTop tendsto_id).eventually (gt_mem_nhds (half_pos e)))).exists
  obtain ⟨d, d0, hd⟩ := Metric.uniformContinuousOn_iff_le.1 ((isCompact_Icc (a := 0) (b := 2 * S)).uniformContinuousOn_of_continuous
    fun s h => (sdv_c h.1).mono Set.Icc_subset_Ici_self) (ε * kap 40 S) (by unfold kap; /-> ⊢ ε * (40 ^ 2 / (40 ^ 2 + S)) ^ 2 > 0 -/ positivity)
  --> d : ℝ;  d0 : d > 0
  --> hd : ∀ x ∈ Set.Icc 0 (2 * S), ∀ y ∈ Set.Icc 0 (2 * S), dist x y ≤ d → dist (x * dv x) (y * dv y) ≤ ε * kap 40 S
  filter_upwards [ContinuousAt.eventually_lt (f := Real.exp) (g := fun _ => 2) (x₀ := 0) (by fun_prop) (by fun_prop) (by simp),
    ContinuousAt.eventually_lt (f := fun t => (Real.exp t - 1) * S) (g := fun _ => d) (x₀ := 0) (by fun_prop) (by fun_prop) (by simpa)] with t t1 t2 t0 s s0
  --> t : ℝ;  t1 : Real.exp t < 2;  t2 : (Real.exp t - 1) * S < d;  t0 : 0 < t;  s : ℝ;  s0 : 0 ≤ s
  rcases s0.eq_or_lt with rfl | p
  --> s0 : 0 ≤ 0  ⊢ vv (Real.exp t * 0) ≤ vv 0 + t * (0 * dv 0 + ε * kap 40 0)
  · simp [kap]; /-> ⊢ 0 ≤ t * ε -/ positivity
  --> p : 0 < s
  obtain ⟨c, ⟨c1, c2⟩, hc⟩ := exists_hasDerivAt_eq_slope (fun t => vv (Real.exp t * s)) (fun t => dv (Real.exp t * s) * (Real.exp t * s)) t0 (by fun_prop)
    fun x h => HasDerivAt.comp (h₂ := vv) x (vv_d (by positivity)) ((Real.hasDerivAt_exp x).mul_const s)
  --> c : ℝ
  --> hc : dv (Real.exp c * s) * (Real.exp c * s) = (vv (Real.exp t * s) - vv (Real.exp 0 * s)) / (t - 0)
  --> c1 : 0 < c;  c2 : c < t
  rw [sub_zero, eq_div_iff t0.ne', Real.exp_zero, one_mul] at hc
  --> hc : dv (Real.exp c * s) * (Real.exp c * s) * t = vv (Real.exp t * s) - vv s
  suffices dv (Real.exp c * s) * (Real.exp c * s) ≤ s * dv s + ε * kap 40 s by nlinarith
  have a := Real.one_le_exp c1.le
  --> a : 1 ≤ Real.exp c
  have b := Real.exp_le_exp.2 c2.le
  --> b : Real.exp c ≤ Real.exp t
  have l : s ≤ Real.exp c * s := by nlinarith
  clear hc
  rcases le_total s S with h | h
  --> h : s ≤ S
  · have := (abs_le.1 (hd (Real.exp c * s) ⟨by positivity, by nlinarith⟩ s ⟨s0, by linarith⟩ (abs_le.2 ⟨by linarith, by nlinarith⟩))).2
    --> this : Real.exp c * s * dv (Real.exp c * s) - s * dv s ≤ ε * kap 40 S
    grw [← kap_anti (by simp) s0 h]; /-> ⊢ dv (Real.exp c * s) * (Real.exp c * s) ≤ s * dv s + ε * kap 40 S -/ linarith
  --> h : S ≤ s
  · have k (z) (m : s ≤ z) : |z * dv z| ≤ ε / 2 * kap 40 s := by
      refine (vv_far (by linarith)).2.2.trans (mul_le_mul (le_trans ?_ S2.le) (kap_anti (by simp) s0 m) (kap_nn _ _) (by positivity))
      --> ⊢ 49e-3 / z ≤ 49e-3 / S
      gcongr; /-> ⊢ S ≤ z -/ linarith
    linarith [(abs_le.1 (k _ l)).2, (abs_le.1 (k _ le_rfl)).1]

def VK : Prop := ∀ s, 0 ≤ s → -46 * kap 3.2 s ≤ vv s
def ZZ (s : ℝ) : ℝ := if 0.16 ≤ s ∧ s < 1600 then dv s else 0
def gam (s : ℝ) : ℝ := 1.7e-6 * kap 40 s + 1e7 * cl 0.16 s

/-- A C¹ pair potential very near the true one. -/
structure Pot (u u' : ℝ → ℝ) : Prop where
  d : D1 u u'
  v : ∀ s, 0 ≤ s → |u s - vv s| ≤ 1e-3 * cl 12 s
  f : ∀ s, 0 ≤ s → |2 * √s * (u' s - ZZ s)| ≤ gam s

lemma ex_reg {ε} (e : 0 < ε) : ∃ u u', D1 u u' ∧ ∀ s, 0 ≤ s →
    |u s - vv s| ≤ ε * cl 0.16 s ∧ |2 * √s * u' s| ≤ 8e6 ∧ (0.16 ≤ s → u' s = dv s) := by
  obtain ⟨d, d0, hd⟩ := Metric.continuous_iff.1 vv_c 0 _ (half_pos e)
  --> d : ℝ;  d0 : d > 0;  hd : ∀ (a : ℝ), dist a 0 < d → dist (vv a) (vv 0) < ε / 2
  obtain ⟨h, h0, h1, h2⟩ := ex_pos ((eventually_lt_nhds d0).and (eventually_lt_nhds (show (0:ℝ) < 0.16 by norm_num)))
  --> h : ℝ;  h0 : 0 < h;  h1 : h < d;  h2 : h < 0.16
  obtain ⟨m, m', k, p, a, b⟩ : ∃ m m', D1 m m' ∧ (∀ s, 0 < m s ∧ s ≤ m s) ∧ (∀ s, h ≤ s → m s = s ∧ m' s = 1) ∧
      ∀ s, 0 ≤ s → s ≤ h → m s ≤ h ∧ |m' s| ≤ 1 := by
    refine ⟨_, _, D1.id.add ((D1.tp 0 h).cmul (2 * h)⁻¹), fun s => ⟨?_, le_add_of_nonneg_right (by positivity)⟩, fun s l => by simp [l], fun s a l => ?_⟩
    --> s : ℝ  ⊢ 0 < s + (2 * h)⁻¹ * max (h - s) 0 ^ (0 + 2)
    · rcases le_total h s with l | l <;> simp [l]
      --> l : h ≤ s  ⊢ 0 < s
      · linarith
      --> l : s ≤ h  ⊢ 0 < s + h⁻¹ * 2⁻¹ * (h - s) ^ 2
      · field_simp; /-> ⊢ 0 * h * 2 < s * h * 2 + (h - s) ^ 2 -/ nlinarith [sq_nonneg s]
    --> s : ℝ;  a : 0 ≤ s;  l : s ≤ h
    --> ⊢ s + (2 * h)⁻¹ * max (h - s) 0 ^ (0 + 2) ≤ h ∧ |1 + (2 * h)⁻¹ * (-(↑0 + 2) * max (h - s) 0 ^ (0 + 1))| ≤ 1
    · simp [l, abs_le]; /-> ⊢ s + h⁻¹ * 2⁻¹ * (h - s) ^ 2 ≤ h ∧ h⁻¹ * 2⁻¹ * (2 * (h - s)) ≤ 1 + 1 ∧ 0 ≤ h⁻¹ * 2⁻¹ * (2 * (h - s)) -/ refine ⟨?_, ?_, by bound⟩ <;> field_simp <;> nlinarith
  refine ⟨fun s => vv (m s), fun s => dv (m s) * m' s, ⟨fun s => (vv_d (p s).1).comp s (k.d s),
    Continuous.mul (continuous_iff_continuousAt.2 fun s => (dv_c (p s).1).comp k.c.continuousAt) k.2⟩, fun s s0 => ⟨?_, ?_, fun l => ?_⟩⟩
  --> s : ℝ;  s0 : 0 ≤ s  ⊢ |(fun s => vv (m s)) s - vv s| ≤ ε * cl 0.16 s
  · dsimp only
    --> ⊢ |vv (m s) - vv s| ≤ ε * cl 0.16 s
    rcases le_total h s with l | l
    --> l : h ≤ s
    · simp [(a s l).1, e, cl_nn]
    --> l : s ≤ h
    · have := dist_triangle_right (vv (m s)) (vv s) (vv 0)
      --> this : dist (vv (m s)) (vv s) ≤ dist (vv (m s)) (vv 0) + dist (vv s) (vv 0)
      rw [cl, if_pos (by linarith), ← Real.dist_eq]
      --> ⊢ dist (vv (m s)) (vv s) ≤ ε * 1
      linarith [hd s (by simp [abs_of_nonneg s0]; linarith), hd (m s) (by simp [abs_of_pos (p s).1]; /-> ⊢ m s < d -/ linarith [(b s s0 l).1])]
  --> s : ℝ;  s0 : 0 ≤ s  ⊢ |2 * √s * (fun s => dv (m s) * m' s) s| ≤ 8e6
  · have l1 : |m' s| ≤ 1 := (le_total h s).elim (fun l => by simp [(a s l).2]) fun l => (b s s0 l).2
    have l2 : |√s / √(m s)| ≤ 1 := by
      rw [abs_of_nonneg (by positivity)]; /-> ⊢ √s / √(m s) ≤ 1 -/ exact div_le_one_of_le₀ (Real.sqrt_le_sqrt (p s).2) (by positivity)
    refine le_trans (le_of_eq (congrArg _ ?_)) ((abs_mul_le' (abs_mul_le' l1 l2) (pair'_bd (Real.sqrt_nonneg (m s)))).trans (by simp))
    --> ⊢ 2 * √s * (fun s => dv (m s) * m' s) s = m' s * (√s / √(m s)) * pair' √(m s)
    unfold dv; /-> ⊢ 2 * √s * (fun s => pair' √(m s) / (2 * √(m s)) * m' s) s = m' s * (√s / √(m s)) * pair' √(m s) -/ ring
  --> s : ℝ;  s0 : 0 ≤ s;  l : 0.16 ≤ s  ⊢ (fun s => dv (m s) * m' s) s = dv s
  · simp [a s (by linarith)]

lemma ex_step {σ : ℝ} (h : σ = 1 ∨ σ = -1) : ∃ θ θ', D1 θ θ' ∧ (∀ s, σ * cl (11.56 - σ * 1e-4) s ≤ θ s ∧ θ s ≤ σ * cl 11.56 s) ∧
    ∃ C, ∀ s, |θ' s| ≤ C * cl 12 s := by
  obtain ⟨C, -, c⟩ := st_bd (f := fun _ => σ * 1e4) continuous_const
  --> C : ℝ;  c : ∀ (t : ℝ), |deriv st t * (σ * 1e4)| ≤ C
  refine ⟨_, _, (st_d.comp ((D1.const (115600.5 - σ / 2)).sub (D1.id.cmul 1e4))).cmul σ, fun s => ?_, C, fun s => ?_⟩
  --> s : ℝ
  --> ⊢ σ * cl (11.56 - σ * 1e-4) s ≤ σ * st (115600.5 - σ / 2 - 1e4 * s) ∧ σ * st (115600.5 - σ / 2 - 1e4 * s) ≤ σ * cl 11.56 s
  · generalize e : 115600.5 - σ / 2 - 1e4 * s = t
    --> t : ℝ;  e : 115600.5 - σ / 2 - 1e4 * s = t
    --> ⊢ σ * cl (11.56 - σ * 1e-4) s ≤ σ * st t ∧ σ * st t ≤ σ * cl 11.56 s
    have := st_nn t; have := st_le t; have := @st0 t; have := @st1 t
    --> this✝² : 0 ≤ st t;  this✝¹ : st t ≤ 1;  this✝ : t ≤ 0 → st t = 0;  this : 1 ≤ t → st t = 1
    unfold cl
    --> ⊢ (σ * if s < 11.56 - σ * 1e-4 then 1 else 0) ≤ σ * st t ∧ σ * st t ≤ σ * if s < 11.56 then 1 else 0
    rcases h with rfl | rfl <;> constructor <;> split_ifs <;> first | linarith | rw [st0 (by linarith)] | rw [st1 (by linarith)]
  --> s : ℝ  ⊢ |σ * (deriv st (115600.5 - σ / 2 - 1e4 * s) * (0 - 1e4 * 1))| ≤ C * cl 12 s
  · unfold cl; split_ifs
    --> h✝ : s < 12  ⊢ |σ * (deriv st (115600.5 - σ / 2 - 1e4 * s) * (0 - 1e4 * 1))| ≤ C * 1
    · rw [mul_one C, ← abs_neg]; /-> ⊢ |(-(σ * (deriv st (115600.5 - σ / 2 - 1e4 * s) * (0 - 1e4 * 1))))| ≤ C -/ exact le_of_eq_of_le (congrArg _ (by ring)) (c (115600.5 - σ / 2 - 1e4 * s))
    --> h✝ : ¬s < 12  ⊢ |σ * (deriv st (115600.5 - σ / 2 - 1e4 * s) * (0 - 1e4 * 1))| ≤ C * 0
    · rw [st_z]; /-> ⊢ |σ * (0 * (0 - 1e4 * 1))| ≤ C * 0 -/ simp
      --> ⊢ 115600.5 - σ / 2 - 1e4 * s ∉ Set.Icc 0 1
      rintro ⟨a, -⟩; /-> a : 0 ≤ 115600.5 - σ / 2 - 1e4 * s  ⊢ False -/ rcases h with rfl | rfl <;> linarith

lemma ex_pot {σ : ℝ} (h : σ = 1 ∨ σ = -1) : ∀ᶠ l in 𝓝 (0:ℝ), 0 < l → ∃ u u', Pot u u' ∧ ∀ s, 0 ≤ s →
    vv s + l * σ * cl (11.56 - σ * 1e-4) s - l ^ 2 * cl 0.16 s ≤ u s ∧ u s ≤ vv s + l * σ * cl 11.56 s + l ^ 2 * cl 0.16 s := by
  obtain ⟨θ, θ', d, b, C, c⟩ := ex_step h
  --> θ θ' : ℝ → ℝ;  d : D1 θ θ';  b : ∀ (s : ℝ), σ * cl (11.56 - σ * 1e-4) s ≤ θ s ∧ θ s ≤ σ * cl 11.56 s
  --> C : ℝ;  c : ∀ (s : ℝ), |θ' s| ≤ C * cl 12 s
  filter_upwards [eventually_lt_nhds (show (0:ℝ) < 1e-4 by norm_num),
    ContinuousAt.eventually_lt (f := fun l => l * C) (g := fun _ => 1e-9) (x₀ := 0) (by fun_prop) (by fun_prop) (by norm_num)] with l l1 l2 l0
  --> l : ℝ;  l1 : l < 1e-4;  l2 : l * C < 1e-9;  l0 : 0 < l
  obtain ⟨u, u', du, k⟩ := ex_reg (pow_pos l0 2)
  --> u u' : ℝ → ℝ;  du : D1 u u'
  --> k : ∀ (s : ℝ), 0 ≤ s → |u s - vv s| ≤ l ^ 2 * cl 0.16 s ∧ |2 * √s * u' s| ≤ 8e6 ∧ (0.16 ≤ s → u' s = dv s)
  have m (s) (p : 0 ≤ s) : vv s + l * σ * cl (11.56 - σ * 1e-4) s - l ^ 2 * cl 0.16 s ≤ u s + l * θ s ∧
      u s + l * θ s ≤ vv s + l * σ * cl 11.56 s + l ^ 2 * cl 0.16 s := by
    obtain ⟨_, _⟩ := abs_le.1 (k s p).1
    --> left✝ : -(l ^ 2 * cl 0.16 s) ≤ u s - vv s;  right✝ : u s - vv s ≤ l ^ 2 * cl 0.16 s
    obtain ⟨_, _⟩ := b s
    --> left✝ : σ * cl (11.56 - σ * 1e-4) s ≤ θ s;  right✝ : θ s ≤ σ * cl 11.56 s
    constructor <;> nlinarith
  refine ⟨_, _, ⟨du.add (d.cmul l), fun s p => ?_, fun s p => ?_⟩, m⟩
  --> s : ℝ;  p : 0 ≤ s  ⊢ |u s + l * θ s - vv s| ≤ 1e-3 * cl 12 s
  · obtain ⟨x, y⟩ := m s p
    --> x : vv s + l * σ * cl (11.56 - σ * 1e-4) s - l ^ 2 * cl 0.16 s ≤ u s + l * θ s
    --> y : u s + l * θ s ≤ vv s + l * σ * cl 11.56 s + l ^ 2 * cl 0.16 s
    have : l ^ 2 ≤ l := by nlinarith
    rw [abs_le]; unfold cl at x y ⊢
    --> x : ((vv s + l * σ * if s < 11.56 - σ * 1e-4 then 1 else 0) - l ^ 2 * if s < 0.16 then 1 else 0) ≤ u s + l * θ s
    --> y : u s + l * θ s ≤ (vv s + l * σ * if s < 11.56 then 1 else 0) + l ^ 2 * if s < 0.16 then 1 else 0
    --> ⊢ -(1e-3 * if s < 12 then 1 else 0) ≤ u s + l * θ s - vv s ∧ u s + l * θ s - vv s ≤ 1e-3 * if s < 12 then 1 else 0
    rcases h with rfl | rfl <;> split_ifs at x y ⊢ <;> constructor <;> linarith
  --> s : ℝ;  p : 0 ≤ s  ⊢ |2 * √s * (u' s + l * θ' s - ZZ s)| ≤ gam s
  · have a : |2 * √s * (l * θ' s)| ≤ 1e-7 * kap 40 s := by
      grw [← mul_assoc, abs_mul, c, abs_of_nonneg (by positivity), cl]; split_ifs
      --> h✝ : s < 12  ⊢ 2 * √s * l * (C * 1) ≤ 1e-7 * kap 40 s
      · have : √s ≤ 4 := Real.sqrt_le_iff.2 ⟨by norm_num, by linarith⟩
        nlinarith [kap_q p (by linarith), Real.sqrt_nonneg s]
      --> h✝ : ¬s < 12  ⊢ 2 * √s * l * (C * 0) ≤ 1e-7 * kap 40 s
      · linarith [kap_nn 40 s]
    grw [show 2 * √s * (u' s + l * θ' s - ZZ s) = 2 * √s * (u' s - ZZ s) + 2 * √s * (l * θ' s) by ring, abs_add_le, a, gam, cl, ZZ]
    --> ⊢ |2 * √s * (u' s - if 0.16 ≤ s ∧ s < 1600 then dv s else 0)| + 1e-7 * kap 40 s ≤ 17e-7 * kap 40 s + 1e7 * if s < 0.16 then 1 else 0
    have := kap_nn 40 s
    --> this : 0 ≤ kap 40 s
    rcases lt_or_ge s 0.16 with e | e
    --> e : s < 0.16
    · simp only [e, e.not_ge, false_and, if_false, if_true, sub_zero]; /-> ⊢ |2 * √s * u' s| + 1e-7 * kap 40 s ≤ 17e-7 * kap 40 s + 1e7 * 1 -/ linarith [(k s p).2.1]
    --> e : 0.16 ≤ s
    simp only [e, e.not_gt, true_and, if_false, (k s p).2.2 e]
    --> ⊢ |2 * √s * (dv s - if s < 1600 then dv s else 0)| + 1e-7 * kap 40 s ≤ 17e-7 * kap 40 s + 1e7 * 0
    split_ifs with f
    --> f : s < 1600  ⊢ |2 * √s * (dv s - dv s)| + 1e-7 * kap 40 s ≤ 17e-7 * kap 40 s + 1e7 * 0
    · rw [sub_self, mul_zero, abs_zero]; /-> ⊢ 0 + 1e-7 * kap 40 s ≤ 17e-7 * kap 40 s + 1e7 * 0 -/ linarith
    --> f : ¬s < 1600  ⊢ |2 * √s * (dv s - 0)| + 1e-7 * kap 40 s ≤ 17e-7 * kap 40 s + 1e7 * 0
    · rw [sub_zero, dv, mul_div_cancel₀ _ (by positivity)]; /-> ⊢ |pair' √s| + 1e-7 * kap 40 s ≤ 17e-7 * kap 40 s + 1e7 * 0 -/ linarith [(vv_far (not_lt.1 f)).2.1]

namespace Pot
variable {u u' : ℝ → ℝ} (h : Pot u u') {s : ℝ}
include h
lemma up (p : 0 ≤ s) : u s ≤ 2.03e6 * Real.exp (-3.52 * √s) := by
  have a := (abs_le.1 (h.v s p)).2
  --> a : u s - vv s ≤ 1e-3 * cl 12 s
  have := vv_exp s
  --> this : vv s ≤ 202e4 * Real.exp (-3.52 * √s)
  unfold cl at a; split_ifs at a
  --> h✝ : s < 12;  a : u s - vv s ≤ 1e-3 * 1
  · have : √s ≤ 3.5 := Real.sqrt_le_iff.2 ⟨by norm_num, by linarith⟩
    have : 0.36787944116 ^ 13 ≤ Real.exp (-3.52 * √s) := by
      grw [Real.exp_neg_one_gt_d9.le, ← Real.exp_nat_mul, Real.exp_le_exp]; push_cast; /-> ⊢ 13 * -1 ≤ -3.52 * √s -/ linarith
    linarith
  --> h✝ : ¬s < 12;  a : u s - vv s ≤ 1e-3 * 0
  · linarith [Real.exp_pos (-3.52 * √s)]
lemma lo (k : VK) (p : 0 ≤ s) : -46.1 * kap 3.2 s ≤ u s := by
  have a := (abs_le.1 (h.v s p)).1
  --> a : -(1e-3 * cl 12 s) ≤ u s - vv s
  have := k s p
  --> this : -46 * kap 3.2 s ≤ vv s
  unfold cl at a; split_ifs at a with e
  --> e : s < 12;  a : -(1e-3 * 1) ≤ u s - vv s
  · linarith [show 0.1 ≤ kap 3.2 s from le_trans (by norm_num [kap]) (kap_anti (by norm_num) p e.le)]
  --> e : ¬s < 12;  a : -(1e-3 * 0) ≤ u s - vv s
  · linarith [kap_nn 3.2 s]
lemma lo' (p : 0 ≤ s) : vv s - 1 ≤ u s := by linarith [(abs_le.1 (h.v s p)).1, cl_le 12 s]
lemma stab (k : VK) (s) (p : 0 ≤ s) : 15000 * cl 0.16 s - 47 * kap 3.2 s ≤ u s := by
  have := kap_nn 3.2 s
  --> this : 0 ≤ kap 3.2 s
  unfold cl; split_ifs with e
  --> e : s < 0.16  ⊢ 15000 * 1 - 47 * kap 3.2 s ≤ u s
  · linarith [h.lo' p, vv_core e]
  --> e : ¬s < 0.16  ⊢ 15000 * 0 - 47 * kap 3.2 s ≤ u s
  · linarith [h.lo k p]
lemma bd (k : VK) (p : 0 ≤ s) : |u s| ≤ 3e6 := abs_le.2 ⟨by linarith [h.lo k p, kap_le p, kap_one p],
  by linarith [h.up p, Real.exp_le_one_iff.2 (show -3.52 * √s ≤ 0 by linarith [Real.sqrt_nonneg s])]⟩
lemma uc : UniformContinuous fun y : Space => u (‖y‖ ^ 2) := by
  have := h.d.c
  --> this : Continuous u
  refine Continuous.uniformContinuous_of_tendsto_cocompact (x := 0) (by fun_prop) (Tendsto.comp (g := u) ?_
    ((tendsto_pow_atTop (by simp)).comp tendsto_norm_cocompact_atTop))
  --> ⊢ Tendsto u atTop (𝓝 0)
  refine squeeze_zero_norm' (a := fun s => 1.01e-5 * kap 40 s) ((eventually_ge_atTop 1600).mono fun s p => ?_) ?_
  --> s : ℝ;  p : 1600 ≤ s  ⊢ ‖u s‖ ≤ 101e-7 * kap 40 s
  · have := h.v s (by linarith)
    --> this : |u s - vv s| ≤ 1e-3 * cl 12 s
    rw [cl, if_neg (by linarith), mul_zero, abs_nonpos_iff, sub_eq_zero] at this
    --> this : u s = vv s
    exact this ▸ (vv_far p).1
  --> ⊢ Tendsto (fun s => 101e-7 * kap 40 s) atTop (𝓝 0)
  · simpa [kap] using (((tendsto_const_nhds (x := (40:ℝ) ^ 2)).div_atTop (tendsto_atTop_add_const_left _ (40 ^ 2) tendsto_id)).pow 2).const_mul 1.01e-5
end Pot
lemma VK.stab (k : VK) (s) (p : 0 ≤ s) : 15000 * cl 0.16 s - 47 * kap 3.2 s ≤ vv s := by
  have := kap_nn 3.2 s
  --> this : 0 ≤ kap 3.2 s
  unfold cl; split_ifs with e
  --> e : s < 0.16  ⊢ 15000 * 1 - 47 * kap 3.2 s ≤ vv s
  · linarith [vv_core e]
  --> e : ¬s < 0.16  ⊢ 15000 * 0 - 47 * kap 3.2 s ≤ vv s
  · linarith [k s p]

end

noncomputable section
open MeasureTheory Filter Topology Finset

/-! ## Soft walls -/

lemma pf {a b : ℝ} (h : a ≤ b) : a ≤ b := h
def Rect (a b c d : ℝ) : Set Space := {y | (a ≤ y 0 ∧ y 0 ≤ b) ∧ c ≤ y 1 ∧ y 1 ≤ d}
def Rc (L d : ℝ) : Set Space := Rect (-d) (L + d) (-d) (√3 * L + d)

lemma HI.plane {f g : ℝ → ℝ} {a b} (h : HI f a) (k : HI g b) : HI (fun y : Space => f (y 0) * g (y 1)) (a * b) := by
  have m := (EuclideanSpace.volume_preserving_symm_measurableEquiv_toLp (Fin 2)).trans (volume_preserving_finTwoArrow ℝ)
  --> m : MeasurePreserving (⇑((MeasurableEquiv.toLp 2 (Fin 2 → ℝ)).symm.trans MeasurableEquiv.finTwoArrow)) volume volume
  exact ⟨m.integrable_comp_of_integrable (h.1.mul_prod k.1),
    (m.integral_comp' fun p => f p.1 * g p.2).trans ((integral_prod_mul f g).trans (by rw [h.2, k.2]))⟩
def ind (a b x : ℝ) : ℝ := if a ≤ x ∧ x ≤ b then 1 else 0
lemma ind_hi {a b} (h : a ≤ b) : HI (ind a b) (b - a) :=
  HI.congr (f := (Set.Icc a b).indicator 1) ⟨(integrable_indicator_iff measurableSet_Icc).2 continuous_const.integrableOn_Icc, rfl⟩
    (by simp [Set.indicator, ind]) (by simp [integral_indicator_one, h])
open Classical in
lemma Rc_hi {L d} (p : 0 ≤ L) (q : 0 ≤ L + 2 * d) : HI (fun y => if y ∈ Rc L d then (1:ℝ) else 0) ((L + 2 * d) * (√3 * L + 2 * d)) := by
  have : 1 ≤ √3 := by simp
  refine ((ind_hi (a := -d) (b := L + d) (by linarith)).plane (ind_hi (a := -d) (b := √3 * L + d) (by nlinarith))).congr (fun y => ?_) (by ring)
  --> y : Space
  --> ⊢ ind (-d) (L + d) (y.ofLp 0) * ind (-d) (√3 * L + d) (y.ofLp 1) = if y ∈ Rc L d then 1 else 0
  rw [ind, ind, ite_zero_mul_ite_zero, mul_one]; /-> ⊢ (if (-d ≤ y.ofLp 0 ∧ y.ofLp 0 ≤ L + d) ∧ -d ≤ y.ofLp 1 ∧ y.ofLp 1 ≤ √3 * L + d then 1 else 0) = if y ∈ Rc L d then 1 else 0 -/ exact @if_congr _ _ _ _ (_) _ _ _ _ Iff.rfl rfl rfl
lemma Rect_cpt (a b c d) : IsCompact (Rect a b c d) := by
  convert (EuclideanSpace.equiv (Fin 2) ℝ).toHomeomorph.isCompact_preimage.2 (isCompact_Icc (a := ![a, c]) (b := ![b, d]))
  --> ⊢ Rect a b c d = ⇑(EuclideanSpace.equiv (Fin 2) ℝ).toHomeomorph ⁻¹' Set.Icc ![a, c] ![b, d]
  ext y; simp [Rect, Pi.le_def]; /-> y : Space  ⊢ (a ≤ y.ofLp 0 ∧ y.ofLp 0 ≤ b) ∧ c ≤ y.ofLp 1 ∧ y.ofLp 1 ≤ d ↔ (a ≤ y.ofLp 0 ∧ c ≤ y.ofLp 1) ∧ y.ofLp 0 ≤ b ∧ y.ofLp 1 ≤ d -/ tauto
lemma sqrt3 : 1.732 < √3 ∧ √3 < 1.733 := ⟨Real.lt_sqrt_of_sq_lt (by norm_num), (Real.sqrt_lt' (by norm_num)).2 (by norm_num)⟩

lemma plateau : ∃ C > 0, ∀ L d w : ℝ, 0 < w → ∃ χ χ', H1 χ χ' ∧ (∀ y, |χ y| ≤ 1) ∧ (∀ y ∈ Rc L (d - w), χ y = 1) ∧
    (∀ y ∉ Rc L d, χ y = 0 ∧ ∀ k, χ' k y = 0) ∧ ∀ k y, |χ' k y| ≤ C / w := by
  obtain ⟨C, C0, c⟩ := st_bd (f := fun _ => 1) continuous_const
  --> C : ℝ;  C0 : C > 0;  c : ∀ (t : ℝ), |deriv st t * 1| ≤ C
  simp only [mul_one] at c
  --> c : ∀ (t : ℝ), |deriv st t| ≤ C
  refine ⟨2 * C, by positivity, fun L d w p => ?_⟩
  --> L d w : ℝ;  p : 0 < w
  --> ⊢ ∃ χ χ', H1 χ χ' ∧ (∀ (y : Space), |χ y| ≤ 1) ∧ (∀ y ∈ Rc L (d - w), χ y = 1) ∧ … ∧ ∀ (k : Fin 2) (y : Space), |χ' k y| ≤ 2 * C / w
  have s (t) : |st t| ≤ 1 := (abs_of_nonneg (st_nn t)).trans_le (st_le t)
  have k (a b : ℝ) : ∃ f f', D1 f f' ∧ (∀ y, |f y| ≤ 1) ∧ (∀ y, a + w ≤ y → y ≤ b - w → f y = 1) ∧
      (∀ y, ¬(a ≤ y ∧ y ≤ b) → f y = 0 ∧ f' y = 0) ∧ ∀ y, |f' y| ≤ 2 * C / w := by
    refine ⟨_, _, (st_d.comp ((D1.id.sub (.const a)).cmul w⁻¹)).mul (st_d.comp (((D1.const b).sub .id).cmul w⁻¹)),
      fun y => (abs_mul_le' (s _) (s _)).trans (by simp), fun y l m => ?_, fun y n => ?_, fun y => ?_⟩
    --> y : ℝ;  l : a + w ≤ y;  m : y ≤ b - w  ⊢ st (w⁻¹ * (y - a)) * st (w⁻¹ * (b - y)) = 1
    · rw [st1, st1, mul_one] <;> rw [le_inv_mul_iff₀ p] <;> linarith
    --> y : ℝ;  n : ¬(a ≤ y ∧ y ≤ b)
    --> ⊢ st (w⁻¹ * (y - a)) * st (w⁻¹ * (b - y)) = 0 ∧ deriv st (w⁻¹ * (y - a)) * (w⁻¹ * (1 - 0)) * st (w⁻¹ * (b - y)) + st (w⁻¹ * (y - a)) * (deriv st (w⁻¹ * (b - y)) * (w⁻¹ * (0 - 1))) = 0
    · have z {u v : ℝ} (n : ¬u ≤ v) : st (w⁻¹ * (v - u)) = 0 ∧ deriv st (w⁻¹ * (v - u)) = 0 := by
        have : w⁻¹ * (v - u) < 0 := mul_neg_of_pos_of_neg (by positivity) (by linarith)
        exact ⟨st0 this.le, st_z fun h => h.1.not_gt this⟩
      rcases not_and_or.1 n with n | n <;> simp only [z n] <;> simp
    --> y : ℝ
    --> ⊢ |deriv st (w⁻¹ * (y - a)) * (w⁻¹ * (1 - 0)) * st (w⁻¹ * (b - y)) + st (w⁻¹ * (y - a)) * (deriv st (w⁻¹ * (b - y)) * (w⁻¹ * (0 - 1)))| ≤ 2 * C / w
    · grw [abs_add_le]; simp only [abs_mul]; grw [c, c, s, s]
      --> ⊢ C * (|w⁻¹| * |1 - 0|) * 1 + 1 * (C * (|w⁻¹| * |0 - 1|)) ≤ 2 * C / w
      simp [abs_of_pos p]; apply le_of_eq; /-> ⊢ C * w⁻¹ + C * w⁻¹ = 2 * C / w -/ ring
  obtain ⟨f, f', f1, f2, f3, f4, f5⟩ := k (-d) (L + d)
  --> f f' : ℝ → ℝ;  f1 : D1 f f';  f2 : ∀ (y : ℝ), |f y| ≤ 1
  --> f3 : ∀ (y : ℝ), -d + w ≤ y → y ≤ L + d - w → f y = 1
  --> f4 : ∀ (y : ℝ), ¬(-d ≤ y ∧ y ≤ L + d) → f y = 0 ∧ f' y = 0;  f5 : ∀ (y : ℝ), |f' y| ≤ 2 * C / w
  obtain ⟨g, g', g1, g2, g3, g4, g5⟩ := k (-d) (√3 * L + d)
  --> g g' : ℝ → ℝ;  g1 : D1 g g';  g2 : ∀ (y : ℝ), |g y| ≤ 1
  --> g3 : ∀ (y : ℝ), -d + w ≤ y → y ≤ √3 * L + d - w → g y = 1
  --> g4 : ∀ (y : ℝ), ¬(-d ≤ y ∧ y ≤ √3 * L + d) → g y = 0 ∧ g' y = 0;  g5 : ∀ (y : ℝ), |g' y| ≤ 2 * C / w
  have := f1.c; have := f1.2; have := g1.c; have := g1.2
  --> this✝² : Continuous f;  this✝¹ : Continuous f';  this✝ : Continuous g;  this : Continuous g'
  refine ⟨fun y => f (y 0) * g (y 1), fun k y => if k = 0 then f' (y 0) * g (y 1) else f (y 0) * g' (y 1),
    ⟨by fun_prop, fun k => by split_ifs <;> fun_prop, fun i => (((HG.coord i 0).comp f1).mul ((HG.coord i 1).comp g1)).congr ?_⟩,
    fun y => (abs_mul_le' (f2 _) (g2 _)).trans (by simp), ?_, fun y n => ?_, fun k y => ?_⟩
  --> κ✝ : Type;  i : κ✝
  --> ⊢ ∀ (a : κ✝ × Fin 2) (x : Conf κ✝), (f' ((x i).ofLp 0) * if a = (i, 0) then 1 else 0) * g ((x i).ofLp 1) + f ((x i).ofLp 0) * (g' ((x i).ofLp 1) * if a = (i, 1) then 1 else 0) = if a.1 = i then if a.2 = 0 then f' ((x i).ofLp 0) * g ((x i).ofLp 1) else f ((x i).ofLp 0) * g' ((x i).ofLp 1) else 0
  · rintro ⟨j, k⟩ x; /-> j : κ✝;  k : Fin 2;  x : Conf κ✝  ⊢ (f' ((x i).ofLp 0) * if (j, k) = (i, 0) then 1 else 0) * g ((x i).ofLp 1) + f ((x i).ofLp 0) * (g' ((x i).ofLp 1) * if (j, k) = (i, 1) then 1 else 0) = if (j, k).1 = i then if (j, k).2 = 0 then … else … else 0 -/ fin_cases k <;> simp
  --> ⊢ ∀ y ∈ Rc L (d - w), (fun y => f (y.ofLp 0) * g (y.ofLp 1)) y = 1
  · rintro y ⟨⟨_, _⟩, _, _⟩; dsimp only; /-> y : Space;  left✝¹ : -(d - w) ≤ y.ofLp 0;  right✝¹ : y.ofLp 0 ≤ L + (d - w);  left✝ : -(d - w) ≤ y.ofLp 1;  right✝ : y.ofLp 1 ≤ √3 * L + (d - w)  ⊢ f (y.ofLp 0) * g (y.ofLp 1) = 1 -/ rw [f3, g3] <;> linarith
  --> y : Space;  n : y ∉ Rc L d
  --> ⊢ (fun y => f (y.ofLp 0) * g (y.ofLp 1)) y = 0 ∧ ∀ (k : Fin 2), (fun k y => if k = 0 then f' (y.ofLp 0) * g (y.ofLp 1) else f (y.ofLp 0) * g' (y.ofLp 1)) k y = 0
  · rcases not_and_or.1 n with n | n
    --> n : ¬(-d ≤ y.ofLp 0 ∧ y.ofLp 0 ≤ L + d)
    · simp [f4 _ n]
    --> n : ¬(-d ≤ y.ofLp 1 ∧ y.ofLp 1 ≤ √3 * L + d)
    · simp [g4 _ n]
  --> k : Fin 2;  y : Space
  --> ⊢ |(fun k y => if k = 0 then f' (y.ofLp 0) * g (y.ofLp 1) else f (y.ofLp 0) * g' (y.ofLp 1)) k y| ≤ 2 * C / w
  · dsimp only; split_ifs
    --> h✝ : k = 0  ⊢ |f' (y.ofLp 0) * g (y.ofLp 1)| ≤ 2 * C / w
    · exact (abs_mul_le' (f5 _) (g2 _)).trans (by simp)
    --> h✝ : ¬k = 0  ⊢ |f (y.ofLp 0) * g' (y.ofLp 1)| ≤ 2 * C / w
    · exact (abs_mul_le' (f2 _) (g5 _)).trans (by simp)

structure Wall (L δ : ℝ) (U : Space → ℝ) (U' : Fin 2 → Space → ℝ) : Prop where
  h : H1 U U'
  uc : UniformContinuous U
  bd : Bd U
  nn : ∀ y, 0 ≤ U y
  z : ∀ y ∈ Rc L 0, U y = 0
  big : ∀ y ∉ Rc L (δ * L), L ^ 2 / δ ≤ U y
  d : ∀ k y, |U' k y| ≤ δ * (1 + U y)

lemma ex_wall {δ} (p : 0 < δ) : ∀ᶠ L in atTop, ∃ U U', Wall L δ U U' := by
  obtain ⟨C, C0, c⟩ := plateau
  --> C : ℝ;  C0 : C > 0
  --> c : ∀ (L d w : ℝ), 0 < w → ∃ χ χ', H1 χ χ' ∧ (∀ (y : Space), |χ y| ≤ 1) ∧ (∀ y ∈ Rc L (d - w), χ y = 1) ∧ (∀ y ∉ Rc L d, χ y = 0 ∧ ∀ (k : Fin 2), χ' k y = 0) ∧ ∀ (k : Fin 2) (y : Space), |χ' k y| ≤ C / w
  filter_upwards [eventually_gt_atTop 0, eventually_ge_atTop (6 * C ^ 3 / δ ^ 7)] with L L0 L1
  --> L : ℝ;  L0 : 0 < L;  L1 : 6 * C ^ 3 / δ ^ 7 ≤ L
  obtain ⟨f, f', f1, f2, f3, f4, f5⟩ := c L (δ * L) (δ * L) (by positivity)
  --> f : Space → ℝ;  f' : Fin 2 → Space → ℝ;  f1 : H1 f f';  f2 : ∀ (y : Space), |f y| ≤ 1
  --> f3 : ∀ y ∈ Rc L (δ * L - δ * L), f y = 1
  --> f4 : ∀ y ∉ Rc L (δ * L), f y = 0 ∧ ∀ (k : Fin 2), f' k y = 0
  --> f5 : ∀ (k : Fin 2) (y : Space), |f' k y| ≤ C / (δ * L)
  have := f1.c; have := f1.c'
  --> this✝ : Continuous f;  this : ∀ (k : Fin 2), Continuous (f' k)
  have K0 : 0 < δ ^ 2 * L / C := by positivity
  generalize e : δ ^ 2 * L / C = K at K0
  --> K : ℝ;  e : δ ^ 2 * L / C = K;  K0 : 0 < K
  have nn (y) : 0 ≤ Real.exp (K * (1 - f y)) - 1 := by simp [K0, (abs_le.1 (f2 y)).2]
  refine ⟨fun y => Real.exp (K * (1 - f y)) - 1, fun k y => -(K * Real.exp (K * (1 - f y)) * f' k y),
    ⟨by fun_prop, by fun_prop, fun i => ((f1.g i).comp ((D1.exp.comp (((D1.const 1).sub .id).cmul K)).sub (.const 1))).congr
      fun a x => by split_ifs <;> ring⟩, ?_, ⟨Real.exp (K * (1 - -1)) - 1, fun y => ?_⟩, nn, fun y m => ?_, fun y m => ?_, fun k y => ?_⟩
  --> ⊢ UniformContinuous fun y => Real.exp (K * (1 - f y)) - 1
  · refine Continuous.uniformContinuous_of_tendsto_cocompact (x := Real.exp K - 1) (by fun_prop) (tendsto_const_nhds.congr' ?_)
    --> ⊢ (fun x => Real.exp K - 1) =ᶠ[cocompact Space] fun y => Real.exp (K * (1 - f y)) - 1
    filter_upwards [(show IsCompact (Rc L (δ * L)) from Rect_cpt ..).compl_mem_cocompact] with y m
    --> y : Space;  m : y ∈ (Rc L (δ * L))ᶜ  ⊢ Real.exp K - 1 = Real.exp (K * (1 - f y)) - 1
    simp [(f4 y m).1]
  --> y : Space  ⊢ |(fun y => Real.exp (K * (1 - f y)) - 1) y| ≤ Real.exp (K * (1 - -1)) - 1
  · rw [abs_of_nonneg (nn y)]; gcongr; /-> ⊢ -1 ≤ f y -/ exact (abs_le.1 (f2 y)).1
  --> y : Space;  m : y ∈ Rc L 0  ⊢ Real.exp (K * (1 - f y)) - 1 = 0
  · simp [f3 y (by simpa)]
  --> y : Space;  m : y ∉ Rc L (δ * L)  ⊢ L ^ 2 / δ ≤ Real.exp (K * (1 - f y)) - 1
  · have a := Real.sum_le_exp_of_nonneg K0.le 4
    --> a : ∑ i ∈ range 4, K ^ i / ↑i.factorial ≤ Real.exp K
    norm_num [sum_range_succ, Nat.factorial] at a
    --> a : 1 + K + K ^ 2 / 2 + K ^ 3 / 6 ≤ Real.exp K
    have : L ^ 2 / δ ≤ K ^ 3 / 6 := by rw [← e]; field_simp at L1 ⊢; /-> L1 : 6 * C ^ 3 ≤ δ ^ 7 * L  ⊢ 6 * C ^ 3 ≤ δ ^ 7 * L -/ linarith
    simp [(f4 y m).1]; /-> ⊢ L ^ 2 / δ ≤ Real.exp K - 1 -/ linarith [sq_nonneg K]
  --> k : Fin 2;  y : Space
  --> ⊢ |(-(K * Real.exp (K * (1 - f y)) * f' k y))| ≤ δ * (1 + (Real.exp (K * (1 - f y)) - 1))
  · grw [abs_neg, abs_mul, f5, abs_of_pos (by positivity)]
    --> ⊢ K * Real.exp (K * (1 - f y)) * (C / (δ * L)) ≤ δ * (1 + (Real.exp (K * (1 - f y)) - 1))
    generalize Real.exp _ = z; rw [← e]; field_simp; /-> z : ℝ  ⊢ z ≤ 1 + (z - 1) -/ linarith

def HasB (L : ℝ) : Prop := ∃ b b', H1 b b' ∧ (∀ y, |b y| ≤ 1) ∧ (∀ y ∉ Rc L 0, b y = 0 ∧ ∀ k, b' k y = 0) ∧
  ∃ A B, HI (fun y => b y ^ 2) A ∧ HI (fun y => ∑ k, b' k y ^ 2) B ∧ 0 < A ∧ 128 * B + L ^ 2 / 6.48 * 1.03e6 ≤ 93000 * A

lemma ex_B : ∀ᶠ L in atTop, HasB L := by
  obtain ⟨C, C0, c⟩ := plateau
  --> C : ℝ;  C0 : C > 0
  --> c : ∀ (L d w : ℝ), 0 < w → ∃ χ χ', H1 χ χ' ∧ (∀ (y : Space), |χ y| ≤ 1) ∧ (∀ y ∈ Rc L (d - w), χ y = 1) ∧ (∀ y ∉ Rc L d, χ y = 0 ∧ ∀ (k : Fin 2), χ' k y = 0) ∧ ∀ (k : Fin 2) (y : Space), |χ' k y| ≤ C / w
  filter_upwards [eventually_gt_atTop 0, eventually_ge_atTop (1000 * C)] with L L0 L1
  --> L : ℝ;  L0 : 0 < L;  L1 : 1000 * C ≤ L
  obtain ⟨f, f', f1, f2, f3, f4, f5⟩ := c L 0 (L / 1000) (by positivity)
  --> f : Space → ℝ;  f' : Fin 2 → Space → ℝ;  f1 : H1 f f';  f2 : ∀ (y : Space), |f y| ≤ 1
  --> f3 : ∀ y ∈ Rc L (0 - L / 1000), f y = 1;  f4 : ∀ y ∉ Rc L 0, f y = 0 ∧ ∀ (k : Fin 2), f' k y = 0
  --> f5 : ∀ (k : Fin 2) (y : Space), |f' k y| ≤ C / (L / 1000)
  have := f1.c; have := f1.c'
  --> this✝ : Continuous f;  this : ∀ (k : Fin 2), Continuous (f' k)
  have int (f : Space → ℝ) (c : Continuous f) (zz : ∀ y ∉ Rc L 0, f y = 0) : HI f (∫ y, f y) :=
    ⟨c.integrable_of_hasCompactSupport (.intro (Rect_cpt ..) zz), rfl⟩
  have i1 := int (fun y => f y ^ 2) (by fun_prop) fun y m => by simp [f4 y m]
  --> i1 : HI (fun y => f y ^ 2) (∫ (y : Space), f y ^ 2)
  have i2 := int (fun y => ∑ k, f' k y ^ 2) (by fun_prop) fun y m => by simp [f4 y m]
  --> i2 : HI (fun y => ∑ k, f' k y ^ 2) (∫ (y : Space), ∑ k, f' k y ^ 2)
  have a := (Rc_hi (d := 0 - L / 1000) L0.le (by linarith)).le i1 fun y => by
    --> y : Space  ⊢ (if y ∈ Rc L (0 - L / 1000) then 1 else 0) ≤ f y ^ 2
    split_ifs with m; simp [f3 y m]; /-> m : y ∉ Rc L (0 - L / 1000)  ⊢ 0 ≤ f y ^ 2 -/ positivity
  --> a : (L + 2 * (0 - L / 1000)) * (√3 * L + 2 * (0 - L / 1000)) ≤ ∫ (y : Space), f y ^ 2
  have b := i2.le ((Rc_hi (d := 0) L0.le (by linarith)).cm 2) fun y => by
    --> y : Space  ⊢ ∑ k, f' k y ^ 2 ≤ 2 * if y ∈ Rc L 0 then 1 else 0
    split_ifs with m
    --> m : y ∈ Rc L 0  ⊢ ∑ k, f' k y ^ 2 ≤ 2 * 1
    · have (k : Fin 2) : f' k y ^ 2 ≤ 1 := (sq_le_one_iff_abs_le_one _).2 ((f5 k y).trans (div_le_one_of_le₀ (by linarith) (by linarith)))
      rw [Fin.sum_univ_two]; /-> ⊢ f' 0 y ^ 2 + f' 1 y ^ 2 ≤ 2 * 1 -/ linarith [this 0, this 1]
    --> m : y ∉ Rc L 0  ⊢ ∑ k, f' k y ^ 2 ≤ 2 * 0
    · simp [f4 y m]
  --> b : ∫ (y : Space), ∑ k, f' k y ^ 2 ≤ 2 * ((L + 2 * 0) * (√3 * L + 2 * 0))
  have l := pow_pos L0 2
  --> l : 0 < L ^ 2
  have := mul_lt_mul_of_pos_left sqrt3.1 l
  --> this : L ^ 2 * 1.732 < L ^ 2 * √3
  exact ⟨f, f', f1, f2, f4, _, _, i1, i2, by linarith, by rw [show L ^ 2 / 6.48 = L ^ 2 * 100 / 648 by ring]; /-> ⊢ (128 * ∫ (y : Space), ∑ k, f' k y ^ 2) + L ^ 2 * 100 / 648 * 103e4 ≤ 93000 * ∫ (y : Space), f y ^ 2 -/ linarith⟩

section System
variable {ι : Type} [Fintype ι] [DecidableEq ι] {u u' : ℝ → ℝ} {U : Space → ℝ} {U' : Fin 2 → Space → ℝ} {L δ E : ℝ}
  {ψ : ℕ → Conf ι → ℝ}

def VV (u : ℝ → ℝ) (U : Space → ℝ) (x : Conf ι) : ℝ := 1 / 2 * PS u x + ∑ i, U (x i)
lemma H1.sum (w : H1 U U') : HG (fun x : Conf ι => ∑ i, U (x i)) fun a x => U' a.2 (x a.1) :=
  (HG.sum univ fun i => w.g i).congr (by simp)
lemma VV_hg (h : Pot u u') (w : Wall L δ U U') : HG (VV u U : Conf ι → ℝ)
    fun a x => 2 * ∑ j ∈ {a.1}ᶜ, u' (sd (x a.1) (x j)) * (x a.1 a.2 - x j a.2) + U' a.2 (x a.1) :=
  (((HG.const _).mul h.d.ps).add w.h.sum).congr fun _ _ => by ring
lemma VV_bd (k : VK) (h : Pot u u') (w : Wall L δ U U') : Bd (VV u U : Conf ι → ℝ) :=
  ((Bd.const _).mul (Bd.sum _ fun _ => Bd.sum _ fun _ => ⟨_, fun _ => h.bd k (sd_nn _ _)⟩)).add (Bd.sum _ fun _ => w.bd.comp _)
lemma VV_uc (h : Pot u u') (w : Wall L δ U U') : UniformContinuous (VV u U : Conf ι → ℝ) := by
  have k (s : Finset ι) {f : ι → Conf ι → ℝ} (h : ∀ i, UniformContinuous (f i)) : UniformContinuous fun x => ∑ i ∈ s, f i x := by
    induction s using Finset.induction with
    --> ⊢ UniformContinuous fun x => ∑ i ∈ ∅, f i x
    | empty => simpa using uniformContinuous_const
    --> a : ι;  ha : a ∉ s;  ih : UniformContinuous fun x => ∑ i ∈ s, f i x
    --> ⊢ UniformContinuous fun x => ∑ i ∈ insert a s, f i x
    | insert a s ha ih => simpa only [sum_insert ha] using (h a).add ih
  have p := Pi.uniformContinuous_proj fun _ : ι => Space
  --> p : ∀ (i : ι), UniformContinuous fun a => a i
  unfold VV PS RS; simp only [sd_eq]
  --> ⊢ UniformContinuous fun x => 1 / 2 * ∑ x_1, ∑ x_2 ∈ {x_1}ᶜ, u (‖x x_1 - x x_2‖ ^ 2) + ∑ i, U (x i)
  exact ((k _ fun i => k _ fun j => h.uc.comp ((p i).sub (p j))).const_mul' _).add (k _ fun i => w.uc.comp (p i))

structure Sys (u u' : ℝ → ℝ) (L δ : ℝ) (U : Space → ℝ) (U' : Fin 2 → Space → ℝ) (E : ℝ) (ψ : ℕ → Conf ι → ℝ) : Prop where
  k : VK
  p : Pot u u'
  w : Wall L δ U U'
  δ0 : 0 ≤ δ
  δ1 : δ ≤ 1e-10
  b : HasB L
  N : Fintype.card ι = L ^ 2 / 6.48
  q : QM (fun x => VV u U x - E) ψ

lemma exp_int (z : Space) : HI (fun y => Real.exp (-3.52 * √(sd y z))) (2 * Real.pi / 3.52 ^ 2) := by
  refine (radial (f := fun r => Real.exp (-(3.52 * r))) (F := fun r => -(1 / 3.52 ^ 2) * ((3.52 * r + 1) * Real.exp (-(3.52 * r)))) (fun r => ?_)
    (fun _ => by positivity) ?_ z).congr (by simp [sd_eq]) (by simp; /-> ⊢ 2 * Real.pi * (3.52 ^ 2)⁻¹ = 2 * Real.pi / 3.52 ^ 2 -/ ring)
  --> r : ℝ
  --> ⊢ HasDerivAt (fun r => -(1 / 3.52 ^ 2) * ((3.52 * r + 1) * Real.exp (-(3.52 * r)))) (r * Real.exp (-(3.52 * r))) r
  · have := (hasDerivAt_id' r).const_mul (3.52:ℝ)
    --> this : HasDerivAt (fun y => 3.52 * y) (3.52 * 1) r
    exact (((this.add_const 1).fun_mul this.fun_neg.exp).const_mul _).congr_deriv (by ring)
  --> ⊢ Tendsto (fun r => -(1 / 3.52 ^ 2) * ((3.52 * r + 1) * Real.exp (-(3.52 * r)))) atTop (𝓝 0)
  · simpa [add_mul _ (1:ℝ), -one_div] using (((Real.tendsto_pow_mul_exp_neg_atTop_nhds_zero 1).add Real.tendsto_exp_neg_atTop_nhds_zero).comp
      (tendsto_id.const_mul_atTop (show (0:ℝ) < 3.52 by norm_num))).const_mul (-(1 / 3.52 ^ 2))

lemma Sys.move (S : Sys u u' L δ U U' E ψ) {g g'} (d : HG g g') (bd : Bd g) (i : ι) :
    Po fun n x => (6.37 * ∑ a, g' a x ^ 2 + g x ^ 2 * (93000 - RS u x i - U (x i))) * ψ n x ^ 2 := by
  obtain ⟨b, b', h, b1, z, A, B, i1, i2, A0, l⟩ := S.b
  --> b : Space → ℝ;  b' : Fin 2 → Space → ℝ;  h : H1 b b';  b1 : ∀ (y : Space), |b y| ≤ 1
  --> z : ∀ y ∉ Rc L 0, b y = 0 ∧ ∀ (k : Fin 2), b' k y = 0;  A B : ℝ;  i1 : HI (fun y => b y ^ 2) A
  --> i2 : HI (fun y => ∑ k, b' k y ^ 2) B;  A0 : 0 < A;  l : 128 * B + L ^ 2 / 6.48 * 103e4 ≤ 93000 * A
  refine S.q.move d bd i h (Rect_cpt ..) z A0 i1.2 fun x => ?_
  --> x : ι → Space
  --> ⊢ ∫ (y : Space), 128 * ∑ k, b' k y ^ 2 + b y ^ 2 * (VV u U (Function.update x i y) - E - (VV u U x - E)) ≤ A * (93000 - RS u x i - U (x i))
  have := h.c; have := h.c'; have := (VV_hg (ι := ι) S.p S.w).c
  --> this✝¹ : Continuous b;  this✝ : ∀ (k : Fin 2), Continuous (b' k);  this : Continuous (VV u U)
  refine (HI.le ⟨Continuous.integrable_of_hasCompactSupport (by fun_prop) (.intro (K := Rc L 0) (Rect_cpt ..) fun y m => by simp [z y m]), rfl⟩
    (((i2.cm 128).add (HI.sum univ fun j _ => (exp_int (x j)).cm 2.03e6)).sub (i1.cm (RS u x i + U (x i)))) fun y => ?_).trans ?_
  --> y : Space
  --> ⊢ … ≤ 128 * ∑ k, b' k y ^ 2 + ∑ i, 203e4 * Real.exp (-3.52 * √(sd y (x i))) - (RS u x i + U (x i)) * b y ^ 2
  · have p : 0 ≤ ∑ j, 2.03e6 * Real.exp (-3.52 * √(sd y (x j))) := by positivity
    by_cases m : y ∈ Rc L 0
    --> m : y ∈ Rc L 0
    · have a : ∑ j ∈ {i}ᶜ, u (sd y (x j)) ≤ ∑ j, 2.03e6 * Real.exp (-3.52 * √(sd y (x j))) :=
        (sum_le_sum fun j _ => S.p.up (sd_nn _ _)).trans (sum_le_univ_sum_of_nonneg fun _ => by positivity)
      have c : ∑ j, (U (Function.update x i y j) - U (x j)) = -U (x i) := by
        rw [sum_eq_single i] <;> simp +contextual [S.w.z y m]
      rw [sum_sub_distrib] at c
      --> c : ∑ x_1, U (Function.update x i y x_1) - ∑ x_1, U (x x_1) = -U (x i)
      have e : VV u U (Function.update x i y) - E - (VV u U x - E) ≤ ∑ j, 2.03e6 * Real.exp (-3.52 * √(sd y (x j))) - RS u x i - U (x i) := by
        unfold VV; /-> ⊢ 1 / 2 * PS u (Function.update x i y) + ∑ i_1, U (Function.update x i y i_1) - E - (1 / 2 * PS u x + ∑ i, U (x i) - E) ≤ … -/ linarith [PS_update (f := u) x i y]
      grw [e]; /-> ⊢ 128 * ∑ k, b' k y ^ 2 + b y ^ 2 * (∑ j, 203e4 * Real.exp (-3.52 * √(sd y (x j))) - RS u x i - U (x i)) ≤ … -/ linarith [mul_le_mul_of_nonneg_left ((sq_le_one_iff_abs_le_one _).2 (b1 y)) p]
    --> m : y ∉ Rc L 0
    · rw [(z y m).1]; /-> ⊢ 128 * ∑ k, b' k y ^ 2 + 0 ^ 2 * … ≤ … - (RS u x i + U (x i)) * 0 ^ 2 -/ linarith
  --> ⊢ 128 * B + ∑ i, 203e4 * (2 * Real.pi / 3.52 ^ 2) - (RS u x i + U (x i)) * A ≤ A * (93000 - RS u x i - U (x i))
  · rw [sum_const, card_univ, nsmul_eq_mul, S.N]
    --> ⊢ 128 * B + L ^ 2 / 6.48 * (203e4 * (2 * Real.pi / 3.52 ^ 2)) - (RS u x i + U (x i)) * A ≤ A * (93000 - RS u x i - U (x i))
    linear_combination l + L ^ 2 / 6.48 * pf (show 2.03e6 * (2 * Real.pi / 3.52 ^ 2) ≤ 1.03e6 by grw [Real.pi_lt_d4.le]; /-> ⊢ 203e4 * (2 * 3.1416 / 3.52 ^ 2) ≤ 103e4 -/ norm_num)

/-- The weight for the Agmon estimate. -/
def AG : Prop := ∃ g g', D1 g g' ∧ ∀ s, 0 ≤ s → |g s| ≤ 1.1 ∧ cl 0.16 s ≤ g s ^ 2 ∧
  ∀ w, 0.1 * kap 3.2 s ≤ w → vv s - 1 ≤ w → 14500 * g s ^ 2 ≤ w ∧ 51 * s * g' s ^ 2 + g s ^ 2 * (125100 - w) ≤ 3e-19 * kap 40 s

lemma Sys.agmon (S : Sys u u' L δ U U' E ψ) (a : AG) : Po fun n x => (1.3e-17 * Fintype.card ι - crowd x) * ψ n x ^ 2 := by
  obtain ⟨g, g', d, h⟩ := a
  --> g g' : ℝ → ℝ;  d : D1 g g'
  --> h : ∀ (s : ℝ), 0 ≤ s → |g s| ≤ 1.1 ∧ cl 0.16 s ≤ g s ^ 2 ∧ ∀ (w : ℝ), 0.1 * kap 3.2 s ≤ w → vv s - 1 ≤ w → 14500 * g s ^ 2 ≤ w ∧ 51 * s * g' s ^ 2 + g s ^ 2 * (125100 - w) ≤ 3e-19 * kap 40 s
  refine ((Po.sum univ fun i _ => Po.sum {i}ᶜ fun j _ => S.move (d.pg i j) ⟨_, fun x => (h _ (sd_nn _ _)).1⟩ i).cm (1 / 1000)).mono fun n x => ?_
  --> n : ℕ;  x : Conf ι
  --> ⊢ 1 / 1000 * ∑ i, ∑ i_1 ∈ {i}ᶜ, (6.37 * ∑ a, (((if a.1 = i then 1 else 0) - if a.1 = i_1 then 1 else 0) * (fun l x => 2 * g' (sd (x i) (x i_1)) * ((x i).ofLp l - (x i_1).ofLp l)) a.2 x) ^ 2 + g (sd (x i) (x i_1)) ^ 2 * (93000 - RS u x i - U (x i))) * ψ n x ^ 2 ≤ …
  simp only [← sum_mul]; rw [← mul_assoc]; gcongr ?_ * _
  --> ⊢ 1 / 1000 * ∑ i, ∑ i_1 ∈ {i}ᶜ, (6.37 * ∑ x_1, (((if x_1.1 = i then 1 else 0) - if x_1.1 = i_1 then 1 else 0) * (2 * g' (sd (x i) (x i_1)) * ((x i).ofLp x_1.2 - (x i_1).ofLp x_1.2))) ^ 2 + …) ≤ 13e-18 * ↑(Fintype.card ι) - crowd x
  let ω := RS (fun s => g s ^ 2) x
  have hd (j) : RS (cl 0.16) x j ≤ ω j := RS_le x j fun s p => (h s p).2.1
  have ω0 (j) : 0 ≤ ω j := RS_nn x j fun _ => sq_nonneg _
  refine le_trans (mul_le_mul_of_nonneg_left (sum_le_sum (g := fun i => 3e-19 * RS (kap 40) x i + 46.2 * (ω i * RS (kap 3.2) x i)
    - 14500 * (ω i * (1 + ω i))) fun i _ => ?_) (by norm_num)) ?_
  --> i : ι;  x✝ : i ∈ univ
  --> ⊢ … ≤ 3e-19 * RS (kap 40) x i + 46.2 * (ω i * RS (kap 3.2) x i) - 14500 * (ω i * (1 + ω i))
  · have g2 (s) (p : 0 ≤ s) : g s ^ 2 ≤ 1.21 := by grw [← sq_abs, (h s p).1]; /-> ⊢ 1.1 ^ 2 ≤ 1.21 -/ norm_num
    have k (s) (p : 0 ≤ s) := (h s p).2.2 (u s + 46.2 * kap 3.2 s) (by linarith [S.p.lo S.k p]) (by linarith [S.p.lo' p, kap_nn 3.2 s])
    --> k : ∀ (s : ℝ), 0 ≤ s → 14500 * g s ^ 2 ≤ u s + 46.2 * kap 3.2 s ∧ 51 * s * g' s ^ 2 + g s ^ 2 * (125100 - (u s + 46.2 * kap 3.2 s)) ≤ 3e-19 * kap 40 s
    trans RS (fun s => 3e-19 * kap 40 s + (46.2 * RS (kap 3.2) x i - 14500 * (1 + ω i)) * g s ^ 2) x i
    --> ⊢ … ≤ RS (fun s => 3e-19 * kap 40 s + (46.2 * RS (kap 3.2) x i - 14500 * (1 + ω i)) * g s ^ 2) x i
    · refine sum_le_sum fun j m => ?_
      --> j : ι;  m : j ∈ {i}ᶜ
      --> ⊢ 6.37 * ∑ x_1, (((if x_1.1 = i then 1 else 0) - if x_1.1 = j then 1 else 0) * (2 * g' (sd (x i) (x j)) * ((x i).ofLp x_1.2 - (x j).ofLp x_1.2))) ^ 2 + g (sd (x i) (x j)) ^ 2 * (93000 - RS u x i - U (x i)) ≤ … (sd (x i) (x j))
      have a : _ ≤ RS (fun s => u s + 46.2 * kap 3.2 s - 14500 * g s ^ 2) x i :=
        single_le_sum (fun l _ => sub_nonneg.2 (k _ (sd_nn (x i) (x l))).1) m
      --> a : u (sd (x i) (x j)) + 46.2 * kap 3.2 (sd (x i) (x j)) - 14500 * g (sd (x i) (x j)) ^ 2 ≤ RS (fun s => u s + 46.2 * kap 3.2 s - 14500 * g s ^ 2) x i
      simp only [RS_sub, RS_add, RS_cm] at a
      --> a : … ≤ RS u x i + 46.2 * RS (kap 3.2) x i - 14500 * RS (fun s => g s ^ 2) x i
      have ne : j ≠ i := by simpa using m
      have e : ∑ a : ι × Fin 2, (((if a.1 = i then 1 else 0) - if a.1 = j then 1 else 0) * (2 * g' (sd (x i) (x j)) * (x i a.2 - x j a.2))) ^ 2
          = 8 * sd (x i) (x j) * g' (sd (x i) (x j)) ^ 2 := by
        rw [Fintype.sum_prod_type, Fintype.sum_eq_add j i ne (by simp +contextual)]
        --> ⊢ ∑ y, (((if (j, y).1 = i then 1 else 0) - if (j, y).1 = j then 1 else 0) * (2 * g' (sd (x i) (x j)) * ((x i).ofLp (j, y).2 - (x j).ofLp (j, y).2))) ^ 2 + ∑ y, (((if (i, y).1 = i then 1 else 0) - if (i, y).1 = j then 1 else 0) * (2 * g' (sd (x i) (x j)) * ((x i).ofLp (i, y).2 - (x j).ofLp (i, y).2))) ^ 2 = …
        simp [ne, ne.symm, sd]; ring
      have p := sd_nn (x i) (x j)
      --> p : 0 ≤ sd (x i) (x j)
      simp only [e, ω]; clear e
      --> ⊢ 6.37 * (8 * sd (x i) (x j) * g' (sd (x i) (x j)) ^ 2) + … ≤ 3e-19 * kap 40 (sd (x i) (x j)) + (46.2 * RS (kap 3.2) x i - 14500 * (1 + RS (fun s => g s ^ 2) x i)) * g (sd (x i) (x j)) ^ 2
      generalize sd (x i) (x j) = s at *
      --> s : ℝ;  a : u s + 46.2 * kap 3.2 s - 14500 * g s ^ 2 ≤ …;  p : 0 ≤ s
      --> ⊢ 6.37 * (8 * s * g' s ^ 2) + g s ^ 2 * (93000 - RS u x i - U (x i)) ≤ 3e-19 * kap 40 s + … * g s ^ 2
      have q := sq_nonneg (g s)
      --> q : 0 ≤ g s ^ 2
      linarith [(k s p).2, mul_le_mul_of_nonneg_left a q, mul_le_mul_of_nonneg_left (g2 s p) q, mul_nonneg q (S.w.nn (x i)), mul_nonneg p (sq_nonneg (g' s))]
    --> ⊢ RS (fun s => 3e-19 * kap 40 s + (46.2 * RS (kap 3.2) x i - 14500 * (1 + ω i)) * g s ^ 2) x i ≤ …
    · simp only [RS_add, RS_cm, ω]; /-> ⊢ 3e-19 * RS (kap 40) x i + (46.2 * RS (kap 3.2) x i - 14500 * (1 + RS (fun s => g s ^ 2) x i)) * RS (fun s => g s ^ 2) x i ≤ 3e-19 * RS (kap 40) x i + 46.2 * (RS (fun s => g s ^ 2) x i * RS (kap 3.2) x i) - 14500 * (RS (fun s => g s ^ 2) x i * (1 + RS (fun s => g s ^ 2) x i)) -/ linarith
  --> ⊢ 1 / 1000 * ∑ i, (3e-19 * RS (kap 40) x i + 46.2 * (ω i * RS (kap 3.2) x i) - 14500 * (ω i * (1 + ω i))) ≤ …
  · simp only [sum_sub_distrib, sum_add_distrib, ← mul_sum]
    --> ⊢ 1 / 1000 * (3e-19 * ∑ i, RS (kap 40) x i + 46.2 * ∑ i, ω i * RS (kap 3.2) x i - 14500 * ∑ i, ω i * (1 + ω i)) ≤ …
    have a := pk3.two x hd le_rfl zero_le_one
    --> a : ∑ i, (0 + 1 * ω i) * RS (kap 3.2) x i ≤ 292 * ∑ i, (0 + 1 * ω i) * (1 + ω i)
    simp only [zero_add, one_mul] at a
    --> a : ∑ x_1, ω x_1 * RS (kap 3.2) x x_1 ≤ 292 * ∑ x, ω x * (1 + ω x)
    have b : crowd x ≤ ∑ i, ω i * (1 + ω i) := sum_le_sum fun i _ => by nlinarith [hd i, RS_nn x i (cl_nn 0.16)]
    have := crowd1 x
    --> this : PS (kap 40) x ≤ 41000 * (↑(Fintype.card ι) + crowd x)
    rw [PS] at this
    --> this : ∑ i, RS (kap 40) x i ≤ 41000 * (↑(Fintype.card ι) + crowd x)
    linarith [crowd_nn x, (Fintype.card ι).cast_nonneg (α := ℝ)]

lemma Sys.wall (S : Sys u u' L δ U U' E ψ) :
    Po fun n x => (1e14 * (Fintype.card ι + crowd x) - ∑ i, (1 + U (x i)) ^ 2) * ψ n x ^ 2 := by
  have p (y) : 0 < 1 + U y := by linarith [S.w.nn y]
  obtain ⟨C, c⟩ := S.w.bd
  --> C : ℝ;  c : ∀ (x : Space), |U x| ≤ C
  refine (Po.sum univ fun i _ => (S.move (((HG.const 1).add (S.w.h.g i)).sqrt fun _ => p _)
    ⟨√(1 + C), fun x => by rw [abs_of_nonneg (by positivity)]; dsimp only; gcongr; exact (abs_le.1 (c _)).2⟩ i).cm 2).mono fun n x => ?_
  --> n : ℕ;  x : Conf ι
  --> ⊢ ∑ i, 2 * ((6.37 * ∑ a, ((0 + if a.1 = i then U' a.2 (x i) else 0) / (2 * √(1 + U (x i)))) ^ 2 + √(1 + U (x i)) ^ 2 * (93000 - RS u x i - U (x i))) * ψ n x ^ 2) ≤ …
  simp only [← mul_assoc, ← sum_mul]; gcongr ?_ * _
  --> ⊢ ∑ i, 2 * … ≤ … - ∑ i, (1 + U (x i)) ^ 2
  refine (sum_le_sum (g := fun i => 1e11 + 5000 * RS (kap 40) x i ^ 2 - (1 + U (x i)) ^ 2) fun i _ => ?_).trans ?_
  --> i : ι;  x✝ : i ∈ univ  ⊢ … ≤ 1e11 + 5000 * RS (kap 40) x i ^ 2 - (1 + U (x i)) ^ 2
  · have p := p (x i)
    --> p : 0 < 1 + U (x i)
    have a : -47 * RS (kap 40) x i ≤ RS u x i := by
      rw [← RS_cm]; /-> ⊢ RS (fun s => -47 * kap 40 s) x i ≤ RS u x i -/ exact RS_le x i fun s p => by linarith [S.p.lo S.k p, kap_le p, kap_nn 40 s]
    have b (k) : U' k (x i) ^ 2 / (2 ^ 2 * (1 + U (x i))) ≤ 1 + U (x i) := by
      grw [← sq_abs, S.w.d, S.δ1]
      --> ⊢ (1e-10 * (1 + U (x i))) ^ 2 / (2 ^ 2 * (1 + U (x i))) ≤ 1 + U (x i)
      · field_simp; /-> ⊢ 1e-10 ^ 2 ≤ 2 ^ 2 -/ norm_num
      --> ⊢ 0 ≤ δ * (1 + U (x i))
      · exact mul_nonneg S.δ0 p.le
    rw [Fintype.sum_prod_type, sum_eq_single i (by simp +contextual) (by simp)]
    --> ⊢ 2 * (6.37 * ∑ y, ((0 + if (i, y).1 = i then U' (i, y).2 (x i) else 0) / (2 * √(1 + U (x i)))) ^ 2 + …) ≤ …
    simp only [if_true, zero_add, div_pow, mul_pow, Real.sq_sqrt p.le, Fin.sum_univ_two]
    --> ⊢ 2 * (6.37 * (U' 0 (x i) ^ 2 / (2 ^ 2 * (1 + U (x i))) + U' 1 (x i) ^ 2 / (2 ^ 2 * (1 + U (x i)))) + (1 + U (x i)) * (93000 - RS u x i - U (x i))) ≤ …
    linarith [b 0, b 1, mul_le_mul_of_nonneg_left a p.le, sq_nonneg (1 + U (x i) - 94 * RS (kap 40) x i),
      sq_nonneg (1 + U (x i) - 2e5), sq_nonneg (RS (kap 40) x i)]
  --> ⊢ ∑ i, (1e11 + 5000 * RS (kap 40) x i ^ 2 - (1 + U (x i)) ^ 2) ≤ …
  · simp only [sum_sub_distrib, sum_add_distrib, ← mul_sum, sum_const, card_univ, nsmul_eq_mul]
    --> ⊢ ↑(Fintype.card ι) * 1e11 + 5000 * ∑ i, RS (kap 40) x i ^ 2 - ∑ x_1, (1 + U (x x_1)) ^ 2 ≤ … - ∑ x_1, (1 + U (x x_1)) ^ 2
    linarith [crowd3 x, crowd_nn x, (Fintype.card ι).cast_nonneg (α := ℝ)]
end System

end

noncomputable section
open MeasureTheory Filter Topology Finset

/-! ## The thermodynamic limit, and convexity of the energy in the area -/

section Thermo
variable {ι κ ν : Type} [Fintype ι] [DecidableEq ι] [Fintype κ] [DecidableEq κ] [Fintype ν] [DecidableEq ν]
  {S T : Set Space} {E F : ℝ}

def Ach (ι : Type) [Fintype ι] [DecidableEq ι] (S : Set Space) (E : ℝ) : Prop :=
  ∀ E' > E, ∃ ψ : Conf ι → ℝ, Tf ψ ∧ (∀ x, ψ x ≠ 0 → ∀ i, x i ∈ S) ∧ QF (fun x => 1 / 2 * PS vv x - E') ψ < 0

lemma Ach.mono (h : Ach ι S E) (s : S ⊆ T) (l : E ≤ F) : Ach ι T F := fun e p =>
  let ⟨ψ, a, b, c⟩ := h e (l.trans_lt p); ⟨ψ, a, fun x n i => s (b x n i), c⟩

lemma PS_full (f : ℝ → ℝ) (x : Conf ι) : PS f x = ∑ i, ∑ j, f (sd (x i) (x j)) - ∑ _ : ι, f 0 := by
  rw [sum_congr rfl fun j _ => sum_split j _]; /-> ⊢ PS f x = ∑ j, (f (sd (x j) (x j)) + ∑ j_1 ∈ {j}ᶜ, f (sd (x j) (x j_1))) - ∑ x, f 0 -/ simp [sum_add_distrib, PS, RS]

lemma HI.split (e : ι ⊕ κ ≃ ν) {f : Conf ι → ℝ} {g : Conf κ → ℝ} {a b} (h : HI f a) (k : HI g b) :
    HI (fun x : Conf ν => f (x ∘ fun i => e (.inl i)) * g (x ∘ fun i => e (.inr i))) (a * b) := by
  have m := (volume_measurePreserving_piCongrLeft (fun _ => Space) e).symm.trans (volume_measurePreserving_sumPiEquivProdPi _)
  --> m : MeasurePreserving (⇑((MeasurableEquiv.piCongrLeft (fun x => Space) e).symm.trans (MeasurableEquiv.sumPiEquivProdPi fun b => Space))) volume volume
  exact ⟨m.integrable_comp_of_integrable (h.1.mul_prod k.1),
    (m.integral_comp' fun p => f p.1 * g p.2).trans ((integral_prod_mul f g).trans (by rw [h.2, k.2]))⟩

lemma Ach.glue (e : ι ⊕ κ ≃ ν) (h : Ach ι S E) (k : Ach κ T F) (far : ∀ a ∈ S, ∀ b ∈ T, 9 ≤ sd a b) :
    Ach ν (S ∪ T) (E + F) := fun G l => by
  --> ⊢ ∃ ψ, Tf ψ ∧ (∀ (x : Conf ν), ψ x ≠ 0 → ∀ (i : ν), x i ∈ S ∪ T) ∧ QF (fun x => 1 / 2 * PS vv x - G) ψ < 0
  obtain ⟨E', l1, l2⟩ := exists_between (lt_sub_iff_add_lt.2 l)
  --> E' : ℝ;  l1 : E < E';  l2 : E' < G - F
  obtain ⟨ψ, t, s, q⟩ := h E' l1
  --> ψ : Conf ι → ℝ;  t : Tf ψ;  s : ∀ (x : Conf ι), ψ x ≠ 0 → ∀ (i : ι), x i ∈ S
  --> q : QF (fun x => 1 / 2 * PS vv x - E') ψ < 0
  obtain ⟨φ, t', s', q'⟩ := k (G - E') (by linarith)
  --> φ : Conf κ → ℝ;  t' : Tf φ;  s' : ∀ (x : Conf κ), φ x ≠ 0 → ∀ (i : κ), x i ∈ T
  --> q' : QF (fun x => 1 / 2 * PS vv x - (G - E')) φ < 0
  have g := (pd_reidx (fun i => e (.inl i)) t.1).mul (pd_reidx (fun i => e (.inr i)) t'.1)
  --> g : HG (fun x => ψ (x ∘ fun i => e (Sum.inl i)) * φ (x ∘ fun i => e (Sum.inr i))) fun a x => (∑ i, if a.1 = e (Sum.inl i) then pd (i, a.2) ψ (x ∘ fun i => e (Sum.inl i)) else 0) * φ (x ∘ fun i => e (Sum.inr i)) + ψ (x ∘ fun i => e (Sum.inl i)) * ∑ i, if a.1 = e (Sum.inr i) then pd (i, a.2) φ (x ∘ fun i => e (Sum.inr i)) else 0
  have tt : Tf _ := ⟨g.1, .intro ((IsCompact.prod t.2 t'.2).image (f := fun p i => Sum.elim p.1 p.2 (e.symm i))
    (continuous_pi fun i => by cases e.symm i <;> simp <;> fun_prop)) fun x m => by_contra fun n =>
      m ⟨(_, _), ⟨subset_tsupport _ (left_ne_zero_of_mul n), subset_tsupport _ (right_ne_zero_of_mul n)⟩, by
        --> x : Conf ν;  m : x ∉ (fun p i => Sum.elim p.1 p.2 (e.symm i)) '' tsupport ψ ×ˢ tsupport φ
        --> n : ¬ψ (x ∘ fun i => e (Sum.inl i)) * φ (x ∘ fun i => e (Sum.inr i)) = 0
        --> ⊢ (fun i => Sum.elim (fun x_1 => x ((fun i => e (Sum.inl i)) x_1), fun x_1 => x ((fun i => e (Sum.inr i)) x_1)).1 (fun x_1 => x ((fun i => e (Sum.inl i)) x_1), fun x_1 => x ((fun i => e (Sum.inr i)) x_1)).2 (e.symm i)) = x
        ext1 i; /-> i : ν  ⊢ Sum.elim (fun x_1 => x ((fun i => e (Sum.inl i)) x_1), fun x_1 => x ((fun i => e (Sum.inr i)) x_1)).1 (fun x_1 => x ((fun i => e (Sum.inl i)) x_1), fun x_1 => x ((fun i => e (Sum.inr i)) x_1)).2 (e.symm i) = x i -/ obtain ⟨i | i, rfl⟩ := e.surjective i <;> simp⟩⟩
  --> tt : Tf fun x => ψ (x ∘ fun i => e (Sum.inl i)) * φ (x ∘ fun i => e (Sum.inr i))
  refine ⟨_, tt, fun x n i => ?_, ?_⟩
  --> x : Conf ν;  n : ψ (x ∘ fun i => e (Sum.inl i)) * φ (x ∘ fun i => e (Sum.inr i)) ≠ 0;  i : ν
  --> ⊢ x i ∈ S ∪ T
  · obtain ⟨i | i, rfl⟩ := e.surjective i
    --> i : ι  ⊢ x (e (Sum.inl i)) ∈ S ∪ T
    exacts [.inl (s _ (left_ne_zero_of_mul n) i), .inr (s' _ (right_ne_zero_of_mul n) i)]
  --> ⊢ (QF (fun x => 1 / 2 * PS vv x - G) fun x => ψ (x ∘ fun i => e (Sum.inl i)) * φ (x ∘ fun i => e (Sum.inr i))) < 0
  have c : Continuous fun x : Conf ι => 1 / 2 * PS vv x - E' := by fun_prop
  have c' : Continuous fun x : Conf κ => 1 / 2 * PS vv x - (G - E') := by fun_prop
  refine ((tt.q (by fun_prop)).le (((t.q c).split e t'.cc.n).add (t.cc.n.split e (t'.q c'))) fun x => ?_).trans_lt ?_
  --> x : Conf ν  ⊢ (long)
  · have a : PS vv x ≤ PS vv (x ∘ fun i => e (.inl i)) + PS vv (x ∘ fun i => e (.inr i)) ∨
        ψ (x ∘ fun i => e (.inl i)) * φ (x ∘ fun i => e (.inr i)) = 0 := or_iff_not_imp_right.2 fun n => by
      --> n : ¬ψ (x ∘ fun i => e (Sum.inl i)) * φ (x ∘ fun i => e (Sum.inr i)) = 0
      --> ⊢ PS vv x ≤ PS vv (x ∘ fun i => e (Sum.inl i)) + PS vv (x ∘ fun i => e (Sum.inr i))
      have z (i j) := vv_neg (far _ (s _ (left_ne_zero_of_mul n) i) _ (s' _ (right_ne_zero_of_mul n) j))
      --> z : ∀ (i : ι) (j : κ), vv (sd ((x ∘ fun i => e (Sum.inl i)) i) ((x ∘ fun i => e (Sum.inr i)) j)) ≤ 0
      have z1 := sum_nonpos (s := univ) fun i _ => sum_nonpos (s := univ) fun j _ => z i j
      --> z1 : ∑ i, ∑ i_1, vv (sd ((x ∘ fun i => e (Sum.inl i)) i) ((x ∘ fun i => e (Sum.inr i)) i_1)) ≤ 0
      have z2 := sum_nonpos (s := univ) fun i _ => sum_nonpos (s := univ) fun j _ => (congrArg vv (sd_comm _ _)).trans_le (z j i)
      --> z2 : ∑ i, ∑ i_1, vv (sd ((x ∘ fun i => e (Sum.inr i)) i) ((x ∘ fun i => e (Sum.inl i)) i_1)) ≤ 0
      simp only [PS_full, ← e.sum_comp, Fintype.sum_sum_type, sum_add_distrib, Function.comp] at z1 z2 ⊢
      --> z1 : ∑ x_1, ∑ x_2, vv (sd (x (e (Sum.inl x_1))) (x (e (Sum.inr x_2)))) ≤ 0
      --> z2 : ∑ x_1, ∑ x_2, vv (sd (x (e (Sum.inr x_1))) (x (e (Sum.inl x_2)))) ≤ 0  ⊢ (long)
      linarith
    simp only [g.2]
    simp only [← e.sum_comp, Fintype.sum_prod_type, Fintype.sum_sum_type, e.injective.eq_iff, Sum.inl.injEq, Sum.inr.injEq, reduceCtorEq,
      sum_ite_eq, mem_univ, if_true, if_false, sum_const_zero, mul_zero, zero_mul, add_zero, zero_add, mul_pow, ← mul_sum, ← sum_mul]
    generalize ψ _ = u at *; generalize φ _ = w at *
    --> u w : ℝ
    --> a : PS vv x ≤ PS vv (x ∘ fun i => e (Sum.inl i)) + PS vv (x ∘ fun i => e (Sum.inr i)) ∨ u * w = 0
    --> ⊢ (long)
    rcases a with a | a
    --> a : PS vv x ≤ PS vv (x ∘ fun i => e (Sum.inl i)) + PS vv (x ∘ fun i => e (Sum.inr i))  ⊢ (long)
    · linarith [mul_le_mul_of_nonneg_left a (sq_nonneg (u * w))]
    --> a : u * w = 0  ⊢ (long)
    · rcases mul_eq_zero.1 a with rfl | rfl <;> linarith
  --> ⊢ QF (fun x => 1 / 2 * PS vv x - E') ψ * nrm φ + nrm ψ * QF (fun x => 1 / 2 * PS vv x - (G - E')) φ < 0
  · obtain ⟨c, n, -⟩ := t.normalize c q
    --> c : ℝ;  n : (nrm fun x => c * ψ x) = 1
    simp only [nrm, mul_pow, integral_const_mul] at n
    --> n : c ^ 2 * ∫ (a : Conf ι), ψ a ^ 2 = 1
    have : 0 < nrm ψ := pos_of_mul_pos_right (n ▸ one_pos) (sq_nonneg c)
    nlinarith [nrm_nn φ]

lemma Ach.zero (S) : Ach (Fin 0) S 0 := fun E p =>
  ⟨fun _ => 1, ⟨contDiff_const, Set.subsingleton_of_subsingleton.isCompact⟩, by simp, by
    --> ⊢ (QF (fun x => 1 / 2 * PS vv x - E) fun x => 1) < 0
    simpa [QF, PS, Measure.real, volume_pi] using p⟩
lemma Ach.fin (h : Ach ι S E) : Ach (Fin (Fintype.card ι)) S E := by
  simpa using h.glue (ν := Fin (Fintype.card ι)) (Fintype.equivOfCardEq (by simp)) (Ach.zero ∅) (by simp)

lemma ach_aff {ψ : Conf ι → ℝ} (t : Tf ψ) {c : ℝ} (p : 0 < c) (y : Space) (s : ∀ x, ψ x ≠ 0 → ∀ i, c • x i + y ∈ S)
    (q : QF (fun x => c ^ 2 * (1 / 2 * PS (fun s => vv (c ^ 2 * s)) x - E)) ψ < 0) :
    ∃ ψ : Conf ι → ℝ, Tf ψ ∧ (∀ x, ψ x ≠ 0 → ∀ i, x i ∈ S) ∧ QF (fun x => 1 / 2 * PS vv x - E) ψ < 0 := by
  have g : HG (fun x => ψ (c⁻¹ • x)) (fun a x => c⁻¹ * pd a ψ (c⁻¹ • x)) :=
    (pd_lin (c⁻¹ • ContinuousLinearMap.id ℝ (Conf ι)) t.1).congr (by simp [ev_apply])
  replace g := g.shift (-fun _ => y)
  --> g : HG (fun x => ψ (c⁻¹ • (x + -fun x => y))) fun a x => c⁻¹ * pd a ψ (c⁻¹ • (x + -fun x => y))
  refine ⟨_, ⟨g.1, (t.2.comp_smul (inv_ne_zero p.ne')).comp_homeomorph (Homeomorph.addRight _)⟩,
    fun x n i => by simpa [p.ne'] using s _ n i, ?_⟩
  --> ⊢ (QF (fun x => 1 / 2 * PS vv x - E) fun x => ψ (c⁻¹ • (x + -fun x => y))) < 0
  have k {f : Conf ι → ℝ} {a} (h : HI f a) : HI (fun x => f (c⁻¹ • x)) _ :=
    ⟨h.1.comp_smul (inv_ne_zero p.ne'), (Measure.integral_comp_inv_smul _ f c).trans (congrArg _ h.2)⟩
  --> k : ∀ {f : Conf ι → ℝ} {a : ℝ}, HI f a → HI (fun x => f (c⁻¹ • x)) (|c ^ Module.finrank ℝ (Conf ι)| • a)
  refine ((((k ⟨(t.q (V := fun x => c ^ 2 * (1 / 2 * PS (fun s => vv (c ^ 2 * s)) x - E)) (by fun_prop)).1, rfl⟩).shift
    fun _ => y).cm (c⁻¹ ^ 2)).congr (fun x => ?_) rfl).2.trans_lt (mul_neg_of_pos_of_neg (by positivity) (mul_neg_of_pos_of_neg (by positivity) q))
  --> x : Conf ι
  --> ⊢ c⁻¹ ^ 2 * (6.0596 * ∑ a, pd a ψ (c⁻¹ • (x - fun x => y)) ^ 2 + c ^ 2 * (1 / 2 * PS (fun s => vv (c ^ 2 * s)) (c⁻¹ • (x - fun x => y)) - E) * ψ (c⁻¹ • (x - fun x => y)) ^ 2) = 6.0596 * ∑ a, pd a (fun x => ψ (c⁻¹ • (x + -fun x => y))) x ^ 2 + (fun x => 1 / 2 * PS vv x - E) x * (fun x => ψ (c⁻¹ • (x + -fun x => y))) x ^ 2
  have : PS (fun s => vv (c ^ 2 * s)) (c⁻¹ • (x - fun _ => y)) = PS vv x :=
    sum_congr rfl fun i _ => sum_congr rfl fun j _ => congrArg vv (by simp [sd]; field_simp; /-> i : ι;  x✝¹ : i ∈ univ;  j : ι;  x✝ : j ∈ {i}ᶜ  ⊢ ((x i).ofLp 0 - y.ofLp 0 - ((x j).ofLp 0 - y.ofLp 0)) ^ 2 + ((x i).ofLp 1 - y.ofLp 1 - ((x j).ofLp 1 - y.ofLp 1)) ^ 2 = ((x i).ofLp 0 - (x j).ofLp 0) ^ 2 + ((x i).ofLp 1 - (x j).ofLp 1) ^ 2 -/ ring)
  --> this : PS (fun s => vv (c ^ 2 * s)) (c⁻¹ • (x - fun x => y)) = PS vv x
  simp only [g.2]
  --> ⊢ … = 6.0596 * ∑ x_1, (c⁻¹ * pd x_1 ψ (c⁻¹ • (x + -fun x => y))) ^ 2 + (1 / 2 * PS vv x - E) * ψ (c⁻¹ • (x + -fun x => y)) ^ 2
  simp only [← sub_eq_add_neg, this, mul_pow, ← mul_sum]
  --> ⊢ c⁻¹ ^ 2 * (… + c ^ 2 * (1 / 2 * PS vv x - E) * ψ (c⁻¹ • (x - fun x => y)) ^ 2) = 6.0596 * (c⁻¹ ^ 2 * ∑ i, pd i ψ (c⁻¹ • (x - fun x => y)) ^ 2) + (1 / 2 * PS vv x - E) * ψ (c⁻¹ • (x - fun x => y)) ^ 2
  generalize c⁻¹ • (x - fun _ => y) = z
  --> z : Conf ι
  --> ⊢ c⁻¹ ^ 2 * (6.0596 * ∑ a, pd a ψ z ^ 2 + c ^ 2 * (1 / 2 * PS vv x - E) * ψ z ^ 2) = 6.0596 * (c⁻¹ ^ 2 * ∑ i, pd i ψ z ^ 2) + (1 / 2 * PS vv x - E) * ψ z ^ 2
  field_simp

lemma Ach.shift {a b c d} (h : Ach ι (Rect a b c d) E) (u v : ℝ) : Ach ι (Rect (a + u) (b + u) (c + v) (d + v)) E := fun e p => by
  --> ⊢ ∃ ψ, Tf ψ ∧ (∀ (x : Conf ι), ψ x ≠ 0 → ∀ (i : ι), x i ∈ Rect (a + u) (b + u) (c + v) (d + v)) ∧ QF (fun x => 1 / 2 * PS vv x - e) ψ < 0
  obtain ⟨ψ, t, s, q⟩ := h e p
  --> ψ : Conf ι → ℝ;  t : Tf ψ;  s : ∀ (x : Conf ι), ψ x ≠ 0 → ∀ (i : ι), x i ∈ Rect a b c d
  --> q : QF (fun x => 1 / 2 * PS vv x - e) ψ < 0
  exact ach_aff t one_pos !₂[u, v] (by simpa [Rect] using s) (by simpa using q)

def AR (N : ℕ) (a b E : ℝ) : Prop := Ach (Fin N) (Rect 0 (a - 3) 0 (b - 3)) E
variable {N M : ℕ} {a b a' b' v e : ℝ}
lemma AR.mono (h : AR N a b E) (n : N = M) (p : a ≤ a') (q : b ≤ b') (l : E ≤ F) : AR M a' b' F :=
  n ▸ Ach.mono h (fun y ⟨⟨_, _⟩, _, _⟩ => by refine ⟨⟨?_, ?_⟩, ?_, ?_⟩ <;> linarith) l
lemma AR.h (h : AR N a b E) (k : AR M a' b F) (p : 0 ≤ a := by positivity) (q : 0 ≤ a' := by positivity) : AR (N + M) (a + a') b (E + F) :=
  (Ach.glue finSumFinEquiv h (Ach.shift k a 0) fun x ⟨⟨_, _⟩, _⟩ y ⟨⟨_, _⟩, _⟩ =>
    le_add_of_le_of_nonneg (by nlinarith) (sq_nonneg _)).mono
    (by rintro y (⟨⟨_, _⟩, _, _⟩ | ⟨⟨_, _⟩, _, _⟩) <;> refine ⟨⟨?_, ?_⟩, ?_, ?_⟩ <;> linarith) le_rfl
lemma AR.vert (h : AR N a b E) (k : AR M a b' F) (p : 0 ≤ b := by positivity) (q : 0 ≤ b' := by positivity) : AR (N + M) a (b + b') (E + F) :=
  (Ach.glue finSumFinEquiv h (Ach.shift k 0 b) fun x ⟨_, _, _⟩ y ⟨_, _, _⟩ =>
    le_add_of_nonneg_of_le (sq_nonneg _) (by nlinarith)).mono
    (by rintro y (⟨⟨_, _⟩, _, _⟩ | ⟨⟨_, _⟩, _, _⟩) <;> refine ⟨⟨?_, ?_⟩, ?_, ?_⟩ <;> linarith) le_rfl
lemma AR.zero (a b) : AR 0 a b 0 := Ach.zero _
lemma AR.row (h : AR N a b E) (p : 0 ≤ a) (k : ℕ) : AR (k * N) (k * a) b (k * E) := by
  induction k with
  --> ⊢ AR (0 * N) (↑0 * a) b (↑0 * E)
  | zero => simp [AR.zero]
  --> ih : AR (k * N) (↑k * a) b (↑k * E)  ⊢ AR ((k + 1) * N) (↑(k + 1) * a) b (↑(k + 1) * E)
  | succ k ih => simpa [add_mul] using ih.h h
lemma AR.grid (h : AR N a b E) (p : 0 ≤ a) (q : 0 ≤ b) (m n k : ℕ) (l : k ≤ m * n) : AR (k * N) (m * a) (n * b) (k * E) := by
  induction n generalizing k with
  --> l : k ≤ m * 0  ⊢ AR (k * N) (↑m * a) (↑0 * b) (↑k * E)
  | zero => simp at l; /-> l : k = 0 -/ simp [l, AR.zero]
  | succ n ih =>
    --> ih : ∀ k ≤ m * n, AR (k * N) (↑m * a) (↑n * b) (↑k * E);  l : k ≤ m * (n + 1)
    --> ⊢ AR (k * N) (↑m * a) (↑(n + 1) * b) (↑k * E)
    obtain ⟨i, j, rfl, u, w⟩ : ∃ i j, k = i + j ∧ i ≤ m * n ∧ j ≤ m := ⟨k - m, min k m, by rw [mul_add] at l; /-> l : k ≤ m * n + m * 1  ⊢ k = k - m + min k m ∧ k - m ≤ m * n ∧ min k m ≤ m -/ omega⟩
    --> ⊢ AR ((i + j) * N) (↑m * a) (↑(n + 1) * b) (↑(i + j) * E)
    exact ((ih i u).vert ((h.row p j).mono rfl (by gcongr) le_rfl le_rfl)).mono (by ring) le_rfl (by simp [add_mul]) (by simp [add_mul])
lemma AR.one : ∃ E, AR 1 5 5 E := by
  obtain ⟨η, b, c, c0, e⟩ := ex_bump (ι := Fin 1) one_pos
  --> η : Conf (Fin 1) → ℝ;  b : Bump η 1;  c : ℝ;  c0 : c > 0
  --> e : ∀ y ∈ Metric.closedBall 0 (1 / 2), η y = c
  have t := b.s.tf
  --> t : Tf η
  have p : 0 < nrm η := t.cc.sq.1.integral_pos_of_hasCompactSupport_nonneg_nonzero t.cc.sq.2 (fun _ => sq_nonneg _)
    (x := 0) (by simp [e 0 (by simp), c0.ne'])
  have : Ach (Fin 1) (Rect (-1) 1 (-1) 1) (QF (fun x => 1 / 2 * PS vv x) η / nrm η) := fun E l => by
    --> E : ℝ;  l : E > QF (fun x => 1 / 2 * PS vv x) η / nrm η
    --> ⊢ ∃ ψ, Tf ψ ∧ (∀ (x : Conf (Fin 1)), ψ x ≠ 0 → ∀ (i : Fin 1), x i ∈ Rect (-1) 1 (-1) 1) ∧ QF (fun x => 1 / 2 * PS vv x - E) ψ < 0
    refine ⟨η, t, fun x n i => ?_, by rw [t.q_sub (by fun_prop)]; /-> ⊢ QF (fun x => 1 / 2 * PS vv x) η - E * nrm η < 0 -/ linarith [(div_lt_iff₀ p).1 l]⟩
    --> x : Conf (Fin 1);  n : η x ≠ 0;  i : Fin 1  ⊢ x i ∈ Rect (-1) 1 (-1) 1
    have k (k) := abs_le.1 ((PiLp.norm_apply_le (x i) k).trans ((norm_le_pi_norm x _).trans (mem_closedBall_zero_iff.1 (not_imp_comm.1 (b.z x) n))))
    --> k : ∀ (k : Fin 2), -1 ≤ (x i).ofLp k ∧ (x i).ofLp k ≤ 1
    exact ⟨k 0, k 1⟩
  exact ⟨_, (this.shift 1 1).mono (by norm_num) le_rfl⟩

/-- Energy `e` per particle can be approached at area `v` per particle. -/
def Cl (v e : ℝ) : Prop := ∀ v' > v, ∀ e' > e, ∃ L : ℝ, ∀ (a b : ℝ) (N : ℕ), L ≤ a → L ≤ b → L ≤ N → N * v' ≤ a * b → AR N a b (e' * N)

lemma AR.cl (h : AR M a b (e * M)) (a0 : 0 < a) (b0 : 0 < b) (l : a * b ≤ v * M) : Cl v e := fun v' lv e' le => by
  --> ⊢ ∃ L, ∀ (a b : ℝ) (N : ℕ), L ≤ a → L ≤ b → L ≤ ↑N → ↑N * v' ≤ a * b → AR N a b (e' * ↑N)
  have v0 : 0 < v := pos_of_mul_pos_left ((mul_pos a0 b0).trans_le l) M.cast_nonneg
  have M0 : 0 < M := Nat.cast_pos.1 (pos_of_mul_pos_right ((mul_pos a0 b0).trans_le l) v0.le)
  obtain ⟨E, o⟩ := AR.one
  --> E : ℝ;  o : AR 1 5 5 E
  obtain ⟨t, t0, t1, t2⟩ := ex_pos ((eventually_lt_nhds one_pos).and
    (ContinuousAt.eventually_lt (f := fun _ => v) (g := fun t => (1 - t) ^ 2 * v') (by fun_prop) (by fun_prop) (by simpa)))
  --> t : ℝ;  t0 : 0 < t;  t1 : t < 1;  t2 : v < (1 - t) ^ 2 * v'
  refine ⟨max ((5 * M + a + b) / t) (M * |E - e| / (e' - e)), fun A B N lA lB lN ar => ?_⟩
  --> A B : ℝ;  N : ℕ;  lA : max ((5 * ↑M + a + b) / t) (↑M * |E - e| / (e' - e)) ≤ A
  --> lB : max ((5 * ↑M + a + b) / t) (↑M * |E - e| / (e' - e)) ≤ B
  --> lN : max ((5 * ↑M + a + b) / t) (↑M * |E - e| / (e' - e)) ≤ ↑N;  ar : ↑N * v' ≤ A * B
  --> ⊢ AR N A B (e' * ↑N)
  rw [max_le_iff, div_le_iff₀ t0, div_le_iff₀ (by linarith)] at lA lB lN
  --> lA : 5 * ↑M + a + b ≤ A * t ∧ ↑M * |E - e| ≤ A * (e' - e)
  --> lB : 5 * ↑M + a + b ≤ B * t ∧ ↑M * |E - e| ≤ B * (e' - e)
  --> lN : 5 * ↑M + a + b ≤ ↑N * t ∧ ↑M * |E - e| ≤ ↑N * (e' - e)
  replace lA := lA.1; replace lB := lB.1; replace lN := lN.2
  --> lA : 5 * ↑M + a + b ≤ A * t;  lB : 5 * ↑M + a + b ≤ B * t;  lN : ↑M * |E - e| ≤ ↑N * (e' - e)
  have M1 : (0:ℝ) ≤ M := M.cast_nonneg
  have A0 : 0 < A := pos_of_mul_pos_left (by linarith) t0.le
  have B0 : 0 < B := pos_of_mul_pos_left (by linarith) t0.le
  have t3 := sub_pos.2 t1
  --> t3 : 0 < 1 - t
  have dm : (N / M : ℕ) * (M:ℝ) + (N % M : ℕ) = N := mod_cast Nat.div_add_mod' N M
  have r : ((N % M : ℕ) : ℝ) ≤ M := mod_cast (Nat.mod_lt N M0).le
  have r0 : 0 ≤ ((N % M : ℕ) : ℝ) := by positivity
  have fl (A a : ℝ) (p : 0 ≤ A) (q : 0 < a) : ∃ m : ℕ, m * a ≤ A ∧ A < (m + 1) * a :=
    ⟨⌊A / a⌋₊, (le_div_iff₀ q).1 (Nat.floor_le (by positivity)), (div_lt_iff₀ q).1 (Nat.lt_floor_add_one _)⟩
  obtain ⟨m, m1, m2⟩ := fl (A - 5 * M) a (by nlinarith) a0
  --> m : ℕ;  m1 : ↑m * a ≤ A - 5 * ↑M;  m2 : A - 5 * ↑M < (↑m + 1) * a
  obtain ⟨n, n1, n2⟩ := fl B b B0.le b0
  --> n : ℕ;  n1 : ↑n * b ≤ B;  n2 : B < (↑n + 1) * b
  refine (((h.grid a0.le b0.le m n (N / M) ?_).mono rfl le_rfl n1 le_rfl).h
    ((o.row (by simp) (N % M)).mono rfl le_rfl ?_ le_rfl)).mono (by simp [Nat.div_add_mod']) (by linarith) le_rfl ?_
  --> ⊢ N / M ≤ m * n
  · rify; norm_cast; rw [← Nat.cast_le (α := ℝ), Nat.cast_mul]
    --> ⊢ ↑(N / M) ≤ ↑m * ↑n
    refine le_of_mul_le_mul_right ?_ (mul_pos a0 b0)
    --> ⊢ ↑(N / M) * (a * b) ≤ ↑m * ↑n * (a * b)
    calc _ ≤ N * v := by grw [l]; /-> ⊢ ↑(N / M) * (v * ↑M) ≤ ↑N * v -/ nlinarith
      _ ≤ (1 - t) ^ 2 * (A * B) := by grw [← ar, t2.le]; /-> ⊢ ↑N * ((1 - t) ^ 2 * v') ≤ (1 - t) ^ 2 * (↑N * v') -/ linarith
      _ = ((1 - t) * A) * ((1 - t) * B) := by ring
      _ ≤ (m * a) * (n * b) := by gcongr ?_ * ?_ <;> linarith
      _ = _ := by ring
  --> ⊢ 5 ≤ B
  · have : (1:ℝ) ≤ M := mod_cast M0
    nlinarith
  --> ⊢ ↑(N / M) * (e * ↑M) + ↑(N % M) * E ≤ e' * ↑N
  · have : (N % M : ℕ) * (E - e) ≤ M * |E - e| := by grw [← r, ← le_abs_self]
    linarith [congrArg (e * ·) dm]

lemma Cl.mono (h : Cl v e) (p : v ≤ a) (q : e ≤ b) : Cl a b := fun _ x _ y => h _ (p.trans_lt x) _ (q.trans_lt y)

lemma Cl.mix {w f x y : ℝ} (h : Cl v e) (k : Cl w f) (v0 : 0 < v) (w0 : 0 < w) (x0 : 0 < x) (y0 : 0 < y) (xy : y = 1 - x) :
    Cl (x * v + y * w) (x * e + y * f) := fun v' lv e' le => by
  --> ⊢ ∃ L, ∀ (a b : ℝ) (N : ℕ), L ≤ a → L ≤ b → L ≤ ↑N → ↑N * v' ≤ a * b → AR N a b (e' * ↑N)
  obtain ⟨d, d0, rfl⟩ : ∃ d > 0, v' = x * (v + 2 * d) + y * (w + 2 * d) := ⟨_, half_pos (sub_pos.2 lv), by rw [xy]; /-> ⊢ v' = x * (v + 2 * ((v' - (x * v + (1 - x) * w)) / 2)) + (1 - x) * (w + 2 * ((v' - (x * v + (1 - x) * w)) / 2)) -/ ring⟩
  --> ⊢ ∃ L, ∀ (a b : ℝ) (N : ℕ), L ≤ a → L ≤ b → L ≤ ↑N → ↑N * (x * (v + 2 * d) + y * (w + 2 * d)) ≤ a * b → AR N a b (e' * ↑N)
  obtain ⟨c, c0, rfl⟩ : ∃ d > 0, e' = x * e + y * f + 2 * d := ⟨_, half_pos (sub_pos.2 le), by ring⟩
  --> ⊢ ∃ L, ∀ (a b : ℝ) (N : ℕ), L ≤ a → L ≤ b → L ≤ ↑N → … → AR N a b ((x * e + y * f + 2 * c) * ↑N)
  obtain ⟨L1, h⟩ := h (v + d) (by linarith) (e + c) (by linarith)
  --> L1 : ℝ
  --> h : ∀ (a b : ℝ) (N : ℕ), L1 ≤ a → L1 ≤ b → L1 ≤ ↑N → ↑N * (v + d) ≤ a * b → AR N a b ((e + c) * ↑N)
  obtain ⟨L2, k⟩ := k (w + d) (by linarith) (f + c) (by linarith)
  --> L2 : ℝ
  --> k : ∀ (a b : ℝ) (N : ℕ), L2 ≤ a → L2 ≤ b → L2 ≤ ↑N → ↑N * (w + d) ≤ a * b → AR N a b ((f + c) * ↑N)
  obtain ⟨p, q, p0, q0, pq, ep, eq⟩ : ∃ p q, 0 < p ∧ 0 < q ∧ p + q = 1 ∧ p * (x * (v + 2 * d) + y * (w + 2 * d)) = x * (v + 2 * d) ∧
      q * (x * (v + 2 * d) + y * (w + 2 * d)) = y * (w + 2 * d) :=
    ⟨_, _, by positivity, by positivity, by field_simp, div_mul_cancel₀ _ (by positivity), div_mul_cancel₀ _ (by positivity)⟩
  have ev {p : ℝ} (h : 0 < p) (L) : ∀ᶠ a in atTop, L ≤ p * a := (tendsto_id.const_mul_atTop h).eventually_ge_atTop L
  obtain ⟨L, hL⟩ := eventually_atTop.1 ((ev p0 L1).and <| (ev q0 L2).and <| (ev one_pos 0).and <| (ev one_pos L1).and <| (ev one_pos L2).and <|
    (ev x0 (L1 + 1)).and <| (ev y0 L2).and <| (ev (mul_pos y0 d0) (w + d)).and (ev c0 |f - e|))
  --> L : ℝ
  --> hL : ∀ (b : ℝ), L ≤ b → L1 ≤ p * b ∧ L2 ≤ q * b ∧ 0 ≤ 1 * b ∧ L1 ≤ 1 * b ∧ L2 ≤ 1 * b ∧ L1 + 1 ≤ x * b ∧ L2 ≤ y * b ∧ w + d ≤ y * d * b ∧ |f - e| ≤ c * b
  refine ⟨L, fun a b N la lb lN ar => ?_⟩
  --> a b : ℝ;  N : ℕ;  la : L ≤ a;  lb : L ≤ b;  lN : L ≤ ↑N
  --> ar : ↑N * (x * (v + 2 * d) + y * (w + 2 * d)) ≤ a * b
  obtain ⟨a1, a2, a3, -⟩ := hL _ la
  --> a1 : L1 ≤ p * a;  a2 : L2 ≤ q * a;  a3 : 0 ≤ 1 * a
  obtain ⟨-, -, -, b1, b2, -⟩ := hL _ lb
  --> b1 : L1 ≤ 1 * b;  b2 : L2 ≤ 1 * b
  obtain ⟨-, -, N0, -, -, n1, n2, n3, n4⟩ := hL _ lN
  --> N0 : 0 ≤ 1 * ↑N;  n1 : L1 + 1 ≤ x * ↑N;  n2 : L2 ≤ y * ↑N;  n3 : w + d ≤ y * d * ↑N
  --> n4 : |f - e| ≤ c * ↑N
  rw [one_mul] at a3 b1 b2 N0
  --> a3 : 0 ≤ a;  b1 : L1 ≤ b;  b2 : L2 ≤ b;  N0 : 0 ≤ ↑N
  obtain ⟨m, m1, m2⟩ : ∃ m : ℕ, m ≤ x * N ∧ x * N < m + 1 := ⟨_, Nat.floor_le (by positivity), Nat.lt_floor_add_one _⟩
  obtain ⟨n, en⟩ := Nat.exists_eq_add_of_le (Nat.cast_le.1 (show (m:ℝ) ≤ N by nlinarith only [m1, xy, y0, N0]))
  --> n : ℕ;  en : N = m + n
  have en' : (n:ℝ) = y * N + (x * N - m) := by rw [en, xy]; push_cast; /-> ⊢ ↑n = (1 - x) * (↑m + ↑n) + (x * (↑m + ↑n) - ↑m) -/ ring
  refine ((h _ _ m a1 b1 (by linarith) ?_).h (k _ _ n a2 b2 (by linarith) ?_)).mono en.symm (by rw [← add_mul, pq, one_mul]) le_rfl ?_
  --> ⊢ ↑m * (v + d) ≤ p * a * b
  · grw [m1, mul_assoc p, ← ar, mul_left_comm, ep]; /-> ⊢ x * ↑N * (v + d) ≤ ↑N * (x * (v + 2 * d)) -/ linarith [show 0 ≤ x * N * d by positivity]
  --> ⊢ ↑n * (w + d) ≤ q * a * b
  · grw [show n ≤ y * N + 1 by linarith, mul_assoc q, ← ar, mul_left_comm, eq]; /-> ⊢ (y * ↑N + 1) * (w + d) ≤ ↑N * (y * (w + 2 * d)) -/ linarith
  --> ⊢ (e + c) * ↑m + (f + c) * ↑n ≤ (x * e + y * f + 2 * c) * ↑N
  · have := (abs_le.1 (abs_mul_le' (show |x * N - m| ≤ 1 from abs_le.2 ⟨by linarith, by linarith⟩) n4)).2
    --> this : (x * ↑N - ↑m) * (f - e) ≤ 1 * (c * ↑N)
    rw [en', xy]; /-> ⊢ (e + c) * ↑m + (f + c) * ((1 - x) * ↑N + (x * ↑N - ↑m)) ≤ (x * e + (1 - x) * f + 2 * c) * ↑N -/ linarith

def v0 : ℝ := 6.48 * √3
lemma v0_pos : 0 < v0 := by unfold v0; /-> ⊢ 0 < 6.48 * √3 -/ positivity

lemma Cl.box (h : Cl v e) (l : v < v0) (m : e < E) :
    ∀ᶠ n : ℕ in atTop, AR (2 * n ^ 2) (3.6 * n) (√3 * (3.6 * n)) (E * (2 * n ^ 2)) := by
  obtain ⟨L, h⟩ := h _ l _ m
  --> L : ℝ;  h : ∀ (a b : ℝ) (N : ℕ), L ≤ a → L ≤ b → L ≤ ↑N → ↑N * v0 ≤ a * b → AR N a b (E * ↑N)
  filter_upwards [tendsto_natCast_atTop_atTop.eventually_ge_atTop L, tendsto_natCast_atTop_atTop.eventually_ge_atTop (1:ℝ)] with n a b
  --> n : ℕ;  a : L ≤ ↑n;  b : 1 ≤ ↑n
  rw [show (2 * n ^ 2 : ℝ) = (2 * n ^ 2 : ℕ) by simp]
  --> ⊢ AR (2 * n ^ 2) (3.6 * ↑n) (√3 * (3.6 * ↑n)) (E * ↑(2 * n ^ 2))
  exact h (3.6 * n) (√3 * (3.6 * n)) (2 * n ^ 2) (by linarith) (by nlinarith [sqrt3.1]) (by push_cast; nlinarith) (by push_cast [v0]; /-> ⊢ 2 * ↑n ^ 2 * (6.48 * √3) ≤ 3.6 * ↑n * (√3 * (3.6 * ↑n)) -/ linarith)

lemma stable' {f : ℝ → ℝ} (x : Conf ι) (l : ∀ s, 0 ≤ s → 15000 * cl 0.16 s - 47 * kap 3.2 s ≤ f s) :
    1000 * PS (cl 0.16) x - 14000 * Fintype.card ι ≤ PS f x := by
  have := stable x (f := fun s => f s - 1000 * cl 0.16 s) fun s p => by linarith [l s p]
  --> this : -14000 * ↑(Fintype.card ι) ≤ PS (fun s => f s - 1000 * cl 0.16 s) x
  simp only [PS_sub, PS_cm] at this; /-> this : -14000 * ↑(Fintype.card ι) ≤ PS f x - 1000 * PS (cl 0.16) x -/ linarith

lemma Cl.lo (k : VK) (h : Cl v e) (l : v < v0) : -7000 ≤ e := by
  by_contra! m
  --> m : e < -7000  ⊢ False
  obtain ⟨E, a, b⟩ := exists_between m
  --> E : ℝ;  a : e < E;  b : E < -7000
  obtain ⟨n, h, p⟩ := ((h.box l a).and (eventually_gt_atTop 0)).exists
  --> n : ℕ;  h : AR (2 * n ^ 2) (3.6 * ↑n) (√3 * (3.6 * ↑n)) (E * (2 * ↑n ^ 2));  p : 0 < n
  obtain ⟨ψ, t, -, q⟩ := h (-7000 * (2 * n ^ 2)) (by gcongr)
  --> ψ : Conf (Fin (2 * n ^ 2)) → ℝ;  t : Tf ψ
  --> q : QF (fun x => 1 / 2 * PS vv x - -7000 * (2 * ↑n ^ 2)) ψ < 0
  linarith [t.q_ge (V := fun x => 1 / 2 * PS vv x - -7000 * (2 * n ^ 2)) (by fun_prop) (E := 0) fun x _ => by
    --> x : Conf (Fin (2 * n ^ 2));  x✝ : ψ x ≠ 0  ⊢ 0 ≤ 1 / 2 * PS vv x - -7000 * (2 * ↑n ^ 2)
    have := stable' x k.stab
    --> this : 1000 * PS (cl 0.16) x - 14000 * ↑(Fintype.card (Fin (2 * n ^ 2))) ≤ PS vv x
    simp at this; /-> this : 1000 * PS (cl 0.16) x ≤ PS vv x + 14000 * (2 * ↑n ^ 2) -/ linarith [PS_nn x (cl_nn 0.16)]]

lemma thermo (k : VK) {τ : ℝ} (t0 : 0 < τ) (t1 : τ < 1) (h : Cl (v0 * (1 - τ)) E) :
    ∃ e0, (∀ e > e0, ∃ v < v0, Cl v e) ∧ ∀ T ≥ 1, ∀ e < e0 + (T - 1) * (e0 - E) / τ, ¬Cl (v0 * T) e := by
  have p := v0_pos
  --> p : 0 < v0
  have p' : 0 < v0 * (1 - τ) := mul_pos p (by linarith)
  have a (e e') (c : Cl v0 e) (l : e < e') : ∃ v < v0, Cl v e' := by
    obtain ⟨x, x0, x1, x2⟩ := ex_pos ((eventually_lt_nhds one_pos).and
      (ContinuousAt.eventually_lt (g := fun _ => e') (f := fun x => x * E + (1 - x) * e) (by fun_prop) (by fun_prop) (by simpa)))
    --> x : ℝ;  x0 : 0 < x;  x1 : x < 1;  x2 : x * E + (1 - x) * e < e'
    exact ⟨_, by linarith [mul_pos (mul_pos p x0) t0], (h.mix c p' p x0 (by linarith) rfl).mono le_rfl x2.le⟩
  have bb : BddBelow {e | Cl v0 e} := ⟨-7001, fun e c => by
    --> e : ℝ;  c : e ∈ {e | Cl v0 e}  ⊢ -7001 ≤ e
    obtain ⟨v, l, c⟩ := a e (e + 1) c (by simp); /-> v : ℝ;  l : v < v0;  c : Cl v (e + 1) -/ linarith [c.lo k l]⟩
  refine ⟨sInf {e | Cl v0 e}, fun e l => ?_, fun T l e m c => ?_⟩
  --> e : ℝ;  l : e > sInf {e | Cl v0 e}  ⊢ ∃ v < v0, Cl v e
  · obtain ⟨_, c, l⟩ := exists_lt_of_csInf_lt (s := {e | Cl v0 e}) ⟨E, h.mono (by nlinarith) le_rfl⟩ l
    --> c : w✝ ∈ {e | Cl v0 e};  l : w✝ < e
    exact a _ _ c l
  --> T : ℝ;  l : T ≥ 1;  e : ℝ;  m : e < sInf {e | Cl v0 e} + (T - 1) * (sInf {e | Cl v0 e} - E) / τ
  --> c : Cl (v0 * T) e  ⊢ False
  rcases l.eq_or_lt with rfl | l
  --> l : 1 ≥ 1;  m : e < sInf {e | Cl v0 e} + (1 - 1) * (sInf {e | Cl v0 e} - E) / τ;  c : Cl (v0 * 1) e
  · rw [mul_one] at c; simp at m; /-> c : Cl v0 e;  m : e < sInf {e | Cl v0 e} -/ exact (csInf_le bb c).not_gt m
  --> l : 1 < T
  obtain ⟨t, q, rfl⟩ := exists_pos_add_of_lt' l
  --> t : ℝ;  q : 0 < t;  l✝ : 1 + t ≥ 1
  --> m : e < sInf {e | Cl v0 e} + (1 + t - 1) * (sInf {e | Cl v0 e} - E) / τ;  c : Cl (v0 * (1 + t)) e
  --> l : 1 < 1 + t
  have := csInf_le bb ((h.mix c p' (by positivity) (x := t / (τ + t)) (y := τ / (τ + t)) (by positivity) (by positivity) (by field_simp; ring)).mono
    (a := v0) (by field_simp; linarith) le_rfl)
  --> this : sInf {e | Cl v0 e} ≤ t / (τ + t) * E + τ / (τ + t) * e
  field_simp at this m; /-> this : sInf {e | Cl v0 e} * (τ + t) ≤ t * E + τ * e;  m : τ * e < sInf {e | Cl v0 e} * τ + (1 + t - 1) * (sInf {e | Cl v0 e} - E) -/ linarith

lemma potential_eq (x : Conf (Fin N)) : potential x = 1 / 2 * PS vv x := by
  have a (i : Fin N) : RS vv x i = ∑ j ∈ Ioi i, vv (sd (x i) (x j)) + ∑ j ∈ Iio i, vv (sd (x i) (x j)) := by
    rw [← sum_disjUnion (disjoint_Ioi_Iio i), RS]; congr 1; ext j; /-> j : Fin N  ⊢ j ∈ {i}ᶜ ↔ j ∈ (Ioi i).disjUnion (Iio i) ⋯ -/ simp [eq_comm]
  simp only [PS, a, sum_add_distrib]
  --> ⊢ potential x = 1 / 2 * (∑ x_1, ∑ j > x_1, vv (sd (x x_1) (x j)) + ∑ x_1, ∑ j < x_1, vv (sd (x x_1) (x j)))
  rw [sum_comm' (t' := univ) (s' := fun j => Iio j) (by simp)]
  --> ⊢ potential x = 1 / 2 * (∑ y, ∑ x_1 < y, vv (sd (x x_1) (x y)) + ∑ x_1, ∑ j < x_1, vv (sd (x x_1) (x j)))
  simp [potential, vv, sd_eq]
  --> ⊢ ∑ i, ∑ j < i, pair ‖x i - x j‖ = 2⁻¹ * (∑ x_1, ∑ x_2 < x_1, pair ‖x x_2 - x x_1‖ + ∑ i, ∑ j < i, pair ‖x i - x j‖)
  conv_rhs => enter [2, 1, 2, i, 2, j]; rw [norm_sub_rev]
  --> ⊢ ∑ i, ∑ j < i, pair ‖x i - x j‖ = 2⁻¹ * (∑ i, ∑ j < i, pair ‖x i - x j‖ + ∑ i, ∑ j < i, pair ‖x i - x j‖)
  ring
lemma energy_eq {ψ : Conf (Fin N) → ℝ} (t : Tf ψ) : energy potential ψ = QF (fun x => 1 / 2 * PS vv x) ψ := by
  rw [t.q_eq (by fun_prop), ← (HI.sum univ fun a _ => (t.cp a).n).2]
  --> ⊢ energy potential ψ = (6.0596 * ∫ (x : Conf (Fin N)), ∑ i, pd i ψ x ^ 2) + ∫ (x : Conf (Fin N)), 1 / 2 * PS vv x * ψ x ^ 2
  simp only [energy, potential_eq, Fintype.sum_prod_type]; /-> ⊢ kinetic ψ + ∫ (x : Fin N → Space), 1 / 2 * PS vv x * ψ x ^ 2 = (6.0596 * ∫ (x : Conf (Fin N)), ∑ x_1, ∑ y, pd (x_1, y) ψ x ^ 2) + … -/ rfl

lemma AR.state {L} (h : AR N L (√3 * L) E) (l : E < F) : ∃ φ, IsState N L φ ∧ energy potential φ < F := by
  obtain ⟨ψ0, t0, s0, q0⟩ := Ach.shift h 1 1 F l
  --> ψ0 : Conf (Fin N) → ℝ;  t0 : Tf ψ0
  --> s0 : ∀ (x : Conf (Fin N)), ψ0 x ≠ 0 → ∀ (i : Fin N), x i ∈ Rect (0 + 1) (L - 3 + 1) (0 + 1) (√3 * L - 3 + 1)
  --> q0 : QF (fun x => 1 / 2 * PS vv x - F) ψ0 < 0
  have c : Continuous fun x : Conf (Fin N) => 1 / 2 * PS vv x - F := by fun_prop
  obtain ⟨ψ, s, q, su⟩ := smoothen c t0 q0
  --> ψ : Conf (Fin N) → ℝ;  s : Sm ψ;  q : QF (fun x => 1 / 2 * PS vv x - F) ψ < 0
  --> su : ∀ (x : Conf (Fin N)), ψ x ≠ 0 → ∃ y, ‖y‖ ≤ 1 ∧ ψ0 (x - y) ≠ 0
  have z (x) (n : ψ x ≠ 0) : x ∈ box N L := fun i => by
    --> x : Conf (Fin N);  n : ψ x ≠ 0;  i : Fin N
    --> ⊢ (x i).ofLp 0 ∈ Set.Icc 0 L ∧ (x i).ofLp 1 ∈ Set.Icc 0 (√3 * L)
    obtain ⟨y, a, b⟩ := su x n
    --> y : Conf (Fin N);  a : ‖y‖ ≤ 1;  b : ψ0 (x - y) ≠ 0
    obtain ⟨⟨b1, b2⟩, b3, b4⟩ := s0 _ b i
    --> b1 : 0 + 1 ≤ ((x - y) i).ofLp 0;  b2 : ((x - y) i).ofLp 0 ≤ L - 3 + 1
    --> b3 : 0 + 1 ≤ ((x - y) i).ofLp 1;  b4 : ((x - y) i).ofLp 1 ≤ √3 * L - 3 + 1
    have k (k) := abs_le.1 ((PiLp.norm_apply_le (y i) k).trans ((norm_le_pi_norm y _).trans a))
    --> k : ∀ (k : Fin 2), -1 ≤ (y i).ofLp k ∧ (y i).ofLp k ≤ 1
    simp at b1 b2 b3 b4
    --> b1 : 1 ≤ (x i).ofLp 0 - (y i).ofLp 0;  b2 : (x i).ofLp 0 ≤ L - 3 + 1 + (y i).ofLp 0
    --> b3 : 1 ≤ (x i).ofLp 1 - (y i).ofLp 1;  b4 : (x i).ofLp 1 ≤ √3 * L - 3 + 1 + (y i).ofLp 1
    obtain ⟨_, _⟩ := k 0; obtain ⟨_, _⟩ := k 1
    --> left✝¹ : -1 ≤ (y i).ofLp 0;  right✝¹ : (y i).ofLp 0 ≤ 1;  left✝ : -1 ≤ (y i).ofLp 1
    --> right✝ : (y i).ofLp 1 ≤ 1
    refine ⟨⟨?_, ?_⟩, ?_, ?_⟩ <;> linarith
  let ρ (x : Conf (Fin N)) := ∑ σ : Equiv.Perm (Fin N), ψ (x ∘ σ) ^ 2
  have g : HG ρ fun a x => 2 * ∑ σ : Equiv.Perm (Fin N), ψ (x ∘ σ) * pd (σ.symm a.1, a.2) ψ (x ∘ σ) :=
    (HG.sum univ fun σ : Equiv.Perm (Fin N) => (pd_reidx σ s.tf.1).sq).congr fun a x => by
      --> a : Fin N × Fin 2;  x : Conf (Fin N)
      --> ⊢ (∑ i, 2 * ψ (x ∘ ⇑i) * ∑ i_1, if a.1 = i i_1 then pd (i_1, a.2) ψ (x ∘ ⇑i) else 0) = 2 * ∑ σ, ψ (x ∘ ⇑σ) * pd ((Equiv.symm σ) a.1, a.2) ψ (x ∘ ⇑σ)
      simp [← Equiv.symm_apply_eq, mul_sum, mul_assoc]
  have z' (x) (n : x ∉ box N L) : ρ x = 0 := sum_eq_zero fun σ _ => by
    --> x : Fin N → Space;  n : x ∉ _root_.box N L;  σ : Equiv.Perm (Fin N);  x✝ : σ ∈ univ
    --> ⊢ ψ (x ∘ ⇑σ) ^ 2 = 0
    by_contra e; /-> e : ¬ψ (x ∘ ⇑σ) ^ 2 = 0  ⊢ False -/ exact n fun i => by simpa using z (x ∘ σ) (by simpa using e) (σ.symm i)
  have K : IsCompact (box N L) := isCompact_pi_infinite fun _ => Rect_cpt 0 L 0 (√3 * L)
  have i (σ : Equiv.Perm (Fin N)) {f : Conf (Fin N) → ℝ} {a} (h : HI f a) : HI (fun x => f (x ∘ σ)) a := by
    have m := (volume_measurePreserving_piCongrLeft (fun _ => Space) σ).symm
    --> m : MeasurePreserving (⇑(MeasurableEquiv.piCongrLeft (fun x => Space) σ).symm) volume volume
    exact ⟨m.integrable_comp_of_integrable h.1, (m.integral_comp' f).trans h.2⟩
  obtain ⟨ε, e0, t, q⟩ := sqrt_lemma (k := fun x => ∑ σ : Equiv.Perm (Fin N), ∑ a, pd a ψ (x ∘ σ) ^ 2) ⟨g.1, .intro K z'⟩ (fun x => by positivity) c
    ((HI.sum univ fun σ _ => i σ (s.tf.q c)).congr (fun x => by
      --> x : Fin N → Space
      --> ⊢ ∑ i, (6.0596 * ∑ a, pd a ψ (x ∘ ⇑i) ^ 2 + (1 / 2 * PS vv (x ∘ ⇑i) - F) * ψ (x ∘ ⇑i) ^ 2) = 6.0596 * ∑ σ, ∑ a, pd a ψ (x ∘ ⇑σ) ^ 2 + (1 / 2 * PS vv x - F) * ρ x
      have (σ : Equiv.Perm (Fin N)) : PS vv (x ∘ σ) = PS vv x :=
        Fintype.sum_equiv σ _ _ fun i => sum_equiv σ (by simp) (by simp)
      simp only [this, sum_add_distrib, ← mul_sum, ρ]) rfl) (fun x => by positivity) (fun x => by
      --> x : Conf (Fin N)  ⊢ ∑ a, pd a ρ x ^ 2 ≤ 4 * ρ x * ∑ σ, ∑ a, pd a ψ (x ∘ ⇑σ) ^ 2
      simp only [g.2, mul_pow]
      --> ⊢ ∑ x_1, 2 ^ 2 * (∑ σ, ψ (x ∘ ⇑σ) * pd ((Equiv.symm σ) x_1.1, x_1.2) ψ (x ∘ ⇑σ)) ^ 2 ≤ …
      grw [sum_mul_sq_le_sq_mul_sq]
      --> ⊢ ∑ x_1, 2 ^ 2 * ((∑ i, ψ (x ∘ ⇑i) ^ 2) * ∑ i, pd ((Equiv.symm i) x_1.1, x_1.2) ψ (x ∘ ⇑i) ^ 2) ≤ …
      simp only [← mul_sum]; rw [sum_comm, ← mul_assoc]
      --> ⊢ (2 ^ 2 * ∑ i, ψ (x ∘ ⇑i) ^ 2) * ∑ y, ∑ x_1, pd ((Equiv.symm y) x_1.1, x_1.2) ψ (x ∘ ⇑y) ^ 2 ≤ …
      refine le_of_eq (congrArg₂ _ (by norm_num [ρ]) (sum_congr rfl fun σ _ => ?_))
      --> σ : Equiv.Perm (Fin N);  x✝ : σ ∈ univ
      --> ⊢ ∑ x_1, pd ((Equiv.symm σ) x_1.1, x_1.2) ψ (x ∘ ⇑σ) ^ 2 = ∑ a, pd a ψ (x ∘ ⇑σ) ^ 2
      exact Fintype.sum_equiv (σ.symm.prodCongr (.refl _)) _ _ fun _ => rfl) (sum_neg (fun _ _ => q) univ_nonempty)
  --> ε : ℝ;  e0 : 0 < ε;  t : Tf fun x => √(ρ x + ε) - √ε
  --> q : (QF (fun x => 1 / 2 * PS vv x - F) fun x => √(ρ x + ε) - √ε) < 0
  obtain ⟨a, n, q⟩ := t.normalize c q
  --> a : ℝ;  n : (nrm fun x => a * (√(ρ x + ε) - √ε)) = 1
  --> q : (QF (fun x => 1 / 2 * PS vv x - F) fun x => a * (√(ρ x + ε) - √ε)) < 0
  have t' := t.ml (contDiff_const (c := a))
  --> t' : Tf fun x => a * (√(ρ x + ε) - √ε)
  rw [t'.q_sub (by fun_prop), n, ← energy_eq t'] at q
  --> q : (energy potential fun x => a * (√(ρ x + ε) - √ε)) - F * 1 < 0
  refine ⟨fun x => a * (√(ρ x + ε) - √ε), ⟨contDiff_const.mul ((((ContDiff.sum fun σ _ => (s.1.comp ?_).pow 2).add contDiff_const).sqrt fun x => by positivity).sub contDiff_const),
    fun x m => by_contra fun e => m (by simp [z' x e]), fun i j x => ?_, n⟩, by linarith⟩
  --> σ : Equiv.Perm (Fin N);  x✝ : σ ∈ univ  ⊢ ContDiff ℝ ↑⊤ fun x => x ∘ ⇑σ
  · exact contDiff_pi.2 fun i => contDiff_apply _ _ _
  --> i j : Fin N;  x : Fin N → Space
  --> ⊢ (fun x => a * (√(ρ x + ε) - √ε)) (x ∘ ⇑(Equiv.swap i j)) = (fun x => a * (√(ρ x + ε) - √ε)) x
  · beta_reduce; /-> ⊢ a * (√(ρ (x ∘ ⇑(Equiv.swap i j)) + ε) - √ε) = a * (√(ρ x + ε) - √ε) -/ rw [show ρ (x ∘ Equiv.swap i j) = ρ x from Fintype.sum_equiv (.mulLeft (.swap i j)) _ _ fun _ => rfl]

lemma hard {c L d} (n : ¬Cl v e) (p : 0 < c) (L0 : 0 ≤ L) (d0 : 0 ≤ d)
    (l : (c * (L + 2 * d) + 3) * (c * (√3 * L + 2 * d) + 3) ≤ v * Fintype.card ι) (ψ : Conf ι → ℝ) (t : Tf ψ)
    (s : ∀ x, ψ x ≠ 0 → ∀ i, x i ∈ Rc L d) :
    0 ≤ QF (fun x => c ^ 2 * (1 / 2 * PS (fun s => vv (c ^ 2 * s)) x - e * Fintype.card ι)) ψ := not_lt.1 fun q => by
  --> ⊢ False
  refine n (AR.cl (Ach.fin fun E m => ach_aff t p !₂[c * d, c * d] (fun x n i => ?_)
    ((t.q_mono (by fun_prop) (by fun_prop) fun x _ => by gcongr).trans_lt q)) (by positivity) (by positivity) l)
  --> E : ℝ;  m : E > e * ↑(Fintype.card ι);  x : Conf ι;  n : ψ x ≠ 0;  i : ι
  --> ⊢ c • x i + !₂[c * d, c * d] ∈ Rect 0 (c * (L + 2 * d) + 3 - 3) 0 (c * (√3 * L + 2 * d) + 3 - 3)
  obtain ⟨⟨_, _⟩, _, _⟩ := s x n i
  --> left✝¹ : -d ≤ (x i).ofLp 0;  right✝¹ : (x i).ofLp 0 ≤ L + d;  left✝ : -d ≤ (x i).ofLp 1
  --> right✝ : (x i).ofLp 1 ≤ √3 * L + d
  refine ⟨⟨?_, ?_⟩, ?_, ?_⟩ <;> simp <;> nlinarith

lemma ims : ∃ C : ℝ, ∀ (N : ℕ) (V : Conf (Fin N) → ℝ) (L δ K M : ℝ) U U', Continuous V → Wall L δ U U' → δ ≤ 1 → 0 < K →
    0 < M → N ≤ M → 2 * M ≤ L ^ 2 / δ → (∀ x, -K * M ≤ V x) →
    (∀ ψ, Tf ψ → (∀ x, ψ x ≠ 0 → ∀ i, x i ∈ Rc L (δ * L)) → 0 ≤ QF V ψ) →
    ∀ ψ, Tf ψ → 0 ≤ QF (fun x => V x + K * ∑ i, U (x i) + C) ψ := by
  obtain ⟨C, -, hC⟩ := st_bd (f := fun t => Real.pi / 2 * (t + 2)) (by fun_prop)
  --> C : ℝ;  hC : ∀ (t : ℝ), |deriv st t * (Real.pi / 2 * (t + 2))| ≤ C
  refine ⟨6.0596 * (2 * C ^ 2), fun N V L δ K M U U' c w d1 K0 M0 NM ML lo h ψ t => ?_⟩
  --> N : ℕ;  V : Conf (Fin N) → ℝ;  L δ K M : ℝ;  U : Space → ℝ;  U' : Fin 2 → Space → ℝ;  c : Continuous V
  --> w : Wall L δ U U';  d1 : δ ≤ 1;  K0 : 0 < K;  M0 : 0 < M;  NM : ↑N ≤ M;  ML : 2 * M ≤ L ^ 2 / δ
  --> lo : ∀ (x : Conf (Fin N)), -K * M ≤ V x
  --> h : ∀ (ψ : Conf (Fin N) → ℝ), Tf ψ → (∀ (x : Conf (Fin N)), ψ x ≠ 0 → ∀ (i : Fin N), x i ∈ Rc L (δ * L)) → 0 ≤ QF V ψ
  --> ψ : Conf (Fin N) → ℝ;  t : Tf ψ  ⊢ 0 ≤ QF (fun x => V x + K * ∑ i, U (x i) + 6.0596 * (2 * C ^ 2)) ψ
  have nn := w.nn; have := w.h.c
  --> nn : ∀ (y : Space), 0 ≤ U y;  this : Continuous U
  obtain ⟨θ, θ', g, a, b, d⟩ : ∃ (θ : Conf (Fin N) → ℝ) (θ' : _), HG θ θ' ∧ (∀ x, ∑ i, U (x i) ≤ M → θ x = 0) ∧
      (∀ x, 2 * M ≤ ∑ i, U (x i) → θ x = Real.pi / 2) ∧ ∀ x, ∑ a, θ' a x ^ 2 ≤ 2 * C ^ 2 := by
    refine ⟨_, _, w.h.sum.comp ((st_d.comp ((D1.id.cmul M⁻¹).sub (.const 1))).cmul (Real.pi / 2)),
      fun x l => by rw [st0 (by field_simp; linarith), mul_zero], fun x l => by rw [st1 (by field_simp; linarith), mul_one], fun x => ?_⟩
    --> x : Conf (Fin N)
    --> ⊢ ∑ a, (Real.pi / 2 * (deriv st (M⁻¹ * ∑ i, U (x i) - 1) * (M⁻¹ * 1 - 0)) * U' a.2 (x a.1)) ^ 2 ≤ 2 * C ^ 2
    have a (k) : ∑ i, U' k (x i) ^ 2 ≤ (M + ∑ i, U (x i)) ^ 2 := by
      simp only [← sq_abs (U' _ _)]
      --> ⊢ ∑ x_1, |U' k (x x_1)| ^ 2 ≤ (M + ∑ i, U (x i)) ^ 2
      grw [sum_sq_le_sq_sum_of_nonneg (by simp)]; gcongr ?_ ^ 2
      --> ⊢ ∑ i, |U' k (x i)| ≤ M + ∑ i, U (x i)
      exact (sum_le_sum fun i _ => (w.d k (x i)).trans (mul_le_of_le_one_left (by linarith [nn (x i)]) d1)).trans (by simpa [sum_add_distrib])
    grw [← hC (M⁻¹ * ∑ i, U (x i) - 1), sq_abs]
    --> ⊢ … ≤ 2 * (deriv st (M⁻¹ * ∑ i, U (x i) - 1) * (Real.pi / 2 * (M⁻¹ * ∑ i, U (x i) - 1 + 2))) ^ 2
    simp only [mul_pow _ (U' _ _), ← mul_sum, Fintype.sum_prod_type_right, Fin.sum_univ_two]
    --> ⊢ (Real.pi / 2 * …) ^ 2 * (∑ x_1, U' 0 (x x_1) ^ 2 + ∑ x_1, U' 1 (x x_1) ^ 2) ≤ …
    grw [a, a]; generalize deriv st _ = z
    --> z : ℝ
    --> ⊢ (Real.pi / 2 * (z * (M⁻¹ * 1 - 0))) ^ 2 * ((M + ∑ i, U (x i)) ^ 2 + (M + ∑ i, U (x i)) ^ 2) ≤ 2 * (z * …) ^ 2
    apply le_of_eq; field_simp; /-> ⊢ z ^ 2 * (1 - M * 0) ^ 2 * (M + ∑ i, U (x i)) ^ 2 * (1 + 1) = 2 * z ^ 2 * (∑ i, U (x i) - M + 2 * M) ^ 2 -/ ring
  --> θ : Conf (Fin N) → ℝ;  θ' : Fin N × Fin 2 → Conf (Fin N) → ℝ;  g : HG θ θ'
  --> a : ∀ (x : Conf (Fin N)), ∑ i, U (x i) ≤ M → θ x = 0
  --> b : ∀ (x : Conf (Fin N)), 2 * M ≤ ∑ i, U (x i) → θ x = Real.pi / 2
  --> d : ∀ (x : Conf (Fin N)), ∑ a, θ' a x ^ 2 ≤ 2 * C ^ 2
  have g1 := g.comp ⟨Real.hasDerivAt_cos, by fun_prop⟩
  --> g1 : HG (fun x => Real.cos (θ x)) fun a x => -Real.sin (θ x) * θ' a x
  have g2 := g.comp ⟨Real.hasDerivAt_sin, by fun_prop⟩
  --> g2 : HG (fun x => Real.sin (θ x)) fun a x => Real.cos (θ x) * θ' a x
  have c' : Continuous fun x => V x + K * ∑ i, U (x i) := by fun_prop
  have q1 := (h _ (t.ml g1.1) fun x n i => by_contra fun m => n (by
    --> x : Conf (Fin N);  n : Real.cos (θ x) * ψ x ≠ 0;  i : Fin N;  m : x i ∉ Rc L (δ * L)
    --> ⊢ Real.cos (θ x) * ψ x = 0
    simp [b x (ML.trans ((w.big _ m).trans (single_le_sum (fun i _ => nn (x i)) (mem_univ i))))])).trans
    ((t.ml g1.1).q_mono c c' fun x _ => le_add_of_nonneg_right (mul_nonneg K0.le (sum_nonneg fun _ _ => nn _)))
  --> q1 : 0 ≤ QF (fun x => V x + K * ∑ i, U (x i)) fun x => Real.cos (θ x) * ψ x
  have q2 := (t.ml g2.1).q_ge c' (E := 0) fun x n => not_lt.1 fun l => n (by simp [a x (by nlinarith [lo x])])
  --> q2 : (0 * nrm fun x => Real.sin (θ x) * ψ x) ≤ QF (fun x => V x + K * ∑ i, U (x i)) fun x => Real.sin (θ x) * ψ x
  refine le_trans (by linarith) ((((t.ml g1.1).q c').add ((t.ml g2.1).q c')).le (t.q (by fun_prop)) fun x => ?_)
  --> x : Conf (Fin N)
  --> ⊢ 6.0596 * ∑ a, pd a (fun x => Real.cos (θ x) * ψ x) x ^ 2 + (V x + K * ∑ i, U (x i)) * (Real.cos (θ x) * ψ x) ^ 2 + (6.0596 * ∑ a, pd a (fun x => Real.sin (θ x) * ψ x) x ^ 2 + (V x + K * ∑ i, U (x i)) * (Real.sin (θ x) * ψ x) ^ 2) ≤ 6.0596 * ∑ a, pd a ψ x ^ 2 + (V x + K * ∑ i, U (x i) + 6.0596 * (2 * C ^ 2)) * ψ x ^ 2
  simp only [(g1.mul t.hg).2, (g2.mul t.hg).2]
  --> ⊢ 6.0596 * ∑ x_1, (-Real.sin (θ x) * θ' x_1 x * ψ x + Real.cos (θ x) * pd x_1 ψ x) ^ 2 + … + (6.0596 * ∑ x_1, (Real.cos (θ x) * θ' x_1 x * ψ x + Real.sin (θ x) * pd x_1 ψ x) ^ 2 + …) ≤ …
  have e := Real.cos_sq_add_sin_sq (θ x)
  --> e : Real.cos (θ x) ^ 2 + Real.sin (θ x) ^ 2 = 1
  generalize Real.cos _ = u at *; generalize Real.sin _ = v at *
  --> u v : ℝ;  e : u ^ 2 + v ^ 2 = 1
  --> ⊢ 6.0596 * ∑ x_1, (-v * θ' x_1 x * ψ x + u * pd x_1 ψ x) ^ 2 + (V x + K * ∑ i, U (x i)) * (u * ψ x) ^ 2 + (6.0596 * ∑ x_1, (u * θ' x_1 x * ψ x + v * pd x_1 ψ x) ^ 2 + (V x + K * ∑ i, U (x i)) * (v * ψ x) ^ 2) ≤ …
  have : ∑ a, (-v * θ' a x * ψ x + u * pd a ψ x) ^ 2 + ∑ a, (u * θ' a x * ψ x + v * pd a ψ x) ^ 2 =
      ∑ a, pd a ψ x ^ 2 + ψ x ^ 2 * ∑ a, θ' a x ^ 2 := by
    simp only [mul_sum, ← sum_add_distrib]
    --> ⊢ ∑ x_1, ((-v * θ' x_1 x * ψ x + u * pd x_1 ψ x) ^ 2 + (u * θ' x_1 x * ψ x + v * pd x_1 ψ x) ^ 2) = ∑ x_1, (pd x_1 ψ x ^ 2 + ψ x ^ 2 * θ' x_1 x ^ 2)
    exact sum_congr rfl fun a _ => by linear_combination (pd a ψ x ^ 2 + ψ x ^ 2 * θ' a x ^ 2) * e
  linear_combination 6.0596 * this + (V x + K * ∑ i, U (x i)) * ψ x ^ 2 * e + 6.0596 * ψ x ^ 2 * d x

/-- Soft walls cost nothing. -/
lemma soft (k : VK) {T : ℝ} (p : 0 < T) (n : ¬Cl (v0 * T) e) : ∀ᶠ δ in 𝓝 0, 0 < δ → ∀ᶠ L : ℝ in atTop, ∀ N : ℕ, N = L ^ 2 / 6.48 →
    ∀ U U', Wall L δ U U' → ∀ ψ : ℕ → Conf (Fin N) → ℝ, (∀ n, Tf (ψ n)) → Po fun n x => 6.0596 * ∑ a, pd a (ψ n) x ^ 2 +
      T * (1 / 2 * PS (fun s => vv (T * s)) x - e * N + 1 / 2 * ∑ i, U (x i)) * ψ n x ^ 2 := by
  obtain ⟨v, lv, e', le, n'⟩ : ∃ v > v0 * T, ∃ e' > e, ¬Cl v e' := by
    contrapose! n; intro v' a e' b
    --> n : ∀ v > v0 * T, ∀ e' > e, Cl v e';  v' : ℝ;  a : v' > v0 * T;  e' : ℝ;  b : e' > e
    --> ⊢ ∃ L, ∀ (a b : ℝ) (N : ℕ), L ≤ a → L ≤ b → L ≤ ↑N → ↑N * v' ≤ a * b → AR N a b (e' * ↑N)
    obtain ⟨_, a, a'⟩ := exists_between a; obtain ⟨_, b, b'⟩ := exists_between b
    --> a : v0 * T < w✝¹;  a' : w✝¹ < v';  b : e < w✝;  b' : w✝ < e'
    exact n _ a _ b _ a' _ b'
  obtain ⟨c, c0, rfl⟩ : ∃ c > 0, c ^ 2 = T := ⟨_, by positivity, Real.sq_sqrt p.le⟩
  --> ⊢ ∀ᶠ (δ : ℝ) in 𝓝 0, 0 < δ → ∀ᶠ (L : ℝ) in atTop, ∀ (N : ℕ), ↑N = L ^ 2 / 6.48 → ∀ (U : Space → ℝ) (U' : Fin 2 → Space → ℝ), Wall L δ U U' → ∀ (ψ : ℕ → Conf (Fin N) → ℝ), (∀ (n : ℕ), Tf (ψ n)) → Po fun n x => 6.0596 * ∑ a, pd a (ψ n) x ^ 2 + c ^ 2 * (1 / 2 * PS (fun s => vv (c ^ 2 * s)) x - e * ↑N + 1 / 2 * ∑ i, U (x i)) * ψ n x ^ 2
  obtain ⟨C, hC⟩ := ims
  --> C : ℝ
  --> hC : ∀ (N : ℕ) (V : Conf (Fin N) → ℝ) (L δ K M : ℝ) (U : Space → ℝ) (U' : Fin 2 → Space → ℝ), Continuous V → Wall L δ U U' → δ ≤ 1 → 0 < K → 0 < M → ↑N ≤ M → 2 * M ≤ L ^ 2 / δ → (∀ (x : Conf (Fin N)), -K * M ≤ V x) → (∀ (ψ : Conf (Fin N) → ℝ), Tf ψ → (∀ (x : Conf (Fin N)), ψ x ≠ 0 → ∀ (i : Fin N), x i ∈ Rc L (δ * L)) → 0 ≤ QF V ψ) → ∀ (ψ : Conf (Fin N) → ℝ), Tf ψ → 0 ≤ QF (fun x => V x + K * ∑ i, U (x i) + C) ψ
  let f (δ z : ℝ) := 6.48 * ((c * (1 + 2 * δ) + 3 * z) * (c * (√3 + 2 * δ) + 3 * z))
  obtain ⟨B, B1, B2⟩ := exists_ge_ge 1 (14000 + 2 * e')
  --> B : ℝ;  B1 : 1 ≤ B;  B2 : 14000 + 2 * e' ≤ B
  filter_upwards [eventually_lt_nhds one_pos, eventually_lt_nhds (show 0 < 1 / B by positivity),
    ContinuousAt.eventually_lt (f := fun δ => f δ 0) (g := fun _ => v) (x₀ := 0) (by fun_prop) (by fun_prop) (by unfold v0 at lv; simp only [f]; linarith)] with δ d1 d2 d3 d0
  --> δ : ℝ;  d1 : δ < 1;  d2 : δ < 1 / B;  d3 : f δ 0 < v;  d0 : 0 < δ
  filter_upwards [eventually_gt_atTop 0, tendsto_inv_atTop_zero.eventually (ContinuousAt.eventually_lt (f := f δ) (g := fun _ => v) (by fun_prop) (by fun_prop) d3),
    (((tendsto_pow_atTop two_ne_zero).atTop_div_const (show (0:ℝ) < 6.48 by norm_num)).const_mul_atTop (mul_pos p (sub_pos.2 le))).eventually_ge_atTop C] with L L0 L1 L2 N eN U U' w ψ t
  --> L : ℝ;  L0 : 0 < L;  L1 : f δ L⁻¹ < v;  L2 : C ≤ c ^ 2 * (e' - e) * (L ^ 2 / 6.48);  N : ℕ
  --> eN : ↑N = L ^ 2 / 6.48;  U : Space → ℝ;  U' : Fin 2 → Space → ℝ;  w : Wall L δ U U'
  --> ψ : ℕ → Conf (Fin N) → ℝ;  t : ∀ (n : ℕ), Tf (ψ n)
  have := w.h.c
  --> this : Continuous U
  have N0 : (0:ℝ) < N := by rw [eN]; /-> ⊢ 0 < L ^ 2 / 6.48 -/ positivity
  refine .of (fun n => (t n).q (by fun_prop)) fun m => ?_
  --> m : ℕ
  --> ⊢ 0 ≤ QF (fun x => c ^ 2 * (1 / 2 * PS (fun s => vv (c ^ 2 * s)) x - e * ↑N + 1 / 2 * ∑ i, U (x i))) (ψ m)
  refine (hC N _ L δ (c ^ 2 / 2) (B * N) U U' (by fun_prop) w d1.le (by positivity) (by positivity) (by nlinarith) ?_ (fun x => ?_)
    (hard n' c0 L0.le (by positivity) ?_) _ (t m)).trans ((t m).q_mono (by fun_prop) (by fun_prop) fun x _ => ?_)
  --> ⊢ 2 * (B * ↑N) ≤ L ^ 2 / δ
  · rw [eN]; field_simp at d2 ⊢; /-> d2 : δ * B < 1  ⊢ δ * B * 2 ≤ 6.48 -/ linarith
  --> x : Conf (Fin N)
  --> ⊢ -(c ^ 2 / 2) * (B * ↑N) ≤ c ^ 2 * (1 / 2 * PS (fun s => vv (c ^ 2 * s)) x - e' * ↑(Fintype.card (Fin N)))
  · have a := stable' (c • x) k.stab
    --> a : 1000 * PS (cl 0.16) (c • x) - 14000 * ↑(Fintype.card (Fin N)) ≤ PS vv (c • x)
    rw [show PS vv (c • x) = PS (fun s => vv (c ^ 2 * s)) x from sum_congr rfl fun i _ => sum_congr rfl fun j _ => congrArg vv (by simp [sd]; ring)] at a
    --> a : 1000 * PS (cl 0.16) (c • x) - 14000 * ↑(Fintype.card (Fin N)) ≤ PS (fun s => vv (c ^ 2 * s)) x
    rw [Fintype.card_fin] at *
    --> a : 1000 * PS (cl 0.16) (c • x) - 14000 * ↑N ≤ PS (fun s => vv (c ^ 2 * s)) x
    --> ⊢ -(c ^ 2 / 2) * (B * ↑N) ≤ c ^ 2 * (1 / 2 * PS (fun s => vv (c ^ 2 * s)) x - e' * ↑N)
    linear_combination c ^ 2 / 2 * (a + (N:ℝ) * B2 + 1000 * PS_nn (c • x) (cl_nn 0.16))
  --> ⊢ (c * (L + 2 * (δ * L)) + 3) * (c * (√3 * L + 2 * (δ * L)) + 3) ≤ v * ↑(Fintype.card (Fin N))
  · grw [Fintype.card_fin, ← L1.le, eN]; simp only [f]; apply le_of_eq; /-> ⊢ … = 6.48 * ((c * (1 + 2 * δ) + 3 * L⁻¹) * (c * (√3 + 2 * δ) + 3 * L⁻¹)) * (L ^ 2 / 6.48) -/ field_simp
  --> x : Conf (Fin N);  x✝ : ψ m x ≠ 0
  --> ⊢ c ^ 2 * (… - e' * ↑(Fintype.card (Fin N))) + c ^ 2 / 2 * ∑ i, U (x i) + C ≤ c ^ 2 * (1 / 2 * PS (fun s => vv (c ^ 2 * s)) x - e * ↑N + 1 / 2 * ∑ i, U (x i))
  · rw [← eN] at L2; rw [Fintype.card_fin]; /-> L2 : C ≤ c ^ 2 * (e' - e) * ↑N  ⊢ c ^ 2 * (… - e' * ↑N) + c ^ 2 / 2 * ∑ i, U (x i) + C ≤ … -/ linarith

end Thermo

end

noncomputable section
open MeasureTheory Filter Topology Finset

/-! ## Reduction to a statement about stationary states -/

/-- What a certificate proves. -/
def Certified (σ τ EU b : ℝ) : Prop := ∀ C : ℝ, ∀ᶠ δ in 𝓝 0, 0 < δ → ∀ᶠ L in atTop,
  ∀ N u u' U U' E (ψ : ℕ → Conf (Fin N) → ℝ), Sys u u' L δ U U' E ψ →
  Po (fun n x => C * N * ψ n x ^ 2 - ∑ a, pd a (ψ n) x ^ 2) →
  Po (fun n x => ((EU + 1e-4) * N + 1e-10 * PS (kap 40) x - PS (fun s => vv s - τ * (s * dv s)) x / 2) * ψ n x ^ 2
    - 6.0596 * (0.999999 + τ) * ∑ a, pd a (ψ n) x ^ 2) →
  Po fun n x => (σ * PS (cl (11.56 - σ * 1e-4)) x - b * N) * ψ n x ^ 2

lemma IsState.tf {N L ψ} (h : IsState N L ψ) : Tf ψ :=
  ⟨h.1.of_le (by simp), .of_support_subset_isCompact (isCompact_pi_infinite fun _ => Rect_cpt 0 L 0 (√3 * L)) h.2.1⟩

lemma neigh_hi {N} {ψ : Conf (Fin N) → ℝ} (t : Tf ψ) :
    HI (fun x => PS (cl 11.56) x * ψ x ^ 2) (∫ x, neighbours x * ψ x ^ 2) := by
  constructor
  --> ⊢ Integrable (fun x => PS (cl 11.56) x * ψ x ^ 2) volume
  · simp only [PS, RS, sum_mul]
    --> ⊢ Integrable (fun x => ∑ x_1, ∑ i ∈ {x_1}ᶜ, cl 11.56 (sd (x x_1) (x i)) * ψ x ^ 2) volume
    refine integrable_finset_sum _ fun i _ => integrable_finset_sum _ fun j _ => t.cc.sq.i.bdd_mul (c := 1)
      (Measurable.ite (isOpen_lt (by unfold sd; fun_prop) (by fun_prop)).measurableSet measurable_const measurable_const).aestronglyMeasurable
      (.of_forall fun x => (abs_of_nonneg (cl_nn _ _)).trans_le (cl_le _ _))
  --> ⊢ ∫ (x : Conf (Fin N)), PS (cl 11.56) x * ψ x ^ 2 = ∫ (x : Fin N → Space), neighbours x * ψ x ^ 2
  · have (y : Space) : ‖y‖ ^ 2 < 11.56 ↔ ‖y‖ < 3.4 := by constructor <;> intro <;> nlinarith [norm_nonneg y]
    simp only [PS, RS, cl, neighbours, sd_eq, this]

lemma ex_state {e0 : ℝ} (h : ∀ e > e0, ∃ v < v0, Cl v e) {ε} (p : 0 < ε) : ∀ᶠ n : ℕ in atTop,
    ∃ φ, IsState (2 * n ^ 2) (3.6 * n) φ ∧ energy potential φ < (e0 + ε) * (2 * n ^ 2) := by
  obtain ⟨v, l, c⟩ := h (e0 + ε / 3) (by linarith)
  --> v : ℝ;  l : v < v0;  c : Cl v (e0 + ε / 3)
  filter_upwards [c.box l (E := e0 + ε / 2) (by linarith), eventually_gt_atTop 0] with n a p
  --> n : ℕ;  a : AR (2 * n ^ 2) (3.6 * ↑n) (√3 * (3.6 * ↑n)) ((e0 + ε / 2) * (2 * ↑n ^ 2));  p : 0 < n
  exact a.state (by gcongr; /-> ⊢ ε / 2 < ε -/ linarith)

lemma one_side (k : VK) (ag : AG) {σ τ EU b c : ℝ} (hσ : σ = 1 ∨ σ = -1) (t0 : 0 < τ) (t1 : τ < 1)
    (tr : Cl (v0 * (1 - τ)) EU) (ce : Certified σ τ EU b) (cb : c < b) :
    ∃ ε : ℝ, 0 < ε ∧ ∀ᶠ n : ℕ in atTop, ∀ ψ, IsState (2 * n ^ 2) (3.6 * n) ψ →
    (∀ φ, IsState (2 * n ^ 2) (3.6 * n) φ → energy potential ψ ≤ energy potential φ + ε * n ^ 2) →
    2 * n ^ 2 * c < σ * ∫ x, neighbours x * ψ x ^ 2 := by
  obtain ⟨e, up, lo⟩ := thermo k t0 t1 tr
  --> e : ℝ;  up : ∀ e_1 > e, ∃ v < v0, Cl v e_1
  --> lo : ∀ T ≥ 1, ∀ e_1 < e + (T - 1) * (e - EU) / τ, ¬Cl (v0 * T) e_1
  have sl (a : ℝ) : Tendsto (fun t => t⁻¹ * (Real.exp (a * t) - 1)) (𝓝[>] 0) (𝓝 a) := by
    simpa using ((hasDerivAt_id' (0:ℝ)).const_mul a).exp.tendsto_slope_zero_right
  obtain ⟨t, (p : 0 < t), ta, tb, tc⟩ := (eventually_mem_nhdsWithin.and <|
    (((sl 1).mul_const (EU - e)).eventually_lt_const (u := EU - e + 1e-5) (by linarith)).and <|
    (((sl (-1)).mul_const τ).eventually_lt_const (u := 1e-6 - τ) (by linarith)).and <|
    eventually_nhdsWithin_of_eventually_nhds (vv_dilate (ε := 1e-10) (by norm_num))).exists
  --> t : ℝ;  p : 0 < t;  ta : t⁻¹ * (Real.exp (1 * t) - 1) * (EU - e) < EU - e + 1e-5
  --> tb : t⁻¹ * (Real.exp (-1 * t) - 1) * τ < 1e-6 - τ
  --> tc : 0 < t → ∀ (s : ℝ), 0 ≤ s → vv (Real.exp t * s) ≤ vv s + t * (s * dv s + 1e-10 * kap 40 s)
  have ev (f : ℝ → ℝ) (c) (h : Continuous f) (l : f 0 < c) : ∀ᶠ l in 𝓝 0, f l < c := (h.tendsto 0).eventually_lt_const l
  obtain ⟨l, l0, la, lb, lc, ld⟩ := ex_pos ((ex_pot hσ).and <| (ev (fun l => c + 1e6 * l + l * |e|) b (by fun_prop) (by simpa)).and <|
    (ev (fun l => (τ / t + 1) * (l * c + l ^ 2 * (1e6 + |e|)) / 2) 1e-5 (by fun_prop) (by norm_num)).and <|
    (ev (fun l => (τ / t + 1) * (l + l ^ 2)) 1e-11 (by fun_prop) (by norm_num)).and (eventually_lt_nhds one_pos))
  --> l : ℝ;  l0 : 0 < l
  --> la : 0 < l → ∃ u u', Pot u u' ∧ ∀ (s : ℝ), 0 ≤ s → vv s + l * σ * cl (11.56 - σ * 1e-4) s - l ^ 2 * cl 0.16 s ≤ u s ∧ u s ≤ vv s + l * σ * cl 11.56 s + l ^ 2 * cl 0.16 s
  --> lb : c + 1e6 * l + l * |e| < b;  lc : (τ / t + 1) * (l * c + l ^ 2 * (1e6 + |e|)) / 2 < 1e-5
  --> ld : (τ / t + 1) * (l + l ^ 2) < 1e-11 ∧ l < 1
  obtain ⟨u, u', pu, hu⟩ := la l0
  --> u u' : ℝ → ℝ;  pu : Pot u u'
  --> hu : ∀ (s : ℝ), 0 ≤ s → vv s + l * σ * cl (11.56 - σ * 1e-4) s - l ^ 2 * cl 0.16 s ≤ u s ∧ u s ≤ vv s + l * σ * cl 11.56 s + l ^ 2 * cl 0.16 s
  have l2 := pow_pos l0 2
  --> l2 : 0 < l ^ 2
  have l3 : l ^ 2 ≤ 1 := pow_le_one₀ l0.le ld.2.le
  obtain ⟨e1, he⟩ : ∃ e1, e1 = e + (l * c + l ^ 2 * (1e5 + |e|)) / 2 := ⟨_, rfl⟩
  obtain ⟨δ, d0, da, db, dc, dd⟩ := ex_pos ((soft k one_pos (lo 1 le_rfl (e - l ^ 2) (by simpa))).and <|
    (soft k (Real.exp_pos t) (lo _ (Real.one_le_exp p.le) _ (sub_lt_self _ l2))).and <|
    (ce (e1 + 7000)).and (eventually_lt_nhds (show (0:ℝ) < 1e-10 by norm_num)))
  --> δ : ℝ;  d0 : 0 < δ
  --> da : 0 < δ → ∀ᶠ (L : ℝ) in atTop, ∀ (N : ℕ), ↑N = L ^ 2 / 6.48 → ∀ (U : Space → ℝ) (U' : Fin 2 → Space → ℝ), Wall L δ U U' → ∀ (ψ : ℕ → Conf (Fin N) → ℝ), (∀ (n : ℕ), Tf (ψ n)) → Po fun n x => 6.0596 * ∑ a, pd a (ψ n) x ^ 2 + 1 * (1 / 2 * PS (fun s => vv (1 * s)) x - (e - l ^ 2) * ↑N + 1 / 2 * ∑ i, U (x i)) * ψ n x ^ 2
  --> db : 0 < δ → ∀ᶠ (L : ℝ) in atTop, ∀ (N : ℕ), ↑N = L ^ 2 / 6.48 → ∀ (U : Space → ℝ) (U' : Fin 2 → Space → ℝ), Wall L δ U U' → ∀ (ψ : ℕ → Conf (Fin N) → ℝ), (∀ (n : ℕ), Tf (ψ n)) → Po fun n x => 6.0596 * ∑ a, pd a (ψ n) x ^ 2 + Real.exp t * (1 / 2 * PS (fun s => vv (Real.exp t * s)) x - (e + (Real.exp t - 1) * (e - EU) / τ - l ^ 2) * ↑N + 1 / 2 * ∑ i, U (x i)) * ψ n x ^ 2
  --> dd : δ < 1e-10
  refine ⟨_, l2, ?_⟩
  --> ⊢ ∀ᶠ (n : ℕ) in atTop, ∀ (ψ : (Fin (2 * n ^ 2) → Space) → ℝ), IsState (2 * n ^ 2) (3.6 * ↑n) ψ → (∀ (φ : (Fin (2 * n ^ 2) → Space) → ℝ), IsState (2 * n ^ 2) (3.6 * ↑n) φ → energy potential ψ ≤ energy potential φ + l ^ 2 * ↑n ^ 2) → …
  filter_upwards [ex_state up l2, eventually_gt_atTop 0, (tendsto_natCast_atTop_atTop.const_mul_atTop (show (0:ℝ) < 3.6 by norm_num)).eventually
    ((ex_wall d0).and <| ex_B.and <| (da d0).and <| (db d0).and (dc d0))] with n ⟨φ, f1, f2⟩ n0 ⟨⟨U, U', w⟩, B, a1, a2, a3⟩ χ s near
  --> n : ℕ;  φ : (Fin (2 * n ^ 2) → Space) → ℝ;  f1 : IsState (2 * n ^ 2) (3.6 * ↑n) φ
  --> f2 : energy potential φ < (e + l ^ 2) * (2 * ↑n ^ 2);  n0 : 0 < n;  U : Space → ℝ
  --> U' : Fin 2 → Space → ℝ;  w : Wall (3.6 * ↑n) δ U U';  B : HasB (3.6 * ↑n)
  --> a1 : ∀ (N : ℕ), ↑N = (3.6 * ↑n) ^ 2 / 6.48 → ∀ (U : Space → ℝ) (U' : Fin 2 → Space → ℝ), Wall (3.6 * ↑n) δ U U' → ∀ (ψ : ℕ → Conf (Fin N) → ℝ), (∀ (n : ℕ), Tf (ψ n)) → Po fun n x => 6.0596 * ∑ a, pd a (ψ n) x ^ 2 + 1 * (1 / 2 * PS (fun s => vv (1 * s)) x - (e - l ^ 2) * ↑N + 1 / 2 * ∑ i, U (x i)) * ψ n x ^ 2
  --> a2 : ∀ (N : ℕ), ↑N = (3.6 * ↑n) ^ 2 / 6.48 → ∀ (U : Space → ℝ) (U' : Fin 2 → Space → ℝ), Wall (3.6 * ↑n) δ U U' → ∀ (ψ : ℕ → Conf (Fin N) → ℝ), (∀ (n : ℕ), Tf (ψ n)) → Po fun n x => 6.0596 * ∑ a, pd a (ψ n) x ^ 2 + Real.exp t * (1 / 2 * PS (fun s => vv (Real.exp t * s)) x - (e + (Real.exp t - 1) * (e - EU) / τ - l ^ 2) * ↑N + 1 / 2 * ∑ i, U (x i)) * ψ n x ^ 2
  --> χ : (Fin (2 * n ^ 2) → Space) → ℝ;  s : IsState (2 * n ^ 2) (3.6 * ↑n) χ
  --> near : ∀ (φ : (Fin (2 * n ^ 2) → Space) → ℝ), IsState (2 * n ^ 2) (3.6 * ↑n) φ → energy potential χ ≤ energy potential φ + l ^ 2 * ↑n ^ 2
  --> ⊢ 2 * ↑n ^ 2 * c < σ * ∫ (x : Fin (2 * n ^ 2) → Space), neighbours x * χ x ^ 2
  by_contra! bad
  --> bad : σ * ∫ (x : Fin (2 * n ^ 2) → Space), neighbours x * χ x ^ 2 ≤ 2 * ↑n ^ 2 * c  ⊢ False
  replace near := near φ f1
  --> near : energy potential χ ≤ energy potential φ + l ^ 2 * ↑n ^ 2
  have eN : ((2 * n ^ 2 : ℕ) : ℝ) = 2 * n ^ 2 := by simp
  have eL : ((2 * n ^ 2 : ℕ) : ℝ) = (3.6 * n) ^ 2 / 6.48 := by rw [eN]; /-> ⊢ 2 * ↑n ^ 2 = (3.6 * ↑n) ^ 2 / 6.48 -/ ring
  have N0 : 0 < ((2 * n ^ 2 : ℕ) : ℝ) := by positivity
  have en : energy potential χ ≤ (e + 2 * l ^ 2) * (2 * n ^ 2) := by linarith [sq_nonneg (l * n)]
  rw [← eN] at en bad
  --> bad : σ * ∫ (x : Fin (2 * n ^ 2) → Space), neighbours x * χ x ^ 2 ≤ ↑(2 * n ^ 2) * c
  --> en : energy potential χ ≤ (e + 2 * l ^ 2) * ↑(2 * n ^ 2)
  clear near f2 f1 φ eN da db dc ev sl la
  generalize 2 * n ^ 2 = N at *
  --> N : ℕ;  χ : (Fin N → Space) → ℝ;  s : IsState N (3.6 * ↑n) χ
  --> bad : σ * ∫ (x : Fin N → Space), neighbours x * χ x ^ 2 ≤ ↑N * c;  eL : ↑N = (3.6 * ↑n) ^ 2 / 6.48
  --> N0 : 0 < ↑N;  en : energy potential χ ≤ (e + 2 * l ^ 2) * ↑N
  have tf := s.tf
  --> tf : Tf χ
  have n1 : nrm χ = 1 := s.2.2.2
  have g := VV_hg (ι := Fin N) pu w
  --> g : HG (VV u U) fun a x => 2 * ∑ j ∈ {a.1}ᶜ, u' (sd (x a.1) (x j)) * ((x a.1).ofLp a.2 - (x j).ofLp a.2) + U' a.2 (x a.1)
  rw [energy_eq tf] at en
  --> en : QF (fun x => 1 / 2 * PS vv x) χ ≤ (e + 2 * l ^ 2) * ↑N
  obtain ⟨E, El, ψ, q⟩ := ex_QM g.1 (VV_bd k pu w) (VV_uc pu w) tf (E1 := e1 * N) (by
    --> ⊢ QF (fun x => VV u U x - e1 * ↑N) χ < 0
    refine ((tf.q (g.c.sub continuous_const)).le ((((tf.q (V := fun x => 1 / 2 * PS vv x) (by fun_prop)).cm (1 + l ^ 2 / 2)).add
      ((neigh_hi tf).cm (l * σ / 2))).add (tf.cc.n.cm ((3500 * l ^ 2 - e1) * N))) fun x => ?_).trans_lt ?_
    --> x : Conf (Fin N)
    --> ⊢ 6.0596 * ∑ a, pd a χ x ^ 2 + (VV u U - fun x => e1 * ↑N) x * χ x ^ 2 ≤ (1 + l ^ 2 / 2) * (6.0596 * ∑ a, pd a χ x ^ 2 + 1 / 2 * PS vv x * χ x ^ 2) + l * σ / 2 * (PS (cl 11.56) x * χ x ^ 2) + (3500 * l ^ 2 - e1) * ↑N * χ x ^ 2
    · have P : 0 ≤ l ^ 2 * ∑ a, pd a χ x ^ 2 := by positivity
      by_cases z : χ x = 0
      --> z : χ x = 0
      · rw [z]; /-> ⊢ 6.0596 * ∑ a, pd a χ x ^ 2 + (VV u U - fun x => e1 * ↑N) x * 0 ^ 2 ≤ (1 + l ^ 2 / 2) * (6.0596 * ∑ a, pd a χ x ^ 2 + 1 / 2 * PS vv x * 0 ^ 2) + l * σ / 2 * (PS (cl 11.56) x * 0 ^ 2) + (3500 * l ^ 2 - e1) * ↑N * 0 ^ 2 -/ linarith
      --> z : ¬χ x = 0
      have a := PS_le x fun s p => (hu s p).2
      --> a : PS u x ≤ PS (fun s => vv s + l * σ * cl 11.56 s + l ^ 2 * cl 0.16 s) x
      simp only [PS_add, PS_cm] at a
      --> a : PS u x ≤ PS vv x + l * σ * PS (cl 11.56) x + l ^ 2 * PS (cl 0.16) x
      have b : ∑ i, U (x i) = 0 := sum_eq_zero fun i _ => w.z _ (by simpa [Rc, Rect] using s.2.1 z i)
      simp only [Pi.sub_apply, VV, b]
      --> ⊢ 6.0596 * ∑ a, pd a χ x ^ 2 + (1 / 2 * PS u x + 0 - e1 * ↑N) * χ x ^ 2 ≤ …
      have := stable' x k.stab; rw [Fintype.card_fin] at this
      --> this : 1000 * PS (cl 0.16) x - 14000 * ↑N ≤ PS vv x
      linear_combination 6.0596 / 2 * P + χ x ^ 2 / 2 * (a + l ^ 2 / 2 * (this + 998 * PS_nn x (cl_nn 0.16)))
    --> ⊢ ((1 + l ^ 2 / 2) * QF (fun x => 1 / 2 * PS vv x) χ + l * σ / 2 * ∫ (x : Fin N → Space), neighbours x * χ x ^ 2) + (3500 * l ^ 2 - e1) * ↑N * nrm χ < 0
    · rw [n1, he]
      --> ⊢ … + (3500 * l ^ 2 - (e + (l * c + l ^ 2 * (1e5 + |e|)) / 2)) * ↑N * 1 < 0
      linear_combination (1 + l ^ 2 / 2) * en + l / 2 * bad + l ^ 2 * N / 2 * (le_abs_self e + 2 * l3) + 46497 * mul_pos l2 N0)
  --> E : ℝ;  El : E ≤ e1 * ↑N;  ψ : ℕ → Conf (Fin N) → ℝ;  q : QM (fun x => VV u U x - E) ψ
  have S : Sys u u' _ δ U U' E ψ := ⟨k, pu, w, d0.le, dd.le, B, by simpa using eL, q⟩
  --> S : Sys u u' (3.6 * ↑n) δ U U' E ψ
  replace a1 := a1 N eL U U' w ψ q.t
  --> a1 : Po fun n x => 6.0596 * ∑ a, pd a (ψ n) x ^ 2 + 1 * (1 / 2 * PS (fun s => vv (1 * s)) x - (e - l ^ 2) * ↑N + 1 / 2 * ∑ i, U (x i)) * ψ n x ^ 2
  replace a2 := a2 N eL U U' w ψ q.t
  --> a2 : Po fun n x => 6.0596 * ∑ a, pd a (ψ n) x ^ 2 + Real.exp t * (1 / 2 * PS (fun s => vv (Real.exp t * s)) x - (e + (Real.exp t - 1) * (e - EU) / τ - l ^ 2) * ↑N + 1 / 2 * ∑ i, U (x i)) * ψ n x ^ 2
  have U0 (x : Conf (Fin N)) : 0 ≤ ∑ i, U (x i) := sum_nonneg fun _ _ => w.nn _
  have P0 (n x) : 0 ≤ ∑ a, pd a (ψ n) x ^ 2 := by positivity
  replace a3 := a3 _ _ _ _ _ _ _ S (q.en.mono fun n x => by
    --> n0 : 0 < n✝;  w : Wall (3.6 * ↑n✝) δ U U';  B : HasB (3.6 * ↑n✝);  s : IsState N (3.6 * ↑n✝) χ
    --> eL : ↑N = (3.6 * ↑n✝) ^ 2 / 6.48;  S : Sys u u' (3.6 * ↑n✝) δ U U' E ψ;  x : Conf (Fin N)
    --> ⊢ -(6.0596 * ∑ a, pd a (ψ n) x ^ 2 + (VV u U x - E) * ψ n x ^ 2) ≤ (e1 + 7000) * ↑N * ψ n x ^ 2 - ∑ a, pd a (ψ n) x ^ 2
    have := stable' x (pu.stab k); rw [Fintype.card_fin] at this
    --> this : 1000 * PS (cl 0.16) x - 14000 * ↑N ≤ PS u x
    unfold VV
    --> ⊢ -(6.0596 * ∑ a, pd a (ψ n) x ^ 2 + (1 / 2 * PS u x + ∑ i, U (x i) - E) * ψ n x ^ 2) ≤ …
    linear_combination 5.0596 * P0 n x + ψ n x ^ 2 * (El + U0 x + 1 / 2 * this + 500 * PS_nn x (cl_nn 0.16)))
    ((q.en.add ((q.en.add (a2.cm (Real.exp (-1 * t)))).cm (τ / t))).mono fun n x => by
    --> n0 : 0 < n✝;  w : Wall (3.6 * ↑n✝) δ U U';  B : HasB (3.6 * ↑n✝);  s : IsState N (3.6 * ↑n✝) χ
    --> eL : ↑N = (3.6 * ↑n✝) ^ 2 / 6.48;  S : Sys u u' (3.6 * ↑n✝) δ U U' E ψ;  x : Conf (Fin N)  ⊢ (long)
    have ee : Real.exp (-1 * t) * Real.exp t = 1 := by simp [← Real.exp_add]
    have tt : τ / t * t = τ := by field_simp
    have a := PS_le x (tc p)
    --> a : PS (fun s => vv (Real.exp t * s)) x ≤ PS (fun s => vv s + t * (s * dv s + 1e-10 * kap 40 s)) x
    --> ⊢ (long)
    have b : PS (fun s => vv s - 4 * (l + l ^ 2) * kap 40 s) x ≤ PS u x := PS_le x fun s p => by
      --> s : ℝ;  p : 0 ≤ s  ⊢ vv s - 4 * (l + l ^ 2) * kap 40 s ≤ u s
      have m (c) (h : c ≤ 12) : cl c s ≤ 4 * kap 40 s := by
        unfold cl; split_ifs; linarith [kap_q p (by linarith)]; /-> h✝ : ¬s < c  ⊢ 0 ≤ 4 * kap 40 s -/ linarith [kap_nn 40 s]
      have : -4 * kap 40 s ≤ σ * cl (11.56 - σ * 1e-4) s := by
        have := m (11.56 - σ * 1e-4) (by rcases hσ with rfl | rfl <;> norm_num); have := cl_nn (11.56 - σ * 1e-4) s
        --> this✝ : cl (11.56 - σ * 1e-4) s ≤ 4 * kap 40 s;  this : 0 ≤ cl (11.56 - σ * 1e-4) s
        rcases hσ with rfl | rfl <;> linarith
      linear_combination (hu s p).1 + l * this + l ^ 2 * m 0.16 (by norm_num)
    simp only [PS_add, PS_sub, PS_cm] at a b ⊢
    --> a : PS (fun s => vv (Real.exp t * s)) x ≤ PS vv x + t * (PS (fun s => s * dv s) x + 1e-10 * PS (kap 40) x)
    --> b : PS vv x - 4 * (l + l ^ 2) * PS (kap 40) x ≤ PS u x  ⊢ (long)
    have K := PS_nn x (kap_nn 40)
    --> K : 0 ≤ PS (kap 40) x  ⊢ (long)
    have P := P0 n x
    --> P : 0 ≤ ∑ a, pd a (ψ n) x ^ 2  ⊢ (long)
    have h1 : (τ / t + 1) * (l * c + l ^ 2 * (1e5 + 2 + |e|)) / 2 ≤ 9e-5 := by linarith [show 0 ≤ (τ / t + 1) * l ^ 2 by positivity]
    have h2 : 2 * ((τ / t + 1) * (l + l ^ 2)) + τ * 1e-10 / 2 ≤ 1e-10 := by linarith [ld.1]
    rw [he] at El; unfold VV
    --> El : E ≤ (e + (l * c + l ^ 2 * (1e5 + |e|)) / 2) * ↑N  ⊢ (long)
    rw [one_mul] at ta
    --> ta : t⁻¹ * (Real.exp t - 1) * (EU - e) < EU - e + 1e-5  ⊢ (long)
    linear_combination ψ n x ^ 2 * (El + (mul_pos l2 N0).le + 1 / 2 * b + U0 x + t⁻¹ * N * (Real.exp t - 1) * (EU - e) * mul_inv_cancel₀ t0.ne') + τ / t * ψ n x ^ 2 * (El + 1 / 2 * (a + b + U0 x) +
      (1 / 2 * PS (fun s => vv (Real.exp t * s)) x - (e + (Real.exp t - 1) * (e - EU) / τ - l ^ 2) * N + 1 / 2 * ∑ i, U (x i)) * ee)
      + 6.0596 * (∑ a, pd a (ψ n) x ^ 2) * tb.le + ψ n x ^ 2 * ((N:ℝ) * (ta.le + h1) + PS (kap 40) x * h2
      + (PS (fun s => s * dv s) x + 1e-10 * PS (kap 40) x) / 2 * tt))
  --> a3 : Po fun n x => (σ * PS (cl (11.56 - σ * 1e-4)) x - b * ↑N) * ψ n x ^ 2
  have := q.absurd (c := l / 2 * N * (c + 1e6 * l + l * |e| - b)) ((((q.en.add a1).add (a3.cm (l / 2))).add ((S.agmon ag).cm (l ^ 2 / 2))).mono fun n x => by
    --> n0 : 0 < n✝;  w : Wall (3.6 * ↑n✝) δ U U';  B : HasB (3.6 * ↑n✝);  s : IsState N (3.6 * ↑n✝) χ
    --> eL : ↑N = (3.6 * ↑n✝) ^ 2 / 6.48;  S : Sys u u' (3.6 * ↑n✝) δ U U' E ψ;  x : Conf (Fin N)
    --> ⊢ -(6.0596 * ∑ a, pd a (ψ n) x ^ 2 + (VV u U x - E) * ψ n x ^ 2) + (6.0596 * ∑ a, pd a (ψ n) x ^ 2 + 1 * (1 / 2 * PS (fun s => vv (1 * s)) x - (e - l ^ 2) * ↑N + 1 / 2 * ∑ i, U (x i)) * ψ n x ^ 2) + l / 2 * ((σ * PS (cl (11.56 - σ * 1e-4)) x - b * ↑N) * ψ n x ^ 2) + l ^ 2 / 2 * ((13e-18 * ↑(Fintype.card (Fin N)) - crowd x) * ψ n x ^ 2) ≤ l / 2 * ↑N * (c + 1e6 * l + l * |e| - b) * ψ n x ^ 2
    have a := PS_le x fun s p => (hu s p).1
    --> a : PS (fun s => vv s + l * σ * cl (11.56 - σ * 1e-4) s - l ^ 2 * cl 0.16 s) x ≤ PS u x
    simp only [PS_add, PS_sub, PS_cm] at a
    --> a : PS vv x + l * σ * PS (cl (11.56 - σ * 1e-4)) x - l ^ 2 * PS (cl 0.16) x ≤ PS u x
    rw [he] at El; simp only [VV, one_mul, Fintype.card_fin]
    --> El : E ≤ (e + (l * c + l ^ 2 * (1e5 + |e|)) / 2) * ↑N
    --> ⊢ -(6.0596 * ∑ a, pd a (ψ n) x ^ 2 + (1 / 2 * PS u x + ∑ i, U (x i) - E) * ψ n x ^ 2) + (6.0596 * ∑ a, pd a (ψ n) x ^ 2 + (1 / 2 * PS (fun s => vv s) x - (e - l ^ 2) * ↑N + 1 / 2 * ∑ i, U (x i)) * ψ n x ^ 2) + … + l ^ 2 / 2 * ((13e-18 * ↑N - crowd x) * ψ n x ^ 2) ≤ …
    linear_combination ψ n x ^ 2 * (El + 1 / 2 * (a + U0 x + l ^ 2 * (crowd0 x + (N:ℝ) * pf (show (1e5 + 2 + 1.3e-17 : ℝ) ≤ 1e6 by norm_num)))))
  --> this : 0 ≤ l / 2 * ↑N * (c + 1e6 * l + l * |e| - b)
  linarith [nonneg_of_mul_nonneg_right this (by positivity)]

lemma both_sides (k : VK) (ag : AG) {τ EU b c τ' EU' b' c' : ℝ}
    (h : 0 < τ ∧ τ < 1 ∧ Cl (v0 * (1 - τ)) EU ∧ Certified 1 τ EU b)
    (h' : 0 < τ' ∧ τ' < 1 ∧ Cl (v0 * (1 - τ')) EU' ∧ Certified (-1) τ' EU' b') (l : c < b) (l' : -c' < b') :
    Claim c ∧ ¬Claim c' := by
  obtain ⟨ε, p, a⟩ := one_side k ag (.inl rfl) h.1 h.2.1 h.2.2.1 h.2.2.2 l
  --> ε : ℝ;  p : 0 < ε
  --> a : ∀ᶠ (n : ℕ) in atTop, ∀ (ψ : (Fin (2 * n ^ 2) → Space) → ℝ), IsState (2 * n ^ 2) (3.6 * ↑n) ψ → (∀ (φ : (Fin (2 * n ^ 2) → Space) → ℝ), IsState (2 * n ^ 2) (3.6 * ↑n) φ → energy potential ψ ≤ energy potential φ + ε * ↑n ^ 2) → 2 * ↑n ^ 2 * c < 1 * ∫ (x : Fin (2 * n ^ 2) → Space), neighbours x * ψ x ^ 2
  refine ⟨⟨ε, p, a.mono fun n a ψ s e => by linarith [a ψ s e]⟩, fun ⟨η, q, b⟩ => ?_⟩
  --> h : 0 < τ ∧ τ < 1 ∧ Cl (v0 * (1 - τ)) EU ∧ Certified 1 τ EU b✝;  l : c < b✝;  x✝ : Claim c';  η : ℝ
  --> q : 0 < η
  --> b : ∀ᶠ (n : ℕ) in atTop, ∀ (ψ : (Fin (2 * n ^ 2) → Space) → ℝ), IsState (2 * n ^ 2) (3.6 * ↑n) ψ → (∀ (φ : (Fin (2 * n ^ 2) → Space) → ℝ), IsState (2 * n ^ 2) (3.6 * ↑n) φ → energy potential ψ ≤ energy potential φ + η * ↑n ^ 2) → 2 * ↑n ^ 2 * c' ≤ ∫ (x : Fin (2 * n ^ 2) → Space), neighbours x * ψ x ^ 2
  --> ⊢ False
  obtain ⟨ε, p, a⟩ := one_side k ag (.inr rfl) h'.1 h'.2.1 h'.2.2.1 h'.2.2.2 l'
  --> p✝ : 0 < ε✝
  --> a✝ : ∀ᶠ (n : ℕ) in atTop, ∀ (ψ : (Fin (2 * n ^ 2) → Space) → ℝ), IsState (2 * n ^ 2) (3.6 * ↑n) ψ → (∀ (φ : (Fin (2 * n ^ 2) → Space) → ℝ), IsState (2 * n ^ 2) (3.6 * ↑n) φ → energy potential ψ ≤ energy potential φ + ε✝ * ↑n ^ 2) → 2 * ↑n ^ 2 * c < 1 * ∫ (x : Fin (2 * n ^ 2) → Space), neighbours x * ψ x ^ 2
  --> a : ∀ᶠ (n : ℕ) in atTop, ∀ (ψ : (Fin (2 * n ^ 2) → Space) → ℝ), IsState (2 * n ^ 2) (3.6 * ↑n) ψ → … → 2 * ↑n ^ 2 * -c' < -1 * …
  obtain ⟨e, up, -⟩ := thermo k h.1 h.2.1 h.2.2.1
  --> e : ℝ;  up : ∀ e_1 > e, ∃ v < v0, Cl v e_1
  obtain ⟨n, a, b, n0, φ, s, -⟩ := (a.and <| b.and <| (eventually_gt_atTop 0).and (ex_state up one_pos)).exists
  --> h : 0 < τ ∧ τ < 1 ∧ Cl (v0 * (1 - τ)) EU ∧ Certified 1 τ EU b✝¹;  l : c < b✝¹;  n : ℕ
  --> a : ∀ (ψ : (Fin (2 * n ^ 2) → Space) → ℝ), IsState (2 * n ^ 2) (3.6 * ↑n) ψ → (∀ (φ : (Fin (2 * n ^ 2) → Space) → ℝ), IsState (2 * n ^ 2) (3.6 * ↑n) φ → energy potential ψ ≤ energy potential φ + ε * ↑n ^ 2) → 2 * ↑n ^ 2 * -c' < -1 * ∫ (x : Fin (2 * n ^ 2) → Space), neighbours x * ψ x ^ 2
  --> b : ∀ (ψ : (Fin (2 * n ^ 2) → Space) → ℝ), IsState (2 * n ^ 2) (3.6 * ↑n) ψ → (∀ (φ : (Fin (2 * n ^ 2) → Space) → ℝ), IsState (2 * n ^ 2) (3.6 * ↑n) φ → energy potential ψ ≤ energy potential φ + η * ↑n ^ 2) → 2 * ↑n ^ 2 * c' ≤ ∫ (x : Fin (2 * n ^ 2) → Space), neighbours x * ψ x ^ 2
  --> n0 : 0 < n;  φ : (Fin (2 * n ^ 2) → Space) → ℝ;  s : IsState (2 * n ^ 2) (3.6 * ↑n) φ
  let S := energy potential '' {φ | IsState (2 * n ^ 2) (3.6 * n) φ}
  have bb : BddBelow S := by
    use -7000 * (2 * n ^ 2) * 1; rintro _ ⟨ψ, s, rfl⟩
    --> ψ : (Fin (2 * n ^ 2) → Space) → ℝ;  s : ψ ∈ {φ | IsState (2 * n ^ 2) (3.6 * ↑n) φ}
    --> ⊢ -7000 * (2 * ↑n ^ 2) * 1 ≤ energy potential ψ
    rw [energy_eq (IsState.tf s)]; conv_lhs => rw [← s.2.2.2]
    --> ⊢ -7000 * (2 * ↑n ^ 2) * ∫ (x : Fin (2 * n ^ 2) → Space), ψ x ^ 2 ≤ QF (fun x => 1 / 2 * PS vv x) ψ
    refine (IsState.tf s).q_ge (by fun_prop) fun x _ => ?_
    --> x : Conf (Fin (2 * n ^ 2));  x✝ : ψ x ≠ 0  ⊢ -7000 * (2 * ↑n ^ 2) ≤ 1 / 2 * PS vv x
    have := stable' x k.stab
    --> this : 1000 * PS (cl 0.16) x - 14000 * ↑(Fintype.card (Fin (2 * n ^ 2))) ≤ PS vv x
    simp at this; linarith [PS_nn x (cl_nn 0.16)]
  obtain ⟨_, ⟨ψ, s, rfl⟩, m⟩ := exists_lt_of_csInf_lt (s := S) ⟨_, φ, s, rfl⟩ (lt_add_of_pos_right _ (show 0 < min ε η * n ^ 2 by positivity))
  --> ψ : (Fin (2 * n ^ 2) → Space) → ℝ;  s : ψ ∈ {φ | IsState (2 * n ^ 2) (3.6 * ↑n) φ}
  --> m : energy potential ψ < sInf S + min ε η * ↑n ^ 2
  linarith [a ψ s fun φ s => m.le.trans (add_le_add (csInf_le bb ⟨φ, s, rfl⟩) (by gcongr; /-> s✝¹ : IsState (2 * n ^ 2) (3.6 * ↑n) φ✝;  s : IsState (2 * n ^ 2) (3.6 * ↑n) φ  ⊢ min ε η ≤ ε -/ simp)),
    b ψ s fun φ s => m.le.trans (add_le_add (csInf_le bb ⟨φ, s, rfl⟩) (by gcongr; /-> s✝¹ : IsState (2 * n ^ 2) (3.6 * ↑n) φ✝;  s : IsState (2 * n ^ 2) (3.6 * ↑n) φ  ⊢ min ε η ≤ η -/ simp))]

end

noncomputable section
open MeasureTheory Filter Topology Finset

/-! ## Squares of smeared densities and currents -/

lemma gauss2 {β : ℝ} (p : 0 < β) (m a b c : ℝ) :
    HI (fun y => (a + b * (y - m) + c * (y - m) ^ 2) * Real.exp (-β * (y - m) ^ 2)) (√(Real.pi / β) * (a + c / (2 * β))) := by
  have i0 := integrable_exp_neg_mul_sq p
  --> i0 : Integrable (fun x => Real.exp (-β * x ^ 2)) volume
  have i1 := integrable_mul_exp_neg_mul_sq p
  --> i1 : Integrable (fun x => x * Real.exp (-β * x ^ 2)) volume
  have i2 : Integrable fun x => x ^ 2 * Real.exp (-β * x ^ 2) := by simpa using integrable_rpow_mul_exp_neg_mul_sq p (s := 2) (by norm_num)
  have d (x) : HasDerivAt (fun x => Real.exp (-β * x ^ 2)) (-2 * β * (x * Real.exp (-β * x ^ 2))) x :=
    ((hasDerivAt_pow 2 x).const_mul _).exp.congr_deriv (by simp; /-> x : ℝ  ⊢ Real.exp (-(β * x ^ 2)) * (β * (2 * x)) = 2 * β * (x * Real.exp (-(β * x ^ 2))) -/ ring)
  have h1 : HI _ 0 := ⟨i1.const_mul _, integral_eq_zero_of_hasDerivAt_of_integrable d (i1.const_mul _) i0⟩
  --> h1 : HI (fun x => -2 * β * (x * Real.exp (-β * x ^ 2))) 0
  have i3 := i0.add (i2.const_mul (-2 * β))
  --> i3 : Integrable ((fun x => Real.exp (-β * x ^ 2)) + fun x => -2 * β * (x ^ 2 * Real.exp (-β * x ^ 2))) volume
  have h2 : HI _ 0 := ⟨i3, integral_eq_zero_of_hasDerivAt_of_integrable (fun x => ((hasDerivAt_id' x).fun_mul (d x)).congr_deriv (by simp; ring)) i3 i1⟩
  --> h2 : HI ((fun x => Real.exp (-β * x ^ 2)) + fun x => -2 * β * (x ^ 2 * Real.exp (-β * x ^ 2))) 0
  have : HI (fun y => (a + b * y + c * y ^ 2) * Real.exp (-β * y ^ 2)) (√(Real.pi / β) * (a + c / (2 * β))) :=
    (((HI.cm ⟨i0, integral_gaussian β⟩ (a + c / (2 * β))).sub (h1.cm (b / (2 * β)))).sub (h2.cm (c / (2 * β)))).congr
      (fun x => by simp; field_simp; ring) (by ring)
  exact ⟨this.1.comp_sub_right m, by rw [← this.2]; /-> ⊢ ∫ (x : ℝ), (a + b * (x - m) + c * (x - m) ^ 2) * Real.exp (-β * (x - m) ^ 2) = ∫ (x : ℝ), (a + b * x + c * x ^ 2) * Real.exp (-β * x ^ 2) -/ exact integral_sub_right_eq_self (fun y => (a + b * y + c * y ^ 2) * Real.exp (-β * y ^ 2)) m⟩

def g1 (t x a b y : ℝ) : ℝ := (a + b * (y - x) / (2 * t)) * Real.exp (-(4 * t)⁻¹ * (y - x) ^ 2)
lemma g1_one {t} (p : 0 < t) (x a b) : HI (g1 t x a b) (√(Real.pi / (4 * t)⁻¹) * a) :=
  (gauss2 (β := (4 * t)⁻¹) (by positivity) x a (b / (2 * t)) 0).congr (fun y => by unfold g1; ring) (by ring)
lemma g1_two {t t' l} (p : 0 < t) (p' : 0 < t') (e : l = 1 / (4 * (t + t'))) (x x' a b a' b') :
    HI (fun y => g1 t x a b y * g1 t' x' a' b' y) (√(Real.pi / ((t + t') / (4 * t * t'))) *
      (Real.exp (-l * (x - x') ^ 2) * ((a - 2 * l * b * (x - x')) * (a' + 2 * l * b' * (x - x')) + 2 * l * b * b'))) := by
  refine ((gauss2 (β := (t + t') / (4 * t * t')) (by positivity) ((t' * x + t * x') / (t + t'))
    ((a - 2 * l * b * (x - x')) * (a' + 2 * l * b' * (x - x')))
    ((a - 2 * l * b * (x - x')) * b' / (2 * t') + (a' + 2 * l * b' * (x - x')) * b / (2 * t)) (b * b' / (4 * t * t'))).cm
    (Real.exp (-l * (x - x') ^ 2))).congr (fun y => ?_) ?_
  --> y : ℝ
  --> ⊢ Real.exp (-l * (x - x') ^ 2) * ((… + ((a - 2 * l * b * (x - x')) * b' / (2 * t') + (a' + 2 * l * b' * (x - x')) * b / (2 * t)) * (y - (t' * x + t * x') / (t + t')) + b * b' / (4 * t * t') * (y - (t' * x + t * x') / (t + t')) ^ 2) * Real.exp (-((t + t') / (4 * t * t')) * (y - (t' * x + t * x') / (t + t')) ^ 2)) = g1 t x a b y * g1 t' x' a' b' y
  · rw [g1, g1, mul_mul_mul_comm _ (Real.exp _), mul_left_comm, ← Real.exp_add, ← Real.exp_add, e]
    congrm ?_ * Real.exp ?_ <;> field_simp <;> ring
  --> ⊢ Real.exp (-l * (x - x') ^ 2) * (… * (… + b * b' / (4 * t * t') / (2 * ((t + t') / (4 * t * t'))))) = √(Real.pi / ((t + t') / (4 * t * t'))) * (Real.exp (-l * (x - x') ^ 2) * ((a - 2 * l * b * (x - x')) * (a' + 2 * l * b' * (x - x')) + 2 * l * b * b'))
  · rw [mul_left_comm, e]; congr 3; field_simp; /-> ⊢ b * b' * 4 = b * b' * 2 ^ 2 -/ ring

def fld (t : ℝ) (x : Space) (a b c : ℝ) (y : Space) : ℝ :=
  t⁻¹ * (g1 t (x 0) a b (y 0) * g1 t (x 1) 1 0 (y 1) + g1 t (x 0) 1 0 (y 0) * g1 t (x 1) 0 c (y 1))
lemma fld_one {t} (p : 0 < t) (x a b c) : HI (fld t x a b c) (4 * Real.pi * a) :=
  ((((g1_one p _ a b).plane (g1_one p _ 1 0)).add ((g1_one p _ 1 0).plane (g1_one p _ 0 c))).cm t⁻¹).congr (fun _ => rfl) (by
    --> ⊢ t⁻¹ * (√(Real.pi / (4 * t)⁻¹) * a * (√(Real.pi / (4 * t)⁻¹) * 1) + √(Real.pi / (4 * t)⁻¹) * 1 * (√(Real.pi / (4 * t)⁻¹) * 0)) = 4 * Real.pi * a
    rw [mul_mul_mul_comm, Real.mul_self_sqrt (by positivity)]; field_simp; /-> ⊢ t * Real.pi * 4 * a + √(t * Real.pi * 4) ^ 2 * 0 = t * Real.pi * 4 * a -/ ring)
lemma fld_two {t t' l} (p : 0 < t) (p' : 0 < t') (e : l = 1 / (4 * (t + t'))) (x x' a b c a' b' c') :
    HI (fun y => fld t x a b c y * fld t' x' a' b' c' y) (4 * Real.pi * (Real.exp (-l * sd x x') / (t + t')) *
      ((a - 2 * l * (b * (x 0 - x' 0) + c * (x 1 - x' 1))) * (a' + 2 * l * (b' * (x 0 - x' 0) + c' * (x 1 - x' 1))) + 2 * l * (b * b' + c * c'))) := by
  have f := g1_two p p' e (x 0) (x' 0)
  --> f : ∀ (a b a' b' : ℝ), HI (fun y => g1 t (x.ofLp 0) a b y * g1 t' (x'.ofLp 0) a' b' y) (√(Real.pi / ((t + t') / (4 * t * t'))) * (Real.exp (-l * (x.ofLp 0 - x'.ofLp 0) ^ 2) * ((a - 2 * l * b * (x.ofLp 0 - x'.ofLp 0)) * (a' + 2 * l * b' * (x.ofLp 0 - x'.ofLp 0)) + 2 * l * b * b')))
  have g := g1_two p p' e (x 1) (x' 1)
  --> g : ∀ (a b a' b' : ℝ), HI (fun y => g1 t (x.ofLp 1) a b y * g1 t' (x'.ofLp 1) a' b' y) (√(Real.pi / ((t + t') / (4 * t * t'))) * (Real.exp (-l * (x.ofLp 1 - x'.ofLp 1) ^ 2) * ((a - 2 * l * b * (x.ofLp 1 - x'.ofLp 1)) * (a' + 2 * l * b' * (x.ofLp 1 - x'.ofLp 1)) + 2 * l * b * b')))
  refine ((((((f a b a' b').plane (g 1 0 1 0)).add ((f a b 1 0).plane (g 1 0 0 c'))).add ((f 1 0 a' b').plane (g 0 c 1 0))).add
    ((f 1 0 1 0).plane (g 0 c 0 c'))).cm (t⁻¹ * t'⁻¹)).congr (fun y => by unfold fld; ring) ?_
  simp only [mul_mul_mul_comm (√_)]; rw [Real.mul_self_sqrt (by positivity), sd, mul_add (-l), Real.exp_add]
  field_simp; ring

lemma fld_tail {t ε δ} (p : 0 < t) (e : 0 < ε) (d : 0 < δ) (a b c) : ∀ᶠ L in atTop, ∀ U U', Wall L δ U U' → ∀ x,
    |(∫ y in Rc L (2 * δ * L), fld t x a b c y) - 4 * Real.pi * a| ≤ ε * (1 + U x) := by
  have i := (fld_one p 0 a b c).1.abs
  --> i : Integrable (fun a_1 => |fld t 0 a b c a_1|) volume
  have l := tendsto_setIntegral_of_antitone (s := fun r : ℝ => {y : Space | r ≤ ‖y‖}) (fun _ => (isClosed_le (by fun_prop) (by fun_prop)).measurableSet)
    (fun _ _ h _ k => h.trans k) ⟨0, i.integrableOn⟩
  --> l : Tendsto (fun i => ∫ (x : Space) in {y | i ≤ ‖y‖}, |fld t 0 a b c x| ∂volume) atTop (𝓝 (∫ (x : Space) in ⋂ n, {y | n ≤ ‖y‖}, |fld t 0 a b c x| ∂volume))
  rw [Set.iInter_eq_empty_iff.2 fun y => ⟨‖y‖ + 1, by simp⟩, setIntegral_empty] at l
  --> l : Tendsto (fun i => ∫ (x : Space) in {y | i ≤ ‖y‖}, |fld t 0 a b c x| ∂volume) atTop (𝓝 0)
  filter_upwards [(tendsto_id.const_mul_atTop d).eventually (l.eventually_lt_const e),
    (((tendsto_pow_atTop two_ne_zero).atTop_div_const d).const_mul_atTop e).eventually_ge_atTop (∫ y, |fld t 0 a b c y|)] with L l1 l2 U U' w x
  --> L : ℝ;  l1 : ∫ (x : Space) in {y | δ * id L ≤ ‖y‖}, |fld t 0 a b c x| ∂volume < ε
  --> l2 : ∫ (y : Space), |fld t 0 a b c y| ≤ ε * (L ^ 2 / δ);  U : Space → ℝ;  U' : Fin 2 → Space → ℝ
  --> w : Wall L δ U U';  x : Space
  have m : MeasurableSet (Rc L (2 * δ * L)) := (Rect_cpt ..).measurableSet
  rw [abs_sub_comm, ← (fld_one p x a b c).2, ← setIntegral_compl m (fld_one p x a b c).1,
    ← (measurePreserving_add_right volume x).setIntegral_preimage_emb (measurableEmbedding_addRight x)]
  --> ⊢ |∫ (x_1 : Space) in (fun x_1 => x_1 + x) ⁻¹' (Rc L (2 * δ * L))ᶜ, fld t x a b c (x_1 + x)| ≤ ε * (1 + U x)
  simp only [show ∀ y, fld t x a b c (y + x) = fld t 0 a b c y by simp [fld, g1]]
  --> ⊢ |∫ (x : Space) in (fun x_1 => x_1 + x) ⁻¹' (Rc L (2 * δ * L))ᶜ, fld t 0 a b c x| ≤ ε * (1 + U x)
  refine abs_integral_le_integral_abs.trans ?_
  --> ⊢ ∫ (a_1 : Space) in (fun x_1 => x_1 + x) ⁻¹' (Rc L (2 * δ * L))ᶜ, |fld t 0 a b c a_1| ≤ ε * (1 + U x)
  by_cases h : x ∈ Rc L (δ * L)
  --> h : x ∈ Rc L (δ * L)
  · refine le_trans (setIntegral_mono_set i.integrableOn (.of_forall fun _ => abs_nonneg _) (.of_forall fun y n => ?_)) (l1.le.trans (by nlinarith [w.nn x]))
    --> y : Space;  n : ((fun x_1 => x_1 + x) ⁻¹' (Rc L (2 * δ * L))ᶜ) y  ⊢ {y | δ * id L ≤ ‖y‖} y
    refine not_lt.1 fun l => n ?_
    --> l : ‖y‖ < δ * id L  ⊢ (fun x_1 => x_1 + x) y ∈ Rc L (2 * δ * L)
    have k (k) := abs_le.1 ((PiLp.norm_apply_le y k).trans l.le)
    --> k : ∀ (k : Fin 2), -(δ * id L) ≤ y.ofLp k ∧ y.ofLp k ≤ δ * id L
    simp only [id] at k
    --> k : ∀ (k : Fin 2), -(δ * L) ≤ y.ofLp k ∧ y.ofLp k ≤ δ * L
    obtain ⟨_, _⟩ := k 0; obtain ⟨_, _⟩ := k 1; obtain ⟨⟨_, _⟩, _, _⟩ := h
    --> left✝³ : -(δ * L) ≤ y.ofLp 0;  right✝³ : y.ofLp 0 ≤ δ * L;  left✝² : -(δ * L) ≤ y.ofLp 1
    --> right✝² : y.ofLp 1 ≤ δ * L;  left✝¹ : -(δ * L) ≤ x.ofLp 0;  right✝¹ : x.ofLp 0 ≤ L + δ * L
    --> left✝ : -(δ * L) ≤ x.ofLp 1;  right✝ : x.ofLp 1 ≤ √3 * L + δ * L
    refine ⟨⟨?_, ?_⟩, ?_, ?_⟩ <;> simp only [PiLp.add_apply] <;> linarith
  --> h : x ∉ Rc L (δ * L)
  · grw [← w.big x h]
    --> ⊢ ∫ (a_1 : Space) in (fun x_1 => x_1 + x) ⁻¹' (Rc L (2 * δ * L))ᶜ, |fld t 0 a b c a_1| ≤ ε * (1 + L ^ 2 / δ)
    exact (setIntegral_le_integral i (.of_forall fun _ => abs_nonneg _)).trans (by linarith)

def Gs (n : ℕ) (t : ℕ → ℝ) (C : ℕ → ℕ → ℝ) (k : ℕ) (s : ℝ) : ℝ :=
  ∑ a ∈ range n, ∑ b ∈ range n, C a b / (t a + t b) * (1 / (4 * (t a + t b))) ^ k * Real.exp (-(1 / (4 * (t a + t b))) * s)
def Gram (n : ℕ) (A B : ℕ → ℕ → ℝ) (a b : ℕ) : ℝ := ∑ q ∈ range n, A q a * B q b
def FK (n m : ℕ) (t : ℕ → ℝ) (A B : ℕ → ℕ → ℝ) (x x' : Space) (a b c a' b' c' : ℝ) : ℝ :=
  Gs n t (Gram m A A) 0 (sd x x') * (a * a') +
  Gs n t (Gram m A B) 1 (sd x x') * (2 * a * (b' * (x 0 - x' 0) + c' * (x 1 - x' 1))) -
  Gs n t (Gram m B A) 1 (sd x x') * (2 * a' * (b * (x 0 - x' 0) + c * (x 1 - x' 1))) +
  Gs n t (Gram m B B) 1 (sd x x') * (2 * (b * b' + c * c')) -
  Gs n t (Gram m B B) 2 (sd x x') * (4 * (b * (x 0 - x' 0) + c * (x 1 - x' 1)) * (b' * (x 0 - x' 0) + c' * (x 1 - x' 1)))
lemma Gs_comm (n m t A B) : Gs n t (Gram m B A) = Gs n t (Gram m A B) := by
  ext k s; rw [Gs, sum_comm]; congrm ∑ a ∈ _, ∑ b ∈ _, ?_
  --> k : ℕ;  s : ℝ;  a b : ℕ
  --> ⊢ Gram m B A b a / (t b + t a) * (1 / (4 * (t b + t a))) ^ k * Real.exp (-(1 / (4 * (t b + t a))) * s) = Gram m A B a b / (t a + t b) * (1 / (4 * (t a + t b))) ^ k * Real.exp (-(1 / (4 * (t a + t b))) * s)
  simp only [add_comm (t a), Gram, mul_comm (A _ _)]

section
variable {ι : Type} [Fintype ι] [DecidableEq ι] {n : ℕ} {t : ℕ → ℝ} (p : ∀ a < n, 0 < t a) (m : ℕ) (A B : ℕ → ℕ → ℝ)
include p
lemma FK_hi (x : Conf ι) (α u v : ι → ℝ) :
    HI (fun y => ∑ q ∈ range m, (∑ i, ∑ a ∈ range n, fld (t a) (x i) (A q a * α i) (B q a * u i) (B q a * v i) y) ^ 2)
      (4 * Real.pi * ∑ i, ∑ j, FK n m t A B (x i) (x j) (α i) (u i) (v i) (α j) (u j) (v j)) := by
  simp only [pow_two, sum_mul_sum]
  --> ⊢ HI (fun y => ∑ x_1 ∈ range m, ∑ x_2, ∑ x_3, ∑ i ∈ range n, ∑ j ∈ range n, fld (t i) (x x_2) (A x_1 i * α x_2) (B x_1 i * u x_2) (B x_1 i * v x_2) y * fld (t j) (x x_3) (A x_1 j * α x_3) (B x_1 j * u x_3) (B x_1 j * v x_3) y) …
  refine (HI.sum _ fun q _ => HI.sum _ fun i _ => HI.sum _ fun j _ => HI.sum _ fun a ha => HI.sum _ fun b hb =>
    fld_two (p a (mem_range.1 ha)) (p b (mem_range.1 hb)) rfl (x i) (x j) (A q a * α i) (B q a * u i) (B q a * v i) (A q b * α j) (B q b * u j) (B q b * v j)).congr (fun _ => rfl) ?_
  rw [sum_comm, mul_sum]; congr 1; ext i
  --> i : ι  ⊢ (long)
  rw [sum_comm, mul_sum]; congr 1; ext j
  --> j : ι  ⊢ (long)
  simp only [FK, Gs, Gram, sum_div, sum_mul, ← sum_add_distrib, ← sum_sub_distrib]
  rw [sum_comm, mul_sum]; congr 1; ext a
  --> a : ℕ  ⊢ (long)
  rw [sum_comm, mul_sum]; congr 1; ext b
  --> b : ℕ  ⊢ (long)
  rw [mul_sum]; congr 1; ext q
  --> q : ℕ  ⊢ (long)
  generalize 1 / (4 * (t a + t b)) = l; /-> l : ℝ  ⊢ (long) -/ ring

lemma FK_nn (x : Conf ι) (α u v : ι → ℝ) : 0 ≤ ∑ i, ∑ j, FK n m t A B (x i) (x j) (α i) (u i) (v i) (α j) (u j) (v j) :=
  nonneg_of_mul_nonneg_right ((FK_hi p m A B x α u v).nn fun _ => by positivity) (by positivity)

lemma FK_dens {ε} (e : 0 < ε) : ∀ᶠ δ in 𝓝 0, 0 < δ → ∀ᶠ L : ℝ in atTop, ∀ N : ℕ, N = L ^ 2 / 6.48 → ∀ U U', Wall L δ U U' →
    ∀ (x : Conf (Fin N)) (z : ℝ) (u v : Fin N → ℝ), N * z ^ 2 * (4 * Real.pi / v0 * ∑ q ∈ range m, (∑ a ∈ range n, A q a) ^ 2 - 1e-4) ≤
    ∑ i, ∑ j, FK n m t A B (x i) (x j) z (u i) (v i) z (u j) (v j) + ε * ∑ i, ((1 + U (x i)) ^ 2 * z ^ 2 + (u i ^ 2 + v i ^ 2)) := by
  have vp := v0_pos
  --> vp : 0 < v0
  let c (q) := (∑ a ∈ range n, A q a) / v0
  let K (q a) := 2 * c q ^ 2 + (c q ^ 2 + A q a ^ 2) + B q a ^ 2
  obtain ⟨η, η0, hη⟩ := exists_pos_mul_lt e (∑ q ∈ range m, ∑ a ∈ range n, K q a)
  --> η : ℝ;  η0 : 0 < η;  hη : (∑ q ∈ range m, ∑ a ∈ range n, K q a) * η < ε
  filter_upwards [ContinuousAt.eventually_lt (f := fun δ => 4 * Real.pi * (∑ q ∈ range m, c q ^ 2) * (6.48 * (1 + 4 * δ) * (√3 + 4 * δ) - v0))
    (g := fun _ => 1e-4) (x₀ := 0) (by fun_prop) (by fun_prop) (by norm_num [v0])] with δ d1 d0
  --> δ : ℝ;  d1 : (4 * Real.pi * ∑ q ∈ range m, c q ^ 2) * (6.48 * (1 + 4 * δ) * (√3 + 4 * δ) - v0) < 1e-4
  --> d0 : 0 < δ
  filter_upwards [eventually_gt_atTop 0, (eventually_all_finset (range n)).2 fun a h =>
    have f := fld_tail (p a (mem_range.1 h)) η0 d0; (f 1 0 0).and ((f 0 1 0).and (f 0 0 1))] with L L0 l N eN U U' w x z u v
  --> L : ℝ;  L0 : 0 < L;  N : ℕ;  eN : ↑N = L ^ 2 / 6.48;  U : Space → ℝ;  U' : Fin 2 → Space → ℝ
  --> w : Wall L δ U U';  x : Conf (Fin N);  z : ℝ;  u v : Fin N → ℝ
  have M : MeasurableSet (Rc L (2 * δ * L)) := (Rect_cpt ..).measurableSet
  have k (q i a) (h : a ∈ range n) : ∃ I, HI ((Rc L (2 * δ * L)).indicator (fld (t a) (x i) (A q a * z) (B q a * u i) (B q a * v i))) I ∧
      8 * Real.pi * z ^ 2 * (c q * A q a) - K q a * η * ((1 + U (x i)) ^ 2 * z ^ 2 + (u i ^ 2 + v i ^ 2)) ≤ 2 * c q * z * I := by
    have f (b c d) : HI _ _ := ⟨(fld_one (p a (mem_range.1 h)) (x i) b c d).1.indicator M, integral_indicator M⟩
    --> f : ∀ (b c d : ℝ), HI ((Rc L (2 * δ * L)).indicator (fld (t a) (x i) b c d)) (∫ (x_1 : Space) in Rc L (2 * δ * L), fld (t a) (x i) b c d x_1)
    refine ⟨_, ((((f 1 0 0).cm (A q a * z)).add ((f 0 1 0).cm (B q a * u i))).add ((f 0 0 1).cm (B q a * v i))).congr (fun y => ?_) rfl, ?_⟩
    --> y : Space
    --> ⊢ A q a * z * (Rc L (2 * δ * L)).indicator (fld (t a) (x i) 1 0 0) y + B q a * u i * (Rc L (2 * δ * L)).indicator (fld (t a) (x i) 0 1 0) y + B q a * v i * (Rc L (2 * δ * L)).indicator (fld (t a) (x i) 0 0 1) y = (Rc L (2 * δ * L)).indicator … y
    · simp only [Set.indicator, fld, g1]; split_ifs <;> ring
    --> ⊢ … ≤ 2 * c q * z * (((A q a * z * ∫ (x_1 : Space) in Rc L (2 * δ * L), fld (t a) (x i) 1 0 0 x_1) + B q a * u i * ∫ (x_1 : Space) in Rc L (2 * δ * L), fld (t a) (x i) 0 1 0 x_1) + B q a * v i * ∫ (x_1 : Space) in Rc L (2 * δ * L), fld (t a) (x i) 0 0 1 x_1)
    have g {d : ℝ} (h : |d| ≤ η * (1 + U (x i))) (a b : ℝ) : -(2 * d * a * b) ≤ η * ((1 + U (x i)) ^ 2 * a ^ 2 + b ^ 2) := by
      grw [neg_le_abs, abs_mul, abs_mul, abs_mul, h, ← sq_abs a, ← sq_abs b, abs_two]
      --> ⊢ 2 * (η * (1 + U (x i))) * |a| * |b| ≤ η * ((1 + U (x i)) ^ 2 * |a| ^ 2 + |b| ^ 2)
      linear_combination η * sq_nonneg ((1 + U (x i)) * |a| - |b|)
    obtain ⟨l1, l2, l3⟩ := l a h
    --> l1 : ∀ (U : Space → ℝ) (U' : Fin 2 → Space → ℝ), Wall L δ U U' → ∀ (x : Space), |(∫ (y : Space) in Rc L (2 * δ * L), fld (t a) x 1 0 0 y) - 4 * Real.pi * 1| ≤ η * (1 + U x)
    --> l2 : ∀ (U : Space → ℝ) (U' : Fin 2 → Space → ℝ), Wall L δ U U' → ∀ (x : Space), |(∫ (y : Space) in Rc L (2 * δ * L), fld (t a) x 0 1 0 y) - 4 * Real.pi * 0| ≤ η * (1 + U x)
    --> l3 : ∀ (U : Space → ℝ) (U' : Fin 2 → Space → ℝ), Wall L δ U U' → ∀ (x : Space), |(∫ (y : Space) in Rc L (2 * δ * L), fld (t a) x 0 0 1 y) - 4 * Real.pi * 0| ≤ η * (1 + U x)
    simp only [K]
    --> ⊢ 8 * Real.pi * z ^ 2 * (c q * A q a) - (2 * c q ^ 2 + (c q ^ 2 + A q a ^ 2) + B q a ^ 2) * η * … ≤ …
    linear_combination g (l1 U U' w (x i)) (c q * z) (A q a * z) + g (l2 U U' w (x i)) (c q * z) (B q a * u i) + g (l3 U U' w (x i)) (c q * z) (B q a * v i)
      + η * (A q a * z) ^ 2 * pf (show 1 ≤ (1 + U (x i)) ^ 2 by nlinarith only [w.nn (x i)])
      + η * pf (show 0 ≤ (B q a * (1 + U (x i)) * z) ^ 2 + (3 * c q ^ 2 + A q a ^ 2) * (u i ^ 2 + v i ^ 2) by positivity)
  choose! I i1 i2 using k
  --> I : ℕ → Fin N → ℕ → ℝ
  --> i1 : ∀ (q : ℕ) (i : Fin N), ∀ a ∈ range n, HI ((Rc L (2 * δ * L)).indicator (fld (t a) (x i) (A q a * z) (B q a * u i) (B q a * v i))) (I q i a)
  --> i2 : ∀ (q : ℕ) (i : Fin N), ∀ a ∈ range n, 8 * Real.pi * z ^ 2 * (c q * A q a) - K q a * η * ((1 + U (x i)) ^ 2 * z ^ 2 + (u i ^ 2 + v i ^ 2)) ≤ 2 * c q * z * I q i a
  have h1 := (HI.sum (range m) fun q _ => ((HI.sum univ fun i _ => HI.sum _ fun a h => (i1 q i a h).cm (2 * c q * z)).sub
    ((Rc_hi (d := 2 * δ * L) L0.le (by positivity)).cm (4 * Real.pi * z ^ 2 * c q ^ 2))).cm (4 * Real.pi)).le (FK_hi p m A B x (fun _ => z) u v)
    fun y => sum_le_sum fun q _ => by
      --> y : Space;  q : ℕ;  x✝ : q ∈ range m
      --> ⊢ 4 * Real.pi * (∑ i, ∑ i_1 ∈ range n, 2 * c q * z * (Rc L (2 * δ * L)).indicator (fld (t i_1) (x i) (A q i_1 * z) (B q i_1 * u i) (B q i_1 * v i)) y - 4 * Real.pi * z ^ 2 * c q ^ 2 * if y ∈ Rc L (2 * δ * L) then 1 else 0) ≤ (∑ i, ∑ a ∈ range n, fld (t a) (x i) (A q a * z) (B q a * u i) (B q a * v i) y) ^ 2
      simp only [Set.indicator]; split_ifs
      --> h✝ : y ∈ Rc L (2 * δ * L)
      --> ⊢ 4 * Real.pi * (∑ x_1, ∑ x_2 ∈ range n, 2 * c q * z * fld (t x_2) (x x_1) (A q x_2 * z) (B q x_2 * u x_1) (B q x_2 * v x_1) y - 4 * Real.pi * z ^ 2 * c q ^ 2 * 1) ≤ …
      · simp only [← mul_sum]; generalize ∑ i : Fin N, (_ : ℝ) = F
        --> F : ℝ  ⊢ 4 * Real.pi * (2 * c q * z * F - 4 * Real.pi * z ^ 2 * c q ^ 2 * 1) ≤ F ^ 2
        linarith only [sq_nonneg (F - 4 * Real.pi * z * c q)]
      --> h✝ : y ∉ Rc L (2 * δ * L)
      --> ⊢ 4 * Real.pi * (∑ x, ∑ x ∈ range n, 2 * c q * z * 0 - 4 * Real.pi * z ^ 2 * c q ^ 2 * 0) ≤ …
      · simp [sq_nonneg]
  --> h1 : ∑ i ∈ range m, 4 * Real.pi * (∑ i_1, ∑ i_2 ∈ range n, 2 * c i * z * I i i_1 i_2 - 4 * Real.pi * z ^ 2 * c i ^ 2 * ((L + 2 * (2 * δ * L)) * (√3 * L + 2 * (2 * δ * L)))) ≤ 4 * Real.pi * ∑ i, ∑ j, FK n m t A B (x i) (x j) z (u i) (v i) z (u j) (v j)
  rw [← mul_sum, mul_le_mul_iff_right₀ (by positivity), sum_sub_distrib, ← sum_mul, ← mul_sum] at h1
  --> h1 : ∑ x ∈ range m, ∑ i, ∑ i_1 ∈ range n, 2 * c x * z * I x i i_1 - (4 * Real.pi * z ^ 2 * ∑ i ∈ range m, c i ^ 2) * … ≤ …
  have h2 := sum_le_sum (s := range m) fun q _ => sum_le_sum (s := univ) fun i _ => sum_le_sum (i2 q i)
  --> h2 : ∑ i ∈ range m, ∑ i_1, ∑ i_2 ∈ range n, (8 * Real.pi * z ^ 2 * (c i * A i i_2) - K i i_2 * η * ((1 + U (x i_1)) ^ 2 * z ^ 2 + (u i_1 ^ 2 + v i_1 ^ 2))) ≤ ∑ i ∈ range m, ∑ i_1, ∑ i_2 ∈ range n, 2 * c i * z * I i i_1 i_2
  have ec (q) : ∑ a ∈ range n, A q a = c q * v0 := (div_mul_cancel₀ _ vp.ne').symm
  conv_lhs at h2 => simp only [sum_sub_distrib, ← sum_mul, ← mul_sum, ec, sum_const, card_fin, nsmul_eq_mul]
  --> h2 : ↑N * 8 * Real.pi * z ^ 2 * ∑ i ∈ range m, c i * (c i * v0) - (∑ i ∈ range m, ∑ i_1 ∈ range n, K i i_1) * η * ∑ i, ((1 + U (x i)) ^ 2 * z ^ 2 + (u i ^ 2 + v i ^ 2)) ≤ …
  have h3 : ∑ q ∈ range m, c q * (c q * v0) = v0 * ∑ q ∈ range m, c q ^ 2 := by rw [mul_sum]; congr 1; ext; /-> ⊢ c x✝ * (c x✝ * v0) = v0 * c x✝ ^ 2 -/ ring
  rw [h3] at h2
  --> h2 : ↑N * 8 * Real.pi * z ^ 2 * (v0 * ∑ q ∈ range m, c q ^ 2) - … ≤ …
  have h4 : 4 * Real.pi / v0 * ∑ q ∈ range m, (∑ a ∈ range n, A q a) ^ 2 = 4 * Real.pi * v0 * ∑ q ∈ range m, c q ^ 2 := by
    simp only [ec, mul_pow, ← sum_mul]; /-> ⊢ 4 * Real.pi / v0 * ((∑ i ∈ range m, c i ^ 2) * v0 ^ 2) = 4 * Real.pi * v0 * ∑ q ∈ range m, c q ^ 2 -/ field_simp
  rw [h4]
  --> ⊢ ↑N * z ^ 2 * (4 * Real.pi * v0 * ∑ q ∈ range m, c q ^ 2 - 1e-4) ≤ …
  linear_combination h1 + h2 + (∑ i, ((1 + U (x i)) ^ 2 * z ^ 2 + (u i ^ 2 + v i ^ 2))) * hη.le + N * z ^ 2 * d1.le
    - z ^ 2 * 4 * Real.pi * (∑ q ∈ range m, c q ^ 2) * (6.48 * (1 + 4 * δ) * (√3 + 4 * δ)) * eN
end

end

noncomputable section
open MeasureTheory Filter Topology Finset

/-! ## The three-point certificate -/

def dz (x y : Space) (p : Fin 2 → ℝ) : ℝ := (x 0 - y 0) * p 0 + (x 1 - y 1) * p 1
def dp (p q : Fin 2 → ℝ) : ℝ := p 0 * q 0 + p 1 * q 1
def d3 (x y z : Space) : ℝ := (x 0 - y 0) * (x 0 - z 0) + (x 1 - y 1) * (x 1 - z 1)
def Dec (f : ℝ → ℝ) : Prop := ∃ C, ∀ s, 0 ≤ s → |f s| * (1 + s) ≤ C

section
variable {ι : Type} [Fintype ι] [DecidableEq ι] {V : Conf ι → ℝ} {ψ : ℕ → Conf ι → ℝ} {f f1 f2 g g' : ℝ → ℝ}
def mom (ψ : Conf ι → ℝ) (x : Conf ι) (i : ι) (k : Fin 2) : ℝ := -pd (i, k) ψ x

lemma Dec.b0 (h : Dec f) (i j : ι) : Bd fun x : Conf ι => f (sd (x i) (x j)) :=
  h.imp fun C h x => le_trans (le_mul_of_one_le_right (abs_nonneg _) (by simp [sd_nn])) (h _ (sd_nn _ _))
lemma Dec.b2 (h : Dec f) (i j : ι) (k l) : Bd fun x : Conf ι => f (sd (x i) (x j)) * ((x i k - x j k) * (x i l - x j l)) :=
  h.imp fun C h x => le_trans (abs_mul_le' le_rfl (by
    --> ⊢ |((x i).ofLp k - (x j).ofLp k) * ((x i).ofLp l - (x j).ofLp l)| ≤ 1 + sd (x i) (x j)
    have a : ∀ k, (x i k - x j k) ^ 2 ≤ sd (x i) (x j) := by simp [sd, sq_nonneg]
    rw [abs_le]; constructor <;> linarith [a k, a l, sq_nonneg (x i k - x j k + (x i l - x j l)), sq_nonneg (x i k - x j k - (x i l - x j l))])) (h _ (sd_nn _ _))

lemma sum_pg (i j : ι) (g : Fin 2 → ℝ) (q : ι × Fin 2 → ℝ) :
    ∑ a : ι × Fin 2, ((if a.1 = i then 1 else 0) - (if a.1 = j then 1 else 0)) * g a.2 * q a = ∑ l, g l * (q (i, l) - q (j, l)) := by
  simp [Fintype.sum_prod_type_right, sub_mul, mul_sub]

lemma QM.pair_div (h : QM V ψ) (d : D1 f f1) (i j) (e : i ≠ j) : Po fun n x => let s := sd (x i) (x j);
    2 * (f s + s * f1 s) * ψ n x ^ 2 - 2 * f s * ψ n x * dz (x i) (x j) (mom (ψ n) x i) := by
  exact (Po.sum univ fun k _ => h.div ((d.pg i j).mul (.z i j k)) (i, k)).mono fun n x => by
    --> n : ℕ;  x : Conf ι
    --> ⊢ ∑ i_1, (((if (i, i_1).1 = i then 1 else 0) - if (i, i_1).1 = j then 1 else 0) * (fun l x => 2 * f1 (sd (x i) (x j)) * ((x i).ofLp l - (x j).ofLp l) * ((x i).ofLp i_1 - (x j).ofLp i_1) + f (sd (x i) (x j)) * if l = i_1 then 1 else 0) (i, i_1).2 x * ψ n x ^ 2 + f (sd (x i) (x j)) * ((x i).ofLp i_1 - (x j).ofLp i_1) * (2 * ψ n x * pd (i, i_1) (ψ n) x)) ≤ …
    simp [e, dz, mom, sd]; linarith

lemma QM.pair_hyper (h : QM V ψ) (d : D1 f f1) (d' : D1 f1 f2) (b : Dec f) (b' : Dec f1) (i j) (e : i ≠ j) :
    Po fun n x => let s := sd (x i) (x j); let p := mom (ψ n) x; let z := dz (x i) (x j);
    4 * f s * (dp (p i) (p i) - dp (p i) (p j)) + (8 * f1 s * z (p i) - 2 * ψ n x * (8 * f1 s + 4 * s * f2 s)) * (z (p i) - z (p j))
      - 2 / 6.0596 * f s * z (fun k => pd (i, k) V x) * ψ n x ^ 2 := by
  have k (k) := h.hyper (i, k) ((d.pg i j).mul (.z i j k))
    ((PG.const i j _).mul (((((PG.const i j 2).mul (d'.pg i j)).mul (.z i j k)).mul (.z i j k)).add ((d.pg i j).mul (.const i j _))))
    (b.imp fun C h x => le_trans (abs_mul_le' le_rfl (by
      --> k : Fin 2;  C : ℝ;  h : ∀ (s : ℝ), 0 ≤ s → |f s| * (1 + s) ≤ C;  x : Conf ι
      --> ⊢ |(x i).ofLp k - (x j).ofLp k| ≤ 1 + sd (x i) (x j)
      have a : ∀ k, (x i k - x j k) ^ 2 ≤ sd (x i) (x j) := by simp [sd, sq_nonneg]
      rw [abs_le]; constructor <;> nlinarith [a k])) (h _ (sd_nn _ _)))
    ((Bd.const _).mul ((((Bd.const 2).mul (b'.b2 i j k k)).congr fun _ => by ring).add ((b.b0 i j).mul (.const _))))
  refine (((k 0).add (k 1)).cm (2 / 6.0596)).mono fun n x => ?_
  --> n : ℕ;  x : Conf ι  ⊢ (long)
  have m (a b c d : ℝ) : (a - b) * c * d = a * (c * d) - b * (c * d) := by ring
  simp only [m (ite _ _ _), Fintype.sum_prod_type_right, sum_sub_distrib, ite_mul, zero_mul, sum_ite_eq', mem_univ, if_true]
  simp only [Fin.sum_univ_two, e, if_true, if_false, one_ne_zero, zero_ne_one, dz, dp, mom, sd]
  apply le_of_eq; ring

def ten (f g : ℝ → ℝ) (x y : Space) (k l : Fin 2) : ℝ :=
  f (sd x y) * (if l = k then 1 else 0) + g (sd x y) * ((x k - y k) * (x l - y l))
lemma ten_pg (d : D1 f f1) (d' : D1 g g') (i j : ι) (k) : ∃ G : Fin 2 → Fin 2 → Conf ι → ℝ,
    (∀ l, PG i j (fun x => ten f g (x i) (x j) k l) (G l)) ∧ ∀ x, let s := sd (x i) (x j);
    ∑ l, G l l x = (2 * f1 s + 2 * s * g' s + 3 * g s) * (x i k - x j k) :=
  ⟨_, fun l => ((d.pg i j).mul (.const i j _)).add ((d'.pg i j).mul ((PG.z i j k).mul (.z i j l))), fun x => by
    fin_cases k <;> simp [sd] <;> ring⟩
lemma ten_bd (b : Dec f) (b' : Dec g) (i j : ι) (k l) : Bd fun x : Conf ι => ten f g (x i) (x j) k l :=
  ((b.b0 i j).mul (.const _)).add (b'.b2 i j k l)

lemma QM.row (h : QM V ψ) {a a' b b'} (d1 : D1 f f1) (d2 : D1 g g') (d3 : D1 a a') (d4 : D1 b b')
    (b1 : Dec f) (b2 : Dec g) (b3 : Dec a) (b4 : Dec b) (c : ℝ) (i) :
    Po fun n x => let p := mom (ψ n) x; let t := ψ n x;
    t * dp (fun k => pd (i, k) V x) (p i) / 6.0596 - 4 * c * dp (p i) (p i) +
    t ^ 2 * ∑ k, ∑ l, ((if l = k then c else 0) + ∑ j ∈ {i}ᶜ, ten f g (x i) (x j) k l) ^ 2 +
    ∑ j ∈ {i}ᶜ, let s := sd (x i) (x j); let z := dz (x i) (x j);
      t ^ 2 * (a s ^ 2 + (a s + s * b s) ^ 2) - 4 * (f s * dp (p i) (p i) + g s * z (p i) ^ 2 + a s * dp (p i) (p j) + b s * z (p i) * z (p j))
      + 2 * t * (2 * f1 s + 2 * s * g' s + 3 * g s - (2 * a' s + 2 * s * b' s + 3 * b s)) * z (p i) := by
  choose G g1 g2 using ten_pg d1 d2 i
  --> G : ι → Fin 2 → Fin 2 → Fin 2 → Conf ι → ℝ
  --> g1 : ∀ (j : ι) (k l : Fin 2), PG i j (fun x => ten f g (x i) (x j) k l) (G j k l)
  --> g2 : ∀ (j : ι) (k : Fin 2) (x : Conf ι), have s := sd (x i) (x j); ∑ l, G j k l l x = (2 * f1 s + 2 * s * g' s + 3 * g s) * ((x i).ofLp k - (x j).ofLp k)
  choose O o1 o2 using ten_pg d3 d4 i
  --> O : ι → Fin 2 → Fin 2 → Fin 2 → Conf ι → ℝ
  --> o1 : ∀ (j : ι) (k l : Fin 2), PG i j (fun x => ten a b (x i) (x j) k l) (O j k l)
  --> o2 : ∀ (j : ι) (k : Fin 2) (x : Conf ι), have s := sd (x i) (x j); ∑ l, O j k l l x = (2 * a' s + 2 * s * b' s + 3 * b s) * ((x i).ofLp k - (x j).ofLp k)
  have k (k) := h.bochner (i, k)
    (Y := fun e x => if e.1 = i then (if e.2 = k then c else 0) + ∑ j ∈ {i}ᶜ, ten f g (x i) (x j) k e.2 else ten a b (x i) (x e.1) k e.2)
    (Y' := fun e d x => if e.1 = i then 0 + ∑ j ∈ {i}ᶜ, ((if d.1 = i then 1 else 0) - (if d.1 = j then 1 else 0)) * G j k e.2 d.2 x
      else ((if d.1 = i then 1 else 0) - (if d.1 = e.1 then 1 else 0)) * O e.1 k e.2 d.2 x)
    (fun e => by
      --> k : Fin 2;  e : ι × Fin 2
      --> ⊢ HG (fun x => if e.1 = i then (if e.2 = k then c else 0) + ∑ j ∈ {i}ᶜ, ten f g (x i) (x j) k e.2 else ten a b (x i) (x e.1) k e.2) fun d x => if e.1 = i then 0 + ∑ j ∈ {i}ᶜ, ((if d.1 = i then 1 else 0) - if d.1 = j then 1 else 0) * G j k e.2 d.2 x else ((if d.1 = i then 1 else 0) - if d.1 = e.1 then 1 else 0) * O e.1 k e.2 d.2 x
      by_cases m : e.1 = i <;> simp only [m, if_true, if_false]
      --> m : e.1 = i  ⊢ HG (fun x => …) fun d x => …
      exacts [(HG.const _).add (.sum _ fun j => g1 j k e.2), o1 e.1 k e.2])
    (fun e => by
      --> k : Fin 2;  e : ι × Fin 2
      --> ⊢ Bd fun x => if e.1 = i then (if e.2 = k then c else 0) + ∑ j ∈ {i}ᶜ, ten f g (x i) (x j) k e.2 else ten a b (x i) (x e.1) k e.2
      by_cases m : e.1 = i <;> simp only [m, if_true, if_false]
      --> m : e.1 = i  ⊢ Bd fun x => (if e.2 = k then c else 0) + ∑ j ∈ {i}ᶜ, ten f g (x i) (x j) k e.2
      exacts [(Bd.const _).add (.sum _ fun j => ten_bd b1 b2 ..), ten_bd b3 b4 ..])
  refine ((k 0).add (k 1)).cm (1 / 6.0596) |>.mono fun n x => ?_
  --> n : ℕ;  x : Conf ι  ⊢ (long)
  clear k
  have sp (F G : ι × Fin 2 → ℝ) : ∑ e : ι × Fin 2, (if e.1 = i then F e else G e) = ∑ l, F (i, l) + ∑ j ∈ {i}ᶜ, ∑ l, G (j, l) := by
    rw [Fintype.sum_prod_type, sum_split i]; simp; /-> ⊢ ∑ x ∈ {i}ᶜ, ((if x = i then F (x, 0) else G (x, 0)) + if x = i then F (x, 1) else G (x, 1)) = ∑ x ∈ {i}ᶜ, (G (x, 0) + G (x, 1)) -/ exact sum_congr rfl (by simp +contextual)
  have e (k) : ∑ l, ∑ j ∈ {i}ᶜ, (1 - if i = j then 1 else 0) * G j k l l x = ∑ j ∈ {i}ᶜ, ∑ l, G j k l l x := by
    rw [sum_comm]; /-> ⊢ ∑ y ∈ {i}ᶜ, ∑ x_1, (1 - if i = y then 1 else 0) * G y k x_1 x_1 x = ∑ j ∈ {i}ᶜ, ∑ l, G j k l l x -/ exact sum_congr rfl fun j m => by simp [Ne.symm (show j ≠ i by simpa using m)]
  have e' (k) : ∑ j ∈ {i}ᶜ, ∑ l, ((if j = i then 1 else 0) - 1) * O j k l l x = ∑ j ∈ {i}ᶜ, -1 * ∑ l, O j k l l x :=
    sum_congr rfl (by simp +contextual)
  simp only [ite_mul, ite_pow, sp, if_true, zero_add, e, e', g2, o2]
  simp only [Fin.sum_univ_two, if_true, if_false, one_ne_zero, zero_ne_one]
  rw [sum_congr (s₁ := {i}ᶜ) (f := fun j => ψ n x ^ 2 * _ - _ + _) rfl (g := fun j => let s := sd (x i) (x j); ∑ k,
    (ψ n x ^ 2 * (∑ l, ten a b (x i) (x j) k l ^ 2) - 4 * pd (i, k) (ψ n) x * ∑ l, (ten f g (x i) (x j) k l * pd (i, l) (ψ n) x + ten a b (x i) (x j) k l * pd (j, l) (ψ n) x)
    - 2 * ψ n x * pd (i, k) (ψ n) x * ((2 * f1 s + 2 * s * g' s + 3 * g s) * (x i k - x j k) + -1 * ((2 * a' s + 2 * s * b' s + 3 * b s) * (x i k - x j k))))) fun j _ => by
      --> j : ι;  x✝ : j ∈ {i}ᶜ  ⊢ (long)
      simp only [Fin.sum_univ_two, if_true, if_false, one_ne_zero, zero_ne_one, ten, dz, dp, mom, sd]; ring]
  simp only [Fin.sum_univ_two, sum_add_distrib, sum_sub_distrib, ← mul_sum, ← sum_mul, dp, mom]
  apply le_of_eq; ring

lemma sss_sym (F : ι → ι → ι → ℝ) (h : ∀ i j k, F i j k + F j k i + F k i j ≤ 0) :
    ∑ i, ∑ j ∈ {i}ᶜ, ∑ k ∈ ({i}ᶜ : Finset ι).erase j, F i j k ≤ 0 := by
  have r (F : ι → ι → ι → ℝ) : ∑ i, ∑ j ∈ {i}ᶜ, ∑ k ∈ ({i}ᶜ : Finset ι).erase j, F j k i = ∑ i, ∑ j ∈ {i}ᶜ, ∑ k ∈ ({i}ᶜ : Finset ι).erase j, F i j k := by
    rw [ss_comm]; /-> ⊢ ∑ i, ∑ j ∈ {i}ᶜ, ∑ k ∈ {j}ᶜ.erase i, F i k j = ∑ i, ∑ j ∈ {i}ᶜ, ∑ k ∈ {i}ᶜ.erase j, F i j k -/ exact sum_congr rfl fun i _ => sum_comm' (by simp; /-> i : ι;  x✝ : i ∈ univ  ⊢ ∀ (x y : ι), ¬x = i ∧ ¬y = i ∧ ¬y = x ↔ (¬x = y ∧ ¬x = i) ∧ ¬y = i -/ tauto)
  have := sum_nonpos (s := univ) fun i _ => sum_nonpos (s := {i}ᶜ) fun j _ => sum_nonpos (s := ({i}ᶜ : Finset ι).erase j) fun k _ => h i j k
  --> this : ∑ i, ∑ i_1 ∈ {i}ᶜ, ∑ i_2 ∈ {i}ᶜ.erase i_1, (F i i_1 i_2 + F i_1 i_2 i + F i_2 i i_1) ≤ 0
  simp only [sum_add_distrib] at this
  --> this : ∑ x, ∑ x_1 ∈ {x}ᶜ, ∑ x_2 ∈ {x}ᶜ.erase x_1, F x x_1 x_2 + ∑ x, ∑ x_1 ∈ {x}ᶜ, ∑ x_2 ∈ {x}ᶜ.erase x_1, F x_1 x_2 x + ∑ x, ∑ x_1 ∈ {x}ᶜ, ∑ x_2 ∈ {x}ᶜ.erase x_1, F x_2 x x_1 ≤ 0
  linarith [r F, r fun i j k => F j k i]

/-- A kernel that is nonpositive on triangles is bounded by its diagonal. -/
lemma tri_sum (x : Conf ι) (T : Space → Space → Space → ℝ)
    (h : ∀ a b c, T a b c + T b c a + T c a b ≤ let w a b c := cl 0.16 (sd a b) * kap 40 (sd a c) + kap 40 (sd a b) * cl 0.16 (sd a c);
      4e10 * (w a b c + w b c a + w c a b)) :
    ∑ i, ∑ j ∈ {i}ᶜ, ∑ k ∈ {i}ᶜ, T (x i) (x j) (x k) ≤ ∑ i, ∑ j ∈ {i}ᶜ, T (x i) (x j) (x j) + 3.3e15 * crowd x := by
  have a := sss_sym (fun i j k => T (x i) (x j) (x k) - 4e10 * (cl 0.16 (sd (x i) (x j)) * kap 40 (sd (x i) (x k)) + kap 40 (sd (x i) (x j)) * cl 0.16 (sd (x i) (x k))))
    fun i j k => by have := h (x i) (x j) (x k); dsimp only at this; linarith
  --> a : ∑ i, ∑ j ∈ {i}ᶜ, ∑ k ∈ {i}ᶜ.erase j, (T (x i) (x j) (x k) - 4e10 * (cl 0.16 (sd (x i) (x j)) * kap 40 (sd (x i) (x k)) + kap 40 (sd (x i) (x j)) * cl 0.16 (sd (x i) (x k)))) ≤ 0
  rw [sum_congr rfl fun i _ => sum_congr rfl fun j m => sum_erase_eq_sub m] at a
  --> a : ∑ i, ∑ j ∈ {i}ᶜ, (∑ x_1 ∈ {i}ᶜ, (T (x i) (x j) (x x_1) - 4e10 * (cl 0.16 (sd (x i) (x j)) * kap 40 (sd (x i) (x x_1)) + kap 40 (sd (x i) (x j)) * cl 0.16 (sd (x i) (x x_1)))) - (T (x i) (x j) (x j) - 4e10 * (cl 0.16 (sd (x i) (x j)) * kap 40 (sd (x i) (x j)) + kap 40 (sd (x i) (x j)) * cl 0.16 (sd (x i) (x j))))) ≤ 0
  have b := PS_nn (f := fun s => cl 0.16 s * kap 40 s + kap 40 s * cl 0.16 s) x fun s => by unfold cl kap; /-> s : ℝ  ⊢ 0 ≤ (if s < 0.16 then 1 else 0) * (40 ^ 2 / (40 ^ 2 + s)) ^ 2 + (40 ^ 2 / (40 ^ 2 + s)) ^ 2 * if s < 0.16 then 1 else 0 -/ positivity
  --> b : 0 ≤ PS (fun s => cl 0.16 s * kap 40 s + kap 40 s * cl 0.16 s) x
  have c := crowd2 x
  --> c : ∑ i, RS (cl 0.16) x i * RS (kap 40) x i ≤ 41000 * crowd x
  simp only [sum_sub_distrib, sum_add_distrib, ← mul_sum, ← sum_mul, PS, RS, mul_comm (∑ j ∈ _, kap 40 (sd _ (x j)))] at a b c
  --> c : ∑ i, (∑ j ∈ {i}ᶜ, cl 0.16 (sd (x i) (x j))) * ∑ j ∈ {i}ᶜ, kap 40 (sd (x i) (x j)) ≤ 41000 * crowd x
  --> b : 0 ≤ ∑ x_1, ∑ x_2 ∈ {x_1}ᶜ, cl 0.16 (sd (x x_1) (x x_2)) * kap 40 (sd (x x_1) (x x_2)) + ∑ x_1, ∑ x_2 ∈ {x_1}ᶜ, kap 40 (sd (x x_1) (x x_2)) * cl 0.16 (sd (x x_1) (x x_2))
  linarith [crowd_nn x]
end

structure Dat where
  (σ τ EU b lam α c κ c0 H0 : ℝ)
  (φ φ1 φ2 y y1 f f1 g g1 A A1 B B1 h l k0 : ℝ → ℝ)
  (K : ℝ → ℝ → ℝ → ℝ)

namespace Dat
variable (C : Dat)
def T (s s' d : ℝ) : ℝ := C.K s s' d - 2 / 6.0596 * (C.φ s * ZZ s' + ZZ s * C.φ s') * d
def m (s : ℝ) : ℝ := C.y s - 2 * C.φ1 s
def aa (s : ℝ) : ℝ := C.T s s s + 2 * C.k0 s + C.h s + (C.A s - C.φ s) ^ 2 + (C.A s - C.φ s + s * (C.B s - C.y s)) ^ 2
  + 2 * (C.g s - C.f s + s * (C.g1 s - C.f1 s)) - C.α / 2 * (vv s - C.τ * (s * dv s))
def ll (s : ℝ) : ℝ := C.l s - (2 * C.A1 s + 2 * s * C.B1 s + 3 * C.B s) + ZZ s / 6.0596 + 4 * s * (C.y1 s - 2 * C.φ2 s) + 6 * C.m s - C.g s
def rhs (s : ℝ) : ℝ := C.lam * C.σ * cl (11.56 - C.σ * 1e-4) s + 1e14 * cl 0.16 s + C.α * 1e-5 * (kap 40 s - 1700 * cl 4 s)
def fo (x y : Space) (t : ℝ) (p q : Fin 2 → ℝ) : ℝ := C.h (sd x y) * t ^ 2 + C.l (sd x y) * t * (dz x y p - dz x y q)
  + 4 * C.A (sd x y) * dp p q + 4 * C.B (sd x y) * dz x y p * dz x y q

structure OK : Prop where
  dφ : D1 C.φ C.φ1
  dφ1 : D1 C.φ1 C.φ2
  dy : D1 C.y C.y1
  df : D1 C.f C.f1
  dg : D1 C.g C.g1
  dA : D1 C.A C.A1
  dB : D1 C.B C.B1
  dec : Dec C.φ ∧ Dec C.φ1 ∧ Dec C.y ∧ Dec (fun s => C.A s - C.φ s) ∧ Dec fun s => C.B s - C.y s
  pos : 0 < C.lam ∧ 0 ≤ C.α ∧ C.α ≤ 100 ∧ 0 < C.κ
  kin : C.κ + 0.01301 + 4 * C.A 0 ≤ 6.0596 * (0.999999 + C.τ) * C.α + 4 * C.c
  obj : C.lam * C.b + C.c0 + C.h 0 - C.H0 + C.α * (C.EU + 0.0172) + 0.34 ≤ 0
  sos : ∀ N (J : Finset (Fin N)) (o : Space) (x : Conf (Fin N)),
    ∑ k, ∑ l, ((if l = k then C.c else 0) + ∑ j ∈ J, ten C.φ C.y o (x j) k l) ^ 2 +
    ∑ k, ((∑ j ∈ J, C.f (sd o (x j)) * (o k - x j k)) ^ 2 / C.κ + 0.01 * (∑ j ∈ J, C.φ (sd o (x j)) * (o k - x j k)) ^ 2) ≤
    C.c0 + 2 * ∑ j ∈ J, C.k0 (sd o (x j)) + ∑ j ∈ J, ∑ k ∈ J, C.K (sd o (x j)) (sd o (x k)) (d3 o (x j) (x k))
  four : ∀ ε > 0, ∀ᶠ δ in 𝓝 0, 0 < δ → ∀ᶠ L : ℝ in atTop, ∀ N : ℕ, N = L ^ 2 / 6.48 → ∀ U U', Wall L δ U U' →
    ∀ (x : Conf (Fin N)) (t : ℝ) (p : Fin N → Fin 2 → ℝ), N * t ^ 2 * (C.H0 - 1e-4) ≤
    ∑ i, ∑ j, C.fo (x i) (x j) t (p i) (p j) + ε * ∑ i, ((1 + U (x i)) ^ 2 * t ^ 2 + dp (p i) (p i))
  pair : ∀ s, 0 ≤ s → ∃ e, |2 * √s * e| ≤ 2 * gam s ∧ ∀ t u, C.aa s * t ^ 2 + (C.ll s - e / 6.0596) * t * u - 2 * C.m s * u ^ 2 ≤ C.rhs s * t ^ 2
  tri : ∀ a b c, C.T (sd a b) (sd a c) (d3 a b c) + C.T (sd b c) (sd b a) (d3 b c a) + C.T (sd c a) (sd c b) (d3 c a b) ≤
    let w a b c := cl 0.16 (sd a b) * kap 40 (sd a c) + kap 40 (sd a b) * cl 0.16 (sd a c); 4e10 * (w a b c + w b c a + w c a b)

def pt (e : ℝ → ℝ) (x y : Space) (t : ℝ) (p q : Fin 2 → ℝ) : ℝ := let s := sd x y; let z := dz x y
  t ^ 2 * (2 * C.k0 s + (C.A s - C.φ s) ^ 2 + (C.A s - C.φ s + s * (C.B s - C.y s)) ^ 2 + 2 * (C.g s - C.f s + s * (C.g1 s - C.f1 s)))
  - 4 * (C.A s * dp p q + C.B s * z p * z q + C.m s * z p * (z p - z q))
  + 2 * t * ((C.ll s - C.l s - e s / 6.0596) * z p + (8 * C.φ1 s + 4 * s * C.φ2 s) * (z p + z q))

lemma z_bd {f g : ℝ → ℝ} (h : ∀ s, 0 ≤ s → |2 * √s * f s| ≤ g s) {N} (x : Conf (Fin N)) (i k) :
    |2 * ∑ j ∈ {i}ᶜ, f (sd (x i) (x j)) * (x i k - x j k)| ≤ RS g x i := by
  rw [mul_sum]
  --> ⊢ |∑ i_1 ∈ {i}ᶜ, 2 * (f (sd (x i) (x i_1)) * ((x i).ofLp k - (x i_1).ofLp k))| ≤ RS g x i
  refine (abs_sum_le_sum_abs _ _).trans (sum_le_sum fun j _ => le_trans ?_ (h _ (sd_nn _ _)))
  --> j : Fin N;  x✝ : j ∈ {i}ᶜ
  --> ⊢ |2 * (f (sd (x i) (x j)) * ((x i).ofLp k - (x j).ofLp k))| ≤ |2 * √(sd (x i) (x j)) * f (sd (x i) (x j))|
  have : |x i k - x j k| ≤ |√(sd (x i) (x j))| := by simpa [sd_eq] using PiLp.norm_apply_le (x i - x j) k
  simp only [abs_mul]; grw [this]; /-> ⊢ |2| * (|f (sd (x i) (x j))| * |√(sd (x i) (x j))|) ≤ |2| * |√(sd (x i) (x j))| * |f (sd (x i) (x j))| -/ linarith

variable {C}
lemma OK.row (H : C.OK) {N u u' L δ U U' E} {ψ : ℕ → Conf (Fin N) → ℝ} (S : Sys u u' L δ U U' E ψ) {e : ℝ → ℝ}
    (he : ∀ s, 0 ≤ s → |2 * √s * e s| ≤ 2 * gam s) (i) : Po fun n x => let p := mom (ψ n) x; let t := ψ n x;
    (C.κ + 0.013 - 4 * C.c) * dp (p i) (p i) + ∑ j ∈ {i}ᶜ, C.pt e (x i) (x j) t (p i) (p j) + t ^ 2 * (C.c0 + 15 * (RS gam x i + 1e-10 * (1 + U (x i))) ^ 2 +
      ∑ j ∈ {i}ᶜ, ∑ k ∈ {i}ᶜ, C.T (sd (x i) (x j)) (sd (x i) (x k)) (d3 (x i) (x j) (x k))) := by
  obtain ⟨b1, b2, b3, b4, b5⟩ := H.dec
  --> b1 : Dec C.φ;  b2 : Dec C.φ1;  b3 : Dec C.y;  b4 : Dec fun s => C.A s - C.φ s
  --> b5 : Dec fun s => C.B s - C.y s
  refine ((S.q.row H.dφ H.dy (H.dA.sub H.dφ) (H.dB.sub H.dy) b1 b3 b4 b5 C.c i).add (Po.sum {i}ᶜ fun j m =>
    have e : i ≠ j := Ne.symm (by simpa using m)
    (S.q.pair_hyper H.dφ H.dφ1 b1 b2 i j e).add (S.q.pair_div (H.dg.sub H.df) i j e))).mono fun n x => ?_
  --> n : ℕ;  x : Conf (Fin N)  ⊢ (long)
  dsimp only
  generalize mom (ψ n) x = p; generalize ψ n x = t
  --> p : Fin N → Fin 2 → ℝ;  t : ℝ  ⊢ (long)
  let F (f : ℝ → ℝ) (k) := ∑ j ∈ {i}ᶜ, f (sd (x i) (x j)) * (x i k - x j k)
  have U1 : 0 ≤ 1 + U (x i) := by linarith [S.w.nn (x i)]
  obtain ⟨W, hW, w⟩ : ∃ W : Fin 2 → ℝ, (∀ k, pd (i, k) (fun x => VV u U x - E) x = 2 * F ZZ k + W k) ∧ ∀ k, |W k| ≤ RS gam x i + 1e-10 * (1 + U (x i)) := by
    refine ⟨_, fun k => ?_, fun k => (abs_add_le _ _).trans (add_le_add (z_bd S.p.f x i k) ((S.w.d k (x i)).trans (by gcongr; /-> k : Fin 2  ⊢ δ ≤ 1e-10 -/ exact S.δ1)))⟩
    --> k : Fin 2
    --> ⊢ pd (i, k) (fun x => VV u U x - E) x = 2 * F ZZ k + (2 * ∑ j ∈ {i}ᶜ, (u' (sd (x i) (x j)) - ZZ (sd (x i) (x j))) * ((x i).ofLp k - (x j).ofLp k) + U' k (x i))
    rw [((VV_hg S.p S.w).sub (.const E)).2]; simp only [F, sub_mul, sum_sub_distrib]; /-> ⊢ 2 * ∑ x_1 ∈ {i}ᶜ, u' (sd (x i) (x x_1)) * ((x i).ofLp k - (x x_1).ofLp k) + U' k (x i) - 0 = 2 * ∑ x_1 ∈ {i}ᶜ, ZZ (sd (x i) (x x_1)) * ((x i).ofLp k - (x x_1).ofLp k) + (2 * (∑ x_1 ∈ {i}ᶜ, u' (sd (x i) (x x_1)) * ((x i).ofLp k - (x x_1).ofLp k) - ∑ x_1 ∈ {i}ᶜ, ZZ (sd (x i) (x x_1)) * ((x i).ofLp k - (x x_1).ofLp k)) + U' k (x i)) -/ ring
  have w' (k) : |2 * F e k| ≤ 2 * (RS gam x i + 1e-10 * (1 + U (x i))) := (z_bd he x i k).trans (by rw [RS_cm]; /-> k : Fin 2  ⊢ 2 * RS gam x i ≤ 2 * (RS gam x i + 1e-10 * (1 + U (x i))) -/ linarith)
  generalize RS gam x i + 1e-10 * (1 + U (x i)) = Γ at *
  --> Γ : ℝ;  w : ∀ (k : Fin 2), |W k| ≤ Γ;  w' : ∀ (k : Fin 2), |2 * F e k| ≤ 2 * Γ  ⊢ (long)
  have k (k) : t * (W k + 2 * F e k) * p i k / 6.0596 + 2 * t * p i k * F C.f k - 2 / 6.0596 * t ^ 2 * W k * F C.φ k ≤
      (C.κ + 0.013) * p i k ^ 2 + t ^ 2 * (7.5 * Γ ^ 2 + F C.f k ^ 2 / C.κ + 0.01 * F C.φ k ^ 2) := by
    have a := pow_le_pow_left₀ (abs_nonneg _) (w k) 2
    --> a : |W k| ^ 2 ≤ Γ ^ 2
    have b := pow_le_pow_left₀ (abs_nonneg _) ((abs_add_le _ _).trans (add_le_add (w k) (w' k))) 2
    --> b : |W k + 2 * F e k| ^ 2 ≤ (Γ + 2 * Γ) ^ 2
    rw [sq_abs] at a b
    --> a : W k ^ 2 ≤ Γ ^ 2;  b : (W k + 2 * F e k) ^ 2 ≤ (Γ + 2 * Γ) ^ 2
    have c : 2 * t * p i k * F C.f k ≤ C.κ * p i k ^ 2 + t ^ 2 * F C.f k ^ 2 / C.κ := by
      have := H.pos.2.2.2
      --> this : 0 < C.κ
      field_simp; /-> ⊢ 2 * t * p i k * F C.f k * C.κ ≤ p i k ^ 2 * C.κ ^ 2 + t ^ 2 * F C.f k ^ 2 -/ linarith only [sq_nonneg (C.κ * p i k - t * F C.f k)]
    linear_combination c + 0.013 * sq_nonneg (p i k - t * (W k + 2 * F e k) / 6.0596 / 0.026) + t ^ 2 * (0.01 * sq_nonneg (F C.φ k + 100 / 6.0596 * W k)
      + 100 / 6.0596 ^ 2 * (a + 1 / 5.2 * b) + Γ ^ 2 * pf (show ((100 + 900 / 5.2) / 6.0596 ^ 2 : ℝ) ≤ 7.5 by norm_num))
  have eT : ∑ j ∈ {i}ᶜ, ∑ k ∈ {i}ᶜ, C.T (sd (x i) (x j)) (sd (x i) (x k)) (d3 (x i) (x j) (x k)) =
      ∑ j ∈ {i}ᶜ, ∑ k ∈ {i}ᶜ, C.K (sd (x i) (x j)) (sd (x i) (x k)) (d3 (x i) (x j) (x k)) -
      2 / 6.0596 * (F C.φ 0 * F ZZ 0 + F C.φ 1 * F ZZ 1 + F ZZ 0 * F C.φ 0 + F ZZ 1 * F C.φ 1) := by
    simp only [F, sum_mul_sum]; simp only [← sum_add_distrib, mul_sum, ← sum_sub_distrib]
    congr 1; ext j; congr 1; ext k; unfold T d3; /-> j k : Fin N  ⊢ (long) -/ ring
  simp only [hW]
  rw [eT, add_assoc, ← sum_add_distrib, sum_congr (s₁ := {i}ᶜ) (f := fun j => t ^ 2 * _ - _ + _ + _) rfl (g := fun j => C.pt e (x i) (x j) t (p i) (p j) - 2 * t ^ 2 * C.k0 (sd (x i) (x j)) +
    ∑ k, let G (f : ℝ → ℝ) := f (sd (x i) (x j)) * (x i k - x j k);
      2 * t * p i k * (G C.f + 1 / 6.0596 * (G e - G ZZ)) - 2 / 6.0596 * t ^ 2 * (2 * F ZZ k + W k) * G C.φ) fun j _ => by
      --> j : Fin N;  x✝ : j ∈ {i}ᶜ  ⊢ (long)
      simp only [Fin.sum_univ_two, pt, ll, m, dz, dp]; ring]
  have s := H.sos N {i}ᶜ (x i) x
  --> s : ∑ k, ∑ l, ((if l = k then C.c else 0) + ∑ j ∈ {i}ᶜ, ten C.φ C.y (x i) (x j) k l) ^ 2 + ∑ k, ((∑ j ∈ {i}ᶜ, C.f (sd (x i) (x j)) * ((x i).ofLp k - (x j).ofLp k)) ^ 2 / C.κ + 1e-2 * (∑ j ∈ {i}ᶜ, C.φ (sd (x i) (x j)) * ((x i).ofLp k - (x j).ofLp k)) ^ 2) ≤ C.c0 + 2 * ∑ j ∈ {i}ᶜ, C.k0 (sd (x i) (x j)) + ∑ j ∈ {i}ᶜ, ∑ k ∈ {i}ᶜ, C.K (sd (x i) (x j)) (sd (x i) (x k)) (d3 (x i) (x j) (x k))
  --> ⊢ (long)
  simp only [Fin.sum_univ_two, sum_add_distrib, sum_sub_distrib, ← mul_sum, dp, F] at s k ⊢
  linear_combination t ^ 2 * s + k 0 + k 1

lemma OK.certified (H : C.OK) (ag : AG) : Certified C.σ C.τ C.EU C.b := fun B => by
  obtain ⟨ε, e0, e1, e2⟩ := ex_pos ((eventually_lt_nhds (show (0:ℝ) < 1e-18 by norm_num)).and (eventually_lt_nhds (show (0:ℝ) < 1e-5 by norm_num)))
  --> ε : ℝ;  e0 : 0 < ε;  e1 : ε < 1e-18;  e2 : ε < 1e-5  ⊢ (long)
  refine (H.four ε e0).mono fun δ h d0 => (h d0).mono fun L fo N u u' U U' E ψ S _ en => ?_
  --> δ : ℝ
  --> h : 0 < δ → ∀ᶠ (L : ℝ) in atTop, ∀ (N : ℕ), ↑N = L ^ 2 / 6.48 → ∀ (U : Space → ℝ) (U' : Fin 2 → Space → ℝ), Wall L δ U U' → ∀ (x : Conf (Fin N)) (t : ℝ) (p : Fin N → Fin 2 → ℝ), ↑N * t ^ 2 * (C.H0 - 1e-4) ≤ ∑ i, ∑ j, C.fo (x i) (x j) t (p i) (p j) + ε * ∑ i, ((1 + U (x i)) ^ 2 * t ^ 2 + dp (p i) (p i))
  --> d0 : 0 < δ;  L : ℝ
  --> fo : ∀ (N : ℕ), ↑N = L ^ 2 / 6.48 → ∀ (U : Space → ℝ) (U' : Fin 2 → Space → ℝ), Wall L δ U U' → ∀ (x : Conf (Fin N)) (t : ℝ) (p : Fin N → Fin 2 → ℝ), ↑N * t ^ 2 * (C.H0 - 1e-4) ≤ ∑ i, ∑ j, C.fo (x i) (x j) t (p i) (p j) + ε * ∑ i, ((1 + U (x i)) ^ 2 * t ^ 2 + dp (p i) (p i))
  --> N : ℕ;  u u' : ℝ → ℝ;  U : Space → ℝ;  U' : Fin 2 → Space → ℝ;  E : ℝ;  ψ : ℕ → Conf (Fin N) → ℝ
  --> S : Sys u u' L δ U U' E ψ;  x✝ : Po fun n x => B * ↑N * ψ n x ^ 2 - ∑ a, pd a (ψ n) x ^ 2
  --> en : Po fun n x => ((C.EU + 1e-4) * ↑N + 1e-10 * PS (kap 40) x - PS (fun s => vv s - C.τ * (s * dv s)) x / 2) * ψ n x ^ 2 - 6.0596 * (0.999999 + C.τ) * ∑ a, pd a (ψ n) x ^ 2
  --> ⊢ Po fun n x => (C.σ * PS (cl (11.56 - C.σ * 1e-4)) x - C.b * ↑N) * ψ n x ^ 2
  choose! e he pr using H.pair
  --> e : ℝ → ℝ;  he : ∀ (s : ℝ), 0 ≤ s → |2 * √s * e s| ≤ 2 * gam s
  --> pr : ∀ (s : ℝ), 0 ≤ s → ∀ (t u : ℝ), C.aa s * t ^ 2 + (C.ll s - e s / 6.0596) * t * u - 2 * C.m s * u ^ 2 ≤ C.rhs s * t ^ 2
  obtain ⟨l0, a0, a1, -⟩ := H.pos
  --> l0 : 0 < C.lam;  a0 : 0 ≤ C.α;  a1 : C.α ≤ 100
  refine (((((Po.sum univ fun i _ => H.row S he i).add (en.cm C.α)).add ((S.agmon ag).cm 1.8e16)).add (S.wall.cm 1e-17)).cm C.lam⁻¹).mono fun n x => ?_
  --> n : ℕ;  x : Conf (Fin N)  ⊢ (long)
  rw [inv_mul_le_iff₀ l0, show ∑ a, pd a (ψ n) x ^ 2 = ∑ i, dp (mom (ψ n) x i) (mom (ψ n) x i) by simp [dp, mom, pow_two, Fintype.sum_prod_type]]
  dsimp only
  generalize mom (ψ n) x = p; generalize ψ n x = t
  --> p : Fin N → Fin 2 → ℝ;  t : ℝ  ⊢ (long)
  replace fo := fo N (by simpa using S.N) U U' S.w x t p
  --> fo : ↑N * t ^ 2 * (C.H0 - 1e-4) ≤ ∑ i, ∑ j, C.fo (x i) (x j) t (p i) (p j) + ε * ∑ i, ((1 + U (x i)) ^ 2 * t ^ 2 + dp (p i) (p i))
  --> ⊢ (long)
  rw [sum_congr rfl fun i _ => sum_split i _] at fo
  --> fo : ↑N * t ^ 2 * (C.H0 - 1e-4) ≤ ∑ i, (C.fo (x i) (x i) t (p i) (p i) + ∑ j ∈ {i}ᶜ, C.fo (x i) (x j) t (p i) (p j)) + …
  --> ⊢ (long)
  simp only [show ∀ x p, C.fo x x t p p = C.h 0 * t ^ 2 + 4 * C.A 0 * dp p p by simp [Dat.fo, dz]] at fo
  --> fo : ↑N * t ^ 2 * (C.H0 - 1e-4) ≤ ∑ x_1, (C.h 0 * t ^ 2 + 4 * C.A 0 * dp (p x_1) (p x_1) + ∑ j ∈ {x_1}ᶜ, C.fo (x x_1) (x j) t (p x_1) (p j)) + …
  --> ⊢ (long)
  have tr := tri_sum x (fun a b c => C.T (sd a b) (sd a c) (d3 a b c)) H.tri
  --> tr : ∑ i, ∑ j ∈ {i}ᶜ, ∑ k ∈ {i}ᶜ, C.T (sd (x i) (x j)) (sd (x i) (x k)) (d3 (x i) (x j) (x k)) ≤ ∑ i, ∑ j ∈ {i}ᶜ, C.T (sd (x i) (x j)) (sd (x i) (x j)) (d3 (x i) (x j) (x j)) + 33e14 * crowd x
  --> ⊢ (long)
  let F (i j) := let s := sd (x i) (x j); C.pt e (x i) (x j) t (p i) (p j) + C.fo (x i) (x j) t (p i) (p j) +
    t ^ 2 * (C.T s s (d3 (x i) (x j) (x j)) - C.α / 2 * (vv s - C.τ * (s * dv s)) - C.rhs s)
  have h1 : ∑ i, ∑ j ∈ {i}ᶜ, (F i j + F j i) ≤ 0 := sum_nonpos fun i _ => sum_nonpos fun j _ => by
    --> i : Fin N;  x✝¹ : i ∈ univ;  j : Fin N;  x✝ : j ∈ {i}ᶜ  ⊢ F i j + F j i ≤ 0
    have := pr _ (sd_nn (x i) (x j)) t (dz (x i) (x j) (p i) - dz (x i) (x j) (p j))
    --> this : C.aa (sd (x i) (x j)) * t ^ 2 + (C.ll (sd (x i) (x j)) - e (sd (x i) (x j)) / 6.0596) * t * (dz (x i) (x j) (p i) - dz (x i) (x j) (p j)) - 2 * C.m (sd (x i) (x j)) * (dz (x i) (x j) (p i) - dz (x i) (x j) (p j)) ^ 2 ≤ C.rhs (sd (x i) (x j)) * t ^ 2
    simp only [F, pt, Dat.fo, aa, sd_comm (x j), dz, dp, show ∀ a b, d3 a b b = sd a b by simp [d3, sd, pow_two]] at this ⊢
    linear_combination 2 * this
  simp only [sum_add_distrib, ← ss_comm F] at h1
  --> h1 : ∑ x, ∑ x_1 ∈ {x}ᶜ, F x x_1 + ∑ x, ∑ x_1 ∈ {x}ᶜ, F x x_1 ≤ 0  ⊢ (long)
  have h2 : ∑ i, (RS gam x i + 1e-10 * (1 + U (x i))) ^ 2 ≤ ∑ i, (4e-12 * RS (kap 40) x i ^ 2 + 6e14 * RS (cl 0.16) x i ^ 2 + 3e-19 * (1 + U (x i)) ^ 2) :=
    sum_le_sum fun i _ => by
      --> i : Fin N;  x✝ : i ∈ univ
      --> ⊢ (RS gam x i + 1e-10 * (1 + U (x i))) ^ 2 ≤ 4e-12 * RS (kap 40) x i ^ 2 + 6e14 * RS (cl 0.16) x i ^ 2 + 3e-19 * (1 + U (x i)) ^ 2
      have k (a b c : ℝ) : (a + b + c) ^ 2 ≤ 1.25 * a ^ 2 + 6 * b ^ 2 + 30 * c ^ 2 := by
        linarith only [sq_nonneg (5 * a - 24 * b), sq_nonneg (a - 24 * c), sq_nonneg (b - 5 * c)]
      unfold gam; simp only [RS_add, RS_cm]; grw [k]; /-> ⊢ 1.25 * (17e-7 * RS (kap 40) x i) ^ 2 + 6 * (1e7 * RS (cl 0.16) x i) ^ 2 + 30 * (1e-10 * (1 + U (x i))) ^ 2 ≤ … -/ linarith only [sq_nonneg (RS (kap 40) x i)]
  have P : 0 ≤ ∑ i, dp (p i) (p i) := by simp only [dp, ← pow_two]; /-> ⊢ 0 ≤ ∑ i, (p i 0 ^ 2 + p i 1 ^ 2) -/ positivity
  have c1 := crowd1 x; have c2 := crowd_eq x; have c3 := crowd3 x; have c4 := pk4.ps x; have c5 := crowd_nn x
  --> c1 : PS (kap 40) x ≤ 41000 * (↑(Fintype.card (Fin N)) + crowd x)
  --> c2 : crowd x = PS (cl 0.16) x + ∑ i, RS (cl 0.16) x i ^ 2
  --> c3 : ∑ i, RS (kap 40) x i ^ 2 ≤ 41000 ^ 2 * (↑(Fintype.card (Fin N)) + 2 * crowd x)
  --> c4 : PS (kap 40) x ≤ 1700 * (↑(Fintype.card (Fin N)) + PS (cl 4) x);  c5 : 0 ≤ crowd x  ⊢ (long)
  have c6 := PS_nn x (cl_nn 0.16)
  --> c6 : 0 ≤ PS (cl 0.16) x  ⊢ (long)
  have c7 : 0 ≤ ∑ i, (1 + U (x i)) ^ 2 := by positivity
  have N0 : (0:ℝ) ≤ N := by positivity
  have fin : N * (C.lam * C.b + C.c0 + C.h 0 - C.H0 + 1e-4 + C.α * (C.EU + 1e-4)) + 15 * ∑ i, (RS gam x i + 1e-10 * (1 + U (x i))) ^ 2 +
      C.α * (1.00001e-5 * PS (kap 40) x - 0.017 * PS (cl 4) x) + 1e14 * PS (cl 0.16) x + 0.235 * N + (1e-3 - 1.47e16) * crowd x
      + (ε - 1e-17) * ∑ i, (1 + U (x i)) ^ 2 ≤ 0 := by
    simp only [sum_add_distrib, ← mul_sum, Fintype.card_fin] at h2 c1 c3 c4
    --> h2 : … ≤ 4e-12 * ∑ i, RS (kap 40) x i ^ 2 + 6e14 * ∑ i, RS (cl 0.16) x i ^ 2 + 3e-19 * ∑ i, (1 + U (x i)) ^ 2
    --> c1 : PS (kap 40) x ≤ 41000 * (↑N + crowd x)
    --> c3 : ∑ i, RS (kap 40) x i ^ 2 ≤ 41000 ^ 2 * (↑N + 2 * crowd x)
    --> c4 : PS (kap 40) x ≤ 1700 * (↑N + PS (cl 4) x)
    have := mul_le_mul_of_nonneg_left c1 a0; have := mul_le_mul_of_nonneg_left c4 a0
    --> this✝ : C.α * PS (kap 40) x ≤ C.α * (41000 * (↑N + crowd x))
    --> this : C.α * PS (kap 40) x ≤ C.α * (1700 * (↑N + PS (cl 4) x))
    have := mul_le_mul_of_nonneg_left a1 c5; have := mul_le_mul_of_nonneg_left e1.le c7
    --> this✝ : crowd x * C.α ≤ crowd x * 100
    --> this : (∑ i, (1 + U (x i)) ^ 2) * ε ≤ (∑ i, (1 + U (x i)) ^ 2) * 1e-18
    have := mul_le_mul_of_nonneg_left H.obj N0; have := mul_nonneg a0 N0
    --> this✝ : ↑N * (C.lam * C.b + C.c0 + C.h 0 - C.H0 + C.α * (C.EU + 172e-4) + 0.34) ≤ ↑N * 0
    --> this : 0 ≤ C.α * ↑N
    clear h1 fo tr; linarith
  simp only [F, rhs, PS, sum_add_distrib, sum_sub_distrib, ← mul_sum, sum_const, card_fin, nsmul_eq_mul, Fintype.card_fin, RS] at h1 fo fin ⊢
  --> fin : … + 15 * ∑ i, (∑ j ∈ {i}ᶜ, gam (sd (x i) (x j)) + 1e-10 * (1 + U (x i))) ^ 2 + C.α * (100001e-10 * ∑ i, ∑ j ∈ {i}ᶜ, kap 40 (sd (x i) (x j)) - 17e-3 * ∑ i, ∑ j ∈ {i}ᶜ, cl 4 (sd (x i) (x j))) + 1e14 * ∑ i, ∑ j ∈ {i}ᶜ, cl 0.16 (sd (x i) (x j)) + 0.235 * ↑N + (1e-3 - 147e14) * crowd x + … ≤ 0
  --> fo : ↑N * t ^ 2 * (C.H0 - 1e-4) ≤ C.h 0 * (↑N * t ^ 2) + 4 * C.A 0 * ∑ i, dp (p i) (p i) + ∑ x_1, … + ε * (∑ x_1, (1 + U (x x_1)) ^ 2 * t ^ 2 + ∑ i, dp (p i) (p i))
  --> ⊢ (long)
  rw [← sum_mul] at fo
  --> fo : ↑N * t ^ 2 * (C.H0 - 1e-4) ≤ … + ε * ((∑ i, (1 + U (x i)) ^ 2) * t ^ 2 + ∑ i, dp (p i) (p i))
  --> ⊢ (long)
  linear_combination 1 / 2 * h1 + fo + t ^ 2 * (tr + fin) + (∑ i, dp (p i) (p i)) * (H.kin + e2.le)
end Dat

end

noncomputable section
open MeasureTheory Filter Topology Finset

/-! ## Stacks of matrix product states -/

section Chain
open Matrix Function
variable {γ β ι : Type} [Fintype γ] [DecidableEq γ] [Fintype β] [DecidableEq β] [Fintype ι] [DecidableEq ι] {χ : ℕ}
abbrev Mx (n : ℕ) := Matrix (Fin n) (Fin n) ℝ
def PD {γ : Type} (K : γ → γ → ℝ) : Prop := (Matrix.of K).PosSemidef

lemma PD.of {K : γ → γ → ℝ} (s : ∀ a b, K a b = K b a) (p : ∀ x : γ → ℝ, 0 ≤ ∑ a, ∑ b, x a * K a b * x b) : PD K :=
  .of_dotProduct_mulVec_nonneg (by ext a b; exact s b a) fun x => by simpa [dotProduct, mulVec, Finset.mul_sum, mul_assoc] using p x
lemma PD.nn {K : γ → γ → ℝ} (h : PD K) (x : γ → ℝ) : 0 ≤ ∑ a, ∑ b, x a * K a b * x b := by
  simpa [dotProduct, mulVec, Finset.mul_sum, mul_assoc] using h.dotProduct_mulVec_nonneg x
open MatrixOrder in
lemma PD.gram {K : γ → γ → ℝ} (h : PD K) : ∃ B : γ → γ → ℝ, ∀ a b, K a b = ∑ r, B r a * B r b := by
  obtain ⟨B, e⟩ := CStarAlgebra.nonneg_iff_eq_star_mul_self.1 (PosSemidef.nonneg h)
  --> B : Matrix γ γ ℝ;  e : Matrix.of K = star B * B
  exact ⟨B, congrFun₂ e⟩
lemma PD.comp {K : γ → γ → ℝ} (h : PD K) (f : β → γ) : PD fun a b => K (f a) (f b) := h.submatrix f
lemma PD.mul {K L : γ → γ → ℝ} (h : PD K) (k : PD L) : PD fun a b => K a b * L a b := (h.kronecker k).submatrix fun a => (a, a)
lemma PD.prod {K : ι → γ → γ → ℝ} (s : Finset ι) (h : ∀ i, PD (K i)) : PD fun a b => ∏ i ∈ s, K i a b := by
  induction s using Finset.induction with
  --> ⊢ PD fun a b => ∏ i ∈ ∅, K i a b
  | empty => exact .of (by simp) fun x => by simp [← sum_mul_sum, mul_self_nonneg]
  --> a : ι;  ha : a ∉ s;  ih : PD fun a b => ∏ i ∈ s, K i a b
  --> ⊢ PD fun a_1 b => ∏ i ∈ insert a s, K i a_1 b
  | insert a s ha ih => simpa only [prod_insert ha] using (h a).mul ih
lemma PD.tot {K : γ → γ → ℝ} (h : PD K) : 0 ≤ ∑ a, ∑ b, K a b := by simpa using h.nn 1

def EV (ρ : (ι → γ) → (ι → γ) → ℝ) (O : ι → γ → γ → ℝ) : ℝ := ∑ s, ∑ t, ρ s t * ∏ i, O i (s i) (t i)
def E2 (ρ : (ι → γ) → (ι → γ) → ℝ) (S : ι → γ → γ → ℝ) (i j : ι) (V : γ × γ → γ × γ → ℝ) : ℝ :=
  ∑ s, ∑ t, ρ s t * (V (s i, t i) (s j, t j) * ∏ l ∈ {i, j}ᶜ, S l (s l) (t l))
def PD2 (V : γ × γ → γ × γ → ℝ) : Prop := PD fun p q : γ × γ => V (p.1, q.1) (p.2, q.2)

lemma prod_up {α : Type} (F : ι → α → ℝ) (S : ι → α) (i a) : ∏ l, F l (update S i a l) = F i a * ∏ l ∈ {i}ᶜ, F l (S l) := by
  rw [Fintype.prod_eq_mul_prod_compl i, update_self]; /-> ⊢ F i a * ∏ i_1 ∈ {i}ᶜ, F i_1 (update S i a i_1) = F i a * ∏ l ∈ {i}ᶜ, F l (S l) -/ exact congrArg _ (prod_congr rfl (by simp +contextual))
lemma prod_up2 {α : Type} (F : ι → α → ℝ) (S : ι → α) {i j} (e : i ≠ j) (a b) :
    ∏ l, F l (update (update S i a) j b l) = F i a * F j b * ∏ l ∈ {i, j}ᶜ, F l (S l) := by
  rw [← prod_mul_prod_compl {i, j}, prod_pair e]; /-> ⊢ F i (update (update S i a) j b i) * F j (update (update S i a) j b j) * ∏ i_1 ∈ {i, j}ᶜ, F i_1 (update (update S i a) j b i_1) = … -/ exact congrArg₂ _ (by simp [e]) (prod_congr rfl (by simp +contextual))
lemma E2_eq (ρ) (S : ι → γ → γ → ℝ) {i j} (e : i ≠ j) (a b : γ → γ → ℝ) :
    E2 ρ S i j (fun p q => a p.1 p.2 * b q.1 q.2) = EV ρ (update (update S i a) j b) :=
  sum_congr rfl fun s _ => sum_congr rfl fun t _ => congrArg _ (prod_up2 (fun l o => o (s l) (t l)) S e a b).symm
section
variable {ρ : (ι → γ) → (ι → γ) → ℝ} {S : ι → γ → γ → ℝ} {i j : ι} {V W : γ × γ → γ × γ → ℝ}
lemma E2_add : E2 ρ S i j (fun p q => V p q + W p q) = E2 ρ S i j V + E2 ρ S i j W := by simp only [E2, add_mul, mul_add, sum_add_distrib]
lemma E2_cm (c) : E2 ρ S i j (fun p q => c * V p q) = c * E2 ρ S i j V := by
  simp only [E2, Finset.mul_sum]; congrm ∑ _, ∑ _, ?_; /-> x✝¹ x✝ : ι → γ  ⊢ ρ x✝¹ x✝ * (c * V (x✝¹ i, x✝ i) (x✝¹ j, x✝ j) * ∏ l ∈ {i, j}ᶜ, S l (x✝¹ l) (x✝ l)) = c * (ρ x✝¹ x✝ * (V (x✝¹ i, x✝ i) (x✝¹ j, x✝ j) * ∏ l ∈ {i, j}ᶜ, S l (x✝¹ l) (x✝ l))) -/ ring
lemma E2_sum (n) (V : ℕ → γ × γ → γ × γ → ℝ) : E2 ρ S i j (fun p q => ∑ r ∈ range n, V r p q) = ∑ r ∈ range n, E2 ρ S i j (V r) := by
  simp only [E2, Finset.sum_mul, Finset.mul_sum, sum_comm (s := range n)]
lemma E2_le (h : PD ρ) (k : ∀ i, PD (S i)) (l : PD2 fun p q => W p q - V p q) : E2 ρ S i j V ≤ E2 ρ S i j W := by
  have := (h.mul ((PD.comp l fun s : ι → γ => (s i, s j)).mul (PD.prod {i, j}ᶜ fun l => (k l).comp fun s : ι → γ => s l))).tot
  --> this : 0 ≤ ∑ a, ∑ b, ρ a b * ((fun p q => W p q - V p q) ((a i, a j).1, (b i, b j).1) ((a i, a j).2, (b i, b j).2) * ∏ i ∈ {i, j}ᶜ, S i (a i) (b i))
  simpa only [E2, sub_mul, mul_sub, sum_sub_distrib, sub_nonneg] using this
lemma EV_lin (ρ) (S : ι → γ → γ → ℝ) (i) : ∃ r : γ → γ → ℝ, ∀ O, EV ρ (update S i O) = ∑ a, ∑ b, r a b * O a b := by
  refine ⟨fun a b => ∑ s, ∑ t, if t i = b then if s i = a then ρ s t * ∏ l ∈ {i}ᶜ, S l (s l) (t l) else 0 else 0, fun O => ?_⟩
  --> O : γ → γ → ℝ
  --> ⊢ EV ρ (update S i O) = ∑ a, ∑ b, (fun a b => ∑ s, ∑ t, if t i = b then if s i = a then ρ s t * ∏ l ∈ {i}ᶜ, S l (s l) (t l) else 0 else 0) a b * O a b
  simp only [EV, Finset.sum_mul, sum_comm (s := (univ : Finset γ)) (t := (univ : Finset (ι → γ)))]
  --> ⊢ ∑ s, ∑ t, ρ s t * ∏ i_1, update S i O i_1 (s i_1) (t i_1) = ∑ x, ∑ y, ∑ x_1, ∑ x_2, (if y i = x_2 then if x i = x_1 then ρ x y * ∏ l ∈ {i}ᶜ, S l (x l) (y l) else 0 else 0) * O x_1 x_2
  congrm ∑ s, ∑ t, ?_
  --> s t : ι → γ
  --> ⊢ … = ∑ x, ∑ x_1, (if t i = x_1 then if s i = x then ρ s t * ∏ l ∈ {i}ᶜ, S l (s l) (t l) else 0 else 0) * O x x_1
  rw [prod_up (fun l (o : γ → γ → ℝ) => o (s l) (t l))]; simp; /-> ⊢ ρ s t * (O (s i) (t i) * ∏ l ∈ {i}ᶜ, S l (s l) (t l)) = (ρ s t * ∏ l ∈ {i}ᶜ, S l (s l) (t l)) * O (s i) (t i) -/ ring

lemma cross_le {r r' q q' : γ → γ → ℝ} {c : ℝ} (c0 : 0 < c)
    (h : ∀ O, PD O → 0 ≤ ∑ a, ∑ b, r a b * O a b ∧ ∑ a, ∑ b, r a b * O a b ≤ c * ∑ a, ∑ b, r' a b * O a b)
    (k : ∀ O, PD O → 0 ≤ ∑ a, ∑ b, q a b * O a b ∧ ∑ a, ∑ b, q a b * O a b ≤ c * ∑ a, ∑ b, q' a b * O a b)
    (p : PD2 V) (s1 : ∀ a b p, V (a, b) p = V (b, a) p) (s2 : ∀ a b p, V p (a, b) = V p (b, a)) :
    ∑ a, ∑ b, r a b * ∑ u, ∑ v, q u v * V (a, b) (u, v) ≤ c * (c * ∑ a, ∑ b, r' a b * ∑ u, ∑ v, q' u v * V (a, b) (u, v)) := by
  have sw (r q : γ → γ → ℝ) (V : γ × γ → γ × γ → ℝ) : ∑ a, ∑ b, r a b * ∑ u, ∑ v, q u v * V (a, b) (u, v) = ∑ u, ∑ v, q u v * ∑ a, ∑ b, r a b * V (a, b) (u, v) := by
    have : ∑ p : γ × γ, r p.1 p.2 * ∑ s : γ × γ, q s.1 s.2 * V p s = ∑ s : γ × γ, q s.1 s.2 * ∑ p : γ × γ, r p.1 p.2 * V p s := by
      simp only [Finset.mul_sum, mul_left_comm (r _ _)]; /-> ⊢ ∑ x, ∑ x_1, q x_1.1 x_1.2 * (r x.1 x.2 * V x x_1) = ∑ x, ∑ i, q x.1 x.2 * (r i.1 i.2 * V i x) -/ exact sum_comm
    simpa only [Fintype.sum_prod_type] using this
  have pc (V : γ × γ → γ × γ → ℝ) (p : PD2 V) (s1 : ∀ a b p, V (a, b) p = V (b, a) p) (s2 : ∀ a b p, V p (a, b) = V p (b, a))
      (q : γ → γ → ℝ) (k : ∀ O, PD O → 0 ≤ ∑ a, ∑ b, q a b * O a b) : PD fun a b => ∑ u, ∑ v, q u v * V (a, b) (u, v) := by
    refine .of (fun a b => by simp only [s1 a b]) fun x => ?_
    --> x : γ → ℝ  ⊢ 0 ≤ ∑ a, ∑ b, (x a * ∑ u, ∑ v, q u v * V (a, b) (u, v)) * x b
    simp only [mul_right_comm _ _ (x _)]
    --> ⊢ 0 ≤ ∑ x_1, ∑ x_2, x x_1 * x x_2 * ∑ u, ∑ v, q u v * V (x_1, x_2) (u, v)
    rw [sw]
    --> ⊢ 0 ≤ ∑ u, ∑ v, q u v * ∑ a, ∑ b, x a * x b * V (a, b) (u, v)
    refine k _ (.of (fun a b => by simp only [s2 a b]) fun y => (PD.nn p fun p => x p.1 * y p.2).trans_eq ?_)
    --> y : γ → ℝ
    --> ⊢ ∑ a, ∑ b, x a.1 * y a.2 * V (a.1, b.1) (a.2, b.2) * (x b.1 * y b.2) = ∑ a, ∑ b, (y a * ∑ a_1, ∑ b_1, x a_1 * x b_1 * V (a_1, b_1) (a, b)) * y b
    simp only [Fintype.sum_prod_type_right, Finset.mul_sum, Finset.sum_mul]
    --> ⊢ ∑ x_1, ∑ x_2, ∑ x_3, ∑ x_4, x x_2 * y x_1 * V (x_2, x_4) (x_1, x_3) * (x x_4 * y x_3) = ∑ x_1, ∑ x_2, ∑ x_3, ∑ i, y x_1 * (x x_3 * x i * V (x_3, i) (x_1, x_2)) * y x_2
    congr 1; ext u; rw [sum_comm]; congrm ∑ _, ∑ _, ∑ _, ?_; /-> u x✝² x✝¹ x✝ : γ  ⊢ x x✝¹ * y u * V (x✝¹, x✝) (u, x✝²) * (x x✝ * y x✝²) = y u * (x x✝¹ * x x✝ * V (x✝¹, x✝) (u, x✝²)) * y x✝² -/ ring
  refine (h _ (pc V p s1 s2 q fun O p => (k O p).1)).2.trans ?_
  --> ⊢ c * ∑ a, ∑ b, r' a b * ∑ u, ∑ v, q u v * V (a, b) (u, v) ≤ …
  rw [sw r', sw r']; gcongr c * ?_
  --> ⊢ ∑ u, ∑ v, q u v * ∑ a, ∑ b, r' a b * V (a, b) (u, v) ≤ c * ∑ u, ∑ v, q' u v * ∑ a, ∑ b, r' a b * V (a, b) (u, v)
  exact (k _ (pc (fun p q => V q p) (PD.comp p Prod.swap) s2 s1 r' fun O p => nonneg_of_mul_nonneg_right ((h O p).1.trans (h O p).2) c0)).2

/-- A state whose one-body density matrices are nearly below `R`. -/
structure St (ρ : (ι → γ) → (ι → γ) → ℝ) (S R : ι → γ → γ → ℝ) : Prop where
  p : PD ρ
  s : ∀ i, PD (S i)
  n : EV ρ S = 1
  one : ∀ i O, PD O → EV ρ (update S i O) ≤ 1.00001 * ∑ a, ∑ b, R i a b * O a b

variable {R : ι → γ → γ → ℝ}
lemma St.shift (h : St ρ S R) (e : i ≠ j) {c B} (l : E2 ρ S i j (fun p q => V p q + c * (S i p.1 p.2 * S j q.1 q.2)) ≤ B) : E2 ρ S i j V ≤ B - c := by
  rw [E2_add, E2_cm, E2_eq _ _ e, update_eq_self, update_eq_self, h.n] at l; /-> l : E2 ρ S i j V + c * 1 ≤ B -/ linarith
lemma St.far (h : St ρ S R) (e : i ≠ j) {A B} (a : PD A) (b : PD B) (l : PD2 fun p q => A p.1 p.2 * S j q.1 q.2 + S i p.1 p.2 * B q.1 q.2 - V p q) :
    E2 ρ S i j V ≤ 1.00001 * ∑ a, ∑ b, R i a b * A a b + 1.00001 * ∑ a, ∑ b, R j a b * B a b := by
  refine (E2_le h.p h.s l).trans ?_
  --> ⊢ (E2 ρ S i j fun p q => A p.1 p.2 * S j q.1 q.2 + S i p.1 p.2 * B q.1 q.2) ≤ …
  grw [E2_add, E2_eq _ _ e, E2_eq _ _ e, update_eq_self i, update_eq_self_iff.2 (by simp [e.symm]), h.one i _ a, h.one j _ b]
lemma St.cross (h : St ρ S R) (e : i ≠ j) (f : ∀ a b, EV ρ (update (update S i a) j b) = EV ρ (update S i a) * EV ρ (update S j b))
    (p : PD2 V) (s1 : ∀ a b p, V (a, b) p = V (b, a) p) (s2 : ∀ a b p, V p (a, b) = V p (b, a)) :
    E2 ρ S i j V ≤ 1.00001 * (1.00001 * ∑ a, ∑ b, R i a b * ∑ u, ∑ v, R j u v * V (a, b) (u, v)) := by
  choose r hr using EV_lin ρ S
  --> r : ι → γ → γ → ℝ;  hr : ∀ (i : ι) (O : γ → γ → ℝ), EV ρ (update S i O) = ∑ a, ∑ b, r i a b * O a b
  have k (i O) (p : PD O) : 0 ≤ EV ρ (update S i O) ∧ _ := ⟨(h.p.mul (PD.prod univ fun l =>
    PD.comp (K := update S i O l) (by by_cases e : l = i <;> simp [e, p, h.s]) fun s : ι → γ => s l)).tot, h.one i O p⟩
  --> k : ∀ (i : ι) (O : γ → γ → ℝ), PD O → 0 ≤ EV ρ (update S i O) ∧ EV ρ (update S i O) ≤ 1.00001 * ∑ a, ∑ b, R i a b * O a b
  simp only [hr, ← E2_eq _ _ e] at k f
  --> k : ∀ (i : ι) (O : γ → γ → ℝ), PD O → 0 ≤ ∑ a, ∑ b, r i a b * O a b ∧ ∑ a, ∑ b, r i a b * O a b ≤ 1.00001 * ∑ a, ∑ b, R i a b * O a b
  --> f : ∀ (a b : γ → γ → ℝ), (E2 ρ S i j fun p q => a p.1 p.2 * b q.1 q.2) = (∑ a_1, ∑ b, r i a_1 b * a a_1 b) * ∑ a, ∑ b_1, r j a b_1 * b a b_1
  refine le_of_eq_of_le ?_ (cross_le (by norm_num) (k i) (k j) p s1 s2)
  --> ⊢ E2 ρ S i j V = ∑ a, ∑ b, r i a b * ∑ u, ∑ v, r j u v * V (a, b) (u, v)
  have g (a b) := f (fun u v => if v = b then if u = a then 1 else 0 else 0) fun u v => V (a, b) (u, v)
  --> g : ∀ (a b : γ), (E2 ρ S i j fun p q => (if p.2 = b then if p.1 = a then 1 else 0 else 0) * V (a, b) (q.1, q.2)) = (∑ a_1, ∑ b_1, r i a_1 b_1 * if b_1 = b then if a_1 = a then 1 else 0 else 0) * ∑ a_1, ∑ b_1, r j a_1 b_1 * V (a, b) (a_1, b_1)
  simp only [mul_ite, mul_one, mul_zero, sum_ite_eq', mem_univ, if_true] at g
  --> g : ∀ (a b : γ), … = r i a b * …
  simp only [← g, E2, sum_comm (s := (univ : Finset γ)) (t := (univ : Finset (ι → γ)))]
  --> ⊢ ∑ s, ∑ t, ρ s t * (V (s i, t i) (s j, t j) * ∏ l ∈ {i, j}ᶜ, S l (s l) (t l)) = ∑ x, ∑ y, ∑ x_1, ∑ x_2, ρ x y * ((if y i = x_2 then if x i = x_1 then 1 else 0 else 0) * V (x_1, x_2) (x j, y j) * ∏ l ∈ {i, j}ᶜ, S l (x l) (y l))
  simp
end

def Tr (A : γ → Mx χ) (O : γ → γ → ℝ) (X : Mx χ) : Mx χ := ∑ a, ∑ b, O a b • ((A a)ᵀ * X * A b)
lemma Tr_psd (A : γ → Mx χ) {O X} (h : PD O) (k : PosSemidef X) : (Tr A O X).PosSemidef := by
  obtain ⟨B, e⟩ := h.gram
  --> B : γ → γ → ℝ;  e : ∀ (a b : γ), O a b = ∑ r, B r a * B r b
  convert posSemidef_sum univ fun r _ => k.conjTranspose_mul_mul_same (∑ a, B r a • A a) using 1
  --> ⊢ Tr A O X = ∑ i, (∑ a, B i a • A a)ᴴ * X * ∑ a, B i a • A a
  simp only [Tr, e, sum_smul, conjTranspose_eq_transpose_of_trivial, transpose_sum, Finset.sum_mul]
  --> ⊢ ∑ x, ∑ x_1, ∑ i, (B i x * B i x_1) • ((A x)ᵀ * X * A x_1) = ∑ x, ∑ i, (B x i • A i)ᵀ * X * ∑ a, B x a • A a
  simp only [Finset.mul_sum]
  --> ⊢ … = ∑ x, ∑ x_1, ∑ i, (B x x_1 • A x_1)ᵀ * X * B x i • A i
  conv_rhs => rw [sum_comm]
  --> ⊢ ∑ x, ∑ x_1, ∑ i, (B i x * B i x_1) • ((A x)ᵀ * X * A x_1) = ∑ y, ∑ x, ∑ i, (B x y • A y)ᵀ * X * B x i • A i
  refine sum_congr rfl fun a _ => ?_
  --> a : γ;  x✝ : a ∈ univ
  --> ⊢ ∑ x, ∑ i, (B i a * B i x) • ((A a)ᵀ * X * A x) = ∑ x, ∑ i, (B x a • A a)ᵀ * X * B x i • A i
  rw [sum_comm]; /-> ⊢ ∑ y, ∑ x, (B y a * B y x) • ((A a)ᵀ * X * A x) = ∑ x, ∑ i, (B x a • A a)ᵀ * X * B x i • A i -/ simp [smul_smul, mul_comm]
lemma Tr_sub (A : γ → Mx χ) (O X Y) : Tr A O (X - Y) = Tr A O X - Tr A O Y := by simp [Tr, mul_sub, sub_mul, smul_sub]
lemma Tr_smul (A : γ → Mx χ) (O X) (c : ℝ) : Tr A O (c • X) = c • Tr A O X := by simp [Tr, smul_sum, smul_smul, mul_comm]
lemma Tr_sum (A : γ → Mx χ) (O n) (X : ℕ → Mx χ) : Tr A O (∑ r ∈ range n, X r) = ∑ r ∈ range n, Tr A O (X r) := by
  simp only [Tr, Finset.mul_sum, Finset.sum_mul, smul_sum, sum_comm (s := range n)]

variable (A : ℕ → γ → Mx χ) (S : ℕ → γ → γ → ℝ) (σ : ℕ → Mx χ)
def Env (O : ℕ → γ → γ → ℝ) (m : ℕ) (X : Mx χ) : ℕ → Mx χ
  | 0 => X
  | n + 1 => Tr (A (m + n)) (O (m + n)) (Env O m X n)
def Opn (m : ℕ) (a : γ → γ → ℝ) : ℕ → Mx χ
  | 0 => Tr (A (m + 0)) a (σ (m + 0))
  | n + 1 => Tr (A (m + (n + 1))) (S (m + (n + 1))) (Opn m a n)

lemma Env_rep (m n) : ∃ P : (Fin n → γ) → Mx χ, ∀ O X, Env A O m X n = Tr P (fun s t => ∏ i : Fin n, O (m + i) (s i) (t i)) X := by
  induction n with
  --> ⊢ ∃ P, ∀ (O : ℕ → γ → γ → ℝ) (X : Mx χ), Env A O m X 0 = Tr P (fun s t => ∏ i, O (m + ↑i) (s i) (t i)) X
  | zero => exact ⟨1, by simp [Env, Tr]⟩
  | succ n ih =>
    --> ih : ∃ P, ∀ (O : ℕ → γ → γ → ℝ) (X : Mx χ), Env A O m X n = Tr P (fun s t => ∏ i, O (m + ↑i) (s i) (t i)) X
    --> ⊢ ∃ P, ∀ (O : ℕ → γ → γ → ℝ) (X : Mx χ), Env A O m X (n + 1) = Tr P (fun s t => ∏ i, O (m + ↑i) (s i) (t i)) X
    obtain ⟨P, e⟩ := ih
    --> P : (Fin n → γ) → Mx χ
    --> e : ∀ (O : ℕ → γ → γ → ℝ) (X : Mx χ), Env A O m X n = Tr P (fun s t => ∏ i, O (m + ↑i) (s i) (t i)) X
    refine ⟨fun s => P (Fin.init s) * A (m + n) (s (Fin.last n)), fun O X => ?_⟩
    --> O : ℕ → γ → γ → ℝ;  X : Mx χ
    --> ⊢ Env A O m X (n + 1) = Tr (fun s => P (Fin.init s) * A (m + n) (s (Fin.last n))) … X
    simp only [Env, e, Tr, ← (Fin.snocEquiv fun _ => γ).sum_comp, Fintype.sum_prod_type, Finset.mul_sum, Finset.sum_mul, smul_sum]
    refine sum_congr rfl fun a _ => ?_
    --> a : γ;  x✝ : a ∈ univ  ⊢ (long)
    rw [sum_comm]
    simp [Fin.snocEquiv, Fin.prod_univ_castSucc, smul_smul, mul_assoc, mul_comm]
lemma Env_congr {O O'} (m X n) (h : ∀ i < n, O (m + i) = O' (m + i)) : Env A O m X n = Env A O' m X n := by
  induction n with
  --> h : ∀ i < 0, O (m + i) = O' (m + i)  ⊢ Env A O m X 0 = Env A O' m X 0
  | zero => rfl
  --> ih : (∀ i < n, O (m + i) = O' (m + i)) → Env A O m X n = Env A O' m X n
  --> h : ∀ i < n + 1, O (m + i) = O' (m + i)  ⊢ Env A O m X (n + 1) = Env A O' m X (n + 1)
  | succ n ih => rw [Env, Env, h n (by simp), ih fun i l => h i (by omega)]
lemma Env_add (O X m n) : Env A O 0 X (m + n) = Env A O m (Env A O 0 X m) n := by
  induction n <;> simp [← add_assoc, Env, *]
lemma Env_lin (O m X Y n) (c : ℝ) : Env A O m (c • X - Y) n = c • Env A O m X n - Env A O m Y n := by
  induction n <;> simp [Env, Tr_sub, Tr_smul, *]

structure Ch : Prop where
  s : ∀ m, PD (S m)
  p : ∀ m, (σ m).PosSemidef
  t : ∀ m, 1 ≤ (σ m).trace
  up : ∀ m, ((1.000000000001:ℝ) • σ (m + 1) - Tr (A m) (S m) (σ m)).PosSemidef
  lo : ∀ m, (Tr (A m) (S m) (σ m) - (0.999999999999:ℝ) • σ (m + 1)).PosSemidef
  bw : ∀ m, ((1.000000000001:ℝ) • 1 - Tr (fun a => (A m a)ᵀ) (S m) 1).PosSemidef

variable {A S σ}
lemma Ch.sand (h : Ch A S σ) (n) : ((1.000000000001 ^ n : ℝ) • σ n - Env A S 0 (σ 0) n).PosSemidef ∧
    (Env A S 0 (σ 0) n - (0.999999999999 ^ n : ℝ) • σ n).PosSemidef := by
  induction n with
  --> ⊢ PosSemidef (1.000000000001 ^ 0 • σ 0 - Env A S 0 (σ 0) 0) ∧ PosSemidef (Env A S 0 (σ 0) 0 - 0.999999999999 ^ 0 • σ 0)
  | zero => simp [Env, PosSemidef.zero]
  | succ n ih =>
    --> ih : PosSemidef (1.000000000001 ^ n • σ n - Env A S 0 (σ 0) n) ∧ PosSemidef (Env A S 0 (σ 0) n - 0.999999999999 ^ n • σ n)
    --> ⊢ PosSemidef (1.000000000001 ^ (n + 1) • σ (n + 1) - Env A S 0 (σ 0) (n + 1)) ∧ PosSemidef (Env A S 0 (σ 0) (n + 1) - 0.999999999999 ^ (n + 1) • σ (n + 1))
    constructor
    --> ⊢ PosSemidef (1.000000000001 ^ (n + 1) • σ (n + 1) - Env A S 0 (σ 0) (n + 1))
    · convert ((h.up n).smul (a := (1.000000000001 ^ n : ℝ)) (by positivity)).add (Tr_psd (A n) (h.s n) ih.1) using 1
      --> ⊢ … - Env A S 0 (σ 0) (n + 1) = 1.000000000001 ^ n • (1.000000000001 • σ (n + 1) - Tr (A n) (S n) (σ n)) + Tr (A n) (S n) (1.000000000001 ^ n • σ n - Env A S 0 (σ 0) n)
      simp only [Env, Tr_sub, Tr_smul, zero_add]; /-> ⊢ … - Tr (A n) (S n) (Env A S 0 (σ 0) n) = … + (1.000000000001 ^ n • Tr (A n) (S n) (σ n) - Tr (A n) (S n) (Env A S 0 (σ 0) n)) -/ module
    --> ⊢ PosSemidef (Env A S 0 (σ 0) (n + 1) - 0.999999999999 ^ (n + 1) • σ (n + 1))
    · convert ((h.lo n).smul (a := (0.999999999999 ^ n : ℝ)) (by positivity)).add (Tr_psd (A n) (h.s n) ih.2) using 1
      --> ⊢ Env A S 0 (σ 0) (n + 1) - … = 0.999999999999 ^ n • (Tr (A n) (S n) (σ n) - 0.999999999999 • σ (n + 1)) + Tr (A n) (S n) (Env A S 0 (σ 0) n - 0.999999999999 ^ n • σ n)
      simp only [Env, Tr_sub, Tr_smul, zero_add]; /-> ⊢ Tr (A n) (S n) (Env A S 0 (σ 0) n) - … = … + (Tr (A n) (S n) (Env A S 0 (σ 0) n) - 0.999999999999 ^ n • Tr (A n) (S n) (σ n)) -/ module

lemma Ch.tail (h : Ch A S σ) {X} (p : PosSemidef X) (m n) : (Env A S m X n).PosSemidef ∧ (Env A S m X n).trace ≤ 1.000000000001 ^ n * X.trace := by
  induction n with
  --> ⊢ PosSemidef (Env A S m X 0) ∧ trace (Env A S m X 0) ≤ 1.000000000001 ^ 0 * X.trace
  | zero => simpa [Env]
  | succ n ih =>
    --> ih : PosSemidef (Env A S m X n) ∧ trace (Env A S m X n) ≤ 1.000000000001 ^ n * X.trace
    --> ⊢ PosSemidef (Env A S m X (n + 1)) ∧ trace (Env A S m X (n + 1)) ≤ 1.000000000001 ^ (n + 1) * X.trace
    refine ⟨Tr_psd _ (h.s _) ih.1, ?_⟩
    --> ⊢ trace (Env A S m X (n + 1)) ≤ 1.000000000001 ^ (n + 1) * X.trace
    grw [pow_succ', mul_assoc, ← ih.2, Env]
    --> ⊢ trace (Tr (A (m + n)) (S (m + n)) (Env A S m X n)) ≤ 1.000000000001 * trace (Env A S m X n)
    generalize Env A S m X n = Y at ih; generalize m + n = k
    --> Y : Mx χ;  ih : PosSemidef Y ∧ trace Y ≤ 1.000000000001 ^ n * X.trace;  k : ℕ
    --> ⊢ trace (Tr (A k) (S k) Y) ≤ 1.000000000001 * trace Y
    have : 0 ≤ (Y * ((1.000000000001:ℝ) • 1 - Tr (fun a => (A k a)ᵀ) (S k) 1)ᵀ).trace := (PD.mul ih.1 (h.bw k)).tot
    simpa [Tr, mul_sub, transpose_sum, Finset.mul_sum, mul_assoc, trace_mul_comm _ᵀ] using this

lemma pow_ratio (n : ℕ) (l : n ≤ 1000000) : (1.000000000001:ℝ) ^ n ≤ 1.00001 * 0.999999999999 ^ n := by
  have : (n:ℝ) ≤ 1000000 := mod_cast l
  grw [← show (1 + -2e-12) * 1.000000000001 ≤ (0.999999999999:ℝ) by norm_num, mul_pow, ← one_add_mul_le_pow (by norm_num), ← mul_assoc]
  --> ⊢ 1.000000000001 ^ n ≤ 1.00001 * (1 + ↑n * -2e-12) * 1.000000000001 ^ n
  · exact le_mul_of_one_le_left (by positivity) (by linarith)
  all_goals norm_num

lemma Ch.state (h : Ch A S σ) {L} (l : L ≤ 1000000) : ∃ ρ, PD ρ ∧ EV ρ (fun i : Fin L => S i) = 1 ∧
    ∀ m n R (O : ℕ → ℕ → γ → γ → ℝ), m + n ≤ L → (∀ r i, i < m ∨ m + n ≤ i → O r i = S i) →
    PD (fun s t : Fin n → γ => ∑ r ∈ range R, ∏ i : Fin n, O r (m + i) (s i) (t i)) →
    ∑ r ∈ range R, EV ρ (fun i : Fin L => O r i) ≤ 1.00001 * ∑ r ∈ range R, (Env A (O r) m (σ m) n).trace := by
  obtain ⟨P, e⟩ := Env_rep A 0 L
  --> P : (Fin L → γ) → Mx χ
  --> e : ∀ (O : ℕ → γ → γ → ℝ) (X : Mx χ), Env A O 0 X L = Tr P (fun s t => ∏ i, O (0 + ↑i) (s i) (t i)) X
  have z : 0.999999999999 ^ L ≤ (Env A S 0 (σ 0) L).trace := by
    have := (h.sand L).2.trace_nonneg
    --> this : 0 ≤ trace (Env A S 0 (σ 0) L - 0.999999999999 ^ L • σ L)
    simp at this; /-> this : 0.999999999999 ^ L * trace (σ L) ≤ trace (Env A S 0 (σ 0) L) -/ grw [← this, ← h.t, mul_one]
  generalize eZ : (Env A S 0 (σ 0) L).trace = Z at z
  --> Z : ℝ;  eZ : trace (Env A S 0 (σ 0) L) = Z;  z : 0.999999999999 ^ L ≤ Z
  have Z0 : 0 < Z := lt_of_lt_of_le (by positivity) z
  have ev (O) : EV (fun s t => Z⁻¹ * ((P s)ᵀ * σ 0 * P t).trace) (fun i : Fin L => O i.1) = Z⁻¹ * (Env A O 0 (σ 0) L).trace := by
    simp only [e, EV, Tr, trace_sum, trace_smul, Finset.mul_sum, zero_add]; congrm ∑ _, ∑ _, ?_; /-> x✝¹ x✝ : Fin L → γ  ⊢ Z⁻¹ * ((P x✝¹)ᵀ * σ 0 * P x✝).trace * ∏ x, O (↑x) (x✝¹ x) (x✝ x) = Z⁻¹ * (∏ x, O (↑x) (x✝¹ x) (x✝ x)) • ((P x✝¹)ᵀ * σ 0 * P x✝).trace -/ ring
  refine ⟨_, .of (fun s t => ?_) fun x => ?_, (ev S).trans (by rw [eZ, inv_mul_cancel₀ Z0.ne']), fun m n R O le out pd => ?_⟩
  --> s t : Fin L → γ  ⊢ Z⁻¹ * ((P s)ᵀ * σ 0 * P t).trace = Z⁻¹ * ((P t)ᵀ * σ 0 * P s).trace
  · rw [← trace_transpose]; /-> ⊢ Z⁻¹ * ((P s)ᵀ * σ 0 * P t)ᵀ.trace = Z⁻¹ * ((P t)ᵀ * σ 0 * P s).trace -/ simp only [transpose_mul, transpose_transpose, show (σ 0)ᵀ = σ 0 from (h.p 0).1, mul_assoc]
  --> x : (Fin L → γ) → ℝ  ⊢ 0 ≤ ∑ a, ∑ b, x a * (Z⁻¹ * ((P a)ᵀ * σ 0 * P b).trace) * x b
  · have : PD fun s t => x s * x t := posSemidef_vecMulVec_self_star x
    refine (mul_nonneg (inv_pos.2 Z0).le (Tr_psd P this (h.p 0)).trace_nonneg).trans_eq ?_
    --> ⊢ Z⁻¹ * trace (Tr P (fun s t => x s * x t) (σ 0)) = ∑ a, ∑ b, x a * (Z⁻¹ * ((P a)ᵀ * σ 0 * P b).trace) * x b
    simp only [Tr, trace_sum, trace_smul, Finset.mul_sum]; congrm ∑ _, ∑ _, ?_; /-> x✝¹ x✝ : Fin L → γ  ⊢ Z⁻¹ * (x x✝¹ * x x✝) • ((P x✝¹)ᵀ * σ 0 * P x✝).trace = x x✝¹ * (Z⁻¹ * ((P x✝¹)ᵀ * σ 0 * P x✝).trace) * x x✝ -/ ring
  --> m n R : ℕ;  O : ℕ → ℕ → γ → γ → ℝ;  le : m + n ≤ L
  --> out : ∀ (r i : ℕ), i < m ∨ m + n ≤ i → O r i = S i
  --> pd : PD fun s t => ∑ r ∈ range R, ∏ i, O r (m + ↑i) (s i) (t i)
  --> ⊢ (∑ r ∈ range R, EV (fun s t => Z⁻¹ * ((P s)ᵀ * σ 0 * P t).trace) fun i => O r ↑i) ≤ …
  have pos {X} (p : PosSemidef X) : (∑ r ∈ range R, Env A (O r) m X n).PosSemidef := by
    obtain ⟨P, e⟩ := Env_rep A m n
    --> e✝ : ∀ (O : ℕ → γ → γ → ℝ) (X : Mx χ), Env A O 0 X L = Tr P✝ (fun s t => ∏ i, O (0 + ↑i) (s i) (t i)) X
    --> ev : ∀ (O : ℕ → γ → γ → ℝ), (EV (fun s t => Z⁻¹ * ((P✝ s)ᵀ * σ 0 * P✝ t).trace) fun i => O ↑i) = Z⁻¹ * trace (Env A O 0 (σ 0) L)
    --> P : (Fin n → γ) → Mx χ
    --> e : ∀ (O : ℕ → γ → γ → ℝ) (X : Mx χ), Env A O m X n = Tr P (fun s t => ∏ i, O (m + ↑i) (s i) (t i)) X
    simpa only [e, Tr, sum_smul, sum_comm (s := range R)] using Tr_psd P pd p
  simp only [ev, ← Finset.mul_sum, ← trace_sum]
  --> ⊢ Z⁻¹ * (∑ i ∈ range R, Env A (O i) 0 (σ 0) L).trace ≤ 1.00001 * (∑ i ∈ range R, Env A (O i) m (σ m) n).trace
  clear ev e P
  obtain ⟨k, rfl⟩ := Nat.exists_eq_add_of_le le
  --> k : ℕ;  l : m + n + k ≤ 1000000;  eZ : trace (Env A S 0 (σ 0) (m + n + k)) = Z
  --> z : 0.999999999999 ^ (m + n + k) ≤ Z;  le : m + n ≤ m + n + k
  --> ⊢ Z⁻¹ * (∑ i ∈ range R, Env A (O i) 0 (σ 0) (m + n + k)).trace ≤ …
  have e (k) : ∑ r ∈ range R, Env A (O r) 0 (σ 0) (m + n + k) = Env A S (m + n) (∑ r ∈ range R, Env A (O r) m (Env A S 0 (σ 0) m) n) k := by
    induction k with
    --> l : m + n + k ≤ 1000000;  eZ : trace (Env A S 0 (σ 0) (m + n + k)) = Z
    --> z : 0.999999999999 ^ (m + n + k) ≤ Z;  le : m + n ≤ m + n + k
    --> ⊢ ∑ r ∈ range R, Env A (O r) 0 (σ 0) (m + n + 0) = Env A S (m + n) … 0
    | zero => exact sum_congr rfl fun r _ => by rw [add_zero, Env_add, Env_congr A 0 _ m fun i l => out r _ (by omega)]
    --> ih : ∑ r ∈ range R, Env A (O r) 0 (σ 0) (m + n + k) = Env A S (m + n) (∑ r ∈ range R, Env A (O r) m (Env A S 0 (σ 0) m) n) k
    --> ⊢ ∑ r ∈ range R, Env A (O r) 0 (σ 0) (m + n + (k + 1)) = Env A S (m + n) … (k + 1)
    | succ k ih => simp only [← add_assoc, Env, Nat.add_eq, ← ih, Tr_sum, zero_add, out _ (m + n + k) (by simp)]
  have a := (pos (h.sand m).1).trace_nonneg
  --> a : 0 ≤ trace (∑ r ∈ range R, Env A (O r) m (1.000000000001 ^ m • σ m - Env A S 0 (σ 0) m) n)
  have b := (pos (h.p m)).trace_nonneg
  --> b : 0 ≤ trace (∑ r ∈ range R, Env A (O r) m (σ m) n)
  simp only [Env_lin, sum_sub_distrib, ← smul_sum, trace_sub, trace_smul, sub_nonneg, smul_eq_mul] at a
  --> a : trace (∑ x ∈ range R, Env A (O x) m (Env A S 0 (σ 0) m) n) ≤ 1.000000000001 ^ m * trace (∑ x ∈ range R, Env A (O x) m (σ m) n)
  grw [inv_mul_le_iff₀ Z0, e, (h.tail (pos (h.tail (h.p 0) 0 m).1) _ _).2, a, ← mul_assoc, ← mul_assoc, ← pow_add]
  --> ⊢ 1.000000000001 ^ (k + m) * trace (∑ x ∈ range R, Env A (O x) m (σ m) n) ≤ Z * 1.00001 * …
  gcongr ?_ * _
  --> ⊢ 1.000000000001 ^ (k + m) ≤ Z * 1.00001
  grw [← z, mul_comm, ← pow_ratio _ l]; /-> ⊢ 1.000000000001 ^ (k + m) ≤ 1.000000000001 ^ (m + n + k) -/ exact pow_le_pow_right₀ (by norm_num) (by omega)

lemma Ch.stack (h : Ch A S σ) (K) {L} (l : L ≤ 1000000) (R : ℕ → γ → γ → ℝ) (hR : ∀ m O, (Tr (A m) O (σ m)).trace = ∑ a, ∑ b, R m a b * O a b) :
    let T (i : Fin K × Fin L) := S i.2
    ∃ ρ, St ρ T (fun i => R i.2) ∧ (∀ i j, i.1 ≠ j.1 → ∀ a b, EV ρ (update (update T i a) j b) = EV ρ (update T i a) * EV ρ (update T j b)) ∧
    ∀ i j k, i.1 = j.1 → j.2.1 = i.2.1 + (k + 1) → ∀ n (a b : ℕ → γ → γ → ℝ), PD2 (fun p q => ∑ r ∈ range n, a r p.1 p.2 * b r q.1 q.2) →
    E2 ρ T i j (fun p q => ∑ r ∈ range n, a r p.1 p.2 * b r q.1 q.2) ≤ 1.00001 * ∑ r ∈ range n, (Tr (A (i.2 + (k + 1))) (b r) (Opn A S σ i.2 (a r) k)).trace := by
  intro T
  --> T : Fin K × Fin L → γ → γ → ℝ  ⊢ (long)
  obtain ⟨ρ, p, n, w⟩ := h.state l
  --> ρ : (Fin L → γ) → (Fin L → γ) → ℝ;  p : PD ρ;  n : (EV ρ fun i => S ↑i) = 1
  --> w : ∀ (m n R : ℕ) (O : ℕ → ℕ → γ → γ → ℝ), m + n ≤ L → (∀ (r i : ℕ), i < m ∨ m + n ≤ i → O r i = S i) → (PD fun s t => ∑ r ∈ range R, ∏ i, O r (m + ↑i) (s i) (t i)) → (∑ r ∈ range R, EV ρ fun i => O r ↑i) ≤ 1.00001 * ∑ r ∈ range R, trace (Env A (O r) m (σ m) n)
  --> ⊢ (long)
  obtain ⟨ϱ, q, e⟩ : ∃ ϱ, PD ϱ ∧ ∀ O, EV ϱ O = ∏ k : Fin K, EV ρ fun i => O (k, i) := by
    refine ⟨_, PD.prod univ fun k => p.comp fun (s : Fin K × Fin L → γ) i => s (k, i), fun O => ?_⟩
    --> O : Fin K × Fin L → γ → γ → ℝ
    --> ⊢ EV (fun a b => ∏ i, ρ (fun i_1 => a (i, i_1)) fun i_1 => b (i, i_1)) O = ∏ k, EV ρ fun i => O (k, i)
    simp only [EV, Fintype.prod_sum, ← (Equiv.curry (Fin K) (Fin L) γ).sum_comp, prod_mul_distrib, Fintype.prod_prod_type]; /-> ⊢ ∑ x, ∑ x_1, (∏ i, ρ (fun i_1 => x (i, i_1)) fun i_1 => x_1 (i, i_1)) * ∏ x_2, ∏ y, O (x_2, y) (x (x_2, y)) (x_1 (x_2, y)) = ∑ i, ∑ i_1, (∏ x, ρ ((Equiv.curry (Fin K) (Fin L) γ) i x) ((Equiv.curry (Fin K) (Fin L) γ) i_1 x)) * ∏ x, ∏ x_1, O (x, x_1) ((Equiv.curry (Fin K) (Fin L) γ) i x x_1) ((Equiv.curry (Fin K) (Fin L) γ) i_1 x x_1) -/ rfl
  have e1 (i : Fin K × Fin L) (a) : EV ϱ (update T i a) = EV ρ fun l : Fin L => update S i.2 a l := by
    rw [e, prod_eq_single i.1] <;> simp +contextual [update_apply, Prod.ext_iff, T, n, Fin.val_inj]
  refine ⟨ϱ, ⟨q, fun _ => h.s _, by simp [e, T, n], fun i O pd => ?_⟩, fun i j ne a b => ?_, fun i j k e2 e3 N a b pd => ?_⟩
  --> i : Fin K × Fin L;  O : γ → γ → ℝ;  pd : PD O
  --> ⊢ EV ϱ (update T i O) ≤ 1.00001 * ∑ a, ∑ b, R (↑i.2) a b * O a b
  · simpa [e1, Env, hR] using w i.2 1 1 (fun _ => update S i.2 O) i.2.2 (fun _ l h => update_of_ne (by omega) ..) (by simpa using pd.comp fun s : Fin 1 → γ => s 0)
  --> i j : Fin K × Fin L;  ne : i.1 ≠ j.1;  a b : γ → γ → ℝ
  --> ⊢ EV ϱ (update (update T i a) j b) = EV ϱ (update T i a) * EV ϱ (update T j b)
  · rw [e1, e1, e, Fintype.prod_eq_mul _ _ ne] <;> simp +contextual [update_apply, Prod.ext_iff, T, n, Fin.val_inj, ne, ne.symm]
  --> i j : Fin K × Fin L;  k : ℕ;  e2 : i.1 = j.1;  e3 : ↑j.2 = ↑i.2 + (k + 1);  N : ℕ
  --> a b : ℕ → γ → γ → ℝ;  pd : PD2 fun p q => ∑ r ∈ range N, a r p.1 p.2 * b r q.1 q.2
  --> ⊢ (E2 ϱ T i j fun p q => ∑ r ∈ range N, a r p.1 p.2 * b r q.1 q.2) ≤ 1.00001 * ∑ r ∈ range N, …
  have ne : i ≠ j := by rintro rfl; /-> e2 : i.1 = i.1;  e3 : ↑i.2 = ↑i.2 + (k + 1)  ⊢ False -/ omega
  rw [E2_sum]
  --> ⊢ (∑ r ∈ range N, E2 ϱ T i j fun p q => a r p.1 p.2 * b r q.1 q.2) ≤ …
  refine le_of_eq_of_le (sum_congr rfl fun r _ => ?_) ((w i.2 (k + 2) N (fun r => update (update S i.2 (a r)) j.2 (b r)) (by omega)
    (fun _ l h => by rw [update_of_ne, update_of_ne] <;> omega) ?_).trans_eq ?_)
  --> r : ℕ;  x✝ : r ∈ range N
  --> ⊢ (E2 ϱ T i j …) = EV ρ fun i_1 => update (update S (↑i.2) (a r)) (↑j.2) (b r) ↑i_1
  · rw [E2_eq _ _ ne, e, prod_eq_single j.1] <;> simp +contextual [update_apply, Prod.ext_iff, T, n, Fin.val_inj, e2]
  --> ⊢ PD fun s t => ∑ r ∈ range N, ∏ i_1, update (update S (↑i.2) (a r)) (↑j.2) (b r) (↑i.2 + ↑i_1) (s i_1) (t i_1)
  · convert (PD.comp pd fun s : Fin (k + 2) → γ => (s 0, s (Fin.last _))).mul
      (PD.prod {0, Fin.last (k + 1)}ᶜ fun l => (h.s (i.2 + l)).comp fun s : Fin (k + 2) → γ => s l) using 3 with s t
    --> s t : Fin (k + 2) → γ
    --> ⊢ … = (fun p q => ∑ r ∈ range N, a r p.1 p.2 * b r q.1 q.2) ((s 0, s (Fin.last (k + 1))).1, (t 0, t (Fin.last (k + 1))).1) ((s 0, s (Fin.last (k + 1))).2, (t 0, t (Fin.last (k + 1))).2) * ∏ i_1 ∈ {0, Fin.last (k + 1)}ᶜ, S (↑i.2 + ↑i_1) (s i_1) (t i_1)
    rw [Finset.sum_mul]; refine sum_congr rfl fun r _ => Eq.trans ?_
      (prod_up2 (fun l (o : γ → γ → ℝ) => o (s l) (t l)) (fun l => S (i.2 + l)) (by simp [Fin.ext_iff]) (a r) (b r))
    --> r : ℕ;  x✝ : r ∈ range N
    --> ⊢ … = ∏ l, update (update (fun l => S (↑i.2 + ↑l)) 0 (a r)) (Fin.last (k + 1)) (b r) l (s l) (t l)
    simp [update_apply, e3, Fin.ext_iff, -Fin.val_eq_zero_iff]
  --> ⊢ 1.00001 * ∑ r ∈ range N, trace (Env A (update (update S (↑i.2) (a r)) (↑j.2) (b r)) (↑i.2) (σ ↑i.2) (k + 2)) = …
  · congrm _ * ∑ r ∈ _, trace ?_
    --> r : ℕ  ⊢ Env A … (↑i.2) (σ ↑i.2) (k + 2) = Tr (A (↑i.2 + (k + 1))) (b r) (Opn A S σ (↑i.2) (a r) k)
    rw [Env, e3, update_self]; congr 1
    --> ⊢ Env A (update (update S (↑i.2) (a r)) (↑i.2 + (k + 1)) (b r)) (↑i.2) (σ ↑i.2) (k + 1) = Opn A S σ (↑i.2) (a r) k
    suffices ∀ l ≤ k, Env A (update (update S i.2 (a r)) (i.2 + (k + 1)) (b r)) i.2 (σ i.2) (l + 1) = Opn A S σ i.2 (a r) l from this k le_rfl
    intro l m
    --> l : ℕ;  m : l ≤ k
    induction l with
    --> l : L ≤ 1000000;  m : 0 ≤ k  ⊢ Env A … (↑i.2) (σ ↑i.2) (0 + 1) = Opn A S σ (↑i.2) (a r) 0
    | zero => simp [Env, Opn]
    --> ih : l ≤ k → Env A (update (update S (↑i.2) (a r)) (↑i.2 + (k + 1)) (b r)) (↑i.2) (σ ↑i.2) (l + 1) = Opn A S σ (↑i.2) (a r) l
    --> m : l + 1 ≤ k  ⊢ Env A … (↑i.2) (σ ↑i.2) (l + 1 + 1) = Opn A S σ (↑i.2) (a r) (l + 1)
    | succ l ih => rw [Env, ih, update_of_ne, update_of_ne, Opn] <;> omega
end Chain

end

noncomputable section
open MeasureTheory Filter Topology Finset

/-! ## The energy of a state built from orbitals -/

/-- `K` is a finite sum of products, and `M` is its matrix between the weights `u` and `v`. -/
inductive Sepa {X I : Type} [MeasureSpace X] (u v : I → X → ℝ) : (X → X → ℝ) → (I → I → ℝ) → Prop
  | base {f g : X → ℝ} {a b : I → ℝ} : (∀ i, HI (fun x => f x * u i x) (a i)) → (∀ i, HI (fun x => g x * v i x) (b i)) →
    Sepa u v (fun x y => f x * g y) fun i j => a i * b j
  | add {K M K' M'} : Sepa u v K M → Sepa u v K' M' → Sepa u v (fun x y => K x y + K' x y) fun i j => M i j + M' i j

lemma HI.aff {f : ℝ → ℝ} {a w} (h : HI f a) (p : 0 < w) (c) : HI (fun x => 1 / w * f (1 / w * (x - c))) a := by
  refine (HI.cm ⟨(h.1.comp_mul_left' (R := 1 / w) (by positivity)).comp_sub_right c, integral_sub_right_eq_self (fun x => f (1 / w * x)) c⟩ (1 / w)).congr (fun _ => rfl) ?_
  --> ⊢ 1 / w * ∫ (x : ℝ), f (1 / w * x) ∂volume = a
  simp [Measure.integral_comp_mul_left, h.2, abs_of_pos p, p.ne']

namespace Sepa
section
variable {X I J : Type} [MeasureSpace X] {u v : I → X → ℝ} {K K' : X → X → ℝ} {M M' : I → I → ℝ}
lemma congr (h : Sepa u v K M) (e : ∀ x y, K x y = K' x y) (f : ∀ i j, M i j = M' i j) : Sepa u v K' M' := by
  rwa [← funext₂ e, ← funext₂ f]
lemma zero : Sepa u v (fun _ _ => 0) fun _ _ => 0 :=
  (base (f := 0) (g := 0) (a := 0) (b := 0) (fun _ => ⟨by simp, by simp⟩) fun _ => ⟨by simp, by simp⟩).congr (by simp) (by simp)
lemma cm (h : Sepa u v K M) (c : ℝ) : Sepa u v (fun x y => c * K x y) fun i j => c * M i j := by
  induction h with
  --> f✝ g✝ : X → ℝ;  a✝ b✝ : I → ℝ;  a : ∀ (i : I), HI (fun x => f✝ x * u i x) (a✝ i)
  --> b : ∀ (i : I), HI (fun x => g✝ x * v i x) (b✝ i)
  --> ⊢ Sepa u v (fun x y => c * (fun x y => f✝ x * g✝ y) x y) fun i j => c * (fun i j => a✝ i * b✝ j) i j
  | base a b => simp only [← mul_assoc]; /-> ⊢ Sepa u v (fun x y => c * f✝ x * g✝ y) fun i j => c * a✝ i * b✝ j -/ exact base (fun i => by simpa only [mul_assoc] using (a i).cm c) b
  --> a✝¹ : Sepa u v K✝ M✝;  a✝ : Sepa u v K'✝ M'✝
  --> a : Sepa u v (fun x y => c * K✝ x y) fun i j => c * M✝ i j
  --> b : Sepa u v (fun x y => c * K'✝ x y) fun i j => c * M'✝ i j
  --> ⊢ Sepa u v (fun x y => c * (fun x y => K✝ x y + K'✝ x y) x y) fun i j => c * (fun i j => M✝ i j + M'✝ i j) i j
  | add _ _ a b => simpa only [mul_add] using a.add b
lemma sum (n) {K : ℕ → _} {M : ℕ → _} (h : ∀ r, Sepa u v (K r) (M r)) : Sepa u v (fun x y => ∑ r ∈ range n, K r x y) fun i j => ∑ r ∈ range n, M r i j := by
  induction n with
  --> ⊢ Sepa u v (fun x y => ∑ r ∈ range 0, K r x y) fun i j => ∑ r ∈ range 0, M r i j
  | zero => exact zero
  --> ih : Sepa u v (fun x y => ∑ r ∈ range n, K r x y) fun i j => ∑ r ∈ range n, M r i j
  --> ⊢ Sepa u v (fun x y => ∑ r ∈ range (n + 1), K r x y) fun i j => ∑ r ∈ range (n + 1), M r i j
  | succ n ih => simpa only [sum_range_succ] using ih.add (h n)
lemma ite (h : Sepa u v K M) (p) [Decidable p] : Sepa u v (fun x y => if p then K x y else 0) fun i j => if p then M i j else 0 := by
  split_ifs; /-> h✝ : p  ⊢ Sepa u v (fun x y => K x y) fun i j => M i j -/ exacts [h, zero]
lemma map (h : Sepa u v K M) {u' v' : J → X → ℝ} (n) (e : ℕ → I) (A B : J → ℕ → ℝ)
    (p : ∀ i x, u' i x = ∑ m ∈ range n, A i m * u (e m) x) (q : ∀ i x, v' i x = ∑ m ∈ range n, B i m * v (e m) x) :
    Sepa u' v' K fun i j => ∑ m ∈ range n, A i m * ∑ k ∈ range n, B j k * M (e m) (e k) := by
  induction h with
  | @base f g _ _ a b =>
    --> f g : X → ℝ;  a✝ b✝ : I → ℝ;  a : ∀ (i : I), HI (fun x => f x * u i x) (a✝ i)
    --> b : ∀ (i : I), HI (fun x => g x * v i x) (b✝ i)
    --> ⊢ Sepa u' v' (fun x y => f x * g y) fun i j => ∑ m ∈ range n, A i m * ∑ k ∈ range n, B j k * (fun i j => a✝ i * b✝ j) (e m) (e k)
    refine (base (f := f) (g := g) (fun i => (HI.sum (range n) fun m _ => (a (e m)).cm (A i m)).congr ?_ rfl)
      fun i => (HI.sum (range n) fun m _ => (b (e m)).cm (B i m)).congr ?_ rfl).congr (by simp) fun i j => ?_
    --> i : J  ⊢ ∀ (x : X), ∑ i_1 ∈ range n, A i i_1 * (f x * u (e i_1) x) = f x * u' i x
    · simp [p, mul_sum, mul_left_comm]
    --> i : J  ⊢ ∀ (x : X), ∑ i_1 ∈ range n, B i i_1 * (g x * v (e i_1) x) = g x * v' i x
    · simp [q, mul_sum, mul_left_comm]
    --> i j : J  ⊢ (∑ i_1 ∈ range n, A i i_1 * a✝ (e i_1)) * ∑ i ∈ range n, B j i * b✝ (e i) = …
    · rw [sum_mul_sum]; simp only [mul_sum]; congrm ∑ _ ∈ _, ∑ _ ∈ _, ?_; /-> ⊢ A i x✝¹ * a✝ (e x✝¹) * (B j x✝ * b✝ (e x✝)) = A i x✝¹ * (B j x✝ * (a✝ (e x✝¹) * b✝ (e x✝))) -/ ring
  --> a✝¹ : Sepa u v K✝ M✝;  a✝ : Sepa u v K'✝ M'✝
  --> a : Sepa u' v' K✝ fun i j => ∑ m ∈ range n, A i m * ∑ k ∈ range n, B j k * M✝ (e m) (e k)
  --> b : Sepa u' v' K'✝ fun i j => ∑ m ∈ range n, A i m * ∑ k ∈ range n, B j k * M'✝ (e m) (e k)
  --> ⊢ Sepa u' v' (fun x y => K✝ x y + K'✝ x y) fun i j => ∑ m ∈ range n, A i m * ∑ k ∈ range n, B j k * (fun i j => M✝ i j + M'✝ i j) (e m) (e k)
  | add _ _ a b => simpa only [mul_add, sum_add_distrib] using a.add b
end
lemma aff {u : ℕ → ℝ → ℝ} {K M w} (h : Sepa u u K M) (p : 0 < w) (c d : ℝ) :
    Sepa (fun i x => 1 / w * u i (1 / w * (x - c))) (fun i x => 1 / w * u i (1 / w * (x - d))) (fun x y => K (1 / w * (x - c)) (1 / w * (y - d))) M := by
  induction h with
  --> f✝ g✝ : ℝ → ℝ;  a✝ b✝ : ℕ → ℝ;  a : ∀ (i : ℕ), HI (fun x => f✝ x * u i x) (a✝ i)
  --> b : ∀ (i : ℕ), HI (fun x => g✝ x * u i x) (b✝ i)
  --> ⊢ Sepa … … (fun x y => (fun x y => f✝ x * g✝ y) (1 / w * (x - c)) (1 / w * (y - d))) fun i j => a✝ i * b✝ j
  | base a b => exact base (fun i => ((a i).aff p c).congr (fun _ => by ring) rfl) fun i => ((b i).aff p d).congr (fun _ => by ring) rfl
  --> a✝¹ : Sepa u u K✝ M✝;  a✝ : Sepa u u K'✝ M'✝
  --> a : Sepa (fun i x => 1 / w * u i (1 / w * (x - c))) (fun i x => 1 / w * u i (1 / w * (x - d))) (fun x y => K✝ (1 / w * (x - c)) (1 / w * (y - d))) M✝
  --> b : Sepa (fun i x => 1 / w * u i (1 / w * (x - c))) (fun i x => 1 / w * u i (1 / w * (x - d))) (fun x y => K'✝ (1 / w * (x - c)) (1 / w * (y - d))) M'✝
  --> ⊢ Sepa … … (fun x y => (fun x y => K✝ x y + K'✝ x y) (1 / w * (x - c)) (1 / w * (y - d))) fun i j => M✝ i j + M'✝ i j
  | add _ _ a b => exact a.add b
lemma plane {u v u' v' : ℕ → ℝ → ℝ} {K M K' M'} (h : Sepa u v K M) (k : Sepa u' v' K' M') :
    Sepa (fun (i : ℕ × ℕ) (x : Space) => u i.1 (x 0) * u' i.2 (x 1)) (fun i x => v i.1 (x 0) * v' i.2 (x 1))
      (fun x y => K (x 0) (y 0) * K' (x 1) (y 1)) fun i j => M i.1 j.1 * M' i.2 j.2 := by
  induction h with
  | @base f g A B a b =>
    --> f g : ℝ → ℝ;  A B : ℕ → ℝ;  a : ∀ (i : ℕ), HI (fun x => f x * u i x) (A i)
    --> b : ∀ (i : ℕ), HI (fun x => g x * v i x) (B i)
    --> ⊢ Sepa … … (fun x y => (fun x y => f x * g y) (x.ofLp 0) (y.ofLp 0) * K' (x.ofLp 1) (y.ofLp 1)) fun i j => (fun i j => A i * B j) i.1 j.1 * M' i.2 j.2
    induction k with
    | base c d =>
      --> c : ∀ (i : ℕ), HI (fun x => f✝ x * u' i x) (a✝ i);  d : ∀ (i : ℕ), HI (fun x => g✝ x * v' i x) (b✝ i)
      --> ⊢ Sepa … … (fun x y => … * (fun x y => f✝ x * g✝ y) (x.ofLp 1) (y.ofLp 1)) fun i j => (fun i j => A i * B j) i.1 j.1 * (fun i j => a✝ i * b✝ j) i.2 j.2
      simp only [mul_mul_mul_comm (f _) (g _), mul_mul_mul_comm (A _) (B _)]
      --> ⊢ Sepa … … (fun x y => f (x.ofLp 0) * f✝ (x.ofLp 1) * (g (y.ofLp 0) * g✝ (y.ofLp 1))) fun i j => A i.1 * a✝ i.2 * (B j.1 * b✝ j.2)
      exact base (fun i => ((a i.1).plane (c i.2)).congr (fun _ => by ring) rfl) fun i => ((b i.1).plane (d i.2)).congr (fun _ => by ring) rfl
    --> a✝¹ : Sepa u' v' K✝ M✝;  a✝ : Sepa u' v' K'✝ M'✝
    --> a : Sepa (fun i x => u i.1 (x.ofLp 0) * u' i.2 (x.ofLp 1)) (fun i x => v i.1 (x.ofLp 0) * v' i.2 (x.ofLp 1)) (fun x y => (fun x y => f x * g y) (x.ofLp 0) (y.ofLp 0) * K✝ (x.ofLp 1) (y.ofLp 1)) fun i j => (fun i j => A i * B j) i.1 j.1 * M✝ i.2 j.2
    --> b : Sepa (fun i x => u i.1 (x.ofLp 0) * u' i.2 (x.ofLp 1)) (fun i x => v i.1 (x.ofLp 0) * v' i.2 (x.ofLp 1)) (fun x y => (fun x y => f x * g y) (x.ofLp 0) (y.ofLp 0) * K'✝ (x.ofLp 1) (y.ofLp 1)) fun i j => (fun i j => A i * B j) i.1 j.1 * M'✝ i.2 j.2
    --> ⊢ Sepa … … (fun x y => … * (fun x y => K✝ x y + K'✝ x y) (x.ofLp 1) (y.ofLp 1)) fun i j => (fun i j => A i * B j) i.1 j.1 * (fun i j => M✝ i j + M'✝ i j) i.2 j.2
    | add _ _ a b => simpa only [mul_add] using a.add b
  --> a✝¹ : Sepa u v K✝ M✝;  a✝ : Sepa u v K'✝ M'✝
  --> a : Sepa (fun i x => u i.1 (x.ofLp 0) * u' i.2 (x.ofLp 1)) (fun i x => v i.1 (x.ofLp 0) * v' i.2 (x.ofLp 1)) (fun x y => K✝ (x.ofLp 0) (y.ofLp 0) * K' (x.ofLp 1) (y.ofLp 1)) fun i j => M✝ i.1 j.1 * M' i.2 j.2
  --> b : Sepa (fun i x => u i.1 (x.ofLp 0) * u' i.2 (x.ofLp 1)) (fun i x => v i.1 (x.ofLp 0) * v' i.2 (x.ofLp 1)) (fun x y => K'✝ (x.ofLp 0) (y.ofLp 0) * K' (x.ofLp 1) (y.ofLp 1)) fun i j => M'✝ i.1 j.1 * M' i.2 j.2
  --> ⊢ Sepa … … (fun x y => (fun x y => K✝ x y + K'✝ x y) (x.ofLp 0) (y.ofLp 0) * K' (x.ofLp 1) (y.ofLp 1)) fun i j => (fun i j => M✝ i j + M'✝ i j) i.1 j.1 * M' i.2 j.2
  | add _ _ a b => simpa only [add_mul] using a.add b
end Sepa

section Orbitals
open Function
variable {γ ι : Type} [Fintype γ] [DecidableEq γ] [Fintype ι] [DecidableEq ι]

lemma HI.prod {f : ι → Space → ℝ} {a : ι → ℝ} (h : ∀ i, HI (f i) (a i)) : HI (fun x : Conf ι => ∏ i, f i (x i)) (∏ i, a i) := …  -- left out, as it's much like another proof
lemma H1.prod {f : ι → Space → ℝ} {f' : ι → _} (h : ∀ i, H1 (f i) (f' i)) :
    HG (fun x : Conf ι => ∏ i, f i (x i)) fun a x => f' a.1 a.2 (x a.1) * ∏ i ∈ {a.1}ᶜ, f i (x i) :=
  ⟨contDiff_prod fun i _ => ((h i).g i).1, fun a x => by
    --> ⊢ pd a (fun x => ∏ i, f i (x i)) x = f' a.1 a.2 (x a.1) * ∏ i ∈ {a.1}ᶜ, f i (x i)
    have e (i) := ((h i).g i).2 a x
    --> e : ∀ (i : ι), pd a (fun x => f i (x i)) x = if a.1 = i then f' i a.2 (x i) else 0
    simp only [pd] at e ⊢
    --> e : ∀ (i : ι), (fderiv ℝ (fun x => f i (x i)) x) (ev a) = if a.1 = i then f' i a.2 (x i) else 0
    --> ⊢ (fderiv ℝ (fun x => ∏ i, f i (x i)) x) (ev a) = f' a.1 a.2 (x a.1) * ∏ i ∈ {a.1}ᶜ, f i (x i)
    rw [fderiv_finset_prod fun i _ => ((h i).g i).d x]
    --> ⊢ (∑ i, (∏ j ∈ univ.erase i, f j (x j)) • fderiv ℝ (fun x => f i (x i)) x) (ev a) = …
    simp [e, compl_singleton, mul_comm]⟩

/-- `V` is the matrix of a function above the pair potential. -/
def Above (φ ψ : γ → Space → ℝ) (R T : Set Space) (V : γ × γ → γ × γ → ℝ) : Prop :=
  ∃ K, Sepa (fun p x => φ p.1 x * φ p.2 x) (fun p x => ψ p.1 x * ψ p.2 x) K V ∧ ∀ x ∈ R, ∀ y ∈ T, vv (sd x y) ≤ K x y

lemma ach_orb {φ : ι → γ → Space → ℝ} {φ' : ι → γ → _} {R : ι → Set Space} {S T : ι → γ → γ → ℝ} {ρ B E}
    (h : ∀ i a, H1 (φ i a) (φ' i a)) (su : ∀ i a x, φ i a x ≠ 0 → x ∈ R i) (cp : IsCompact B)
    (hS : ∀ i a b, HI (fun x => φ i a x * φ i b x) (S i a b)) (hT : ∀ i a b, HI (fun x => ∑ k, φ' i a k x * φ' i b k x) (T i a b))
    (p : PD ρ) (n : EV ρ S = 1) (b : ι → ι → ℝ) (sub : ∀ i, R i ⊆ B)
    (pb : ∀ i j, i ≠ j → let G i j := ∃ V, Above (φ i) (φ j) (R i) (R j) V ∧ E2 ρ S i j V ≤ b i j + b j i; G i j ∨ G j i)
    (tot : ∑ i, (6.0596 * EV ρ (update S i (T i)) + ∑ j ∈ {i}ᶜ, b i j) ≤ E) : Ach ι B E := fun E' l => by
  --> ⊢ ∃ ψ, Tf ψ ∧ (∀ (x : Conf ι), ψ x ≠ 0 → ∀ (i : ι), x i ∈ B) ∧ QF (fun x => 1 / 2 * PS vv x - E') ψ < 0
  let W (s t : ι → γ) (i x) := φ i (s i) x * φ i (t i) x
  let G (i j) (K : Conf ι → ℝ) (M : (ι → γ) → (ι → γ) → ℝ) := (∀ s t, HI (fun x => K x * ∏ l, W s t l (x l)) (M s t)) ∧
    (∀ x, (∀ l, x l ∈ R l) → vv (sd (x i) (x j)) ≤ K x) ∧ ∑ s, ∑ t, ρ s t * M s t ≤ b i j + b j i
  have g (i j V) (e : i ≠ j) (a : Above (φ i) (φ j) (R i) (R j) V) (l : E2 ρ S i j V ≤ b i j + b j i) : ∃ K M, G i j K M := by
    obtain ⟨K, a, u⟩ := a
    --> K : Space → Space → ℝ
    --> a : Sepa (fun p x => φ i p.1 x * φ i p.2 x) (fun p x => φ j p.1 x * φ j p.2 x) K V
    --> u : ∀ x ∈ R i, ∀ y ∈ R j, vv (sd x y) ≤ K x y
    refine ⟨fun x => K (x i) (x j), _, fun s t => ?_, fun x m => u _ (m i) _ (m j), l⟩
    --> s t : ι → γ
    --> ⊢ HI (fun x => (fun x => K (x i) (x j)) x * ∏ l, W s t l (x l)) (V (s i, t i) (s j, t j) * ∏ l ∈ {i, j}ᶜ, S l (s l) (t l))
    clear l u
    --> l : E' > E
    induction a with
    | @base f g A B a b =>
      --> cp : IsCompact B✝;  sub : ∀ (i : ι), R i ⊆ B✝
      --> pb : ∀ (i j : ι), i ≠ j → let G := fun i j => ∃ V, Above (φ i) (φ j) (R i) (R j) V ∧ E2 ρ S i j V ≤ b✝ i j + b✝ j i; G i j ∨ G j i
      --> tot : ∑ i, (6.0596 * EV ρ (update S i (T i)) + ∑ j ∈ {i}ᶜ, b✝ i j) ≤ E;  f g : Space → ℝ
      --> A B : γ × γ → ℝ;  a : ∀ (i_1 : γ × γ), HI (fun x => f x * (φ i i_1.1 x * φ i i_1.2 x)) (A i_1)
      --> b : ∀ (i : γ × γ), HI (fun x => g x * (φ j i.1 x * φ j i.2 x)) (B i)
      --> ⊢ HI (fun x => (fun x => (fun x y => f x * g y) (x i) (x j)) x * ∏ l, W s t l (x l)) ((fun i j => A i * B j) (s i, t i) (s j, t j) * ∏ l ∈ {i, j}ᶜ, S l (s l) (t l))
      refine (HI.prod (f := update (update (W s t) i fun x => f x * W s t i x) j fun x => g x * W s t j x)
        (a := update (update (fun l => S l (s l) (t l)) i (A (s i, t i))) j (B (s j, t j))) fun l => ?_).congr (fun x => ?_) (prod_up2 (fun _ o => o) _ e _ _)
      --> l : ι
      --> ⊢ HI (update (update (W s t) i fun x => f x * W s t i x) j (fun x => g x * W s t j x) l) (update (update (fun l => S l (s l) (t l)) i (A (s i, t i))) j (B (s j, t j)) l)
      · simp only [update_apply]; split_ifs; /-> h✝ : l = j  ⊢ HI (fun x => g x * W s t j x) (B (s j, t j)) -/ exacts [b (_, _), a (_, _), hS ..]
      --> x : Conf ι
      --> ⊢ ∏ i_1, update (update (W s t) i fun x => f x * W s t i x) j (fun x => g x * W s t j x) i_1 (x i_1) = …
      · rw [prod_up2 (fun l (o : Space → ℝ) => o (x l)) _ e, ← prod_mul_prod_compl {i, j}, prod_pair e]; /-> ⊢ f (x i) * W s t i (x i) * (g (x j) * W s t j (x j)) * ∏ l ∈ {i, j}ᶜ, W s t l (x l) = … * (W s t i (x i) * W s t j (x j) * ∏ i ∈ {i, j}ᶜ, W s t i (x i)) -/ ring
    --> pb : ∀ (i j : ι), i ≠ j → let G := fun i j => ∃ V, Above (φ i) (φ j) (R i) (R j) V ∧ E2 ρ S i j V ≤ b✝ i j + b✝ j i; G i j ∨ G j i
    --> tot : ∑ i, (6.0596 * EV ρ (update S i (T i)) + ∑ j ∈ {i}ᶜ, b✝ i j) ≤ E
    --> a✝¹ : Sepa (fun p x => φ i p.1 x * φ i p.2 x) (fun p x => φ j p.1 x * φ j p.2 x) K✝ M✝
    --> a✝ : Sepa (fun p x => φ i p.1 x * φ i p.2 x) (fun p x => φ j p.1 x * φ j p.2 x) K'✝ M'✝
    --> a : HI (fun x => (fun x => K✝ (x i) (x j)) x * ∏ l, W s t l (x l)) (M✝ (s i, t i) (s j, t j) * ∏ l ∈ {i, j}ᶜ, S l (s l) (t l))
    --> b : HI (fun x => (fun x => K'✝ (x i) (x j)) x * ∏ l, W s t l (x l)) (M'✝ (s i, t i) (s j, t j) * ∏ l ∈ {i, j}ᶜ, S l (s l) (t l))
    --> ⊢ HI (fun x => (fun x => (fun x y => K✝ x y + K'✝ x y) (x i) (x j)) x * ∏ l, W s t l (x l)) ((fun i j => M✝ i j + M'✝ i j) (s i, t i) (s j, t j) * ∏ l ∈ {i, j}ᶜ, S l (s l) (t l))
    | add _ _ a b => simpa only [add_mul] using a.add b
  have g' (i j) (m : j ∈ ({i}ᶜ : Finset ι)) : ∃ K M, G i j K M := by
    have e : j ≠ i := by simpa using m
    obtain ⟨V, a, l⟩ | ⟨V, a, l⟩ := pb j i e
    --> V : γ × γ → γ × γ → ℝ;  a : Above (φ j) (φ i) (R j) (R i) V;  l : E2 ρ S j i V ≤ b j i + b i j
    · simpa only [G, sd_comm, add_comm] using g j i V e a l
    --> V : γ × γ → γ × γ → ℝ;  a : Above (φ i) (φ j) (R i) (R j) V;  l : E2 ρ S i j V ≤ b i j + b j i
    · exact g i j V e.symm a l
  choose! K M k1 k2 k3 using g'
  --> K : ι → ι → Conf ι → ℝ;  M : ι → ι → (ι → γ) → (ι → γ) → ℝ
  --> k1 : ∀ (i j : ι), j ∈ {i}ᶜ → ∀ (s t : ι → γ), HI (fun x => K i j x * ∏ l, W s t l (x l)) (M i j s t)
  --> k2 : ∀ (i j : ι), j ∈ {i}ᶜ → ∀ (x : Conf ι), (∀ (l : ι), x l ∈ R l) → vv (sd (x i) (x j)) ≤ K i j x
  --> k3 : ∀ (i j : ι), j ∈ {i}ᶜ → ∑ s, ∑ t, ρ s t * M i j s t ≤ b i j + b j i
  let H (s t : ι → γ) := ∑ i, (6.0596 * ∏ l, update S i (T i) l (s l) (t l) + 1 / 2 * ∑ j ∈ {i}ᶜ, M i j s t) - E' * ∏ l, S l (s l) (t l)
  obtain ⟨c, hc⟩ : ∃ c : (ι → γ) → ℝ, ∑ s, ∑ t, c s * c t * H s t < 0 := by
    have : ∑ s, ∑ t, ρ s t * H s t < 0 := by
      have a := sum_le_sum (s := univ) fun i _ => sum_le_sum (k3 i)
      --> a : ∑ i, ∑ i_1 ∈ {i}ᶜ, ∑ s, ∑ t, ρ s t * M i i_1 s t ≤ ∑ i, ∑ i_1 ∈ {i}ᶜ, (b i i_1 + b i_1 i)
      simp only [sum_add_distrib, ← ss_comm b, ← mul_sum] at a tot
      --> a : ∑ i, ∑ i_1 ∈ {i}ᶜ, ∑ s, ∑ t, ρ s t * M i i_1 s t ≤ ∑ x, ∑ x_1 ∈ {x}ᶜ, b x x_1 + ∑ x, ∑ x_1 ∈ {x}ᶜ, b x x_1
      --> tot : 6.0596 * ∑ i, EV ρ (update S i (T i)) + ∑ x, ∑ j ∈ {x}ᶜ, b x j ≤ E
      simp only [H, sum_add_distrib, ← mul_sum, mul_sub, mul_add, sum_sub_distrib, mul_left_comm (ρ _ _)]
      --> ⊢ 6.0596 * ∑ i, ∑ i_1, ρ i i_1 * ∑ i_2, ∏ l, update S i_2 (T i_2) l (i l) (i_1 l) + 1 / 2 * ∑ i, ∑ i_1, ρ i i_1 * ∑ i_2, ∑ j ∈ {i_2}ᶜ, M i_2 j i i_1 - E' * ∑ i, ∑ i_1, ρ i i_1 * ∏ l, S l (i l) (i_1 l) < 0
      simp only [mul_sum _ _ (ρ _ _), sum_comm (γ := ι → γ) (α := ι)]
      --> ⊢ 6.0596 * ∑ y, ∑ x, ∑ x_1, ρ x x_1 * ∏ l, update S y (T y) l (x l) (x_1 l) + 1 / 2 * ∑ x, ∑ y ∈ {x}ᶜ, ∑ x_1, ∑ x_2, ρ x_1 x_2 * M x y x_1 x_2 - … < 0
      simp only [EV] at tot n
      --> n : ∑ s, ∑ t, ρ s t * ∏ i, S i (s i) (t i) = 1
      --> tot : 6.0596 * ∑ i, ∑ s, ∑ t, ρ s t * ∏ i_1, update S i (T i) i_1 (s i_1) (t i_1) + ∑ x, ∑ j ∈ {x}ᶜ, b x j ≤ E
      rw [n]; /-> ⊢ … - E' * 1 < 0 -/ linarith
    obtain ⟨B, e⟩ := p.gram
    --> cp : IsCompact B✝;  sub : ∀ (i : ι), R i ⊆ B✝;  B : (ι → γ) → (ι → γ) → ℝ
    --> e : ∀ (a b : ι → γ), ρ a b = ∑ r, B r a * B r b
    contrapose! this
    --> this : ∀ (c : (ι → γ) → ℝ), 0 ≤ ∑ s, ∑ t, c s * c t * H s t  ⊢ 0 ≤ ∑ s, ∑ t, ρ s t * H s t
    refine (sum_nonneg (s := univ) fun r _ => this (B r)).trans_eq ?_
    --> ⊢ ∑ i, ∑ s, ∑ t, B i s * B i t * H s t = ∑ s, ∑ t, ρ s t * H s t
    simp only [e, sum_mul]; rw [sum_comm]; /-> ⊢ ∑ y, ∑ x, ∑ t, B x y * B x t * H y t = ∑ x, ∑ x_1, ∑ i, B i x * B i x_1 * H x x_1 -/ exact sum_congr rfl fun _ _ => sum_comm
  have d := HG.sum univ fun s => (HG.const (c s)).mul (H1.prod fun i => h i (s i))
  --> d : HG (fun x => ∑ i, c i * ∏ i_1, φ i_1 (i i_1) (x i_1)) fun a x => ∑ i, (0 * ∏ i_1, φ i_1 (i i_1) (x i_1) + c i * (φ' a.1 (i a.1) a.2 (x a.1) * ∏ i_1 ∈ {a.1}ᶜ, φ i_1 (i i_1) (x i_1)))
  have z (x : Conf ι) (n : ∑ s, c s * ∏ i, φ i (s i) (x i) ≠ 0) (i) : x i ∈ R i := by
    obtain ⟨s, -, n⟩ := exists_ne_zero_of_sum_ne_zero n
    --> s : ι → γ;  n : c s * ∏ i, φ i (s i) (x i) ≠ 0
    exact su i _ _ (prod_ne_zero_iff.1 (right_ne_zero_of_mul n) i (mem_univ i))
  have tf : Tf _ := ⟨d.1, .of_support_subset_isCompact (isCompact_pi_infinite fun _ => cp) fun x n i => sub i (z x n i)⟩
  --> tf : Tf fun x => ∑ i, c i * ∏ i_1, φ i_1 (i i_1) (x i_1)
  have kin (s t : ι → γ) (i) : HI (fun x : Conf ι => (∑ k, φ' i (s i) k (x i) * φ' i (t i) k (x i)) * ∏ l ∈ {i}ᶜ, W s t l (x l)) (∏ l, update S i (T i) l (s l) (t l)) :=
    (HI.prod (f := update (W s t) i fun x => ∑ k, φ' i (s i) k x * φ' i (t i) k x) fun l => by
      --> s t : ι → γ;  i l : ι
      --> ⊢ HI (update (W s t) i (fun x => ∑ k, φ' i (s i) k x * φ' i (t i) k x) l) (update S i (T i) l (s l) (t l))
      simp only [update_apply]; split_ifs with e; exacts [e ▸ hT .., hS ..]).congr (fun x => prod_up (fun l (o : Space → ℝ) => o (x l)) ..) rfl
  refine ⟨_, tf, fun x n i => sub i (z x n i), ((tf.q (by fun_prop)).le (HI.sum univ fun s _ => HI.sum univ fun t _ =>
    ((HI.sum univ fun i _ => ((kin s t i).cm 6.0596).add ((HI.sum _ fun j m => k1 i j m s t).cm (1 / 2))).sub
    ((HI.prod fun l => hS l (s l) (t l)).cm E')).cm (c s * c t)) fun x => ?_).trans_lt hc⟩
  --> x : Conf ι
  --> ⊢ 6.0596 * ∑ a, pd a (fun x => ∑ i, c i * ∏ i_1, φ i_1 (i i_1) (x i_1)) x ^ 2 + (1 / 2 * PS vv x - E') * (∑ i, c i * ∏ i_1, φ i_1 (i i_1) (x i_1)) ^ 2 ≤ ∑ i, ∑ i_1, c i * c i_1 * (∑ i_2, (6.0596 * ((∑ k, φ' i_2 (i i_2) k (x i_2) * φ' i_2 (i_1 i_2) k (x i_2)) * ∏ l ∈ {i_2}ᶜ, W i i_1 l (x l)) + 1 / 2 * ∑ i_3 ∈ {i_2}ᶜ, K i_2 i_3 x * ∏ l, W i i_1 l (x l)) - E' * ∏ i_2, φ i_2 (i i_2) (x i_2) * φ i_2 (i_1 i_2) (x i_2))
  have : (1 / 2 * PS vv x - E') * (∑ s, c s * ∏ i, φ i (s i) (x i)) ^ 2 ≤ (1 / 2 * ∑ i, ∑ j ∈ {i}ᶜ, K i j x - E') * (∑ s, c s * ∏ i, φ i (s i) (x i)) ^ 2 := by
    by_cases e : ∑ s, c s * ∏ i, φ i (s i) (x i) = 0
    --> e : ∑ s, c s * ∏ i, φ i (s i) (x i) = 0
    · simp [e]
    --> e : ¬∑ s, c s * ∏ i, φ i (s i) (x i) = 0
    · unfold PS RS; gcongr with i _ j m; /-> i : ι;  a✝ : i ∈ univ;  j : ι;  m : j ∈ {i}ᶜ  ⊢ vv (sd (x i) (x j)) ≤ K i j x -/ exact k2 i j m x (z x e)
  grw [this]; simp only [d.2]
  --> ⊢ 6.0596 * ∑ x_1, (∑ i, (0 * ∏ i_1, φ i_1 (i i_1) (x i_1) + c i * (φ' x_1.1 (i x_1.1) x_1.2 (x x_1.1) * ∏ i_1 ∈ {x_1.1}ᶜ, φ i_1 (i i_1) (x i_1)))) ^ 2 + (1 / 2 * ∑ i, ∑ j ∈ {i}ᶜ, K i j x - E') * (∑ s, c s * ∏ i, φ i (s i) (x i)) ^ 2 ≤ …
  simp only [zero_mul, zero_add, pow_two, sum_mul_sum, sum_comm (γ := ι × Fin 2) (α := ι → γ)]
  --> ⊢ 6.0596 * ∑ x_1, ∑ y, ∑ x_2, c x_1 * (φ' x_2.1 (x_1 x_2.1) x_2.2 (x x_2.1) * ∏ i ∈ {x_2.1}ᶜ, φ i (x_1 i) (x i)) * (c y * (φ' x_2.1 (y x_2.1) x_2.2 (x x_2.1) * ∏ i ∈ {x_2.1}ᶜ, φ i (y i) (x i))) + … * ∑ i, ∑ j, (c i * ∏ i_1, φ i_1 (i i_1) (x i_1)) * (c j * ∏ i, φ i (j i) (x i)) ≤ …
  conv_lhs => simp only [mul_sum (ι := ι → γ), ← sum_add_distrib]
  --> ⊢ ∑ x_1, ∑ x_2, (6.0596 * ∑ x_3, c x_1 * (φ' x_3.1 (x_1 x_3.1) x_3.2 (x x_3.1) * ∏ i ∈ {x_3.1}ᶜ, φ i (x_1 i) (x i)) * (c x_2 * (φ' x_3.1 (x_2 x_3.1) x_3.2 (x x_3.1) * ∏ i ∈ {x_3.1}ᶜ, φ i (x_2 i) (x i))) + … * ((c x_1 * ∏ i, φ i (x_1 i) (x i)) * (c x_2 * ∏ i, φ i (x_2 i) (x i)))) ≤ …
  refine le_of_eq (sum_congr rfl fun s _ => sum_congr rfl fun t _ => ?_)
  --> s : ι → γ;  x✝¹ : s ∈ univ;  t : ι → γ;  x✝ : t ∈ univ  ⊢ (long)
  simp only [sum_add_distrib, ← mul_sum, ← sum_mul]
  rw [show ∑ a : ι × Fin 2, (_ : ℝ) = c s * c t * ∑ i, (∑ k, φ' i (s i) k (x i) * φ' i (t i) k (x i)) * ∏ l ∈ {i}ᶜ, W s t l (x l) from ?_]
  --> ⊢ 6.0596 * (c s * c t * ∑ i, (∑ k, φ' i (s i) k (x i) * φ' i (t i) k (x i)) * ∏ l ∈ {i}ᶜ, W s t l (x l)) + … * ((c s * ∏ i, φ i (s i) (x i)) * (c t * ∏ i, φ i (t i) (x i))) = c s * c t * (6.0596 * ∑ i, (∑ k, φ' i (s i) k (x i) * φ' i (t i) k (x i)) * ∏ l ∈ {i}ᶜ, W s t l (x l) + 1 / 2 * ((∑ i, ∑ i_1 ∈ {i}ᶜ, K i i_1 x) * ∏ l, W s t l (x l)) - E' * ∏ i, φ i (s i) (x i) * φ i (t i) (x i))
  · simp only [W, prod_mul_distrib]; ring
  --> ⊢ ∑ a, c s * (φ' a.1 (s a.1) a.2 (x a.1) * ∏ i ∈ {a.1}ᶜ, φ i (s i) (x i)) * (c t * (φ' a.1 (t a.1) a.2 (x a.1) * ∏ i ∈ {a.1}ᶜ, φ i (t i) (x i))) = c s * c t * ∑ i, (∑ k, φ' i (s i) k (x i) * φ' i (t i) k (x i)) * ∏ l ∈ {i}ᶜ, W s t l (x l)
  · simp only [Fintype.sum_prod_type, Fin.sum_univ_two, mul_sum, W, prod_mul_distrib]; congr 1; ext; /-> x✝ : ι  ⊢ (long) -/ ring
end Orbitals

lemma band_sum (f : ℕ → ℝ) (L m w n : ℕ) : ∑ j : Fin L, (if m ≤ j + w ∧ j + w - m < n then f (j + w - m) else 0) =
    ∑ D ∈ range n, if w ≤ m + D ∧ m + D < L + w then f D else 0 := by
  rw [← sum_range fun j => if m ≤ j + w ∧ j + w - m < n then f (j + w - m) else 0, ← sum_filter, ← sum_filter]
  --> ⊢ ∑ a ∈ range L with m ≤ a + w ∧ a + w - m < n, f (a + w - m) = ∑ a ∈ range n with w ≤ m + a ∧ m + a < L + w, f a
  refine sum_nbij' (· + w - m) (m + · - w) ?_ ?_ ?_ ?_ ?_ <;> simp <;> omega

def band {L : ℕ} (f : ℕ → ℕ → ℕ → ℝ) (i j : Fin L × Fin L) : ℝ :=
  if i.1.1 ≤ j.1 + 0 ∧ j.1.1 + 0 - i.1 < 2 then if i.2.1 ≤ j.2 + 20 ∧ j.2.1 + 20 - i.2 < 41 then f (j.1 + 0 - i.1) (i.2 % 4) (j.2 + 20 - i.2) else 0 else 0

lemma band_tot {L : ℕ} (eL : L = 4 * 250000) (f : ℕ → ℕ → ℕ → ℝ) (g : ℕ → ℝ) (h : ∀ t < 4, ∑ s ∈ range 2, ∑ D ∈ range 41, |f s t D| < 100) :
    ∑ i : Fin L × Fin L, (g (i.2 % 4) + ∑ j, band f i j) ≤ ((∑ t ∈ range 4, (g t + ∑ s ∈ range 2, ∑ D ∈ range 41, f s t D)) / 4 + 0.005) * L ^ 2 := by
  let F (t) := g t + ∑ s ∈ range 2, ∑ D ∈ range 41, f s t D
  let I (S : Finset ℕ) (i : ℕ) : ℝ := if i ∈ S then 100 else 0
  have I0 (S i) : 0 ≤ I S i := by positivity
  have I1 (S : Finset ℕ) : ∑ i : Fin L, I S i ≤ 100 * S.card := by
    rw [← sum_range (I S)]; simp [I, mul_comm]; /-> ⊢ #(range L ∩ S) ≤ #S -/ exact card_le_card inter_subset_right
  have per (n) : ∑ i ∈ range (4 * n), F (i % 4) = n * ∑ t ∈ range 4, F t := by
    clear_value F
    induction n with
    --> ⊢ ∑ i ∈ range (4 * 0), F (i % 4) = ↑0 * ∑ t ∈ range 4, F t
    | zero => simp
    --> ih : ∑ i ∈ range (4 * n), F (i % 4) = ↑n * ∑ t ∈ range 4, F t
    --> ⊢ ∑ i ∈ range (4 * (n + 1)), F (i % 4) = ↑(n + 1) * ∑ t ∈ range 4, F t
    | succ n ih => rw [mul_add, sum_range_add, ih]; simp [sum_range_succ]; /-> ⊢ ↑n * (F 0 + F 1 + F 2 + F 3) + (F 0 + F 1 + F 2 + F 3) = (↑n + 1) * (F 0 + F 1 + F 2 + F 3) -/ ring
  refine (sum_le_sum (g := fun i => F (i.2 % 4) + (I {L - 1} i.1 + I (range 20) i.2 + I (Ico (L - 20) L) i.2)) fun i _ => ?_).trans ?_
  --> i : Fin L × Fin L;  x✝ : i ∈ univ
  --> ⊢ g (↑i.2 % 4) + ∑ j, band f i j ≤ F (↑i.2 % 4) + (I {L - 1} ↑i.1 + I (range 20) ↑i.2 + I (Ico (L - 20) L) ↑i.2)
  · simp only [Fintype.sum_prod_type, band, sum_ite_irrel, sum_const_zero, band_sum (f _ _)]
    --> ⊢ (g (↑i.2 % 4) + ∑ x, if ↑i.1 ≤ ↑x + 0 ∧ ↑x + 0 - ↑i.1 < 2 then ∑ D ∈ range 41, if 20 ≤ ↑i.2 + D ∧ ↑i.2 + D < L + 20 then f (↑x + 0 - ↑i.1) (↑i.2 % 4) D else 0 else 0) ≤ …
    rw [band_sum fun s => ∑ D ∈ range 41, if 20 ≤ i.2 + D ∧ i.2 + D < L + 20 then f s (i.2 % 4) D else 0, add_assoc (g _)]
    --> ⊢ (g (↑i.2 % 4) + ∑ D ∈ range 2, if 0 ≤ ↑i.1 + D ∧ ↑i.1 + D < L + 0 then ∑ D_1 ∈ range 41, if 20 ≤ ↑i.2 + D_1 ∧ ↑i.2 + D_1 < L + 20 then f D (↑i.2 % 4) D_1 else 0 else 0) ≤ g (↑i.2 % 4) + (∑ s ∈ range 2, ∑ D ∈ range 41, f s (↑i.2 % 4) D + …)
    gcongr _ + ?_
    --> ⊢ (∑ D ∈ range 2, …) ≤ … + …
    by_cases e : i.1 + 1 < L ∧ 20 ≤ i.2.1 ∧ i.2 + 20 < L
    --> e : ↑i.1 + 1 < L ∧ 20 ≤ ↑i.2 ∧ ↑i.2 + 20 < L
    · refine le_add_of_le_of_nonneg (sum_le_sum fun s m => ?_) (by positivity)
      --> s : ℕ;  m : s ∈ range 2
      --> ⊢ (if 0 ≤ ↑i.1 + s ∧ ↑i.1 + s < L + 0 then ∑ D ∈ range 41, if 20 ≤ ↑i.2 + D ∧ ↑i.2 + D < L + 20 then f s (↑i.2 % 4) D else 0 else 0) ≤ ∑ D ∈ range 41, f s (↑i.2 % 4) D
      rw [if_pos (by simp at m; /-> m : s ≤ 1  ⊢ 0 ≤ ↑i.1 + s ∧ ↑i.1 + s < L + 0 -/ omega)]
      --> ⊢ (∑ D ∈ range 41, …) ≤ ∑ D ∈ range 41, f s (↑i.2 % 4) D
      exact sum_le_sum fun s m => (if_pos (by simp at m; omega)).le
    --> e : ¬(↑i.1 + 1 < L ∧ 20 ≤ ↑i.2 ∧ ↑i.2 + 20 < L)
    trans ∑ s ∈ range 2, ∑ D ∈ range 41, (f s (i.2 % 4) D + |f s (i.2 % 4) D|)
    --> ⊢ … ≤ ∑ s ∈ range 2, ∑ D ∈ range 41, (f s (↑i.2 % 4) D + |f s (↑i.2 % 4) D|)
    · refine sum_le_sum fun s _ => ?_
      --> s : ℕ;  x✝ : s ∈ range 2
      --> ⊢ (if 0 ≤ ↑i.1 + s ∧ ↑i.1 + s < L + 0 then ∑ D ∈ range 41, if 20 ≤ ↑i.2 + D ∧ ↑i.2 + D < L + 20 then f s (↑i.2 % 4) D else 0 else 0) ≤ …
      split_ifs
      --> h✝ : 0 ≤ ↑i.1 + s ∧ ↑i.1 + s < L + 0  ⊢ (∑ D ∈ range 41, …) ≤ …
      · exact sum_le_sum fun _ _ => by split_ifs <;> simp [add_abs_nonneg]
      --> h✝ : ¬(0 ≤ ↑i.1 + s ∧ ↑i.1 + s < L + 0)
      --> ⊢ 0 ≤ ∑ D ∈ range 41, (f s (↑i.2 % 4) D + |f s (↑i.2 % 4) D|)
      · exact sum_nonneg fun _ _ => add_abs_nonneg _
    --> ⊢ ∑ s ∈ range 2, ∑ D ∈ range 41, (f s (↑i.2 % 4) D + |f s (↑i.2 % 4) D|) ≤ …
    simp only [sum_add_distrib]; grw [(h _ (by omega)).le]; gcongr _ + ?_
    --> ⊢ 100 ≤ I {L - 1} ↑i.1 + I (range 20) ↑i.2 + I (Ico (L - 20) L) ↑i.2
    simp only [I, mem_singleton, mem_range, mem_Ico]; split_ifs <;> norm_num; /-> h✝² : ¬↑i.1 = L - 1;  h✝¹ : ¬↑i.2 < 20;  h✝ : ¬(L - 20 ≤ ↑i.2 ∧ ↑i.2 < L)  ⊢ False -/ omega
  --> ⊢ ∑ i, (F (↑i.2 % 4) + (I {L - 1} ↑i.1 + I (range 20) ↑i.2 + I (Ico (L - 20) L) ↑i.2)) ≤ …
  have a := per 250000
  --> a : ∑ i ∈ range (4 * 250000), F (i % 4) = ↑250000 * ∑ t ∈ range 4, F t
  rw [← eL, sum_range] at a
  --> a : ∑ i, F (↑i % 4) = ↑250000 * ∑ t ∈ range 4, F t
  simp only [Fintype.sum_prod_type, sum_add_distrib, sum_const, card_fin, nsmul_eq_mul, ← mul_sum, a]
  --> ⊢ ↑L * (↑250000 * ∑ t ∈ range 4, F t) + (↑L * ∑ i, I {L - 1} ↑i + ↑L * ∑ x, I (range 20) ↑x + ↑L * ∑ x, I (Ico (L - 20) L) ↑x) ≤ ((∑ x ∈ range 4, g x + ∑ x ∈ range 4, ∑ s ∈ range 2, ∑ D ∈ range 41, f s x D) / 4 + 5e-3) * ↑L ^ 2
  grw [I1, I1, I1]
  --> ⊢ ↑L * (↑250000 * ∑ t ∈ range 4, F t) + (↑L * (100 * ↑(#{L - 1})) + ↑L * (100 * ↑(#(range 20))) + ↑L * (100 * ↑(#(Ico (L - 20) L)))) ≤ …
  simp only [card_singleton, card_range, Nat.card_Ico, F]
  --> ⊢ ↑L * (↑250000 * ∑ x ∈ range 4, (g x + …)) + (↑L * (100 * ↑1) + ↑L * (100 * ↑20) + ↑L * (100 * ↑(L - (L - 20)))) ≤ ((∑ x ∈ range 4, g x + ∑ x ∈ range 4, ∑ s ∈ range 2, ∑ D ∈ range 41, f s x D) / 4 + 5e-3) * ↑L ^ 2
  rw [sum_add_distrib]
  --> ⊢ ↑L * (↑250000 * …) + (↑L * (100 * ↑1) + ↑L * (100 * ↑20) + ↑L * (100 * ↑(L - (L - 20)))) ≤ ((∑ x ∈ range 4, g x + ∑ x ∈ range 4, ∑ s ∈ range 2, ∑ D ∈ range 41, f s x D) / 4 + 5e-3) * ↑L ^ 2
  rw [eL]; norm_num; /-> ⊢ 1000000 * (250000 * …) + 4100000000 ≤ (… + 1 / 200) * 1000000000000 -/ linarith

end

noncomputable section
open MeasureTheory Filter Topology Finset Numerics

/-! ## Affine enclosures -/

def Aff (τ x a b e : ℝ) : Prop := |τ| ≤ 1 ∧ ∃ d, |d| ≤ e ∧ x = a + (b * τ + d)

lemma exp_taylor {x r : ℝ} (h : |x| ≤ r) (n : ℕ) : |Real.exp x - ∑ m ∈ range n, x ^ m / m.factorial| ≤ r ^ n * Real.exp r := by
  have := Complex.norm_exp_sub_sum_le_norm_mul_exp x n
  --> this : ‖Complex.exp ↑x - ∑ m ∈ range n, ↑x ^ m / ↑m.factorial‖ ≤ ‖↑x‖ ^ n * Real.exp ‖↑x‖
  norm_cast at this
  --> this : ‖Real.exp x - ∑ i ∈ range n, x ^ i / ↑i.factorial‖ ≤ ‖x‖ ^ n * Real.exp ‖x‖
  have := (abs_nonneg _).trans h
  --> this : 0 ≤ r
  exact le_trans (by assumption) (by gcongr <;> exact h : ‖x‖ ^ n * Real.exp ‖x‖ ≤ _)
lemma abs_add2 {a b c d : ℝ} (h : |a| ≤ c) (k : |b| ≤ d) : |a + b| ≤ c + d := (abs_add_le _ _).trans (add_le_add h k)

namespace Aff
variable {τ x a b e y c d f : ℝ}
lemma of (t : |τ| ≤ 1) (h : |x - a - b * τ| ≤ e) : Aff τ x a b e := ⟨t, _, h, by ring⟩
lemma eq (h : Aff τ x a b e) (y) (k : x = y) : Aff τ y a b e := k ▸ h
lemma rad (h : Aff τ x a b e) : |x - a| ≤ |b| + e := by
  obtain ⟨t, u, p, rfl⟩ := h; /-> t : |τ| ≤ 1;  u : ℝ;  p : |u| ≤ e  ⊢ |a + (b * τ + u) - a| ≤ |b| + e -/ simpa using abs_add2 (abs_mul_le' (le_refl |b|) t) p
lemma le (h : Aff τ x a b e) : |x| ≤ mag a b e := by simpa [mag, add_assoc] using abs_add2 (le_refl |a|) h.rad
lemma add (h : Aff τ x a b e) (k : Aff τ y c d f) : Aff τ (x + y) (a + c) (b + d) (e + f) := by
  obtain ⟨t, u, p, rfl⟩ := h; obtain ⟨-, v, q, rfl⟩ := k
  --> t : |τ| ≤ 1;  u : ℝ;  p : |u| ≤ e;  v : ℝ;  q : |v| ≤ f
  --> ⊢ Aff τ (a + (b * τ + u) + (c + (d * τ + v))) (a + c) (b + d) (e + f)
  exact ⟨t, _, abs_add2 p q, by ring⟩
lemma sub (h : Aff τ x a b e) (k : Aff τ y c d f) : Aff τ (x - y) (a - c) (b - d) (e + f) := by
  obtain ⟨t, u, p, rfl⟩ := h; obtain ⟨-, v, q, rfl⟩ := k
  --> t : |τ| ≤ 1;  u : ℝ;  p : |u| ≤ e;  v : ℝ;  q : |v| ≤ f
  --> ⊢ Aff τ (a + (b * τ + u) - (c + (d * τ + v))) (a - c) (b - d) (e + f)
  exact ⟨t, _, (abs_sub _ _).trans (add_le_add p q), by ring⟩
lemma cm (h : Aff τ x a b e) (c : ℝ) : Aff τ (c * x) (c * a) (c * b) (|c| * e) := by
  obtain ⟨t, u, p, rfl⟩ := h; /-> t : |τ| ≤ 1;  u : ℝ;  p : |u| ≤ e  ⊢ Aff τ (c * (a + (b * τ + u))) (c * a) (c * b) (|c| * e) -/ exact ⟨t, _, abs_mul_le' le_rfl p, by ring⟩
lemma ac (h : Aff τ x a b e) (c : ℝ) : Aff τ (x + c) (a + c) (b + 0 * c) (e + 0 * c) := by
  obtain ⟨t, u, p, rfl⟩ := h; /-> t : |τ| ≤ 1;  u : ℝ;  p : |u| ≤ e  ⊢ Aff τ (a + (b * τ + u) + c) (a + c) (b + 0 * c) (e + 0 * c) -/ exact ⟨t, u, by simpa, by ring⟩
lemma mul (h : Aff τ x a b e) (k : Aff τ y c d f) : Aff τ (x * y) (a * c) (a * d + b * c) (mulE a b e c d f) := by
  have l := k.le
  --> l : |y| ≤ mag c d f
  obtain ⟨t, u, p, rfl⟩ := h; obtain ⟨-, v, q, rfl⟩ := k
  --> t : |τ| ≤ 1;  u : ℝ;  p : |u| ≤ e;  v : ℝ;  q : |v| ≤ f;  l : |c + (d * τ + v)| ≤ mag c d f
  --> ⊢ Aff τ ((a + (b * τ + u)) * (c + (d * τ + v))) (a * c) (a * d + b * c) (mulE a b e c d f)
  have m (b : ℝ) : |b * τ| ≤ |b| := (abs_mul_le' le_rfl t).trans (by simp)
  exact ⟨t, _, abs_add2 (abs_add2 (abs_mul_le' (m b) (m d)) (abs_mul_le' p l)) (abs_mul_le' (abs_add2 le_rfl (m b)) q), by ring⟩
lemma exp (h : Aff τ x a b e) : Aff τ (Real.exp x) (Real.exp a) (Real.exp a * b) (expE a b e) := by
  have l := exp_taylor h.rad 2
  --> l : |Real.exp (x - a) - ∑ m ∈ range 2, (x - a) ^ m / ↑m.factorial| ≤ (|b| + e) ^ 2 * Real.exp (|b| + e)
  obtain ⟨t, u, p, rfl⟩ := h
  --> t : |τ| ≤ 1;  u : ℝ;  p : |u| ≤ e
  --> l : |Real.exp (a + (b * τ + u) - a) - ∑ m ∈ range 2, (a + (b * τ + u) - a) ^ m / ↑m.factorial| ≤ (|b| + e) ^ 2 * Real.exp (|b| + e)
  --> ⊢ Aff τ (Real.exp (a + (b * τ + u))) (Real.exp a) (Real.exp a * b) (expE a b e)
  exact ⟨t, _, abs_mul_le' (Real.abs_exp a).le (abs_add2 p l), by simp [sum_range_succ, Real.exp_add]; /-> ⊢ Real.exp a * (Real.exp (b * τ) * Real.exp u) = Real.exp a + (Real.exp a * b * τ + Real.exp a * (u + (Real.exp (b * τ) * Real.exp u - (1 + (b * τ + u))))) -/ ring⟩
lemma inv (h : Aff τ x a b e) (c0 : 0 < c) (cx : c ≤ x) (a0 : 0 < a) :
    Aff τ x⁻¹ (1 / a) (-b / a ^ 2) ((e + (|b| + e) ^ 2 / c) / a ^ 2) := by
  have l := h.rad; have x0 := c0.trans_le cx
  --> l : |x - a| ≤ |b| + e;  x0 : 0 < x
  obtain ⟨t, u, p, k⟩ := h
  --> t : |τ| ≤ 1;  u : ℝ;  p : |u| ≤ e;  k : x = a + (b * τ + u)
  refine ⟨t, (-u + (x - a) ^ 2 / x) / a ^ 2, ?_, by field_simp; rw [k]; /-> ⊢ a ^ 2 = (a + (b * τ + u)) * a + (-((a + (b * τ + u)) * b * τ) + (-((a + (b * τ + u)) * u) + (a + (b * τ + u) - a) ^ 2)) -/ ring⟩
  --> ⊢ |(-u + (x - a) ^ 2 / x) / a ^ 2| ≤ (e + (|b| + e) ^ 2 / c) / a ^ 2
  grw [abs_div, abs_add_le, abs_neg, abs_div, abs_pow, abs_pow, abs_of_pos a0, abs_of_pos x0]; /-> ⊢ (|u| + |x - a| ^ 2 / x) / a ^ 2 ≤ (e + (|b| + e) ^ 2 / c) / a ^ 2 -/ gcongr
lemma pos (h : Aff τ x a b e) : Aff τ (max x 0) (if c < a then a else 0) (if c < a then b else 0)
    (if c < a then e + max (|b| + e - a) 0 else max (|b| + e + a) 0) := by
  obtain ⟨l, m⟩ := abs_le.1 h.rad
  --> l : -(|b| + e) ≤ x - a;  m : x - a ≤ |b| + e
  obtain ⟨t, u, p, k⟩ := h
  --> t : |τ| ≤ 1;  u : ℝ;  p : |u| ≤ e;  k : x = a + (b * τ + u)
  split_ifs
  --> h✝ : c < a  ⊢ Aff τ (max x 0) a b (e + max (|b| + e - a) 0)
  · exact ⟨t, u + max (-x) 0, abs_add2 p (by rw [abs_of_nonneg (by simp)]; gcongr; linarith), by linarith [max_zero_sub_eq_self x]⟩
  --> h✝ : ¬c < a  ⊢ Aff τ (max x 0) 0 0 (max (|b| + e + a) 0)
  · exact ⟨t, max x 0, by rw [abs_of_nonneg (by simp)]; gcongr; linarith, by simp⟩
lemma sqrt {s h : ℝ} (t : |τ| ≤ 1) (h0 : 0 ≤ h) (hs : h < s) : Aff τ √(s + h * τ) √s (h / (2 * √s)) (h ^ 2 / (2 * √s ^ 3)) := by
  have p := Real.sqrt_pos.2 (h0.trans_lt hs); have q := Real.sqrt_nonneg (s + h * τ)
  --> p : 0 < √s;  q : 0 ≤ √(s + h * τ)
  have e : h * τ = √(s + h * τ) ^ 2 - √s ^ 2 := by rw [Real.sq_sqrt, Real.sq_sqrt] <;> nlinarith [(abs_le.1 t).1]
  generalize √(s + h * τ) = y at *; generalize √s = r at *
  --> y : ℝ;  q : 0 ≤ y;  r : ℝ;  p : 0 < r;  e : h * τ = y ^ 2 - r ^ 2
  --> ⊢ Aff τ y r (h / (2 * r)) (h ^ 2 / (2 * r ^ 3))
  refine ⟨t, -((y - r) ^ 2 / (2 * r)), ?_, by field_simp; /-> ⊢ y * r * 2 = r ^ 2 * 2 + (h * τ + -(y - r) ^ 2) -/ linarith⟩
  --> ⊢ |(-((y - r) ^ 2 / (2 * r)))| ≤ h ^ 2 / (2 * r ^ 3)
  have : (h * τ) ^ 2 ≤ h ^ 2 := by grw [mul_pow, (sq_le_one_iff_abs_le_one _).2 t, mul_one]
  rw [e] at this
  --> this : (y ^ 2 - r ^ 2) ^ 2 ≤ h ^ 2
  rw [abs_neg, abs_of_nonneg (by positivity)]; field_simp
  --> ⊢ r ^ 2 * (y - r) ^ 2 ≤ h ^ 2
  linarith [show 0 ≤ (y - r) ^ 2 * y * (y + 2 * r) by positivity]
end Aff

lemma vA_ok {τ s h : ℝ} (ht : |τ| ≤ 1) (h0 : 0 ≤ h) (hs : h < s) :
    Aff τ (vv (s + h * τ)) (vA s h 0) (vA s h 1) (vA s h 2) ∧ Aff τ (dv (s + h * τ)) (vA s h 3) (vA s h 4) (vA s h 5) := by
  have p1 := Real.sqrt_pos.2 (sub_pos.2 hs)
  --> p1 : 0 < √(s - h)
  have p2 : √(s - h) ≤ √(s + h * τ) := Real.sqrt_le_sqrt (by nlinarith [(abs_le.1 ht).1])
  have p3 := Real.sqrt_pos.2 (h0.trans_lt hs)
  --> p3 : 0 < √s
  rw [vv_eq]
  --> ⊢ Aff τ (10.948 * (rep (√(s + h * τ) / 2.963) - att (2.963 / √(s + h * τ)))) (vA s h 0) (vA s h 1) (vA s h 2) ∧ …
  unfold vA
  extract_lets z1a z1b z1e z2a z2b z2e z3a z3b z3e z4a z4b z4e z5a z5b z5e z6a z6b z6e z7a z7b z7e z8a z8b z8e z9a z9b z9e z10a z10b z10e z11a z11b z11e z12a z12b z12e z13a z13b z13e z14a z14b z14e z15a z15b z15e z16a z16b z16e z17a z17b z17e z18a z18b z18e z19a z19b z19e z20a z20b z20e z21a z21b z21e z22a z22b z22e z23a z23b z23e z24a z24b z24e z25a z25b z25e z26a z26b z26e z27a z27b z27e z28a z28b z28e z29a z29b z29e z30a z30b z30e z31a z31b z31e z32a z32b z32e z33a z33b z33e z34a z34b z34e z35a z35b z35e z36a z36b z36e z37a z37b z37e z38a z38b z38e z39a z39b z39e z40a z40b z40e z41a z41b z41e z42a z42b z42e z43a z43b z43e z44a z44b z44e z45a z45b z45e
  --> z1a z1b z1e z2a z2b z2e z3a z3b z3e z4a z4b z4e z5a z5b z5e z6a z6b z6e z7a z7b z7e z8a z8b z8e z9a z9b z9e z10a z10b z10e z11a z11b z11e z12a z12b z12e z13a z13b z13e z14a z14b z14e z15a z15b z15e z16a z16b z16e z17a z17b z17e z18a z18b z18e z19a z19b z19e z20a z20b z20e z21a z21b z21e z22a z22b z22e z23a z23b z23e z24a z24b z24e z25a z25b z25e z26a z26b z26e z27a z27b z27e z28a z28b z28e z29a z29b z29e z30a z30b z30e z31a z31b z31e z32a z32b z32e z33a z33b z33e z34a z34b z34e z35a z35b z35e z36a z36b z36e z37a z37b z37e z38a z38b z38e z39a z39b z39e z40a z40b z40e z41a z41b z41e z42a z42b z42e z43a z43b z43e z44a z44b z44e z45a z45b z45e : ℝ
  --> ⊢ (long)
  have hz1 : Aff τ _ z1a z1b z1e := Aff.sqrt ht h0 hs
  --> hz1 : Aff τ (√(s + h * τ)) z1a z1b z1e  ⊢ (long)
  have hz2 : Aff τ _ z2a z2b z2e := hz1.cm (1 / 2.963)
  --> hz2 : Aff τ (1 / 2.963 * √(s + h * τ)) z2a z2b z2e  ⊢ (long)
  have hz3 : Aff τ _ z3a z3b z3e := hz1.inv p1 p2 p3
  --> hz3 : Aff τ (√(s + h * τ))⁻¹ z3a z3b z3e  ⊢ (long)
  have hz4 : Aff τ _ z4a z4b z4e := hz3.cm (2.963)
  --> hz4 : Aff τ (2.963 * (√(s + h * τ))⁻¹) z4a z4b z4e  ⊢ (long)
  have hz5 : Aff τ _ z5a z5b z5e := hz2.cm (-10.43329537)
  --> hz5 : Aff τ (-10.43329537 * (1 / 2.963 * √(s + h * τ))) z5a z5b z5e  ⊢ (long)
  have hz6 : Aff τ _ z6a z6b z6e := hz2.mul hz2
  --> hz6 : Aff τ (1 / 2.963 * √(s + h * τ) * (1 / 2.963 * √(s + h * τ))) z6a z6b z6e  ⊢ (long)
  have hz7 : Aff τ _ z7a z7b z7e := hz6.cm (2.27965105)
  --> hz7 : Aff τ (2.27965105 * (1 / 2.963 * √(s + h * τ) * (1 / 2.963 * √(s + h * τ)))) z7a z7b z7e
  --> ⊢ (long)
  have hz8 : Aff τ _ z8a z8b z8e := hz5.sub hz7
  --> hz8 : Aff τ (-10.43329537 * (1 / 2.963 * √(s + h * τ)) - 2.27965105 * (1 / 2.963 * √(s + h * τ) * (1 / 2.963 * √(s + h * τ)))) z8a z8b z8e
  --> ⊢ (long)
  have hz9 : Aff τ _ z9a z9b z9e := hz8.exp
  --> hz9 : Aff τ (Real.exp (-10.43329537 * (1 / 2.963 * √(s + h * τ)) - 2.27965105 * (1 / 2.963 * √(s + h * τ) * (1 / 2.963 * √(s + h * τ))))) z9a z9b z9e
  --> ⊢ (long)
  have hz10 : Aff τ _ z10a z10b z10e := hz9.cm (184431.01)
  --> hz10 : Aff τ (184431.01 * Real.exp (-10.43329537 * (1 / 2.963 * √(s + h * τ)) - 2.27965105 * (1 / 2.963 * √(s + h * τ) * (1 / 2.963 * √(s + h * τ))))) z10a z10b z10e
  --> ⊢ (long)
  have hz11 : Aff τ _ z11a z11b z11e := hz4.cm (1.4826)
  --> hz11 : Aff τ (1.4826 * (2.963 * (√(s + h * τ))⁻¹)) z11a z11b z11e  ⊢ (long)
  have hz12 : Aff τ _ z12a z12b z12e := hz11.ac (-1)
  --> hz12 : Aff τ (1.4826 * (2.963 * (√(s + h * τ))⁻¹) + -1) z12a z12b z12e  ⊢ (long)
  have hz13 : Aff τ _ z13a z13b z13e := hz12.pos
  --> hz13 : Aff τ (max (1.4826 * (2.963 * (√(s + h * τ))⁻¹) + -1) 0) z13a z13b z13e  ⊢ (long)
  have hz14 : Aff τ _ z14a z14b z14e := hz13.mul hz13
  --> hz14 : Aff τ (max (1.4826 * (2.963 * (√(s + h * τ))⁻¹) + -1) 0 * max (1.4826 * (2.963 * (√(s + h * τ))⁻¹) + -1) 0) z14a z14b z14e
  --> ⊢ (long)
  have hz15 : Aff τ _ z15a z15b z15e := hz14.cm (-1)
  --> hz15 : Aff τ (-1 * (max (1.4826 * (2.963 * (√(s + h * τ))⁻¹) + -1) 0 * max (1.4826 * (2.963 * (√(s + h * τ))⁻¹) + -1) 0)) z15a z15b z15e
  --> ⊢ (long)
  have hz16 : Aff τ _ z16a z16b z16e := hz15.exp
  --> hz16 : Aff τ (Real.exp (-1 * (max (1.4826 * (2.963 * (√(s + h * τ))⁻¹) + -1) 0 * max (1.4826 * (2.963 * (√(s + h * τ))⁻¹) + -1) 0))) z16a z16b z16e
  --> ⊢ (long)
  have hz17 : Aff τ _ z17a z17b z17e := hz4.mul hz4
  --> hz17 : Aff τ (2.963 * (√(s + h * τ))⁻¹ * (2.963 * (√(s + h * τ))⁻¹)) z17a z17b z17e  ⊢ (long)
  have hz18 : Aff τ _ z18a z18b z18e := hz17.mul hz17
  --> hz18 : Aff τ (2.963 * (√(s + h * τ))⁻¹ * (2.963 * (√(s + h * τ))⁻¹) * (2.963 * (√(s + h * τ))⁻¹ * (2.963 * (√(s + h * τ))⁻¹))) z18a z18b z18e
  --> ⊢ (long)
  have hz19 : Aff τ _ z19a z19b z19e := hz17.mul hz18
  --> hz19 : Aff τ (2.963 * (√(s + h * τ))⁻¹ * (2.963 * (√(s + h * τ))⁻¹) * (2.963 * (√(s + h * τ))⁻¹ * (2.963 * (√(s + h * τ))⁻¹) * (2.963 * (√(s + h * τ))⁻¹ * (2.963 * (√(s + h * τ))⁻¹)))) z19a z19b z19e
  --> ⊢ (long)
  have hz20 : Aff τ _ z20a z20b z20e := hz16.mul hz19
  --> hz20 : Aff τ (Real.exp (-1 * (max (1.4826 * (2.963 * (√(s + h * τ))⁻¹) + -1) 0 * max (1.4826 * (2.963 * (√(s + h * τ))⁻¹) + -1) 0)) * (2.963 * (√(s + h * τ))⁻¹ * (2.963 * (√(s + h * τ))⁻¹) * (2.963 * (√(s + h * τ))⁻¹ * (2.963 * (√(s + h * τ))⁻¹) * (2.963 * (√(s + h * τ))⁻¹ * (2.963 * (√(s + h * τ))⁻¹))))) z20a z20b z20e
  --> ⊢ (long)
  have hz21 : Aff τ _ z21a z21b z21e := hz20.mul hz17
  --> hz21 : Aff τ (Real.exp (-1 * (max (1.4826 * (2.963 * (√(s + h * τ))⁻¹) + -1) 0 * max (1.4826 * (2.963 * (√(s + h * τ))⁻¹) + -1) 0)) * (2.963 * (√(s + h * τ))⁻¹ * (2.963 * (√(s + h * τ))⁻¹) * (2.963 * (√(s + h * τ))⁻¹ * (2.963 * (√(s + h * τ))⁻¹) * (2.963 * (√(s + h * τ))⁻¹ * (2.963 * (√(s + h * τ))⁻¹)))) * (2.963 * (√(s + h * τ))⁻¹ * (2.963 * (√(s + h * τ))⁻¹))) z21a z21b z21e
  --> ⊢ (long)
  have hz22 : Aff τ _ z22a z22b z22e := hz20.cm (1.36745214)
  --> hz22 : Aff τ (1.36745214 * (Real.exp (-1 * (max (1.4826 * (2.963 * (√(s + h * τ))⁻¹) + -1) 0 * max (1.4826 * (2.963 * (√(s + h * τ))⁻¹) + -1) 0)) * (2.963 * (√(s + h * τ))⁻¹ * (2.963 * (√(s + h * τ))⁻¹) * (2.963 * (√(s + h * τ))⁻¹ * (2.963 * (√(s + h * τ))⁻¹) * (2.963 * (√(s + h * τ))⁻¹ * (2.963 * (√(s + h * τ))⁻¹)))))) z22a z22b z22e
  --> ⊢ (long)
  have hz23 : Aff τ _ z23a z23b z23e := hz21.cm (0.42123807)
  --> hz23 : Aff τ (0.42123807 * (Real.exp (-1 * (max (1.4826 * (2.963 * (√(s + h * τ))⁻¹) + -1) 0 * max (1.4826 * (2.963 * (√(s + h * τ))⁻¹) + -1) 0)) * (2.963 * (√(s + h * τ))⁻¹ * (2.963 * (√(s + h * τ))⁻¹) * (2.963 * (√(s + h * τ))⁻¹ * (2.963 * (√(s + h * τ))⁻¹) * (2.963 * (√(s + h * τ))⁻¹ * (2.963 * (√(s + h * τ))⁻¹)))) * (2.963 * (√(s + h * τ))⁻¹ * (2.963 * (√(s + h * τ))⁻¹)))) z23a z23b z23e
  --> ⊢ (long)
  have hz24 : Aff τ _ z24a z24b z24e := hz21.mul hz17
  have hz25 : Aff τ _ z25a z25b z25e := hz24.cm (0.17473318)
  have hz26 : Aff τ _ z26a z26b z26e := hz22.add hz23
  have hz27 : Aff τ _ z27a z27b z27e := hz26.add hz25
  have hz28 : Aff τ _ z28a z28b z28e := hz10.sub hz27
  have hz29 : Aff τ _ z29a z29b z29e := hz28.cm (10.948)
  have hz30 : Aff τ _ z30a z30b z30e := hz22.cm (6)
  --> hz30 : Aff τ (6 * (1.36745214 * (Real.exp (-1 * (max (1.4826 * (2.963 * (√(s + h * τ))⁻¹) + -1) 0 * max (1.4826 * (2.963 * (√(s + h * τ))⁻¹) + -1) 0)) * (2.963 * (√(s + h * τ))⁻¹ * (2.963 * (√(s + h * τ))⁻¹) * (2.963 * (√(s + h * τ))⁻¹ * (2.963 * (√(s + h * τ))⁻¹) * (2.963 * (√(s + h * τ))⁻¹ * (2.963 * (√(s + h * τ))⁻¹))))))) z30a z30b z30e
  --> ⊢ (long)
  have hz31 : Aff τ _ z31a z31b z31e := hz23.cm (8)
  --> hz31 : Aff τ (8 * (0.42123807 * (Real.exp (-1 * (max (1.4826 * (2.963 * (√(s + h * τ))⁻¹) + -1) 0 * max (1.4826 * (2.963 * (√(s + h * τ))⁻¹) + -1) 0)) * (2.963 * (√(s + h * τ))⁻¹ * (2.963 * (√(s + h * τ))⁻¹) * (2.963 * (√(s + h * τ))⁻¹ * (2.963 * (√(s + h * τ))⁻¹) * (2.963 * (√(s + h * τ))⁻¹ * (2.963 * (√(s + h * τ))⁻¹)))) * (2.963 * (√(s + h * τ))⁻¹ * (2.963 * (√(s + h * τ))⁻¹))))) z31a z31b z31e
  --> ⊢ (long)
  have hz32 : Aff τ _ z32a z32b z32e := hz25.cm (10)
  have hz33 : Aff τ _ z33a z33b z33e := hz30.add hz31
  have hz34 : Aff τ _ z34a z34b z34e := hz33.add hz32
  have hz35 : Aff τ _ z35a z35b z35e := hz13.mul hz4
  --> hz35 : Aff τ (max (1.4826 * (2.963 * (√(s + h * τ))⁻¹) + -1) 0 * (2.963 * (√(s + h * τ))⁻¹)) z35a z35b z35e
  --> ⊢ (long)
  have hz36 : Aff τ _ z36a z36b z36e := hz35.mul hz27
  have hz37 : Aff τ _ z37a z37b z37e := hz36.cm (2.9652)
  have hz38 : Aff τ _ z38a z38b z38e := hz34.sub hz37
  have hz39 : Aff τ _ z39a z39b z39e := hz4.mul hz38
  have hz40 : Aff τ _ z40a z40b z40e := hz2.cm (4.5593021)
  --> hz40 : Aff τ (4.5593021 * (1 / 2.963 * √(s + h * τ))) z40a z40b z40e  ⊢ (long)
  have hz41 : Aff τ _ z41a z41b z41e := hz40.ac (10.43329537)
  --> hz41 : Aff τ (4.5593021 * (1 / 2.963 * √(s + h * τ)) + 10.43329537) z41a z41b z41e  ⊢ (long)
  have hz42 : Aff τ _ z42a z42b z42e := hz41.mul hz10
  --> hz42 : Aff τ ((4.5593021 * (1 / 2.963 * √(s + h * τ)) + 10.43329537) * (184431.01 * Real.exp (-10.43329537 * (1 / 2.963 * √(s + h * τ)) - 2.27965105 * (1 / 2.963 * √(s + h * τ) * (1 / 2.963 * √(s + h * τ)))))) z42a z42b z42e
  --> ⊢ (long)
  have hz43 : Aff τ _ z43a z43b z43e := hz39.sub hz42
  have hz44 : Aff τ _ z44a z44b z44e := hz4.mul hz43
  have hz45 : Aff τ _ z45a z45b z45e := hz44.cm (10.948 / (2 * 2.963 ^ 2))
  have hv := hz29
  have hd := hz45
  refine ⟨hv.eq _ ?_, hd.eq _ ?_⟩ <;> clear * - s h τ <;> simp only [dv, pair', att', dmp', att, dmp, rep] <;> generalize √_ = r <;>
    simp only [← sub_eq_add_neg, ← div_eq_mul_inv, ← pow_two, show 1 / 2.963 * r = r / 2.963 by ring] <;>
    generalize Real.exp _ = a <;> generalize Real.exp _ = b <;> generalize max _ (0:ℝ) = c <;> push_cast <;> ring

lemma aff_exps {α : Type} (S : Finset α) (c l : α → ℝ) (X : ℕ → ℝ → ℝ) (hX : ∀ k s, X k s = ∑ i ∈ S, c i * l i ^ k * Real.exp (-l i * s))
    (p : ∀ i ∈ S, 0 ≤ l i) {τ s h lo : ℝ} (t : |τ| ≤ 1) (h0 : 0 ≤ h) (m : lo ≤ s - h) (k) :
    Aff τ (X k (s + h * τ)) (X k s) (-X (k + 1) s * h)
      (∑ j ∈ range 4, |X (k + (j + 2)) s| * h ^ (j + 2) + (∑ i ∈ S, |c i * l i ^ (k + 6)| * Real.exp (-l i * lo)) * h ^ 6) := by
  have a : |-(h * τ)| ≤ h := by grw [abs_neg, abs_mul, t]; /-> ⊢ |h| * 1 ≤ h -/ simp [abs_of_nonneg h0]
  refine ⟨t, ∑ j ∈ range 4, X (k + (j + 2)) s * ((-(h * τ)) ^ (j + 2) / (j + 2).factorial) +
    ∑ i ∈ S, c i * l i ^ k * Real.exp (-l i * s) * (Real.exp (l i * -(h * τ)) - ∑ m ∈ range 6, (l i * -(h * τ)) ^ m / m.factorial), abs_add2 ?_ ?_, ?_⟩
  --> ⊢ |∑ j ∈ range 4, X (k + (j + 2)) s * ((-(h * τ)) ^ (j + 2) / ↑(j + 2).factorial)| ≤ …
  · refine (abs_sum_le_sum_abs _ _).trans (sum_le_sum fun j _ => abs_mul_le' le_rfl ?_)
    --> j : ℕ;  x✝ : j ∈ range 4  ⊢ |(-(h * τ)) ^ (j + 2) / ↑(j + 2).factorial| ≤ h ^ (j + 2)
    grw [abs_div, abs_pow, a, Nat.abs_cast]; /-> ⊢ h ^ (j + 2) / ↑(j + 2).factorial ≤ h ^ (j + 2) -/ exact div_le_self (by positivity) (mod_cast Nat.factorial_pos _)
  --> ⊢ |∑ i ∈ S, c i * l i ^ k * Real.exp (-l i * s) * (Real.exp (l i * -(h * τ)) - ∑ m ∈ range 6, (l i * -(h * τ)) ^ m / ↑m.factorial)| ≤ …
  · rw [sum_mul]
    --> ⊢ … ≤ ∑ i ∈ S, … * h ^ 6
    refine (abs_sum_le_sum_abs _ _).trans (sum_le_sum fun i e => ?_)
    --> i : α;  e : i ∈ S
    --> ⊢ |c i * l i ^ k * Real.exp (-l i * s) * (Real.exp (l i * -(h * τ)) - ∑ m ∈ range 6, (l i * -(h * τ)) ^ m / ↑m.factorial)| ≤ |c i * l i ^ (k + 6)| * Real.exp (-l i * lo) * h ^ 6
    have p := p i e
    --> p : 0 ≤ l i
    grw [abs_mul, exp_taylor (abs_mul_le' le_rfl a), ← show -l i * s + l i * h ≤ -l i * lo by nlinarith]
    --> ⊢ |c i * l i ^ k * Real.exp (-l i * s)| * ((|l i| * h) ^ 6 * Real.exp (|l i| * h)) ≤ |c i * l i ^ (k + 6)| * Real.exp (-l i * s + l i * h) * h ^ 6
    simp only [abs_mul, abs_pow, abs_of_nonneg p, Real.abs_exp, Real.exp_add]; apply le_of_eq; /-> ⊢ |c i| * l i ^ k * Real.exp (-l i * s) * ((l i * h) ^ 6 * Real.exp (l i * h)) = |c i| * l i ^ (k + 6) * (Real.exp (-l i * s) * Real.exp (l i * h)) * h ^ 6 -/ ring
  --> ⊢ X k (s + h * τ) = X k s + (-X (k + 1) s * h * τ + (∑ j ∈ range 4, X (k + (j + 2)) s * ((-(h * τ)) ^ (j + 2) / ↑(j + 2).factorial) + ∑ i ∈ S, c i * l i ^ k * Real.exp (-l i * s) * (Real.exp (l i * -(h * τ)) - ∑ m ∈ range 6, (l i * -(h * τ)) ^ m / ↑m.factorial)))
  · simp only [sum_range_succ, sum_range_zero, zero_add, hX, ← sum_neg_distrib, sum_mul, ← sum_add_distrib]
    congr 1; ext i
    --> i : α  ⊢ (long)
    rw [show -l i * (s + h * τ) = -l i * s + l i * -(h * τ) by ring, Real.exp_add]
    simp only [Nat.factorial]; push_cast; ring

lemma cover (a h : ℝ) (n : ℕ) {s} (h0 : 0 < h) (n0 : 0 < n) (l : a ≤ s) (u : s ≤ a + 2 * n * h) :
    ∃ i < n, ∃ τ, |τ| ≤ 1 ∧ s = a + (2 * (i:ℕ) + 1) * h + h * τ := by
  obtain ⟨i, m, x, y⟩ : ∃ i < n, a + 2 * (i:ℕ) * h ≤ s ∧ s ≤ a + 2 * (i + 1) * h := by
    induction n, n0 using Nat.le_induction with
    --> u : s ≤ a + 2 * ↑(Nat.succ 0) * h  ⊢ ∃ i < Nat.succ 0, a + 2 * ↑i * h ≤ s ∧ s ≤ a + 2 * (↑i + 1) * h
    | base => exact ⟨0, by simp, by simpa, by simpa using u⟩
    | succ n _ ih =>
      --> hmn✝ : Nat.succ 0 ≤ n
      --> ih : s ≤ a + 2 * ↑n * h → ∃ i < n, a + 2 * ↑i * h ≤ s ∧ s ≤ a + 2 * (↑i + 1) * h
      --> u : s ≤ a + 2 * ↑(n + 1) * h  ⊢ ∃ i < n + 1, a + 2 * ↑i * h ≤ s ∧ s ≤ a + 2 * (↑i + 1) * h
      rcases le_total s (a + 2 * n * h) with e | e
      --> e : s ≤ a + 2 * ↑n * h
      · exact (ih e).imp fun _ a => ⟨by omega, a.2⟩
      --> e : a + 2 * ↑n * h ≤ s
      · exact ⟨n, by simp, e, by simpa using u⟩
  refine ⟨i, m, (s - a) / h - (2 * i + 1), abs_le.2 ⟨?_, ?_⟩, ?_⟩ <;> field_simp <;> linarith
lemma cover' {n : ℕ} (p : 0 < n) {t : ℝ} (h : |t| ≤ 1) : ∃ i < n, ∃ τ, |τ| ≤ 1 ∧ t = part n i τ := by
  obtain ⟨i, a, τ, b, c⟩ := cover (-1) (1 / n) n (by positivity) p (abs_le.1 h).1 (by field_simp; /-> ⊢ t ≤ -1 + 2 -/ linarith [(abs_le.1 h).2])
  --> i : ℕ;  a : i < n;  τ : ℝ;  b : |τ| ≤ 1;  c : t = -1 + (2 * ↑i + 1) * (1 / ↑n) + 1 / ↑n * τ
  exact ⟨i, a, τ, b, by rw [c, part]; /-> ⊢ -1 + (2 * ↑i + 1) * (1 / ↑n) + 1 / ↑n * τ = (2 * ↑i + 1 + τ) / ↑n - 1 -/ ring⟩

def Facts.vlo (F : Facts) := F.1
def Facts.rate (F : Facts) := F.2.1
def Facts.ga (F : Facts) := F.2.2.1
def Facts.gap0 (F : Facts) := F.2.2.2.1
def Facts.gap1 (F : Facts) := F.2.2.2.2.1
def Facts.gap2 (F : Facts) := F.2.2.2.2.2.1
def Facts.vinv (F : Facts) := F.2.2.2.2.2.2.1
def Facts.knU (F : Facts) := F.2.2.2.2.2.2.2.1

-- Left out here: 29 repetitive declarations (wtU, tailU, lastU, …, fin).

lemma vk_ok (F : Facts) : VK := fun s p => by
  --> ⊢ -46 * kap 3.2 s ≤ vv s
  rcases lt_or_ge s 0.16 with a | a
  --> a : s < 0.16
  · linarith [vv_core a, kap_nn 3.2 s]
  --> a : 0.16 ≤ s
  rcases le_total s 1600 with b | b
  --> b : s ≤ 1600
  · obtain ⟨i, m, τ, t, rfl⟩ := cover 0.16 0.01 80000 (by norm_num) (by simp) a (by push_cast; /-> ⊢ s ≤ 0.16 + 2 * 80000 * 1e-2 -/ linarith)
    --> i : ℕ;  m : i < 80000;  τ : ℝ;  t : |τ| ≤ 1;  p : 0 ≤ 0.16 + (2 * ↑i + 1) * 1e-2 + 1e-2 * τ
    --> a : 0.16 ≤ 0.16 + (2 * ↑i + 1) * 1e-2 + 1e-2 * τ;  b : 0.16 + (2 * ↑i + 1) * 1e-2 + 1e-2 * τ ≤ 1600
    --> ⊢ -46 * kap 3.2 (0.16 + (2 * ↑i + 1) * 1e-2 + 1e-2 * τ) ≤ vv (0.16 + (2 * ↑i + 1) * 1e-2 + 1e-2 * τ)
    have := F.vlo i m
    --> this : 0 < vlo (0.16 + (2 * ↑i + 1) * 1e-2) 1e-2
    grw [neg_mul, ← kap_anti (t := 0.16 + (2 * i + 1) * 0.01 + 0.01) (by norm_num) p (by linarith [(abs_le.1 t).2])]
    --> ⊢ -(46 * kap 3.2 (0.16 + (2 * ↑i + 1) * 1e-2 + 1e-2)) ≤ vv (0.16 + (2 * ↑i + 1) * 1e-2 + 1e-2 * τ)
    rw [vlo] at this; rw [kap]
    --> this : 0 < vA (0.16 + (2 * ↑i + 1) * 1e-2) 1e-2 0 - (|vA (0.16 + (2 * ↑i + 1) * 1e-2) 1e-2 1| + vA (0.16 + (2 * ↑i + 1) * 1e-2) 1e-2 2) + 46 * (3.2 ^ 2 / (3.2 ^ 2 + (0.16 + (2 * ↑i + 1) * 1e-2 + 1e-2))) ^ 2
    --> ⊢ -(46 * (3.2 ^ 2 / (3.2 ^ 2 + (0.16 + (2 * ↑i + 1) * 1e-2 + 1e-2))) ^ 2) ≤ …
    linarith [(abs_le.1 (vA_ok (s := 0.16 + (2 * i + 1) * 0.01) (h := 0.01) t (by norm_num) (by linarith [i.cast_nonneg (α := ℝ)])).1.rad).1]
  --> b : 1600 ≤ s
  · refine le_trans ?_ (abs_le.1 (vv_far b).1).1
    --> ⊢ -46 * kap 3.2 s ≤ -(101e-7 * kap 40 s)
    unfold kap; field_simp; /-> ⊢ -(46 * 3.2 ^ 4 * (40 ^ 2 + s) ^ 2) ≤ -((3.2 ^ 2 + s) ^ 2 * 101e-7 * 40 ^ 4) -/ nlinarith

lemma gs_ok (F : Facts) {s} (p : 0 ≤ s) (q : s ≤ 320) : vv s + 1e-6 ≤ gsum 0 s := by
  have g {τ s h} (t) (h0) := aff_exps (range 24) gc ga gsum (fun _ _ => rfl) (fun i m => (F.ga.1 i (mem_range.1 m)).le) (τ := τ) (s := s) (h := h) t h0 le_rfl 0
  --> g : ∀ {τ s h : ℝ}, |τ| ≤ 1 → 0 ≤ h → Aff τ (gsum 0 (s + h * τ)) (gsum 0 s) (-gsum (0 + 1) s * h) (∑ j ∈ range 4, |gsum (0 + (j + 2)) s| * h ^ (j + 2) + (∑ i ∈ range 24, |gc i * ga i ^ (0 + 6)| * Real.exp (-ga i * (s - h))) * h ^ 6)
  have k (a h : ℝ) (n : ℕ) (c : 0 < h ∧ 0 < n ∧ 0 < a) (l : a ≤ s) (u : s ≤ a + 2 * n * h) (f : ∀ i < n, 1e-6 < gap1 (a + (2 * (i:ℕ) + 1) * h) h) : vv s + 1e-6 ≤ gsum 0 s := by
    obtain ⟨h0, n0, a0⟩ := c
    --> h0 : 0 < h;  n0 : 0 < n;  a0 : 0 < a
    obtain ⟨i, m, τ, t, rfl⟩ := cover a h n h0 n0 l u
    --> i : ℕ;  m : i < n;  τ : ℝ;  t : |τ| ≤ 1;  p : 0 ≤ a + (2 * ↑i + 1) * h + h * τ
    --> q : a + (2 * ↑i + 1) * h + h * τ ≤ 320;  l : a ≤ a + (2 * ↑i + 1) * h + h * τ
    --> u : a + (2 * ↑i + 1) * h + h * τ ≤ a + 2 * ↑n * h
    --> ⊢ vv (a + (2 * ↑i + 1) * h + h * τ) + 1e-6 ≤ gsum 0 (a + (2 * ↑i + 1) * h + h * τ)
    have := f i m
    --> this : 1e-6 < gap1 (a + (2 * ↑i + 1) * h) h
    rw [gap1, gerr] at this
    --> this : 1e-6 < gsum 0 (a + (2 * ↑i + 1) * h) - vA (a + (2 * ↑i + 1) * h) h 0 - (|-gsum 1 (a + (2 * ↑i + 1) * h) * h - vA (a + (2 * ↑i + 1) * h) h 1| + (∑ j ∈ range 4, |gsum (0 + (j + 2)) (a + (2 * ↑i + 1) * h)| * h ^ (j + 2) + (∑ g ∈ range 24, |gc g * ga g ^ (0 + 6)| * Real.exp (-ga g * (a + (2 * ↑i + 1) * h - h))) * h ^ 6 + vA (a + (2 * ↑i + 1) * h) h 2))
    linarith [(abs_le.1 ((g (s := a + (2 * i + 1) * h) t h0.le).sub (vA_ok (s := a + (2 * i + 1) * h) t h0.le (by nlinarith [i.cast_nonneg (α := ℝ)])).1).rad).1]
  rcases le_total s 0.16 with a | a
  --> a : s ≤ 0.16
  · obtain ⟨i, m, τ, t, rfl⟩ := cover 0 0.0001 800 (by norm_num) (by simp) p (by push_cast; /-> ⊢ s ≤ 0 + 2 * 800 * 1e-4 -/ linarith)
    --> i : ℕ;  m : i < 800;  τ : ℝ;  t : |τ| ≤ 1;  p : 0 ≤ 0 + (2 * ↑i + 1) * 1e-4 + 1e-4 * τ
    --> q : 0 + (2 * ↑i + 1) * 1e-4 + 1e-4 * τ ≤ 320
    --> k : ∀ (a h : ℝ) (n : ℕ), 0 < h ∧ 0 < n ∧ 0 < a → a ≤ 0 + (2 * ↑i + 1) * 1e-4 + 1e-4 * τ → 0 + (2 * ↑i + 1) * 1e-4 + 1e-4 * τ ≤ a + 2 * ↑n * h → … → vv (0 + (2 * ↑i + 1) * 1e-4 + 1e-4 * τ) + 1e-6 ≤ gsum 0 (0 + (2 * ↑i + 1) * 1e-4 + 1e-4 * τ)
    --> a : 0 + (2 * ↑i + 1) * 1e-4 + 1e-4 * τ ≤ 0.16
    --> ⊢ vv (0 + (2 * ↑i + 1) * 1e-4 + 1e-4 * τ) + 1e-6 ≤ gsum 0 (0 + (2 * ↑i + 1) * 1e-4 + 1e-4 * τ)
    have := F.gap0 i m
    --> this : 1e-6 < gap0 (0 + (2 * ↑i + 1) * 1e-4) 1e-4
    generalize 0 + (2 * (i:ℝ) + 1) * 0.0001 = s at *
    --> p : 0 ≤ s + 1e-4 * τ;  q : s + 1e-4 * τ ≤ 320
    --> k : ∀ (a h : ℝ) (n : ℕ), 0 < h ∧ 0 < n ∧ 0 < a → a ≤ s + 1e-4 * τ → s + 1e-4 * τ ≤ a + 2 * ↑n * h → … → vv (s + 1e-4 * τ) + 1e-6 ≤ gsum 0 (s + 1e-4 * τ)
    --> a : s + 1e-4 * τ ≤ 0.16;  this : 1e-6 < gap0 s 1e-4
    --> ⊢ vv (s + 1e-4 * τ) + 1e-6 ≤ gsum 0 (s + 1e-4 * τ)
    rw [gap0, gerr] at this
    --> this : 1e-6 < gsum 0 s - (|-gsum 1 s * 1e-4| + (∑ j ∈ range 4, |gsum (0 + (j + 2)) s| * 1e-4 ^ (j + 2) + (∑ g ∈ range 24, |gc g * ga g ^ (0 + 6)| * Real.exp (-ga g * (s - 1e-4))) * 1e-4 ^ 6)) - vrep (s - 1e-4)
    have r : vv (s + 0.0001 * τ) ≤ vrep (s - 0.0001) := (vv_rep _).1.trans (mul_le_mul_of_nonneg_left
      (rep_anti (by positivity) (by gcongr; linarith [(abs_le.1 t).1])) (by norm_num))
    linarith [(abs_le.1 (g (s := s) (h := 0.0001) t (by norm_num)).rad).1]
  --> a : 0.16 ≤ s
  rcases le_total s 30 with b | b
  --> b : s ≤ 30
  · exact k _ _ _ (by norm_num) a (by push_cast; linarith) F.gap1
  --> b : 30 ≤ s
  · exact k _ _ _ (by norm_num) b (by push_cast; linarith) F.gap2

lemma ag_ok (F : Facts) : AG := by
  let G (s : ℝ) := s + 29.93 - 179 * max (0.55 - s) 0 ^ 2 - 199 * max (0.28 - s) 0 ^ 2
  have d : D1 G rate := (((D1.id.add (.const _)).sub ((D1.tp 0 _).cmul _)).sub ((D1.tp 0 _).cmul _)).congr fun s => by unfold rate; /-> s : ℝ  ⊢ 1 + 0 - 179 * (-(↑0 + 2) * max (0.55 - s) 0 ^ (0 + 1)) - 199 * (-(↑0 + 2) * max (0.28 - s) 0 ^ (0 + 1)) = 1 + 358 * max (0.55 - s) 0 + 398 * max (0.28 - s) 0 -/ ring
  have G0 (s) (h : s < 0.16) : G s ≤ 0 := le_trans (b := G 0.16) (by simp only [G]; gcongr) (by norm_num [G])
  have G1 (s) (h : 0.525 ≤ s) : s + 29.8 ≤ G s := by
    have : max (0.55 - s) 0 ≤ 0.025 := max_le (by linarith) (by norm_num)
    simp only [G]; grw [this, max_eq_right (by linarith)]; /-> ⊢ s + 29.8 ≤ s + 29.93 - 179 * 25e-3 ^ 2 - 199 * 0 ^ 2 -/ linarith
  clear_value G
  have r0 (s) : 0 ≤ rate s := by unfold rate; /-> ⊢ 0 ≤ 1 + 358 * max (0.55 - s) 0 + 398 * max (0.28 - s) 0 -/ positivity
  have r1 {s t} (h : s ≤ t) : rate t ≤ rate s := by unfold rate; /-> ⊢ 1 + 358 * max (0.55 - t) 0 + 398 * max (0.28 - t) 0 ≤ 1 + 358 * max (0.55 - s) 0 + 398 * max (0.28 - s) 0 -/ gcongr
  have := d.c; have := d.2
  --> this✝ : Continuous G;  this : Continuous rate
  refine ⟨fun s => 11 / (10 + Real.exp (G s)), _, ⟨fun s => (hasDerivAt_const _ _).fun_div ((d.d s).exp.const_add 10) (by positivity),
    Continuous.div (by fun_prop) (by fun_prop) fun _ => by positivity⟩, fun s p => ?_⟩
  --> s : ℝ;  p : 0 ≤ s
  --> ⊢ |(fun s => 11 / (10 + Real.exp (G s))) s| ≤ 1.1 ∧ cl 0.16 s ≤ (fun s => 11 / (10 + Real.exp (G s))) s ^ 2 ∧ ∀ (w : ℝ), 0.1 * kap 3.2 s ≤ w → vv s - 1 ≤ w → 14500 * (fun s => 11 / (10 + Real.exp (G s))) s ^ 2 ≤ w ∧ 51 * s * ((0 * (10 + Real.exp (G s)) - 11 * (Real.exp (G s) * rate s)) / (10 + Real.exp (G s)) ^ 2) ^ 2 + (fun s => 11 / (10 + Real.exp (G s))) s ^ 2 * (125100 - w) ≤ 3e-19 * kap 40 s
  dsimp only
  --> ⊢ |11 / (10 + Real.exp (G s))| ≤ 1.1 ∧ cl 0.16 s ≤ (11 / (10 + Real.exp (G s))) ^ 2 ∧ ∀ (w : ℝ), 0.1 * kap 3.2 s ≤ w → vv s - 1 ≤ w → 14500 * (11 / (10 + Real.exp (G s))) ^ 2 ≤ w ∧ … + (11 / (10 + Real.exp (G s))) ^ 2 * (125100 - w) ≤ 3e-19 * kap 40 s
  have e0 := Real.exp_pos (G s)
  --> e0 : 0 < Real.exp (G s)
  have a : ((0 * (10 + Real.exp (G s)) - 11 * (Real.exp (G s) * rate s)) / (10 + Real.exp (G s)) ^ 2) ^ 2 ≤ (11 / (10 + Real.exp (G s))) ^ 2 * rate s ^ 2 := by
    field_simp; /-> ⊢ (0 * (10 + Real.exp (G s)) - Real.exp (G s) * 11 * rate s) ^ 2 ≤ (10 + Real.exp (G s)) ^ 2 * 11 ^ 2 * rate s ^ 2 -/ nlinarith [sq_nonneg (rate s)]
  have b : 11 / (10 + Real.exp (G s)) ≤ 1.1 := by field_simp; /-> ⊢ 11 ≤ (10 + Real.exp (G s)) * 1.1 -/ linarith
  refine ⟨by rwa [abs_of_pos (by positivity)], ?_, fun w w0 w1 => ?_⟩
  --> ⊢ cl 0.16 s ≤ (11 / (10 + Real.exp (G s))) ^ 2
  · unfold cl; split_ifs with h
    --> h : s < 0.16  ⊢ 1 ≤ (11 / (10 + Real.exp (G s))) ^ 2
    · grw [G0 s h]; /-> ⊢ 1 ≤ (11 / (10 + Real.exp 0)) ^ 2 -/ norm_num
    --> h : ¬s < 0.16  ⊢ 0 ≤ (11 / (10 + Real.exp (G s))) ^ 2
    · positivity
  --> w : ℝ;  w0 : 0.1 * kap 3.2 s ≤ w;  w1 : vv s - 1 ≤ w
  grw [a]; clear a
  --> ⊢ … ∧ 51 * s * ((11 / (10 + Real.exp (G s))) ^ 2 * rate s ^ 2) + … ≤ 3e-19 * kap 40 s
  rcases lt_or_ge s 0.525 with h | h
  --> h : s < 0.525
  · obtain ⟨i, m1, m2⟩ : ∃ m : ℕ, m ≤ 2000 * s ∧ 2000 * s < m + 1 := ⟨_, Nat.floor_le (by positivity), Nat.lt_floor_add_one _⟩
    have f := F.rate i (by rify; /-> ⊢ ↑i < 1050 -/ linarith)
    --> f : 51 * ((↑i + 1) / 2000) * rate (↑i / 2000) ^ 2 + 133901 < vrep ((↑i + 1) / 2000)
    have r : vrep ((i + 1) / 2000) ≤ 10.948 * rep (√s / 2.963) := mul_le_mul_of_nonneg_left (rep_anti (by positivity) (by gcongr; linarith)) (by norm_num)
    have q : 51 * s * rate s ^ 2 ≤ 51 * ((i + 1) / 2000) * rate (i / 2000) ^ 2 := by gcongr; linarith; apply r0; /-> ⊢ rate s ≤ rate (↑i / 2000) -/ exact r1 (by linarith)
    have l : 51 * s * rate s ^ 2 + 125100 ≤ w := by linarith [(vv_rep s).2]
    constructor
    --> ⊢ 14500 * (11 / (10 + Real.exp (G s))) ^ 2 ≤ w
    · grw [b]; /-> ⊢ 14500 * 1.1 ^ 2 ≤ w -/ linarith [mul_nonneg p (sq_nonneg (rate s))]
    --> ⊢ 51 * s * ((11 / (10 + Real.exp (G s))) ^ 2 * rate s ^ 2) + (11 / (10 + Real.exp (G s))) ^ 2 * (125100 - w) ≤ 3e-19 * kap 40 s
    · linear_combination (11 / (10 + Real.exp (G s))) ^ 2 * l + 3e-19 * kap_nn 40 s
  --> h : 0.525 ≤ s
  · have l : 8e12 * (1 + s / 2) ^ 2 ≤ 10 + Real.exp (G s) := by
      refine le_add_of_nonneg_of_le (by simp) (le_trans (b := Real.exp 1 ^ 30 * Real.exp (-0.2) * Real.exp (s / 2) ^ 2) ?_ ?_)
      --> ⊢ 8e12 * (1 + s / 2) ^ 2 ≤ Real.exp 1 ^ 30 * Real.exp (-0.2) * Real.exp (s / 2) ^ 2
      · gcongr
        --> ⊢ 8e12 ≤ Real.exp 1 ^ 30 * Real.exp (-0.2)
        · grw [← Real.exp_one_gt_d9.le, ← Real.add_one_le_exp]; /-> ⊢ 8e12 ≤ 2.7182818283 ^ 30 * (-0.2 + 1) -/ norm_num
        --> ⊢ 1 + s / 2 ≤ Real.exp (s / 2)
        · linarith [Real.add_one_le_exp (s / 2)]
      --> ⊢ Real.exp 1 ^ 30 * Real.exp (-0.2) * Real.exp (s / 2) ^ 2 ≤ Real.exp (G s)
      · simp only [← Real.exp_nat_mul, ← Real.exp_add, Real.exp_le_exp]; push_cast; /-> ⊢ 30 * 1 + -0.2 + 2 * (s / 2) ≤ G s -/ linarith [G1 s h]
    have := pow_nonneg p
    --> this : ∀ (n : ℕ), 0 ≤ s ^ n
    constructor
    --> ⊢ 14500 * (11 / (10 + Real.exp (G s))) ^ 2 ≤ w
    · grw [← l, ← w0, kap]; field_simp; /-> ⊢ 14500 * 11 ^ 2 * 2 ^ 4 * (3.2 ^ 2 + s) ^ 2 ≤ 8e12 ^ 2 * (2 + s) ^ 4 * 0.1 * 3.2 ^ 4 -/ linarith [this 2, this 3, this 4]
    --> ⊢ 51 * s * ((11 / (10 + Real.exp (G s))) ^ 2 * rate s ^ 2) + (11 / (10 + Real.exp (G s))) ^ 2 * (125100 - w) ≤ 3e-19 * kap 40 s
    · have r : rate s ^ 2 ≤ 1e5 := by grw [r1 p]; norm_num [rate]; /-> ⊢ 0 ≤ rate s -/ apply r0
      trans (11 / (10 + Real.exp (G s))) ^ 2 * (125100 + 6000 * s)
      --> ⊢ … ≤ (11 / (10 + Real.exp (G s))) ^ 2 * (125100 + 6000 * s)
      · have r : rate s ^ 2 ≤ 100 := by grw [r1 h]; norm_num [rate]; apply r0
        linear_combination (11 / (10 + Real.exp (G s))) ^ 2 * (51 * s * r + 900 * p + w0 + 0.1 * kap_nn 3.2 s)
      --> ⊢ (11 / (10 + Real.exp (G s))) ^ 2 * (125100 + 6000 * s) ≤ 3e-19 * kap 40 s
      · grw [← l, kap]; field_simp; /-> ⊢ 11 ^ 2 * 2 ^ 4 * (125100 + s * 6000) * (40 ^ 2 + s) ^ 2 ≤ 8e12 ^ 2 * (2 + s) ^ 4 * 3e-19 * 40 ^ 4 -/ linarith [this 2, this 3, this 4]

/-! ## Polynomials -/

def IsP (n : ℕ) (f : ℝ → ℝ) : Prop := ∃ p : Polynomial ℝ, p.natDegree ≤ n ∧ ∀ t, f t = p.eval t
namespace IsP
variable {m n : ℕ} {f g : ℝ → ℝ}
open Polynomial
lemma mono (h : IsP m f) (l : m ≤ n) : IsP n f := h.imp fun _ a => ⟨a.1.trans l, a.2⟩
lemma const (c : ℝ) : IsP 0 fun _ => c := ⟨C c, by simp⟩
lemma id : IsP 1 fun t => t := ⟨X, by simp⟩
lemma add : IsP m f → IsP n g → IsP (max m n) fun t => f t + g t := fun ⟨_, a, b⟩ ⟨_, c, d⟩ => ⟨_, natDegree_add_le_of_le a c, by simp [b, d]⟩
lemma sub : IsP m f → IsP n g → IsP (max m n) fun t => f t - g t := fun ⟨_, a, b⟩ ⟨_, c, d⟩ => ⟨_, natDegree_sub_le_of_le a c, by simp [b, d]⟩
lemma mul : IsP m f → IsP n g → IsP (m + n) fun t => f t * g t := fun ⟨_, a, b⟩ ⟨_, c, d⟩ => ⟨_, natDegree_mul_le_of_le a c, by simp [b, d]⟩
lemma pow (n) : IsP m f → IsP (n * m) fun t => f t ^ n := fun ⟨_, a, b⟩ => ⟨_, natDegree_pow_le_of_le n a, by simp [b]⟩
lemma ite (p) [Decidable p] (h : IsP m f) (k : IsP n g) : IsP (max m n) fun t => if p then f t else g t := by
  split_ifs; exacts [h.mono (by simp), k.mono (by simp)]
lemma sum {f : ℕ → ℝ → ℝ} (h : ∀ i < m, IsP n (f i)) : IsP n fun t => ∑ i ∈ range m, f i t := by
  choose! p a b using h
  exact ⟨_, natDegree_sum_le_of_forall_le (range m) p (by simpa), fun t => by rw [eval_finset_sum]; exact sum_congr rfl fun i m => b i (mem_range.1 m) t⟩
lemma sum' {f : ℕ → ℝ → ℝ} (h : ∀ i, IsP n (f i)) : IsP n fun t => ∑ i ∈ range m, f i t := sum fun i _ => h i
lemma comp : IsP m f → IsP n g → IsP (m * n) fun t => f (g t) := fun ⟨p, a, b⟩ ⟨q, c, d⟩ =>
  ⟨p.comp q, natDegree_comp_le.trans (by gcongr), by simp [b, d]⟩

lemma interp (F : Facts) (h : IsP m f) (l : m < n) (u : n < 16) (t) : f t = ∑ k ∈ range n, (∑ j ∈ range n, Vi n k j * f (node n j)) * t ^ k := by
  obtain ⟨p, a, b⟩ := h
  --> p : ℝ[X];  a : p.natDegree ≤ m;  b : ∀ (t : ℝ), f t = eval t p
  simp only [b, eval_eq_sum_range' (a.trans_lt l)]
  --> ⊢ ∑ i ∈ range n, p.coeff i * t ^ i = ∑ x ∈ range n, (∑ x_1 ∈ range n, Vi n x x_1 * ∑ i ∈ range n, p.coeff i * node n x_1 ^ i) * t ^ x
  refine sum_congr rfl fun k hk => congrArg (· * _) ?_
  --> k : ℕ;  hk : k ∈ range n
  --> ⊢ p.coeff k = ∑ x ∈ range n, Vi n k x * ∑ i ∈ range n, p.coeff i * node n x ^ i
  simp only [mul_sum]; rw [sum_comm]
  --> ⊢ p.coeff k = ∑ y ∈ range n, ∑ x ∈ range n, Vi n k x * (p.coeff y * node n x ^ y)
  trans ∑ i ∈ range n, p.coeff i / (n - 1).factorial * (if k = i then ((n - 1).factorial : ℝ) else 0)
  --> ⊢ p.coeff k = ∑ i ∈ range n, p.coeff i / ↑(n - 1).factorial * if k = i then ↑(n - 1).factorial else 0
  · simp [mem_range.1 hk, Nat.factorial_ne_zero]
  --> ⊢ (∑ i ∈ range n, p.coeff i / ↑(n - 1).factorial * if k = i then ↑(n - 1).factorial else 0) = …
  refine sum_congr rfl fun i hi => ?_
  --> i : ℕ;  hi : i ∈ range n
  --> ⊢ (p.coeff i / ↑(n - 1).factorial * …) = ∑ x ∈ range n, Vi n k x * (p.coeff i * node n x ^ i)
  rw [← F.vinv n u k (mem_range.1 hk) i (mem_range.1 hi), mul_sum]; congr 1; ext; unfold Vi; /-> ⊢ p.coeff i / ↑(n - 1).factorial * (vinv n k x✝ * node n x✝ ^ i) = vinv n k x✝ / ↑(n - 1).factorial * (p.coeff i * node n x✝ ^ i) -/ ring
end IsP

syntax "isp" : tactic
macro_rules | `(tactic| isp) => `(tactic| with_reducible (beta_reduce; first
  | exact IsP.const _ | exact IsP.id | (apply IsP.add; isp; isp) | (apply IsP.sub; isp; isp) | (apply IsP.mul; isp; isp)
  | (apply IsP.pow; isp) | (apply IsP.ite; isp; isp) | apply_assumption -exfalso | (apply IsP.sum'; intro _; isp)))
macro "deg" : tactic => `(tactic| (apply IsP.mono; isp; first | decide | omega))

lemma IsP.shift {f} (F : Facts) (h : IsP 10 f) {n x} (l : x < n) (t) : f (part n x t) = ∑ k ∈ range 11, (∑ j ∈ range 11, Sh n x k j * f (node 11 j)) * t ^ k := by
  have : IsP 1 (part n x) := by unfold part; simp only [div_eq_mul_inv]; /-> ⊢ IsP 1 fun t => (2 * ↑x + 1 + t) * (↑n)⁻¹ - 1 -/ deg
  rw [(h.comp this).interp F (n := 11) (by simp) (by simp)]
  --> ⊢ ∑ k ∈ range 11, (∑ j ∈ range 11, Vi 11 k j * f (part n x (node 11 j))) * t ^ k = …
  congr 1; ext k; congr 1
  --> k : ℕ
  --> ⊢ ∑ j ∈ range 11, Vi 11 k j * f (part n x (node 11 j)) = ∑ j ∈ range 11, Sh n x k j * f (node 11 j)
  simp only [Sh, if_pos l, h.interp F (n := 11) (by simp) (by simp) (part _ _ _), mul_sum, sum_mul]
  --> ⊢ ∑ x_1 ∈ range 11, ∑ x_2 ∈ range 11, ∑ i ∈ range 11, Vi 11 k x_1 * (Vi 11 x_2 i * f (node 11 i) * part n x (node 11 x_1) ^ x_2) = ∑ x_1 ∈ range 11, ∑ x_2 ∈ range 11, ∑ i ∈ range 11, Vi 11 k x_2 * (Vi 11 i x_1 * part n x (node 11 x_2) ^ i) * f (node 11 x_1)
  conv_rhs => rw [sum_comm]
  --> ⊢ … = ∑ y ∈ range 11, ∑ x_1 ∈ range 11, ∑ i ∈ range 11, Vi 11 k y * (Vi 11 i x_1 * part n x (node 11 y) ^ i) * f (node 11 x_1)
  congr 1; ext; rw [sum_comm]; congrm ∑ _ ∈ _, ∑ _ ∈ _, ?_; /-> ⊢ Vi 11 k x✝² * (Vi 11 x✝ x✝¹ * f (node 11 x✝¹) * part n x (node 11 x✝²) ^ x✝) = Vi 11 k x✝² * (Vi 11 x✝ x✝¹ * part n x (node 11 x✝²) ^ x✝) * f (node 11 x✝¹) -/ ring

lemma shift3 (F : Facts) {f : ℝ → ℝ → ℝ → ℝ} (h1 : ∀ b c, IsP 10 (f · b c)) (h2 : ∀ a c, IsP 10 (f a · c)) (h3 : ∀ a b, IsP 10 (f a b))
    {n1 n2 n3 x y z} (l1 : x < n1) (l2 : y < n2) (l3 : z < n3) (t u v) :
    f (part n1 x t) (part n2 y u) (part n3 z v) = ∑ c ∈ range 11, (∑ b ∈ range 11, (∑ a ∈ range 11,
      (∑ k ∈ range 11, Sh n3 z c k * ∑ j ∈ range 11, Sh n2 y b j * ∑ i ∈ range 11, Sh n1 x a i * f (node 11 i) (node 11 j) (node 11 k)) * t ^ a) * u ^ b) * v ^ c := by
  have sw (S : ℕ → ℝ) (G : ℕ → ℕ → ℝ) (t : ℝ) : ∑ j ∈ range 11, S j * ∑ a ∈ range 11, G j a * t ^ a = ∑ a ∈ range 11, (∑ j ∈ range 11, S j * G j a) * t ^ a := by
    simp only [mul_sum, sum_mul, mul_assoc]; /-> ⊢ ∑ x ∈ range 11, ∑ i ∈ range 11, S x * (G x i * t ^ i) = ∑ x ∈ range 11, ∑ x_1 ∈ range 11, S x_1 * (G x_1 x * t ^ x) -/ exact sum_comm
  rw [(h3 _ _).shift F l3]
  --> ⊢ ∑ k ∈ range 11, (∑ j ∈ range 11, Sh n3 z k j * f (part n1 x t) (part n2 y u) (node 11 j)) * v ^ k = …
  simp only [fun a c => (h2 a c).shift F l2 u]
  --> ⊢ ∑ x_1 ∈ range 11, (∑ x_2 ∈ range 11, Sh n3 z x_1 x_2 * ∑ k ∈ range 11, (∑ j ∈ range 11, Sh n2 y k j * f (part n1 x t) (node 11 j) (node 11 x_2)) * u ^ k) * v ^ x_1 = …
  simp only [fun a c => (h1 a c).shift F l1 t, sw]

lemma pow_le1 {t : ℝ} (h : |t| ≤ 1) (k : ℕ) : |t ^ k| ≤ 1 := by rw [abs_pow]; bound
lemma pow_taylor {t u : ℝ} (h : |t| ≤ 1) (l : |u| ≤ 1) (k : ℕ) :
    |u ^ k - t ^ k - k * t ^ (k - 1) * (u - t)| ≤ k * (k - 1) / 2 * (u - t) ^ 2 := by
  induction k with
  --> ⊢ |u ^ 0 - t ^ 0 - ↑0 * t ^ (0 - 1) * (u - t)| ≤ ↑0 * (↑0 - 1) / 2 * (u - t) ^ 2
  | zero => simp
  | succ k ih =>
    --> ih : |u ^ k - t ^ k - ↑k * t ^ (k - 1) * (u - t)| ≤ ↑k * (↑k - 1) / 2 * (u - t) ^ 2
    --> ⊢ |u ^ (k + 1) - t ^ (k + 1) - ↑(k + 1) * t ^ (k + 1 - 1) * (u - t)| ≤ ↑(k + 1) * (↑(k + 1) - 1) / 2 * (u - t) ^ 2
    have := abs_add2 (abs_mul_le' l ih) (abs_mul_le' (pow_le1 h (k - 1)) (abs_of_nonneg (a := k * (u - t) ^ 2) (by positivity)).le)
    --> this : |u * (u ^ k - t ^ k - ↑k * t ^ (k - 1) * (u - t)) + t ^ (k - 1) * (↑k * (u - t) ^ 2)| ≤ 1 * (↑k * (↑k - 1) / 2 * (u - t) ^ 2) + 1 * (↑k * (u - t) ^ 2)
    refine le_trans (le_of_eq (congrArg _ ?_)) (this.trans (by push_cast; /-> ⊢ 1 * (↑k * (↑k - 1) / 2 * (u - t) ^ 2) + 1 * (↑k * (u - t) ^ 2) ≤ (↑k + 1) * (↑k + 1 - 1) / 2 * (u - t) ^ 2 -/ linarith))
    --> ⊢ … = u * (u ^ k - t ^ k - ↑k * t ^ (k - 1) * (u - t)) + t ^ (k - 1) * (↑k * (u - t) ^ 2)
    cases k <;> simp; ring
lemma poly_taylor {α : Type} (S : Finset α) (c b : α → ℝ) (k : α → ℕ) (m : ∀ i, |c i| ≤ b i) {t u : ℝ} (h : |t| ≤ 1) (l : |u| ≤ 1) :
    |∑ i ∈ S, c i * u ^ k i - ∑ i ∈ S, c i * t ^ k i - (∑ i ∈ S, c i * (k i * t ^ (k i - 1))) * (u - t)| ≤
      (∑ i ∈ S, b i * (k i * (k i - 1) / 2)) * (u - t) ^ 2 ∧ 0 ≤ ∑ i ∈ S, b i * (k i * (k i - 1) / 2) := by
  simp only [sum_mul, ← sum_sub_distrib]
  --> ⊢ |∑ x ∈ S, (c x * u ^ k x - c x * t ^ k x - c x * (↑(k x) * t ^ (k x - 1)) * (u - t))| ≤ ∑ i ∈ S, b i * (↑(k i) * (↑(k i) - 1) / 2) * (u - t) ^ 2 ∧ …
  refine ⟨(abs_sum_le_sum_abs _ _).trans (sum_le_sum fun i _ => ?_), sum_nonneg fun i _ => mul_nonneg ((abs_nonneg _).trans (m i)) (by cases k i <;> simp; /-> i : α;  x✝ : i ∈ S;  n✝ : ℕ  ⊢ 0 ≤ (↑n✝ + 1) * ↑n✝ / 2 -/ positivity)⟩
  --> i : α;  x✝ : i ∈ S  ⊢ |c i * u ^ k i - c i * t ^ k i - c i * (↑(k i) * t ^ (k i - 1)) * (u - t)| ≤ …
  exact le_trans (le_of_eq (congrArg _ (by ring))) ((abs_mul_le' (m i) (pow_taylor h l (k i))).trans (by linarith))

lemma part_mono (n x) {t u} (h : t ≤ u) : part n x t ≤ part n x u := by unfold part; /-> ⊢ (2 * ↑x + 1 + t) / ↑n - 1 ≤ (2 * ↑x + 1 + u) / ↑n - 1 -/ gcongr
lemma part_le {n x} (l : x < n) {t} (h : |t| ≤ 1) : |part n x t| ≤ 1 := by
  have : (x:ℝ) + 1 ≤ n := mod_cast l
  have := x.cast_nonneg (α := ℝ)
  --> this : 0 ≤ ↑x
  have : (0:ℝ) < n := by linarith
  obtain ⟨_, _⟩ := abs_le.1 h
  --> left✝ : -1 ≤ t;  right✝ : t ≤ 1
  rw [abs_le, part]; /-> ⊢ -1 ≤ (2 * ↑x + 1 + t) / ↑n - 1 ∧ (2 * ↑x + 1 + t) / ↑n - 1 ≤ 1 -/ constructor <;> field_simp <;> linarith

lemma IsP.aff {f} (F : Facts) (h : IsP 14 f) {n x} (l : x < n) {τ} (t : |τ| ≤ 1) :
    let c (k) := ∑ j ∈ range 15, Vi 15 k j * f (node 15 j)
    Aff τ (f (part n x τ)) (∑ k ∈ range 15, c k * part n x 0 ^ k) ((∑ k ∈ range 15, c k * (k * part n x 0 ^ (k - 1))) * (1 / n))
      ((∑ k ∈ range 15, |c k| * (k * (k - 1) / 2)) * (1 / n) ^ 2) := by
  intro c
  --> c : ℕ → ℝ
  --> ⊢ Aff τ (f (part n x τ)) (∑ k ∈ range 15, c k * part n x 0 ^ k) ((∑ k ∈ range 15, c k * (↑k * part n x 0 ^ (k - 1))) * (1 / ↑n)) ((∑ k ∈ range 15, |c k| * (↑k * (↑k - 1) / 2)) * (1 / ↑n) ^ 2)
  obtain ⟨a, b⟩ := poly_taylor (range 15) c _ (fun k => k) (fun _ => le_rfl) (part_le l (t := 0) (by simp)) (part_le l t)
  --> a : |∑ i ∈ range 15, c i * part n x τ ^ i - ∑ i ∈ range 15, c i * part n x 0 ^ i - (∑ i ∈ range 15, c i * (↑i * part n x 0 ^ (i - 1))) * (part n x τ - part n x 0)| ≤ (∑ i ∈ range 15, |c i| * (↑i * (↑i - 1) / 2)) * (part n x τ - part n x 0) ^ 2
  --> b : 0 ≤ ∑ i ∈ range 15, |c i| * (↑i * (↑i - 1) / 2)
  rw [show part n x τ - part n x 0 = 1 / n * τ by unfold part; ring, ← mul_assoc] at a
  --> a : |… - … * (1 / ↑n) * τ| ≤ … * (1 / ↑n * τ) ^ 2
  rw [h.interp F (n := 15) (by simp) (by simp)]
  --> ⊢ Aff τ (∑ k ∈ range 15, (∑ j ∈ range 15, Vi 15 k j * f (node 15 j)) * part n x τ ^ k) … … …
  exact .of t (a.trans (by grw [mul_pow, (sq_le_one_iff_abs_le_one _).2 t, mul_one]))

lemma grid1 {α : Type} (S : Finset α) (c b : α → ℝ) (k : α → ℕ) (m : ∀ i, |c i| ≤ b i) {t : ℝ} (h : |t| ≤ 1) {G} (p : 0 < G) :
    ∃ x < G + 1, |gp G x| ≤ 1 ∧ (glo G x ≤ t ∧ t ≤ ghi G x) ∧ ∑ i ∈ S, c i * t ^ k i ≤ ∑ i ∈ S, c i * gp G x ^ k i + ∑ i ∈ S, b i * cv G (k i) := by
  obtain ⟨x, l, τ, a, rfl⟩ := cover' p h
  --> x : ℕ;  l : x < G;  τ : ℝ;  a : |τ| ≤ 1;  h : |part G x τ| ≤ 1
  --> ⊢ ∃ x_1 < G + 1, |gp G x_1| ≤ 1 ∧ (glo G x_1 ≤ part G x τ ∧ part G x τ ≤ ghi G x_1) ∧ ∑ i ∈ S, c i * part G x τ ^ k i ≤ ∑ i ∈ S, c i * gp G x_1 ^ k i + ∑ i ∈ S, b i * cv G (k i)
  have e1 : gp G x = part G x (-1) := by unfold gp part; /-> ⊢ 2 * ↑x / ↑G - 1 = (2 * ↑x + 1 + -1) / ↑G - 1 -/ ring
  have e2 : gp G (x + 1) = part G x 1 := by unfold gp part; push_cast; /-> ⊢ 2 * (↑x + 1) / ↑G - 1 = (2 * ↑x + 1 + 1) / ↑G - 1 -/ ring
  have gm {x y} (h : x ≤ y) : gp G x ≤ gp G y := by unfold gp; /-> ⊢ 2 * ↑x / ↑G - 1 ≤ 2 * ↑y / ↑G - 1 -/ gcongr
  have n (y) (h : y = x ∨ y = x + 1) : glo G y ≤ part G x τ ∧ part G x τ ≤ ghi G y :=
    ⟨(gm (by omega)).trans (e1.trans_le (part_mono _ _ (abs_le.1 a).1)), ((part_mono _ _ (abs_le.1 a).2).trans e2.ge).trans (gm (by omega))⟩
  have l1 := part_le l (t := -1) (by simp); have l2 := part_le l (t := 1) (by simp)
  --> l1 : |part G x (-1)| ≤ 1;  l2 : |part G x 1| ≤ 1
  obtain ⟨t1, q⟩ := poly_taylor S c b k m h l1
  --> t1 : |∑ i ∈ S, c i * part G x (-1) ^ k i - ∑ i ∈ S, c i * part G x τ ^ k i - (∑ i ∈ S, c i * (↑(k i) * part G x τ ^ (k i - 1))) * (part G x (-1) - part G x τ)| ≤ (∑ i ∈ S, b i * (↑(k i) * (↑(k i) - 1) / 2)) * (part G x (-1) - part G x τ) ^ 2
  --> q : 0 ≤ ∑ i ∈ S, b i * (↑(k i) * (↑(k i) - 1) / 2)
  replace t1 := (abs_le.1 t1).1
  --> t1 : -(… * (part G x (-1) - part G x τ) ^ 2) ≤ ∑ i ∈ S, c i * part G x (-1) ^ k i - ∑ i ∈ S, c i * part G x τ ^ k i - (∑ i ∈ S, c i * (↑(k i) * part G x τ ^ (k i - 1))) * (part G x (-1) - part G x τ)
  have t2 := (abs_le.1 (poly_taylor S c b k m h l2).1).1
  --> t2 : -((∑ i ∈ S, b i * (↑(k i) * (↑(k i) - 1) / 2)) * (part G x 1 - part G x τ) ^ 2) ≤ ∑ i ∈ S, c i * part G x 1 ^ k i - ∑ i ∈ S, c i * part G x τ ^ k i - (∑ i ∈ S, c i * (↑(k i) * part G x τ ^ (k i - 1))) * (part G x 1 - part G x τ)
  simp only [show ∀ u, part G x u - part G x τ = (u - τ) / G by intro; unfold part; ring] at t1 t2
  --> t1 : -(… * ((-1 - τ) / ↑G) ^ 2) ≤ … - … * ((-1 - τ) / ↑G)
  --> t2 : -(… * ((1 - τ) / ↑G) ^ 2) ≤ … - … * ((1 - τ) / ↑G)
  by_contra! no
  --> no : ∀ x_1 < G + 1, |gp G x_1| ≤ 1 → glo G x_1 ≤ part G x τ ∧ part G x τ ≤ ghi G x_1 → ∑ i ∈ S, c i * gp G x_1 ^ k i + ∑ i ∈ S, b i * cv G (k i) < ∑ i ∈ S, c i * part G x τ ^ k i
  --> ⊢ False
  have n1 := no x (by omega) (e1 ▸ l1) (n _ (by simp))
  --> n1 : ∑ i ∈ S, c i * gp G x ^ k i + ∑ i ∈ S, b i * cv G (k i) < ∑ i ∈ S, c i * part G x τ ^ k i
  have n2 := no (x + 1) (by omega) (e2 ▸ l2) (n _ (by simp))
  --> n2 : ∑ i ∈ S, c i * gp G (x + 1) ^ k i + ∑ i ∈ S, b i * cv G (k i) < ∑ i ∈ S, c i * part G x τ ^ k i
  simp only [e1, e2, cv, ← mul_div_assoc _ _ ((G:ℝ) ^ 2), ← sum_div] at n1 n2
  --> n1 : ∑ x_1 ∈ S, c x_1 * part G x (-1) ^ k x_1 + (∑ i ∈ S, b i * (↑(k i) * (↑(k i) - 1) / 2)) / ↑G ^ 2 < ∑ i ∈ S, c i * part G x τ ^ k i
  --> n2 : ∑ x_1 ∈ S, c x_1 * part G x 1 ^ k x_1 + (∑ i ∈ S, b i * (↑(k i) * (↑(k i) - 1) / 2)) / ↑G ^ 2 < ∑ i ∈ S, c i * part G x τ ^ k i
  have a1 := sub_nonneg.2 (abs_le.1 a).2
  --> a1 : 0 ≤ 1 - τ
  rcases (abs_le.1 a).1.eq_or_lt with rfl | a2
  --> a : |(-1)| ≤ 1;  h : |part G x (-1)| ≤ 1
  --> n : ∀ (y : ℕ), y = x ∨ y = x + 1 → glo G y ≤ part G x (-1) ∧ part G x (-1) ≤ ghi G y
  --> t1 : -(… * ((-1 - -1) / ↑G) ^ 2) ≤ ∑ i ∈ S, c i * part G x (-1) ^ k i - ∑ i ∈ S, c i * part G x (-1) ^ k i - (∑ i ∈ S, c i * (↑(k i) * part G x (-1) ^ (k i - 1))) * ((-1 - -1) / ↑G)
  --> t2 : -(… * ((1 - -1) / ↑G) ^ 2) ≤ ∑ i ∈ S, c i * part G x 1 ^ k i - ∑ i ∈ S, c i * part G x (-1) ^ k i - (∑ i ∈ S, c i * (↑(k i) * part G x (-1) ^ (k i - 1))) * ((1 - -1) / ↑G)
  --> no : ∀ x_1 < G + 1, |gp G x_1| ≤ 1 → glo G x_1 ≤ part G x (-1) ∧ part G x (-1) ≤ ghi G x_1 → … < ∑ i ∈ S, c i * part G x (-1) ^ k i
  --> n1 : … < ∑ i ∈ S, c i * part G x (-1) ^ k i;  n2 : … < ∑ i ∈ S, c i * part G x (-1) ^ k i
  --> a1 : 0 ≤ 1 - -1
  · linarith [div_nonneg q (sq_nonneg (G:ℝ))]
  --> a2 : -1 < τ
  replace a2 := sub_pos.2 a2
  --> a2 : 0 < τ - -1
  refine lt_irrefl (0:ℝ) ?_
  --> ⊢ 0 < 0
  linear_combination (1 - τ) * (t1 + n1.le) + (τ - -1) * (t2 + n2) + 2 * τ ^ 2 / (G:ℝ) ^ 2 * q

lemma grid3 (C : ℕ → ℕ → ℕ → ℝ) {t u v : ℝ} (h1 : |t| ≤ 1) (h2 : |u| ≤ 1) (h3 : |v| ≤ 1) {G1 G2 G3} (p1 : 0 < G1) (p2 : 0 < G2) (p3 : 0 < G3) {B}
    (H : ∀ x < G1 + 1, ∀ y < G2 + 1, ∀ z < G3 + 1, glo G1 x ≤ t ∧ t ≤ ghi G1 x → glo G2 y ≤ u ∧ u ≤ ghi G2 y → glo G3 z ≤ v ∧ v ≤ ghi G3 z →
      ∑ c ∈ range 11, (∑ b ∈ range 11, (∑ a ∈ range 11, C c b a * pw G1 x a) * pw G2 y b) * pw G3 z c <
      B - ∑ c ∈ range 11, ∑ b ∈ range 11, ∑ a ∈ range 11, |C c b a| * (cv G1 a + cv G2 b + cv G3 c)) :
    ∑ c ∈ range 11, (∑ b ∈ range 11, (∑ a ∈ range 11, C c b a * t ^ a) * u ^ b) * v ^ c ≤ B := by
  have g {t u v : ℝ} (h1 : |t| ≤ 1) (h2 : |u| ≤ 1) (h3 : |v| ≤ 1) (a b c : ℕ × ℕ × ℕ → ℕ) {G} (p : 0 < G) :=
    grid1 (range 11 ×ˢ range 11 ×ˢ range 11) (fun i => C i.1 i.2.1 i.2.2 * t ^ a i * u ^ b i) (fun i => |C i.1 i.2.1 i.2.2|) c
      (fun i => (abs_mul_le' (abs_mul_le' le_rfl (pow_le1 h1 _)) (pow_le1 h2 _)).trans (by simp)) h3 p
  --> g : ∀ {t u v : ℝ}, |t| ≤ 1 → |u| ≤ 1 → |v| ≤ 1 → ∀ (a b c : ℕ × ℕ × ℕ → ℕ) {G : ℕ}, 0 < G → ∃ x < G + 1, |gp G x| ≤ 1 ∧ (glo G x ≤ v ∧ v ≤ ghi G x) ∧ ∑ i ∈ range 11 ×ˢ range 11 ×ˢ range 11, C i.1 i.2.1 i.2.2 * t ^ a i * u ^ b i * v ^ c i ≤ ∑ i ∈ range 11 ×ˢ range 11 ×ˢ range 11, C i.1 i.2.1 i.2.2 * t ^ a i * u ^ b i * gp G x ^ c i + ∑ i ∈ range 11 ×ˢ range 11 ×ˢ range 11, |C i.1 i.2.1 i.2.2| * cv G (c i)
  obtain ⟨x, x1, x2, x3, x4⟩ := g h2 h3 h1 (·.2.1) (·.1) (·.2.2) p1
  --> x : ℕ;  x1 : x < G1 + 1;  x2 : |gp G1 x| ≤ 1;  x3 : glo G1 x ≤ t ∧ t ≤ ghi G1 x
  --> x4 : ∑ i ∈ range 11 ×ˢ range 11 ×ˢ range 11, C i.1 i.2.1 i.2.2 * u ^ i.2.1 * v ^ i.1 * t ^ i.2.2 ≤ ∑ i ∈ range 11 ×ˢ range 11 ×ˢ range 11, C i.1 i.2.1 i.2.2 * u ^ i.2.1 * v ^ i.1 * gp G1 x ^ i.2.2 + ∑ i ∈ range 11 ×ˢ range 11 ×ˢ range 11, |C i.1 i.2.1 i.2.2| * cv G1 i.2.2
  obtain ⟨y, y1, y2, y3, y4⟩ := g x2 h3 h2 (·.2.2) (·.1) (·.2.1) p2
  --> y : ℕ;  y1 : y < G2 + 1;  y2 : |gp G2 y| ≤ 1;  y3 : glo G2 y ≤ u ∧ u ≤ ghi G2 y
  --> y4 : ∑ i ∈ range 11 ×ˢ range 11 ×ˢ range 11, C i.1 i.2.1 i.2.2 * gp G1 x ^ i.2.2 * v ^ i.1 * u ^ i.2.1 ≤ ∑ i ∈ range 11 ×ˢ range 11 ×ˢ range 11, C i.1 i.2.1 i.2.2 * gp G1 x ^ i.2.2 * v ^ i.1 * gp G2 y ^ i.2.1 + ∑ i ∈ range 11 ×ˢ range 11 ×ˢ range 11, |C i.1 i.2.1 i.2.2| * cv G2 i.2.1
  obtain ⟨z, z1, z2, z3, z4⟩ := g x2 y2 h3 (·.2.2) (·.2.1) (·.1) p3
  --> z : ℕ;  z1 : z < G3 + 1;  z2 : |gp G3 z| ≤ 1;  z3 : glo G3 z ≤ v ∧ v ≤ ghi G3 z
  --> z4 : ∑ i ∈ range 11 ×ˢ range 11 ×ˢ range 11, C i.1 i.2.1 i.2.2 * gp G1 x ^ i.2.2 * gp G2 y ^ i.2.1 * v ^ i.1 ≤ ∑ i ∈ range 11 ×ˢ range 11 ×ˢ range 11, C i.1 i.2.1 i.2.2 * gp G1 x ^ i.2.2 * gp G2 y ^ i.2.1 * gp G3 z ^ i.1 + ∑ i ∈ range 11 ×ˢ range 11 ×ˢ range 11, |C i.1 i.2.1 i.2.2| * cv G3 i.1
  have := H x x1 y y1 z z1 x3 y3 z3
  --> this : ∑ c ∈ range 11, (∑ b ∈ range 11, (∑ a ∈ range 11, C c b a * pw G1 x a) * pw G2 y b) * pw G3 z c < B - ∑ c ∈ range 11, ∑ b ∈ range 11, ∑ a ∈ range 11, |C c b a| * (cv G1 a + cv G2 b + cv G3 c)
  simp only [sum_product, sum_mul, pw, mul_add, sum_add_distrib] at x4 y4 z4 this ⊢
  --> x4 : ∑ x ∈ range 11, ∑ x_1 ∈ range 11, ∑ x_2 ∈ range 11, C x x_1 x_2 * u ^ x_1 * v ^ x * t ^ x_2 ≤ ∑ x_1 ∈ range 11, ∑ x_2 ∈ range 11, ∑ x_3 ∈ range 11, C x_1 x_2 x_3 * u ^ x_2 * v ^ x_1 * gp G1 x ^ x_3 + ∑ x ∈ range 11, ∑ x_1 ∈ range 11, ∑ x_2 ∈ range 11, |C x x_1 x_2| * cv G1 x_2
  --> y4 : ∑ x_1 ∈ range 11, ∑ x_2 ∈ range 11, ∑ x_3 ∈ range 11, C x_1 x_2 x_3 * gp G1 x ^ x_3 * v ^ x_1 * u ^ x_2 ≤ ∑ x_1 ∈ range 11, ∑ x_2 ∈ range 11, ∑ x_3 ∈ range 11, C x_1 x_2 x_3 * gp G1 x ^ x_3 * v ^ x_1 * gp G2 y ^ x_2 + ∑ x ∈ range 11, ∑ x_1 ∈ range 11, ∑ x_2 ∈ range 11, |C x x_1 x_2| * cv G2 x_1
  --> z4 : ∑ x_1 ∈ range 11, ∑ x_2 ∈ range 11, ∑ x_3 ∈ range 11, C x_1 x_2 x_3 * gp G1 x ^ x_3 * gp G2 y ^ x_2 * v ^ x_1 ≤ ∑ x_1 ∈ range 11, ∑ x_2 ∈ range 11, ∑ x_3 ∈ range 11, C x_1 x_2 x_3 * gp G1 x ^ x_3 * gp G2 y ^ x_2 * gp G3 z ^ x_1 + ∑ x ∈ range 11, ∑ x_1 ∈ range 11, ∑ x_2 ∈ range 11, |C x x_1 x_2| * cv G3 x
  --> this : ∑ c ∈ range 11, ∑ x_1 ∈ range 11, ∑ i ∈ range 11, C c x_1 i * gp G1 x ^ i * gp G2 y ^ x_1 * gp G3 z ^ c < B - (∑ x ∈ range 11, ∑ x_1 ∈ range 11, ∑ x_2 ∈ range 11, |C x x_1 x_2| * cv G1 x_2 + ∑ x ∈ range 11, ∑ x_1 ∈ range 11, ∑ x_2 ∈ range 11, |C x x_1 x_2| * cv G2 x_1 + ∑ x ∈ range 11, ∑ x_1 ∈ range 11, ∑ x_2 ∈ range 11, |C x x_1 x_2| * cv G3 x)
  --> ⊢ ∑ x ∈ range 11, ∑ x_1 ∈ range 11, ∑ i ∈ range 11, C x x_1 i * t ^ i * u ^ x_1 * v ^ x ≤ B
  simp only [mul_right_comm _ (v ^ _)] at x4 y4
  --> x4 : ∑ x ∈ range 11, ∑ x_1 ∈ range 11, ∑ x_2 ∈ range 11, C x x_1 x_2 * u ^ x_1 * t ^ x_2 * v ^ x ≤ ∑ x_1 ∈ range 11, ∑ x_2 ∈ range 11, ∑ x_3 ∈ range 11, C x_1 x_2 x_3 * u ^ x_2 * gp G1 x ^ x_3 * v ^ x_1 + …
  --> y4 : ∑ x_1 ∈ range 11, ∑ x_2 ∈ range 11, ∑ x_3 ∈ range 11, C x_1 x_2 x_3 * gp G1 x ^ x_3 * u ^ x_2 * v ^ x_1 ≤ ∑ x_1 ∈ range 11, ∑ x_2 ∈ range 11, ∑ x_3 ∈ range 11, C x_1 x_2 x_3 * gp G1 x ^ x_3 * gp G2 y ^ x_2 * v ^ x_1 + …
  simp only [mul_right_comm _ (u ^ _) (t ^ _), mul_right_comm _ (u ^ _) (gp _ _ ^ _)] at x4
  --> x4 : ∑ x ∈ range 11, ∑ x_1 ∈ range 11, ∑ x_2 ∈ range 11, C x x_1 x_2 * t ^ x_2 * u ^ x_1 * v ^ x ≤ ∑ x_1 ∈ range 11, ∑ x_2 ∈ range 11, ∑ x_3 ∈ range 11, C x_1 x_2 x_3 * gp G1 x ^ x_3 * u ^ x_2 * v ^ x_1 + …
  linarith

lemma ite_one {p} [Decidable p] (h : (if p then 1 else 0 : ℕ) = 1) : p := by simpa using h

lemma quad_ok {τ A L M r a ab ae l lb le m mb me z} (h1 : Aff τ A a ab ae) (h2 : Aff τ L l lb le) (h3 : Aff τ M m mb me)
    (q : quad r a ab ae l lb le m mb me z = 1) (p : z = 0 → 0 ≤ M) :
    ∃ e, |e| ≤ 1.65e-9 ∧ ∀ t u, A * t ^ 2 + (L - e) * t * u - 2 * M * u ^ 2 ≤ r * t ^ 2 := by
  obtain ⟨m1, m2, p1, p2, k, q⟩ : ∃ m1 m2, 0 ≤ m1 ∧ 0 ≤ m2 ∧ (1 + τ) * m1 + (1 - τ) * m2 ≤ 2 * M ∧
      quad1 r (a + ab) ae (l + lb) le m1 * quad1 r (a - ab) ae (l - lb) le m2 = 1 := by
    unfold quad at q; split_ifs at q with c d
    --> c : |mb| + me < m
    --> q : quad1 r (a + ab) ae (l + lb) le (m + mb - me) * quad1 r (a - ab) ae (l - lb) le (m - mb - me) = 1
    · obtain ⟨-, d, b, rfl⟩ := h3
      --> d : ℝ;  b : |d| ≤ me;  p : z = 0 → 0 ≤ m + (mb * τ + d)
      --> ⊢ ∃ m1 m2, 0 ≤ m1 ∧ 0 ≤ m2 ∧ (1 + τ) * m1 + (1 - τ) * m2 ≤ 2 * (m + (mb * τ + d)) ∧ …
      exact ⟨_, _, by linarith [neg_le_abs mb], by linarith [le_abs_self mb], by linarith [neg_le_abs d], q⟩
    --> c : ¬|mb| + me < m;  d : z = 0
    --> q : quad1 r (a + ab) ae (l + lb) le 0 * quad1 r (a - ab) ae (l - lb) le 0 = 1
    · exact ⟨0, 0, le_rfl, le_rfl, by simpa using p d, q⟩
  obtain ⟨ht, da, ha, rfl⟩ := h1; obtain ⟨-, dl, hl, rfl⟩ := h2
  --> ht : |τ| ≤ 1;  da : ℝ;  ha : |da| ≤ ae;  dl : ℝ;  hl : |dl| ≤ le
  --> ⊢ ∃ e, |e| ≤ 165e-11 ∧ ∀ (t u : ℝ), (a + (ab * τ + da)) * t ^ 2 + (l + (lb * τ + dl) - e) * t * u - 2 * M * u ^ 2 ≤ r * t ^ 2
  have one {a l m} (p : 0 ≤ m) (q : quad1 r a ae l le m = 1) : ∃ e, |e| ≤ 1.65e-9 ∧ ∀ t u, (a + da) * t ^ 2 + (l + dl - e) * t * u - 2 * m * u ^ 2 ≤ r * t ^ 2 := by
    obtain ⟨b, c⟩ := ite_one q
    --> b : a + ae < r;  c : |l| + le < 165e-11 ∨ (|l| + le - 165e-11) ^ 2 < 8 * (r - a - ae) * m
    have b' : 0 < r - a - ae := by linarith
    obtain ⟨e, e1, e2⟩ : ∃ e, |e| ≤ 1.65e-9 ∧ (l + dl - e) ^ 2 ≤ 8 * (r - a - ae) * m := by
      have := abs_add2 (le_refl |l|) hl
      --> this : |l + dl| ≤ |l| + le
      rcases le_total |l + dl| 1.65e-9 with d | d
      --> d : |l + dl| ≤ 165e-11
      · exact ⟨_, d, by simp; /-> ⊢ 0 ≤ 8 * (r - a - ae) * m -/ positivity⟩
      --> d : 165e-11 ≤ |l + dl|
      replace c := (c.resolve_left (by linarith)).le
      --> c : (|l| + le - 165e-11) ^ 2 ≤ 8 * (r - a - ae) * m
      obtain ⟨_, _⟩ := abs_le.1 this
      --> left✝ : -(|l| + le) ≤ l + dl;  right✝ : l + dl ≤ |l| + le
      rcases le_abs.1 d with d | d
      --> d : 165e-11 ≤ l + dl
      · exact ⟨1.65e-9, by norm_num, (sq_le_sq' (by linarith) (by linarith)).trans c⟩
      --> d : 165e-11 ≤ -(l + dl)
      · exact ⟨-1.65e-9, by norm_num, (sq_le_sq' (by linarith) (by linarith)).trans c⟩
    refine ⟨e, e1, fun t u => le_of_mul_le_mul_left ?_ b'⟩
    --> t u : ℝ
    --> ⊢ (r - a - ae) * ((a + da) * t ^ 2 + (l + dl - e) * t * u - 2 * m * u ^ 2) ≤ (r - a - ae) * (r * t ^ 2)
    linear_combination u ^ 2 / 4 * e2 + sq_nonneg ((r - a - ae) * t - (l + dl - e) * u / 2) + (r - a - ae) * t ^ 2 * (abs_le.1 ha).2
  obtain ⟨e, e1, e2⟩ := one p1 (mul_eq_one.1 q).1
  --> e : ℝ;  e1 : |e| ≤ 165e-11
  --> e2 : ∀ (t u : ℝ), (a + ab + da) * t ^ 2 + (l + lb + dl - e) * t * u - 2 * m1 * u ^ 2 ≤ r * t ^ 2
  obtain ⟨f, f1, f2⟩ := one p2 (mul_eq_one.1 q).2
  --> f : ℝ;  f1 : |f| ≤ 165e-11
  --> f2 : ∀ (t u : ℝ), (a - ab + da) * t ^ 2 + (l - lb + dl - f) * t * u - 2 * m2 * u ^ 2 ≤ r * t ^ 2
  have t1 : 0 ≤ (1 + τ) / 2 := by linarith [neg_le_abs τ]
  have t2 : 0 ≤ (1 - τ) / 2 := by linarith [le_abs_self τ]
  refine ⟨_, (abs_add2 (abs_mul_le' (abs_of_nonneg t1).le e1) (abs_mul_le' (abs_of_nonneg t2).le f1)).trans (by linarith), fun t u => ?_⟩
  --> t u : ℝ
  --> ⊢ (a + (ab * τ + da)) * t ^ 2 + (l + (lb * τ + dl) - ((1 + τ) / 2 * e + (1 - τ) / 2 * f)) * t * u - 2 * M * u ^ 2 ≤ r * t ^ 2
  linear_combination (1 + τ) / 2 * e2 t u + (1 - τ) / 2 * f2 t u + u ^ 2 * k

def cheb (w d : ℝ) : ℕ → ℝ
  | 0 => 1
  | 1 => d
  | n + 2 => 2 * d * cheb w d (n + 1) - w * cheb w d n
def cpw (x y : ℝ) : ℕ → ℝ × ℝ
  | 0 => (1, 0)
  | n + 1 => (x * (cpw x y n).1 - y * (cpw x y n).2, y * (cpw x y n).1 + x * (cpw x y n).2)
lemma cheb_cpw (x y u v m) : cheb ((x ^ 2 + y ^ 2) * (u ^ 2 + v ^ 2)) (x * u + y * v) m = (cpw x y m).1 * (cpw u v m).1 + (cpw x y m).2 * (cpw u v m).2 := by
  induction m using Nat.twoStepInduction <;> simp only [cheb, cpw, *] <;> ring
lemma cheb_diag (s m) : cheb (s * s) s m = s ^ m := by
  induction m using Nat.twoStepInduction <;> simp only [cheb, *] <;> ring
lemma cheb_P {w d} (h : IsP 1 w) (k : IsP 1 d) (m) : IsP m fun t => cheb (w t) (d t) m := by
  induction m using Nat.twoStepInduction with
  --> ⊢ IsP 0 fun t => cheb (w t) (d t) 0
  | zero => exact .const 1
  --> ⊢ IsP 1 fun t => cheb (w t) (d t) 1
  | one => exact k
  --> n : ℕ;  a : IsP n fun t => cheb (w t) (d t) n;  b : IsP (n + 1) fun t => cheb (w t) (d t) (n + 1)
  --> ⊢ IsP (n + 2) fun t => cheb (w t) (d t) (n + 2)
  | more n a b => exact ((((IsP.const 2).mul k).mul b).sub (h.mul a)).mono (by omega)

lemma D1.sum {f g : ℕ → ℝ → ℝ} (S : Finset ℕ) (h : ∀ i, D1 (f i) (g i)) : D1 (fun s => ∑ i ∈ S, f i s) fun s => ∑ i ∈ S, g i s :=
  ⟨fun s => HasDerivAt.fun_sum fun i _ => (h i).d s, continuous_finset_sum _ fun i _ => (h i).2⟩

end

noncomputable section
open MeasureTheory Filter Topology Finset Numerics

/-! ## Checking certificate U -/

namespace CertU
def SP (m q k : ℕ) (s : ℝ) : ℝ := ∑ j ∈ range ncU, coU m q j * max (knU (j + 1) - s) 0 ^ k
def GF (m q : ℕ) (s : ℝ) : ℝ := SP m q 3 s + csU m q * cl 1600 s
def PH (s : ℝ) : ℝ := SP 0 0 3 s - 1 / 2 * (s * SP 2 0 3 s)
def C : Dat where
  σ := sgU
  τ := tauU
  EU := EUU
  b := boundU
  lam := lamU
  α := alU
  c := g0U 0
  κ := 1 / wtU 1 0
  c0 := ∑ q ∈ range nqU, wtU 0 q * g0U q ^ 2
  H0 := 4 * Real.pi / v0 * ∑ q ∈ range 24, (∑ a ∈ range 12, facU 0 q a) ^ 2
  φ := PH
  φ1 s := -3 * SP 0 0 2 s - 1 / 2 * SP 2 0 3 s + 3 / 2 * (s * SP 2 0 2 s)
  φ2 s := 6 * SP 0 0 1 s + 3 * SP 2 0 2 s - 3 * s * SP 2 0 1 s
  y := SP 2 0 3
  y1 s := -3 * SP 2 0 2 s
  f := SP 1 0 3
  f1 s := -3 * SP 1 0 2 s
  g := SP 8 0 3
  g1 s := -3 * SP 8 0 2 s
  A s := 1 / 2 * (gvU 2 1 s + gvU 3 1 s) + 1 / 4 * gvU 4 0 s - s * gvU 3 2 s
  A1 s := -1 / 2 * gvU 2 2 s - 3 / 2 * gvU 3 2 s - 1 / 4 * gvU 4 1 s + s * gvU 3 3 s
  B s := gvU 3 2 s - gvU 2 2 s
  B1 s := gvU 2 3 s - gvU 3 3 s
  h s := gvU 0 0 s + 4 * gvU 6 1 s - 4 * s * gvU 6 2 s
  l s := 2 * gvU 5 1 s - 2 * gvU 1 1 s
  k0 s := ∑ q ∈ range nqU, wtU 0 q * g0U q * GF 0 q s
  K s s' d := ∑ m ∈ range 8, (∑ q ∈ range nqU, wtU m q * GF m q s * GF m q s') * cheb (s * s') d m + 0.01 * PH s * PH s' * d

lemma SP_d (m q k : ℕ) : D1 (SP m q (k + 2)) fun s => -(k + 2) * SP m q (k + 1) s :=
  (D1.sum _ fun _ => (D1.tp k _).cmul _).congr fun s => by rw [SP, mul_sum]; congr 1; ext; /-> ⊢ coU m q x✝ * (-(↑k + 2) * max (knU (x✝ + 1) - s) 0 ^ (k + 1)) = -(↑k + 2) * (coU m q x✝ * max (knU (x✝ + 1) - s) 0 ^ (k + 1)) -/ ring
lemma SP3 (m q) : D1 (SP m q 3) fun s => -3 * SP m q 2 s := (SP_d m q 1).congr (by norm_num)
lemma SP2 (m q) : D1 (SP m q 2) fun s => -2 * SP m q 1 s := (SP_d m q 0).congr (by norm_num)
lemma gv_d (w k) : D1 (gvU w k) fun s => -gvU w (k + 1) s :=
  (D1.sum _ fun _ => D1.sum _ fun _ => (D1.exp.comp (D1.id.cmul _)).cmul _).congr fun s => by
    --> ⊢ ∑ i ∈ range 12, ∑ i_1 ∈ range 12, gcoU w k i i_1 * (Real.exp (-glU i i_1 * s) * (-glU i i_1 * 1)) = -gvU w (k + 1) s
    simp only [gvU, ← sum_neg_distrib, gcoU]; congrm ∑ _ ∈ _, ∑ _ ∈ _, ?_; /-> ⊢ (∑ q ∈ range 24, facU (3 * w / 4) q x✝¹ * facU ((2 * w + 1) / 3 + if w = 5 then 1 else 0) q x✝) / (tgU x✝¹ + tgU x✝) * glU x✝¹ x✝ ^ k * (Real.exp (-glU x✝¹ x✝ * s) * (-glU x✝¹ x✝ * 1)) = -((∑ q ∈ range 24, facU (3 * w / 4) q x✝¹ * facU ((2 * w + 1) / 3 + if w = 5 then 1 else 0) q x✝) / (tgU x✝¹ + tgU x✝) * glU x✝¹ x✝ ^ (k + 1) * Real.exp (-glU x✝¹ x✝ * s)) -/ ring

structure In (i : ℕ) (s : ℝ) : Prop where
  le : i ≤ ncU
  lo : knU i ≤ s
  hi : i < ncU → s < knU (i + 1)

lemma polys {a T} (h : IsP a T) : (∀ i, IsP a fun t => sofU i (T t)) ∧ (∀ m q k i, IsP (k * a) fun t => spU m q k i (sofU i (T t))) ∧
    (∀ m q i, IsP (3 * a) fun t => gfU m q i (T t)) ∧ (∀ i, IsP (4 * a) fun t => phU i (T t)) ∧ ∀ i, IsP (9 * a) fun t => ZpU i (T t) := by
  have h1 (i) : IsP a fun t => sofU i (T t) := by unfold sofU; /-> ⊢ IsP a fun t => knU i + (knU (i + 1) - knU i) / 2 * (1 + T t) -/ deg
  have h2 (m q k i) : IsP (k * a) fun t => spU m q k i (sofU i (T t)) := by unfold spU; apply IsP.mono; isp; /-> ⊢ max (0 + k * max 0 a) 0 ≤ k * a -/ simp
  exact ⟨h1, h2, fun _ _ _ => by unfold gfU; deg, fun _ => by unfold phU; /-> ⊢ IsP (4 * a) fun t => spU 0 0 3 x✝ (sofU x✝ (T t)) - 1 / 2 * sofU x✝ (T t) * spU 2 0 3 x✝ (sofU x✝ (T t)) -/ deg,
    fun _ => .sum fun k l => ((IsP.const _).mul (h.pow k)).mono (by nlinarith)⟩

def Tc (i j : ℕ) (t u s : ℝ) : ℝ := ∑ m ∈ range 8, (∑ q ∈ range nqU, wtU m q * gfU m q i t * gfU m q j u) *
  cheb (sofU i t * sofU j u) (1 / 2 * (sofU i t + sofU j u - s)) m +
  (0.01 * phU i t * phU j u - 2 / 6.0596 * (phU i t * ZpU j u + ZpU i t * phU j u)) * (1 / 2 * (sofU i t + sofU j u - s))
lemma TN_eq (i j a b s) : Tc i j (node 11 a) (node 11 b) s = TNU i j a b s := by
  simp only [TNU, KNU, gNU, phNU, ZNU, sNU, Tc, sum_range_succ, sum_range_zero, cheb, Nat.reduceLT, if_true, if_false]; ring
lemma Tc_P {a b c T U S} (i j) (h : IsP a T) (k : IsP b U) (l : IsP c S) (e : a + b ≤ 1 ∧ c ≤ 1 := by simp) : IsP 10 fun t => Tc i j (T t) (U t) (S t) := by
  obtain ⟨h1, -, h2, h3, h4⟩ := polys h
  --> h1 : ∀ (i : ℕ), IsP a fun t => sofU i (T t);  h2 : ∀ (m q i : ℕ), IsP (3 * a) fun t => gfU m q i (T t)
  --> h3 : ∀ (i : ℕ), IsP (4 * a) fun t => phU i (T t);  h4 : ∀ (i : ℕ), IsP (9 * a) fun t => ZpU i (T t)
  obtain ⟨k1, -, k2, k3, k4⟩ := polys k
  --> k1 : ∀ (i : ℕ), IsP b fun t => sofU i (U t);  k2 : ∀ (m q i : ℕ), IsP (3 * b) fun t => gfU m q i (U t)
  --> k3 : ∀ (i : ℕ), IsP (4 * b) fun t => phU i (U t);  k4 : ∀ (i : ℕ), IsP (9 * b) fun t => ZpU i (U t)
  refine IsP.add (m := 10) (n := 10) (.sum fun m _ => (IsP.mul (m := 3) ?_ (cheb_P ?_ ?_ m)).mono (by omega)) ?_ <;> deg
lemma poly_P (i w) : IsP 14 (polyU i w) := by
  obtain ⟨h1, h0, h2, h3, h4⟩ := polys IsP.id
  --> h1 : ∀ (i : ℕ), IsP 1 fun t => sofU i t
  --> h0 : ∀ (m q k i : ℕ), IsP (k * 1) fun t => spU m q k i (sofU i t)
  --> h2 : ∀ (m q i : ℕ), IsP (3 * 1) fun t => gfU m q i t;  h3 : ∀ (i : ℕ), IsP (4 * 1) fun t => phU i t
  --> h4 : ∀ (i : ℕ), IsP (9 * 1) fun t => ZpU i t
  have : IsP 13 fun t => ∑ n ∈ range 8, (∑ q ∈ range nqU, wtU n q * gfU n q i t * gfU n q i t) * sofU i t ^ n := .sum fun n l => by deg
  unfold polyU; dsimp only; deg

variable (F : Facts) {i j k : ℕ} {s t u : ℝ}
include F
lemma kn_lt (l : i ≤ ncU) : knU i < knU (i + 1) := F.knU.2.2.2.2 i (by omega)
lemma kn_le (l : i ≤ j) (u : j ≤ ncU + 1) : knU i ≤ knU j := by
  induction j, l using Nat.le_induction with
  --> u : i ≤ ncU + 1  ⊢ knU i ≤ knU i
  | base => rfl
  --> n : ℕ;  hmn✝ : i ≤ n;  ih : n ≤ ncU + 1 → knU i ≤ knU n;  u : n + 1 ≤ ncU + 1  ⊢ knU i ≤ knU (n + 1)
  | succ n _ ih => exact (ih (by omega)).trans (kn_lt F (by omega)).le
lemma kn_nc : knU ncU = 1600 := F.knU.2.2.1
lemma ex_in (p : 0 ≤ s) : ∃ i, In i s :=
  ⟨Nat.findGreatest (knU · ≤ s) ncU, Nat.findGreatest_le _, Nat.findGreatest_spec (P := (knU · ≤ s)) (Nat.zero_le _) (F.knU.2.1.trans_le p),
    fun l => not_le.1 (Nat.findGreatest_is_greatest (P := (knU · ≤ s)) (Nat.lt_succ_self _) l)⟩
lemma In.lt (h : In i s) (l : j ≤ ncU) : s < knU j ↔ i < j := by
  have := h.1
  --> this : i ≤ ncU
  exact ⟨fun a => not_le.1 fun b => by linarith [kn_le F b (by omega), h.2], fun a => (h.3 (by omega)).trans_le (kn_le F a (by omega))⟩
lemma In.far (h : In i s) : s < 1600 ↔ i < ncU := kn_nc F ▸ h.lt F le_rfl
lemma In.core (h : In i s) : s < 0.16 ↔ i = 0 := by simpa [knU] using h.lt F F.knU.1.le
lemma In.par (h : In i s) (l : s ≤ 6400) : ∃ t, |t| ≤ 1 ∧ s = sofU i t := by
  have u : s ≤ knU (i + 1) := h.1.lt_or_eq.elim (fun l => (h.3 l).le) fun e => by rwa [e, F.knU.2.2.2.1]
  obtain ⟨j, a, t, b, c⟩ := cover _ _ 1 (half_pos (sub_pos.2 (kn_lt F h.1))) one_pos h.2 (by push_cast; /-> ⊢ s ≤ knU i + 2 * 1 * ((knU (i + 1) - knU i) / 2) -/ linarith)
  --> j : ℕ;  a : j < 1;  t : ℝ;  b : |t| ≤ 1
  --> c : s = knU i + (2 * ↑j + 1) * ((knU (i + 1) - knU i) / 2) + (knU (i + 1) - knU i) / 2 * t
  exact ⟨t, b, by rw [c, Nat.lt_one_iff.1 a, sofU]; /-> ⊢ knU i + (2 * ↑0 + 1) * ((knU (i + 1) - knU i) / 2) + (knU (i + 1) - knU i) / 2 * t = knU i + (knU (i + 1) - knU i) / 2 * (1 + t) -/ ring⟩
lemma In.sp (h : In i s) (m q k) : SP m q (k + 1) s = spU m q (k + 1) i s := sum_congr rfl fun j l => by
  --> ⊢ coU m q j * max (knU (j + 1) - s) 0 ^ (k + 1) = if i ≤ j then coU m q j * (knU (j + 1) - s) ^ (k + 1) else 0
  have := (h.lt F (j := j + 1) (mem_range.1 l)).trans Nat.lt_succ_iff
  --> this : s < knU (j + 1) ↔ i ≤ j
  split_ifs with e
  --> e : i ≤ j  ⊢ coU m q j * max (knU (j + 1) - s) 0 ^ (k + 1) = coU m q j * (knU (j + 1) - s) ^ (k + 1)
  · simp [(this.2 e).le]
  --> e : ¬i ≤ j  ⊢ coU m q j * max (knU (j + 1) - s) 0 ^ (k + 1) = 0
  · simp [not_lt.1 (this.not.2 e)]
lemma In.gf (h : In i (sofU i t)) (m q) : GF m q (sofU i t) = gfU m q i t := by simp [GF, gfU, h.sp F, cl, h.far F]
lemma In.ph (h : In i (sofU i t)) : PH (sofU i t) = phU i t := by simp only [PH, phU, h.sp F, mul_assoc]
lemma SP_far (l : 1600 ≤ s) (m q k) : SP m q (k + 1) s = 0 :=
  (In.sp F ⟨le_rfl, kn_nc F ▸ l, by simp⟩ m q k).trans (sum_eq_zero fun j l => if_neg (by simpa using l))
lemma T_far (l : 1600 ≤ s) (t d) : C.T t s d = 0 := by simp [Dat.T, C, GF, PH, SP_far F l, ZZ, cl, l.not_gt]

lemma gl_pos (a : i ∈ range 12) (b : j ∈ range 12) : 1 / 800 ≤ glU i j := by
  obtain ⟨_, _⟩ := F.tgU.1 i (mem_range.1 a); obtain ⟨_, _⟩ := F.tgU.1 j (mem_range.1 b)
  --> left✝¹ : 0 < tgU i;  right✝¹ : tgU i < 100;  left✝ : 0 < tgU j;  right✝ : tgU j < 100
  unfold glU; gcongr; /-> ⊢ 4 * (tgU i + tgU j) ≤ 800 -/ linarith
lemma gv_far0 (l : 1600 ≤ s) (w k) (c : w < 7 ∧ k < 4 := by simp) : ∀ z, 0 ≤ z → z ≤ s ^ 2 / 40 → |z * gvU w k s| ≤ 1e-9 * kap 40 s := by
  have p : 0 < s := by linarith
  have a : |gvU w k s| ≤ gabsU ncU w k * (2000 / s) ^ 4 := by
    simp only [gvU, gabsU, sum_mul, kn_nc F]
    --> ⊢ |∑ a ∈ range 12, ∑ b ∈ range 12, gcoU w k a b * Real.exp (-glU a b * s)| ≤ ∑ x ∈ range 12, ∑ i ∈ range 12, |gcoU w k x i| * Real.exp (-glU x i * 1600) * (2000 / s) ^ 4
    refine (abs_sum_le_sum_abs _ _).trans (sum_le_sum fun i a => (abs_sum_le_sum_abs _ _).trans (sum_le_sum fun j b => ?_))
    --> i : ℕ;  a : i ∈ range 12;  j : ℕ;  b : j ∈ range 12
    --> ⊢ |gcoU w k i j * Real.exp (-glU i j * s)| ≤ |gcoU w k i j| * Real.exp (-glU i j * 1600) * (2000 / s) ^ 4
    rw [abs_mul, Real.abs_exp, mul_assoc, ← inv_div, inv_pow]; gcongr
    --> ⊢ Real.exp (-glU i j * s) ≤ Real.exp (-glU i j * 1600) * ((s / 2000) ^ 4)⁻¹
    have : s / 2000 ≤ Real.exp 0.25 ^ 2 * Real.exp (s / 3200 - 1) := by
      grw [← Real.add_one_le_exp (s / 3200 - 1), ← Real.quadratic_le_exp_of_nonneg (x := 0.25) (by norm_num)] <;> linarith
    grw [le_mul_inv_iff₀ (by positivity), this]
    --> ⊢ Real.exp (-glU i j * s) * (Real.exp 0.25 ^ 2 * Real.exp (s / 3200 - 1)) ^ 4 ≤ Real.exp (-glU i j * 1600)
    simp only [← Real.exp_nat_mul, ← Real.exp_add, Real.exp_le_exp]
    --> ⊢ -glU i j * s + ↑4 * (↑2 * 0.25 + (s / 3200 - 1)) ≤ -glU i j * 1600
    push_cast; /-> ⊢ -glU i j * s + 4 * (2 * 0.25 + (s / 3200 - 1)) ≤ -glU i j * 1600 -/ nlinarith [gl_pos F a b]
  intro z z0 z1
  --> z : ℝ;  z0 : 0 ≤ z;  z1 : z ≤ s ^ 2 / 40
  grw [abs_mul, abs_of_nonneg z0, z1, a, ← kap_far l]; field_simp; /-> ⊢ gabsU ncU w k * 2000 ^ 4 ≤ 40 * 1e-9 * 640000 -/ linarith [F.tgU.2 w c.1 k c.2]
lemma gv_far (l : 1600 ≤ s) (w k) (c : w < 7 ∧ k < 4 := by simp) : |gvU w k s| ≤ 1e-9 * kap 40 s ∧ |s * gvU w k s| ≤ 1e-9 * kap 40 s :=
  ⟨by simpa only [one_mul] using gv_far0 F l w k c 1 (by simp) (by nlinarith), gv_far0 F l w k c s (by linarith) (by nlinarith)⟩
lemma gv_far' (l : 1600 ≤ s) (w k) (c : w < 7 ∧ k < 4) : |√s * gvU w k s| ≤ 1e-9 * kap 40 s ∧ |√s * s * gvU w k s| ≤ 1e-9 * kap 40 s := by
  have : √s ≤ s / 40 := Real.sqrt_le_iff.2 ⟨by linarith, by nlinarith⟩
  exact ⟨gv_far0 F l w k c _ (by positivity) (by nlinarith), gv_far0 F l w k c _ (by positivity) (by nlinarith)⟩

lemma m_last (h : In i s) (e : ncU = i + 1) : 0 ≤ C.m s := by
  have a (m k) : SP m 0 (k + 1) s = coU m 0 i * (1600 - s) ^ (k + 1) := by
    rw [h.sp F, spU, e, sum_range_succ, sum_eq_zero fun j l => if_neg (by simpa using l), ← e, kn_nc F]; /-> ⊢ (0 + if i ≤ i then coU m 0 i * (1600 - s) ^ (k + 1) else 0) = coU m 0 i * (1600 - s) ^ (k + 1) -/ simp
  obtain ⟨b, c⟩ := F.lastU
  --> b : 0 < 6 * coU 0 0 (ncU - 1) - 4800 * coU 2 0 (ncU - 1)
  --> c : 0 < 6 * coU 0 0 (ncU - 1) + (3200 - 5 * knU (ncU - 1)) * coU 2 0 (ncU - 1)
  simp only [e, Nat.add_sub_cancel] at b c
  --> b : 0 < 6 * coU 0 0 i - 4800 * coU 2 0 i;  c : 0 < 6 * coU 0 0 i + (3200 - 5 * knU i) * coU 2 0 i
  have l := h.2; have u := (h.far F).2 (by omega)
  --> l : knU i ≤ s;  u : s < 1600
  have : 0 ≤ 6 * coU 0 0 i + (3200 - 5 * s) * coU 2 0 i := by rcases le_total 0 (coU 2 0 i) with d | d <;> nlinarith
  simp only [Dat.m, C, a]; /-> ⊢ 0 ≤ coU 2 0 i * (1600 - s) ^ (2 + 1) - 2 * (-3 * (coU 0 0 i * (1600 - s) ^ (1 + 1)) - 1 / 2 * (coU 2 0 i * (1600 - s) ^ (2 + 1)) + 3 / 2 * (s * (coU 2 0 i * (1600 - s) ^ (1 + 1)))) -/ linear_combination (1600 - s) ^ 2 * this

def a0 (i : ℕ) (t s : ℝ) : ℝ := polyU i 0 t + C.h s + (C.A s - C.φ s) ^ 2 + (C.A s - C.φ s + s * (C.B s - C.y s)) ^ 2
  - alU / 2 * ((if i = 0 then 0 else vv s) - tauU * (s * ZZ s))

lemma piece_ok {τ t0 d h : ℝ} (ht : |τ| ≤ 1) (h0 : 0 ≤ h) (lo : knU i ≤ s - h) (I : In i (sofU i t)) (l : i < ncU) (e : s + h * τ = sofU i t)
    (hP : ∀ w, Aff τ (polyU i w t) (pAU i w t0) (pBU i w t0 d) (pEU i w * d ^ 2)) : pieceU i t0 d s h = 1 →
    (∃ e, |e| ≤ 1.65e-9 ∧ ∀ z u, a0 i t (sofU i t) * z ^ 2 + (C.ll (sofU i t) - e) * z * u - 2 * C.m (sofU i t) * u ^ 2 ≤ roomU i s h * z ^ 2) ∧
    |phU i t| * √(sofU i t) ≤ PMU i ∧ |ZZ (sofU i t) - ZpU i t| * √(sofU i t) ≤ EZU i := by
  have hV : Aff τ (if i = 0 then 0 else vv (sofU i t)) (if i = 0 then 0 else vA s h 0) (if i = 0 then 0 else vA s h 1) (if i = 0 then 0 else vA s h 2) ∧
      Aff τ (ZZ (sofU i t)) (if i = 0 then 0 else vA s h 3) (if i = 0 then 0 else vA s h 4) (if i = 0 then 0 else vA s h 5) := by
    simp only [ZZ, ← not_lt, I.core F, I.far F, l, and_true]
    --> ⊢ … ∧ Aff τ (if ¬i = 0 then dv (sofU i t) else 0) (if i = 0 then 0 else vA s h 3) (if i = 0 then 0 else vA s h 4) (if i = 0 then 0 else vA s h 5)
    split_ifs with z
    --> z : i = 0  ⊢ Aff τ 0 0 0 0 ∧ Aff τ 0 0 0 0
    · simp [Aff, ht]
    --> z : ¬i = 0
    --> ⊢ Aff τ (vv (sofU i t)) (vA s h 0) (vA s h 1) (vA s h 2) ∧ Aff τ (dv (sofU i t)) (vA s h 3) (vA s h 4) (vA s h 5)
    have : 0.16 ≤ knU i := kn_le F (i := 1) (by omega) (by omega)
    exact e ▸ vA_ok ht h0 (by linarith)
  have hg (w k) : Aff τ (gvU w k (sofU i t)) (gvU w k s) (-gvU w (k + 1) s * h) (∑ j ∈ range 4, |gvU w (k + (j + 2)) s| * h ^ (j + 2) + gabsU i w (k + 6) * h ^ 6) := by
    have c (k a b) : gcoU w 0 a b * glU a b ^ k = gcoU w k a b := by simp only [gcoU, pow_zero, mul_one]
    have := aff_exps (range 12 ×ˢ range 12) (fun p => gcoU w 0 p.1 p.2) (fun p => glU p.1 p.2) (gvU w) (by simp only [sum_product, c, gvU, implies_true])
      (fun p m => le_trans (by norm_num) (gl_pos F (mem_product.1 m).1 (mem_product.1 m).2)) ht h0 lo k
    --> this : Aff τ (gvU w k (s + h * τ)) (gvU w k s) (-gvU w (k + 1) s * h) (∑ j ∈ range 4, |gvU w (k + (j + 2)) s| * h ^ (j + 2) + (∑ i_1 ∈ range 12 ×ˢ range 12, |gcoU w 0 i_1.1 i_1.2 * glU i_1.1 i_1.2 ^ (k + 6)| * Real.exp (-glU i_1.1 i_1.2 * knU i)) * h ^ 6)
    simpa only [e, sum_product, c, gabsU] using this
  have mg {x a b c B} (k : Aff τ x a b c) (l : mag a b c * √(s + h) ≤ B) : |x| * √(sofU i t) ≤ B := by
    grw [← l, ← k.le, ← e, (abs_le.1 ht).2, mul_one]
  have ml (z : ncU - (i + 1) = 0) := m_last F I (by omega)
  --> ml : ncU - (i + 1) = 0 → 0 ≤ C.m (sofU i t)
  have I1 := I.sp F; have I2 := I.ph F
  --> I1 : ∀ (m q k : ℕ), SP m q (k + 1) (sofU i t) = spU m q (k + 1) i (sofU i t)
  --> I2 : PH (sofU i t) = phU i t
  unfold pieceU
  extract_lets ex GV GE z1a z1b z1e z2a z2b z2e z3a z3b z3e z4a z4b z4e z5a z5b z5e z6a z6b z6e z7a z7b z7e z8a z8b z8e z9a z9b z9e z10a z10b z10e z11a z11b z11e z12a z12b z12e z13a z13b z13e z14a z14b z14e z15a z15b z15e z16a z16b z16e z17a z17b z17e z18a z18b z18e z19a z19b z19e z20a z20b z20e z21a z21b z21e z22a z22b z22e z23a z23b z23e z24a z24b z24e z25a z25b z25e z26a z26b z26e z27a z27b z27e z28a z28b z28e z29a z29b z29e z30a z30b z30e z31a z31b z31e z32a z32b z32e z33a z33b z33e z34a z34b z34e z35a z35b z35e z36a z36b z36e z37a z37b z37e z38a z38b z38e z39a z39b z39e z40a z40b z40e z41a z41b z41e z42a z42b z42e z43a z43b z43e z44a z44b z44e z45a z45b z45e z46a z46b z46e z47a z47b z47e z48a z48b z48e z49a z49b z49e z50a z50b z50e z51a z51b z51e z52a z52b z52e z53a z53b z53e z54a z54b z54e z55a z55b z55e z56a z56b z56e z57a z57b z57e
  --> ex GV GE : ℕ → ℕ → ℝ
  --> z1a z1b z1e z2a z2b z2e z3a z3b z3e z4a z4b z4e z5a z5b z5e z6a z6b z6e z7a z7b z7e z8a z8b z8e z9a z9b z9e z10a z10b z10e z11a z11b z11e z12a z12b z12e z13a z13b z13e z14a z14b z14e z15a z15b z15e z16a z16b z16e z17a z17b z17e z18a z18b z18e z19a z19b z19e z20a z20b z20e z21a z21b z21e z22a z22b z22e z23a z23b z23e z24a z24b z24e z25a z25b z25e z26a z26b z26e z27a z27b z27e z28a z28b z28e z29a z29b z29e z30a z30b z30e z31a z31b z31e z32a z32b z32e z33a z33b z33e z34a z34b z34e z35a z35b z35e z36a z36b z36e z37a z37b z37e z38a z38b z38e z39a z39b z39e z40a z40b z40e z41a z41b z41e z42a z42b z42e z43a z43b z43e z44a z44b z44e z45a z45b z45e z46a z46b z46e z47a z47b z47e z48a z48b z48e z49a z49b z49e z50a z50b z50e z51a z51b z51e z52a z52b z52e z53a z53b z53e z54a z54b z54e z55a z55b z55e z56a z56b z56e z57a z57b z57e : ℝ
  --> ⊢ (if quad (roomU i s h) z41a z41b z41e z56a z56b z56e z3a z3b z3e (ncU - (i + 1)) = 1 ∧ mag z4a z4b z4e * √(s + h) ≤ PMU i ∧ mag z57a z57b z57e * √(s + h) ≤ EZU i then 1 else 0) = 1 → …
  have hG : ∀ w k, Aff τ (gvU w k (sofU i t)) (GV w k) (-GV w (k + 1) * h) (GE w k) := hg
  have hz1 : Aff τ _ z1a z1b z1e := hP 0
  --> hz1 : Aff τ (polyU i 0 t) z1a z1b z1e
  have hz2 : Aff τ _ z2a z2b z2e := hP 1
  --> hz2 : Aff τ (polyU i 1 t) z2a z2b z2e
  have hz3 : Aff τ _ z3a z3b z3e := hP 2
  --> hz3 : Aff τ (polyU i 2 t) z3a z3b z3e
  have hz4 : Aff τ _ z4a z4b z4e := hP 3
  --> hz4 : Aff τ (polyU i 3 t) z4a z4b z4e
  have hz5 : Aff τ _ z5a z5b z5e := hP 4
  --> hz5 : Aff τ (polyU i 4 t) z5a z5b z5e
  have hz6 : Aff τ _ z6a z6b z6e := hP 5
  --> hz6 : Aff τ (polyU i 5 t) z6a z6b z6e
  have hz7 : Aff τ _ z7a z7b z7e := hP 6
  --> hz7 : Aff τ (polyU i 6 t) z7a z7b z7e
  have hz8 : Aff τ _ z8a z8b z8e := hV.1
  --> hz8 : Aff τ (if i = 0 then 0 else vv (sofU i t)) z8a z8b z8e
  have hz9 : Aff τ _ z9a z9b z9e := hV.2
  --> hz9 : Aff τ (ZZ (sofU i t)) z9a z9b z9e
  have hz10 : Aff τ _ z10a z10b z10e := hG 0 0
  --> hz10 : Aff τ (gvU 0 0 (sofU i t)) z10a z10b z10e
  have hz11 : Aff τ _ z11a z11b z11e := hG 6 1
  --> hz11 : Aff τ (gvU 6 1 (sofU i t)) z11a z11b z11e
  have hz12 : Aff τ _ z12a z12b z12e := hG 6 2
  --> hz12 : Aff τ (gvU 6 2 (sofU i t)) z12a z12b z12e
  have hz13 : Aff τ _ z13a z13b z13e := hz7.mul hz12
  --> hz13 : Aff τ (polyU i 6 t * gvU 6 2 (sofU i t)) z13a z13b z13e
  have hz14 : Aff τ _ z14a z14b z14e := hz11.sub hz13
  --> hz14 : Aff τ (gvU 6 1 (sofU i t) - polyU i 6 t * gvU 6 2 (sofU i t)) z14a z14b z14e
  have hz15 : Aff τ _ z15a z15b z15e := hz14.cm (4)
  --> hz15 : Aff τ (4 * (gvU 6 1 (sofU i t) - polyU i 6 t * gvU 6 2 (sofU i t))) z15a z15b z15e
  have hz16 : Aff τ _ z16a z16b z16e := hz10.add hz15
  --> hz16 : Aff τ (gvU 0 0 (sofU i t) + 4 * (gvU 6 1 (sofU i t) - polyU i 6 t * gvU 6 2 (sofU i t))) z16a z16b z16e
  have hz17 : Aff τ _ z17a z17b z17e := hG 2 1
  --> hz17 : Aff τ (gvU 2 1 (sofU i t)) z17a z17b z17e
  have hz18 : Aff τ _ z18a z18b z18e := hG 3 1
  --> hz18 : Aff τ (gvU 3 1 (sofU i t)) z18a z18b z18e
  have hz19 : Aff τ _ z19a z19b z19e := hz17.add hz18
  --> hz19 : Aff τ (gvU 2 1 (sofU i t) + gvU 3 1 (sofU i t)) z19a z19b z19e
  have hz20 : Aff τ _ z20a z20b z20e := hz19.cm (0.5)
  --> hz20 : Aff τ (0.5 * (gvU 2 1 (sofU i t) + gvU 3 1 (sofU i t))) z20a z20b z20e
  have hz21 : Aff τ _ z21a z21b z21e := hG 4 0
  --> hz21 : Aff τ (gvU 4 0 (sofU i t)) z21a z21b z21e
  have hz22 : Aff τ _ z22a z22b z22e := hz21.cm (0.25)
  --> hz22 : Aff τ (0.25 * gvU 4 0 (sofU i t)) z22a z22b z22e
  have hz23 : Aff τ _ z23a z23b z23e := hz20.add hz22
  --> hz23 : Aff τ (0.5 * (gvU 2 1 (sofU i t) + gvU 3 1 (sofU i t)) + 0.25 * gvU 4 0 (sofU i t)) z23a z23b z23e
  have hz24 : Aff τ _ z24a z24b z24e := hG 3 2
  --> hz24 : Aff τ (gvU 3 2 (sofU i t)) z24a z24b z24e
  have hz25 : Aff τ _ z25a z25b z25e := hz7.mul hz24
  --> hz25 : Aff τ (polyU i 6 t * gvU 3 2 (sofU i t)) z25a z25b z25e
  have hz26 : Aff τ _ z26a z26b z26e := hz23.sub hz25
  --> hz26 : Aff τ (0.5 * (gvU 2 1 (sofU i t) + gvU 3 1 (sofU i t)) + 0.25 * gvU 4 0 (sofU i t) - polyU i 6 t * gvU 3 2 (sofU i t)) z26a z26b z26e
  have hz27 : Aff τ _ z27a z27b z27e := hz26.sub hz4
  --> hz27 : Aff τ (0.5 * (gvU 2 1 (sofU i t) + gvU 3 1 (sofU i t)) + 0.25 * gvU 4 0 (sofU i t) - polyU i 6 t * gvU 3 2 (sofU i t) - polyU i 3 t) z27a z27b z27e
  have hz28 : Aff τ _ z28a z28b z28e := hG 2 2
  --> hz28 : Aff τ (gvU 2 2 (sofU i t)) z28a z28b z28e
  have hz29 : Aff τ _ z29a z29b z29e := hz7.mul hz28
  --> hz29 : Aff τ (polyU i 6 t * gvU 2 2 (sofU i t)) z29a z29b z29e
  have hz30 : Aff τ _ z30a z30b z30e := hz23.sub hz29
  --> hz30 : Aff τ (0.5 * (gvU 2 1 (sofU i t) + gvU 3 1 (sofU i t)) + 0.25 * gvU 4 0 (sofU i t) - polyU i 6 t * gvU 2 2 (sofU i t)) z30a z30b z30e
  have hz31 : Aff τ _ z31a z31b z31e := hz30.sub hz5
  --> hz31 : Aff τ (0.5 * (gvU 2 1 (sofU i t) + gvU 3 1 (sofU i t)) + 0.25 * gvU 4 0 (sofU i t) - polyU i 6 t * gvU 2 2 (sofU i t) - polyU i 4 t) z31a z31b z31e
  have hz32 : Aff τ _ z32a z32b z32e := hz27.mul hz27
  --> hz32 : Aff τ ((0.5 * (gvU 2 1 (sofU i t) + gvU 3 1 (sofU i t)) + 0.25 * gvU 4 0 (sofU i t) - polyU i 6 t * gvU 3 2 (sofU i t) - polyU i 3 t) * (0.5 * (gvU 2 1 (sofU i t) + gvU 3 1 (sofU i t)) + 0.25 * gvU 4 0 (sofU i t) - polyU i 6 t * gvU 3 2 (sofU i t) - polyU i 3 t)) z32a z32b z32e
  have hz33 : Aff τ _ z33a z33b z33e := hz31.mul hz31
  --> hz33 : Aff τ ((0.5 * (gvU 2 1 (sofU i t) + gvU 3 1 (sofU i t)) + 0.25 * gvU 4 0 (sofU i t) - polyU i 6 t * gvU 2 2 (sofU i t) - polyU i 4 t) * (0.5 * (gvU 2 1 (sofU i t) + gvU 3 1 (sofU i t)) + 0.25 * gvU 4 0 (sofU i t) - polyU i 6 t * gvU 2 2 (sofU i t) - polyU i 4 t)) z33a z33b z33e
  have hz34 : Aff τ _ z34a z34b z34e := hz1.add hz16
  --> hz34 : Aff τ (polyU i 0 t + (gvU 0 0 (sofU i t) + 4 * (gvU 6 1 (sofU i t) - polyU i 6 t * gvU 6 2 (sofU i t)))) z34a z34b z34e
  have hz35 : Aff τ _ z35a z35b z35e := hz34.add hz32
  --> hz35 : Aff τ (polyU i 0 t + (gvU 0 0 (sofU i t) + 4 * (gvU 6 1 (sofU i t) - polyU i 6 t * gvU 6 2 (sofU i t))) + (0.5 * (gvU 2 1 (sofU i t) + gvU 3 1 (sofU i t)) + 0.25 * gvU 4 0 (sofU i t) - polyU i 6 t * gvU 3 2 (sofU i t) - polyU i 3 t) * (0.5 * (gvU 2 1 (sofU i t) + gvU 3 1 (sofU i t)) + 0.25 * gvU 4 0 (sofU i t) - polyU i 6 t * gvU 3 2 (sofU i t) - polyU i 3 t)) z35a z35b z35e
  have hz36 : Aff τ _ z36a z36b z36e := hz35.add hz33
  have hz37 : Aff τ _ z37a z37b z37e := hz7.mul hz9
  --> hz37 : Aff τ (polyU i 6 t * ZZ (sofU i t)) z37a z37b z37e
  have hz38 : Aff τ _ z38a z38b z38e := hz37.cm (tauU)
  --> hz38 : Aff τ (tauU * (polyU i 6 t * ZZ (sofU i t))) z38a z38b z38e
  have hz39 : Aff τ _ z39a z39b z39e := hz8.sub hz38
  --> hz39 : Aff τ ((if i = 0 then 0 else vv (sofU i t)) - tauU * (polyU i 6 t * ZZ (sofU i t))) z39a z39b z39e
  have hz40 : Aff τ _ z40a z40b z40e := hz39.cm (alU / 2)
  --> hz40 : Aff τ (alU / 2 * ((if i = 0 then 0 else vv (sofU i t)) - tauU * (polyU i 6 t * ZZ (sofU i t)))) z40a z40b z40e
  have hz41 : Aff τ _ z41a z41b z41e := hz36.sub hz40
  have hz42 : Aff τ _ z42a z42b z42e := hz9.cm (1 / 6.0596)
  --> hz42 : Aff τ (1 / 6.0596 * ZZ (sofU i t)) z42a z42b z42e
  have hz43 : Aff τ _ z43a z43b z43e := hG 5 1
  --> hz43 : Aff τ (gvU 5 1 (sofU i t)) z43a z43b z43e
  have hz44 : Aff τ _ z44a z44b z44e := hG 1 1
  --> hz44 : Aff τ (gvU 1 1 (sofU i t)) z44a z44b z44e
  have hz45 : Aff τ _ z45a z45b z45e := hz43.sub hz44
  --> hz45 : Aff τ (gvU 5 1 (sofU i t) - gvU 1 1 (sofU i t)) z45a z45b z45e
  have hz46 : Aff τ _ z46a z46b z46e := hG 2 3
  --> hz46 : Aff τ (gvU 2 3 (sofU i t)) z46a z46b z46e
  have hz47 : Aff τ _ z47a z47b z47e := hz7.mul hz46
  --> hz47 : Aff τ (polyU i 6 t * gvU 2 3 (sofU i t)) z47a z47b z47e
  have hz48 : Aff τ _ z48a z48b z48e := hz45.sub hz47
  --> hz48 : Aff τ (gvU 5 1 (sofU i t) - gvU 1 1 (sofU i t) - polyU i 6 t * gvU 2 3 (sofU i t)) z48a z48b z48e
  have hz49 : Aff τ _ z49a z49b z49e := hz48.cm (2)
  --> hz49 : Aff τ (2 * (gvU 5 1 (sofU i t) - gvU 1 1 (sofU i t) - polyU i 6 t * gvU 2 3 (sofU i t))) z49a z49b z49e
  have hz50 : Aff τ _ z50a z50b z50e := hz28.cm (4)
  --> hz50 : Aff τ (4 * gvU 2 2 (sofU i t)) z50a z50b z50e
  have hz51 : Aff τ _ z51a z51b z51e := hG 4 1
  --> hz51 : Aff τ (gvU 4 1 (sofU i t)) z51a z51b z51e
  have hz52 : Aff τ _ z52a z52b z52e := hz51.cm (0.5)
  --> hz52 : Aff τ (0.5 * gvU 4 1 (sofU i t)) z52a z52b z52e
  have hz53 : Aff τ _ z53a z53b z53e := hz2.add hz42
  --> hz53 : Aff τ (polyU i 1 t + 1 / 6.0596 * ZZ (sofU i t)) z53a z53b z53e
  have hz54 : Aff τ _ z54a z54b z54e := hz53.add hz49
  --> hz54 : Aff τ (polyU i 1 t + 1 / 6.0596 * ZZ (sofU i t) + 2 * (gvU 5 1 (sofU i t) - gvU 1 1 (sofU i t) - polyU i 6 t * gvU 2 3 (sofU i t))) z54a z54b z54e
  have hz55 : Aff τ _ z55a z55b z55e := hz54.add hz50
  --> hz55 : Aff τ (polyU i 1 t + 1 / 6.0596 * ZZ (sofU i t) + 2 * (gvU 5 1 (sofU i t) - gvU 1 1 (sofU i t) - polyU i 6 t * gvU 2 3 (sofU i t)) + 4 * gvU 2 2 (sofU i t)) z55a z55b z55e
  have hz56 : Aff τ _ z56a z56b z56e := hz55.add hz52
  --> hz56 : Aff τ (polyU i 1 t + 1 / 6.0596 * ZZ (sofU i t) + 2 * (gvU 5 1 (sofU i t) - gvU 1 1 (sofU i t) - polyU i 6 t * gvU 2 3 (sofU i t)) + 4 * gvU 2 2 (sofU i t) + 0.5 * gvU 4 1 (sofU i t)) z56a z56b z56e
  have hz57 : Aff τ _ z57a z57b z57e := hz9.sub hz6
  --> hz57 : Aff τ (ZZ (sofU i t) - polyU i 5 t) z57a z57b z57e
  have Ha := hz41
  have Hl := hz56
  --> Hl : Aff τ (polyU i 1 t + 1 / 6.0596 * ZZ (sofU i t) + 2 * (gvU 5 1 (sofU i t) - gvU 1 1 (sofU i t) - polyU i 6 t * gvU 2 3 (sofU i t)) + 4 * gvU 2 2 (sofU i t) + 0.5 * gvU 4 1 (sofU i t)) z56a z56b z56e
  have Hm := hz3
  --> Hm : Aff τ (polyU i 2 t) z3a z3b z3e
  have Hp := hz4
  --> Hp : Aff τ (polyU i 3 t) z4a z4b z4e
  have Hz := hz57
  --> Hz : Aff τ (ZZ (sofU i t) - polyU i 5 t) z57a z57b z57e
  intro q
  --> q : (if quad (roomU i s h) z41a z41b z41e z56a z56b z56e z3a z3b z3e (ncU - (i + 1)) = 1 ∧ mag z4a z4b z4e * √(s + h) ≤ PMU i ∧ mag z57a z57b z57e * √(s + h) ≤ EZU i then 1 else 0) = 1
  have q := ite_one q
  --> q : quad (roomU i s h) z41a z41b z41e z56a z56b z56e z3a z3b z3e (ncU - (i + 1)) = 1 ∧ mag z4a z4b z4e * √(s + h) ≤ PMU i ∧ mag z57a z57b z57e * √(s + h) ≤ EZU i
  refine ⟨quad_ok (Ha.eq _ ?_) (Hl.eq _ ?_) (Hm.eq _ ?_) q.1 ml, mg Hp q.2.1, mg Hz q.2.2⟩ <;> clear * - I1 I2 <;>
    simp only [a0, Dat.ll, Dat.m, C, I1, I2] <;> generalize polyU i 0 t = z <;>
    simp only [polyU, Nat.reduceEqDiff, if_true, if_false] <;> ring

omit F in
lemma err_le {a b c d e : ℝ} (h : |a| * √s ≤ c) (k : |b| * √t ≤ d) (l : |e| ≤ √s * √t) : -(2 / 6.0596 * (a * b * e)) ≤ c * d / 3 := by
  have := mul_le_mul h k (by positivity) (le_trans (by positivity) h)
  --> this : |a| * √s * (|b| * √t) ≤ c * d
  grw [← this, ← mul_neg, neg_le_abs, abs_mul, abs_mul, l, show (2 / 6.0596 : ℝ) ≤ 1 / 3 by norm_num]; /-> ⊢ 1 / 3 * (|a| * |b| * (√s * √t)) ≤ |a| * √s * (|b| * √t) / 3 -/ linarith

lemma cell_pair (I : In i (sofU i t)) (ht : |t| ≤ 1) (l : i < ncU) :
    (∃ e, |e| ≤ 1.65e-9 ∧ ∀ z u, C.aa (sofU i t) * z ^ 2 + (C.ll (sofU i t) - e) * z * u - 2 * C.m (sofU i t) * u ^ 2 ≤ C.rhs (sofU i t) * z ^ 2) ∧
    |phU i t| * √(sofU i t) ≤ PMU i ∧ |ZZ (sofU i t) - ZpU i t| * √(sofU i t) ≤ EZU i := by
  obtain ⟨n0, f⟩ := F.pieceU i l
  --> n0 : 0 < npcU i
  --> f : ∀ x < npcU i, pieceU i (part (npcU i) x 0) (1 / ↑(npcU i)) (sofU i (part (npcU i) x 0)) ((knU (i + 1) - knU i) / 2 / ↑(npcU i)) = 1
  obtain ⟨x, hx, τ, hτ, et⟩ := cover' n0 ht
  --> x : ℕ;  hx : x < npcU i;  τ : ℝ;  hτ : |τ| ≤ 1;  et : t = part (npcU i) x τ
  replace f := f x hx
  --> f : pieceU i (part (npcU i) x 0) (1 / ↑(npcU i)) (sofU i (part (npcU i) x 0)) ((knU (i + 1) - knU i) / 2 / ↑(npcU i)) = 1
  have p := sub_pos.2 (kn_lt F I.1)
  --> p : 0 < knU (i + 1) - knU i
  generalize e1 : sofU i (part (npcU i) x 0) = s at f
  --> s : ℝ;  e1 : sofU i (part (npcU i) x 0) = s
  --> f : pieceU i (part (npcU i) x 0) (1 / ↑(npcU i)) s ((knU (i + 1) - knU i) / 2 / ↑(npcU i)) = 1
  generalize e2 : (knU (i + 1) - knU i) / 2 / npcU i = h at f
  --> h : ℝ;  e2 : (knU (i + 1) - knU i) / 2 / ↑(npcU i) = h
  --> f : pieceU i (part (npcU i) x 0) (1 / ↑(npcU i)) s h = 1
  have h0 : 0 ≤ h := by rw [← e2]; /-> ⊢ 0 ≤ (knU (i + 1) - knU i) / 2 / ↑(npcU i) -/ positivity
  have e : s + h * τ = sofU i t := by rw [← e1, ← e2, et]; unfold sofU part; /-> ⊢ knU i + (knU (i + 1) - knU i) / 2 * (1 + ((2 * ↑x + 1 + 0) / ↑(npcU i) - 1)) + (knU (i + 1) - knU i) / 2 / ↑(npcU i) * τ = knU i + (knU (i + 1) - knU i) / 2 * (1 + ((2 * ↑x + 1 + τ) / ↑(npcU i) - 1)) -/ ring
  have e' : s = knU i + (2 * x + 1) * h := by rw [← e1, ← e2]; unfold sofU part; /-> ⊢ knU i + (knU (i + 1) - knU i) / 2 * (1 + ((2 * ↑x + 1 + 0) / ↑(npcU i) - 1)) = knU i + (2 * ↑x + 1) * ((knU (i + 1) - knU i) / 2 / ↑(npcU i)) -/ ring
  obtain ⟨⟨d, d1, d2⟩, a, b⟩ := piece_ok F hτ h0 (by nlinarith only [e', h0, x.cast_nonneg (α := ℝ)]) I l e (fun w => by rw [et]; exact (poly_P i w).aff F hx hτ) f
  --> d : ℝ;  d1 : |d| ≤ 165e-11
  --> d2 : ∀ (z u : ℝ), a0 i t (sofU i t) * z ^ 2 + (C.ll (sofU i t) - d) * z * u - 2 * C.m (sofU i t) * u ^ 2 ≤ roomU i s h * z ^ 2
  --> a : |phU i t| * √(sofU i t) ≤ PMU i;  b : |ZZ (sofU i t) - ZpU i t| * √(sofU i t) ≤ EZU i
  refine ⟨⟨d, d1, fun z u => ?_⟩, a, b⟩
  --> z u : ℝ
  --> ⊢ C.aa (sofU i t) * z ^ 2 + (C.ll (sofU i t) - d) * z * u - 2 * C.m (sofU i t) * u ^ 2 ≤ C.rhs (sofU i t) * z ^ 2
  suffices C.aa (sofU i t) - a0 i t (sofU i t) ≤ C.rhs (sofU i t) - roomU i s h by linear_combination d2 z u + z ^ 2 * this
  have s0 : 0 ≤ sofU i t := F.knU.2.1.ge.trans ((kn_le F (Nat.zero_le i) (by omega)).trans I.2)
  have er := err_le a b (e := sofU i t) (by rw [abs_of_nonneg s0, Real.mul_self_sqrt s0])
  --> er : -(2 / 6.0596 * (phU i t * (ZZ (sofU i t) - ZpU i t) * sofU i t)) ≤ PMU i * EZU i / 3
  have pe := mul_nonneg (le_trans (by positivity) a) (le_trans (by positivity) b)
  --> pe : 0 ≤ PMU i * EZU i
  obtain ⟨-, a1, a2, t1, t2, -⟩ := F.kinU
  --> a1 : 1 < alU;  a2 : alU < 100;  t1 : 0 < tauU;  t2 : tauU < 0.25
  have fr := (I.far F).2 l
  --> fr : sofU i t < 1600
  simp only [Dat.aa, Dat.T, Dat.rhs, a0, polyU, if_true, roomU, C, I.gf F, I.ph F, I.sp F, cheb_diag, ← I.core F]
  clear d2 f e1 e2 e' a b I
  generalize sofU i t = r at *
  --> r : ℝ;  e : s + h * τ = r;  s0 : 0 ≤ r
  --> er : -(2 / 6.0596 * (phU i t * (ZZ r - ZpU i t) * r)) ≤ PMU i * EZU i / 3;  fr : r < 1600  ⊢ (long)
  obtain ⟨r1, r2⟩ : s - h ≤ r ∧ r ≤ s + h := by constructor <;> nlinarith only [abs_le.1 hτ, e, h0]
  have m1 (a c) : min (a * step c (s - h)) (a * step c (s + h)) ≤ a * cl c r := by
    unfold step cl; /-> ⊢ min (a * if s - h < c then 1 else 0) (a * if s + h < c then 1 else 0) ≤ a * if r < c then 1 else 0 -/ split_ifs <;> first | exact min_le_left _ _ | exact min_le_right _ _ | linarith
  have m2 : cl 4 r ≤ step 4 (s - h - 1e-9) := by unfold step cl; /-> ⊢ (if r < 4 then 1 else 0) ≤ if s - h - 1e-9 < 4 then 1 else 0 -/ split_ifs <;> linarith
  have m3 : alU / 2 * ((if r < 0.16 then 0 else vv r) - tauU * (r * ZZ r) - (vv r - tauU * (r * dv r))) + (if r < 0.16 then 90000000000000 else 0) ≤ 1e14 * cl 0.16 r := by
    simp only [ZZ, ← not_lt (a := r), fr, and_true, cl]; split_ifs with c
    --> c : r < 0.16
    --> ⊢ alU / 2 * (0 - tauU * (r * 0) - (vv r - tauU * (r * dv r))) + 90000000000000 ≤ 1e14 * 1
    · have := (abs_le.1 (sdv_bd s0)).2
      --> this : r * dv r ≤ 4e6 * √r
      grw [show √r ≤ 1 by simp; linarith] at this
      --> this : r * dv r ≤ 4e6 * 1
      have : tauU * (r * dv r) - vv r ≤ 1e6 := by nlinarith only [this, t1, t2, vv_core c]
      nlinarith only [this, a1, a2]
    --> c : ¬r < 0.16  ⊢ alU / 2 * (vv r - tauU * (r * dv r) - (vv r - tauU * (r * dv r))) + 0 ≤ 1e14 * 0
    · simp
  linear_combination 2 * er + 1 / 3 * pe + m1 (lamU * sgU) (11.56 - sgU * 1e-4) + alU * (0.017 * m2 + 1e-5 * kap_nn 40 r) + m3

lemma errs (I : In i (sofU i t)) (ht : |t| ≤ 1) : |phU i t| * √(sofU i t) ≤ PMU i ∧ |ZZ (sofU i t) - ZpU i t| * √(sofU i t) ≤ EZU i := by
  rcases I.1.lt_or_eq with l | rfl
  --> l : i < ncU
  · exact (cell_pair F I ht l).2
  --> I : In ncU (sofU ncU t)
  --> ⊢ |phU ncU t| * √(sofU ncU t) ≤ PMU ncU ∧ |ZZ (sofU ncU t) - ZpU ncU t| * √(sofU ncU t) ≤ EZU ncU
  have l := not_lt.1 ((I.far F).not.2 (by simp))
  --> l : 1600 ≤ sofU ncU t
  have : ZpU ncU t = 0 := sum_eq_zero fun k m => by simp [F.tailU.2.2 k (mem_range.1 m)]
  simp [← I.ph F, PH, SP_far F l, this, ZZ, l.not_gt, F.tailU.1, F.tailU.2.1]

lemma pair_ok (s) (p : 0 ≤ s) : ∃ e, |2 * √s * e| ≤ 2 * gam s ∧ ∀ t u, C.aa s * t ^ 2 + (C.ll s - e / 6.0596) * t * u - 2 * C.m s * u ^ 2 ≤ C.rhs s * t ^ 2 := by
  suffices ∃ e, √s * |e| ≤ 2.7e-7 * kap 40 s ∧ ∀ t u, C.aa s * t ^ 2 + (C.ll s - e) * t * u - 2 * C.m s * u ^ 2 ≤ C.rhs s * t ^ 2 by
    --> this : ∃ e, √s * |e| ≤ 27e-8 * kap 40 s ∧ ∀ (t u : ℝ), C.aa s * t ^ 2 + (C.ll s - e) * t * u - 2 * C.m s * u ^ 2 ≤ C.rhs s * t ^ 2
    obtain ⟨e, a, b⟩ := this
    --> e : ℝ;  a : √s * |e| ≤ 27e-8 * kap 40 s
    --> b : ∀ (t u : ℝ), C.aa s * t ^ 2 + (C.ll s - e) * t * u - 2 * C.m s * u ^ 2 ≤ C.rhs s * t ^ 2
    refine ⟨6.0596 * e, ?_, fun t u => by linear_combination b t u⟩
    --> ⊢ |2 * √s * (6.0596 * e)| ≤ 2 * gam s
    rw [← mul_assoc, abs_mul, abs_of_nonneg (by positivity), gam]; /-> ⊢ 2 * √s * 6.0596 * |e| ≤ 2 * (17e-7 * kap 40 s + 1e7 * cl 0.16 s) -/ linarith [cl_nn 0.16 s, kap_nn 40 s]
  rcases lt_or_ge s 1600 with l | l
  --> l : s < 1600
  · obtain ⟨i, I⟩ := ex_in F p
    --> i : ℕ;  I : In i s
    obtain ⟨t, ht, rfl⟩ := I.par F (by linarith)
    --> t : ℝ;  ht : |t| ≤ 1;  p : 0 ≤ sofU i t;  l : sofU i t < 1600;  I : In i (sofU i t)
    --> ⊢ ∃ e, √(sofU i t) * |e| ≤ 27e-8 * kap 40 (sofU i t) ∧ ∀ (t_1 u : ℝ), C.aa (sofU i t) * t_1 ^ 2 + (C.ll (sofU i t) - e) * t_1 * u - 2 * C.m (sofU i t) * u ^ 2 ≤ C.rhs (sofU i t) * t_1 ^ 2
    obtain ⟨e, a, b⟩ := (cell_pair F I ht ((I.far F).1 l)).1
    --> e : ℝ;  a : |e| ≤ 165e-11
    --> b : ∀ (z u : ℝ), C.aa (sofU i t) * z ^ 2 + (C.ll (sofU i t) - e) * z * u - 2 * C.m (sofU i t) * u ^ 2 ≤ C.rhs (sofU i t) * z ^ 2
    exact ⟨e, by grw [a, ← kap_q p l.le, show √(sofU i t) ≤ 40 from Real.sqrt_le_iff.2 ⟨by simp, by linarith⟩]; norm_num, b⟩
  --> l : 1600 ≤ s
  have k0 := kap_nn 40 s
  --> k0 : 0 ≤ kap 40 s
  have g (w k) (c : w < 7 ∧ k < 4 := by simp) := (gv_far F l w k c).imp abs_le.1 abs_le.1
  --> g : ∀ (w k : ℕ), autoParam (w < 7 ∧ k < 4) pair_ok._auto_1_2 → (-(1e-9 * kap 40 s) ≤ gvU w k s ∧ gvU w k s ≤ 1e-9 * kap 40 s) ∧ -(1e-9 * kap 40 s) ≤ s * gvU w k s ∧ s * gvU w k s ≤ 1e-9 * kap 40 s
  refine ⟨C.ll s, ?_, fun t u => ?_⟩
  --> ⊢ √s * |C.ll s| ≤ 27e-8 * kap 40 s
  · have g (w k) (c : w < 7 ∧ k < 4 := by simp) := (gv_far' F l w k c).imp abs_le.1 abs_le.1
    --> g : ∀ (w k : ℕ), autoParam (w < 7 ∧ k < 4) pair_ok._auto_1_4 → (-(1e-9 * kap 40 s) ≤ √s * gvU w k s ∧ √s * gvU w k s ≤ 1e-9 * kap 40 s) ∧ -(1e-9 * kap 40 s) ≤ √s * s * gvU w k s ∧ √s * s * gvU w k s ≤ 1e-9 * kap 40 s
    rw [← abs_of_nonneg (Real.sqrt_nonneg s), ← abs_mul, abs_le]
    --> ⊢ -(27e-8 * kap 40 s) ≤ √s * C.ll s ∧ √s * C.ll s ≤ 27e-8 * kap 40 s
    simp only [Dat.ll, Dat.m, C, SP_far F l, ZZ, l.not_gt, and_false, if_false, zero_div]
    constructor <;> linarith only [k0, g 5 1, g 1 1, g 2 2, g 4 1, g 2 3]
  --> t u : ℝ  ⊢ C.aa s * t ^ 2 + (C.ll s - C.ll s) * t * u - 2 * C.m s * u ^ 2 ≤ C.rhs s * t ^ 2
  suffices C.aa s ≤ C.rhs s by
    --> this : C.aa s ≤ C.rhs s
    rw [show C.m s = 0 by simp [Dat.m, C, SP_far F l]]; /-> ⊢ C.aa s * t ^ 2 + (C.ll s - C.ll s) * t * u - 2 * 0 * u ^ 2 ≤ C.rhs s * t ^ 2 -/ linear_combination t ^ 2 * this
  obtain ⟨-, a1, a2, t1, t2, -⟩ := F.kinU
  --> a1 : 1 < alU;  a2 : alU < 100;  t1 : 0 < tauU;  t2 : tauU < 0.25
  have sg : sgU = 1 ∨ sgU = -1 := by simp [F.fin.2.1, F.fin.2.2.2]
  have c (c) (h : c ≤ 1600) : cl c s = 0 := if_neg (by linarith)
  have q {x : ℝ} (h : |x| ≤ 1e-8 * kap 40 s) : x ^ 2 ≤ 1e-8 * kap 40 s := by grw [← sq_abs, h]; /-> ⊢ (1e-8 * kap 40 s) ^ 2 ≤ 1e-8 * kap 40 s -/ nlinarith only [k0, kap_one p]
  obtain ⟨v1, -, v2⟩ := vv_far l
  --> v1 : |vv s| ≤ 101e-7 * kap 40 s;  v2 : |s * dv s| ≤ 49e-3 / s * kap 40 s
  grw [show 0.049 / s ≤ 3.1e-5 by field_simp; linarith] at v2
  --> v2 : |s * dv s| ≤ 31e-6 * kap 40 s
  have v : -1.8e-5 * kap 40 s ≤ vv s - tauU * (s * dv s) := by grw [(abs_le.1 v2).2, t2.le]; /-> ⊢ -18e-6 * kap 40 s ≤ vv s - 0.25 * (31e-6 * kap 40 s) -/ linarith [abs_le.1 v1]
  rw [Dat.aa, T_far F l]
  --> ⊢ 0 + 2 * C.k0 s + C.h s + (C.A s - C.φ s) ^ 2 + (C.A s - C.φ s + s * (C.B s - C.y s)) ^ 2 + 2 * (C.g s - C.f s + s * (C.g1 s - C.f1 s)) - C.α / 2 * (vv s - C.τ * (s * dv s)) ≤ C.rhs s
  simp only [Dat.rhs, C, GF, PH, SP_far F l, c 1600 le_rfl, c 4 (by norm_num), c 0.16 (by norm_num),
    c (11.56 - sgU * 1e-4) (by cases sg <;> linarith), mul_zero, add_zero, sub_zero, sum_const_zero]
  --> ⊢ 0 + (gvU 0 0 s + 4 * gvU 6 1 s - 4 * s * gvU 6 2 s) + (1 / 2 * (gvU 2 1 s + gvU 3 1 s) + 1 / 4 * gvU 4 0 s - s * gvU 3 2 s) ^ 2 + (1 / 2 * (gvU 2 1 s + gvU 3 1 s) + 1 / 4 * gvU 4 0 s - s * gvU 3 2 s + s * (gvU 3 2 s - gvU 2 2 s)) ^ 2 - alU / 2 * (vv s - tauU * (s * dv s)) ≤ 0 + alU * 1e-5 * kap 40 s
  grw [q, q, ← v]
  --> ⊢ … + 1e-8 * kap 40 s + 1e-8 * kap 40 s - alU / 2 * (-18e-6 * kap 40 s) ≤ 0 + alU * 1e-5 * kap 40 s
  · linarith only [g 0 0, g 6 1, g 6 2, k0, mul_le_mul_of_nonneg_left a1.le k0]
  --> ⊢ |… + s * (gvU 3 2 s - gvU 2 2 s)| ≤ 1e-8 * kap 40 s
  all_goals rw [abs_le]; constructor <;> linarith only [k0, g 2 1, g 3 1, g 4 0, g 3 2, g 2 2]

lemma sof_mono (l : i ≤ ncU) (h : t ≤ u) : sofU i t ≤ sofU i u := by
  have p := sub_pos.2 (kn_lt F l); unfold sofU; /-> p : 0 < knU (i + 1) - knU i  ⊢ knU i + (knU (i + 1) - knU i) / 2 * (1 + t) ≤ knU i + (knU (i + 1) - knU i) / 2 * (1 + u) -/ gcongr
omit F in
lemma reach_mono {a b c d} (h : a ≤ b) (k : c ≤ d) : reach a c ≤ reach b d := by unfold reach; /-> ⊢ (√a + √c) ^ 2 ≤ (√b + √d) ^ 2 -/ gcongr

lemma cell_ok {v n1 n2 n3} (li : i ≤ ncU) (lj : j ≤ ncU) (lk : k ≤ ncU) (ht : |t| ≤ 1) (hu : |u| ≤ 1) (hv : |v| ≤ 1)
    (o1 : sofU i t ≤ sofU j u) (o2 : sofU j u ≤ sofU k v) (o3 : sofU k v ≤ reach (sofU i t) (sofU j u))
    (p1 : 0 < n1) (p2 : 0 < n2) (p3 : 0 < n3) (c : cellU i j k n1 n2 n3 = 1) :
    Tc i j t u (sofU k v) + Tc j k u v (sofU i t) + Tc i k t v (sofU j u) ≤ allowU i j k := by
  replace ht := cover' p1 ht; replace hu := cover' p2 hu; replace hv := cover' p3 hv
  --> ht : ∃ i < n1, ∃ τ, |τ| ≤ 1 ∧ t = part n1 i τ;  hu : ∃ i < n2, ∃ τ, |τ| ≤ 1 ∧ u = part n2 i τ
  --> hv : ∃ i < n3, ∃ τ, |τ| ≤ 1 ∧ v = part n3 i τ
  obtain ⟨x, lx, t, ht, rfl⟩ := ht
  --> x : ℕ;  lx : x < n1;  ht : |t| ≤ 1;  o1 : sofU i (part n1 x t) ≤ sofU j u
  --> o3 : sofU k v ≤ reach (sofU i (part n1 x t)) (sofU j u)
  --> ⊢ Tc i j (part n1 x t) u (sofU k v) + Tc j k u v (sofU i (part n1 x t)) + Tc i k (part n1 x t) v (sofU j u) ≤ allowU i j k
  obtain ⟨y, ly, u, hu, rfl⟩ := hu
  --> y : ℕ;  ly : y < n2;  hu : |u| ≤ 1;  o2 : sofU j (part n2 y u) ≤ sofU k v
  --> o1 : sofU i (part n1 x t) ≤ sofU j (part n2 y u)
  --> o3 : sofU k v ≤ reach (sofU i (part n1 x t)) (sofU j (part n2 y u))
  --> ⊢ Tc i j (part n1 x t) (part n2 y u) (sofU k v) + Tc j k (part n2 y u) v (sofU i (part n1 x t)) + Tc i k (part n1 x t) v (sofU j (part n2 y u)) ≤ allowU i j k
  obtain ⟨z, lz, v, hv, rfl⟩ := hv
  --> z : ℕ;  lz : z < n3;  hv : |v| ≤ 1;  o2 : sofU j (part n2 y u) ≤ sofU k (part n3 z v)
  --> o3 : sofU k (part n3 z v) ≤ reach (sofU i (part n1 x t)) (sofU j (part n2 y u))
  --> ⊢ Tc i j (part n1 x t) (part n2 y u) (sofU k (part n3 z v)) + Tc j k (part n2 y u) (part n3 z v) (sofU i (part n1 x t)) + Tc i k (part n1 x t) (part n3 z v) (sofU j (part n2 y u)) ≤ allowU i j k
  have m {i a b} (l : i ≤ ncU) (n x) (h : a ≤ b) := sof_mono F l (part_mono n x h)
  --> m : ∀ {i : ℕ} {a b : ℝ}, i ≤ ncU → ∀ (n x : ℕ), a ≤ b → sofU i (part n x a) ≤ sofU i (part n x b)
  have e1 {a b} (h : a ≤ t) (l : u ≤ b) : ¬satU j n2 y b + 1e-9 < satU i n1 x a := by unfold satU; /-> ⊢ ¬sofU j (part n2 y b) + 1e-9 < sofU i (part n1 x a) -/ linarith [m li n1 x h, m lj n2 y l]
  have e2 {a b} (h : a ≤ u) (l : v ≤ b) : ¬satU k n3 z b + 1e-9 < satU j n2 y a := by unfold satU; /-> ⊢ ¬sofU k (part n3 z b) + 1e-9 < sofU j (part n2 y a) -/ linarith [m lk n3 z l, m lj n2 y h]
  have e3 {a b c} (h : t ≤ a) (l : u ≤ b) (e : c ≤ v) : satU k n3 z c ≤ reach (satU i n1 x a) (satU j n2 y b) :=
    (m lk _ _ e).trans (o3.trans (reach_mono (m li _ _ h) (m lj _ _ l)))
  have S := (polys IsP.id).1
  --> S : ∀ (i : ℕ), IsP 1 fun t => sofU i t
  rw [shift3 F (f := fun t u v => Tc i j t u (sofU k v) + Tc j k u v (sofU i t) + Tc i k t v (sofU j u))
    (fun a b => ((Tc_P i j .id (.const a) (.const _)).add (Tc_P j k (.const a) (.const b) (S i))).add (Tc_P i k .id (.const b) (.const _)))
    (fun a b => ((Tc_P i j (.const a) .id (.const _)).add (Tc_P j k .id (.const b) (.const _))).add (Tc_P i k (.const a) (.const b) (S j)))
    (fun a b => ((Tc_P i j (.const a) (.const b) (S k)).add (Tc_P j k (.const b) .id (.const _))).add (Tc_P i k (.const a) .id (.const _))) lx ly lz]
  --> ⊢ ∑ c ∈ range 11, (∑ b ∈ range 11, (∑ a ∈ range 11, (∑ k_1 ∈ range 11, Sh n3 z c k_1 * ∑ j_1 ∈ range 11, Sh n2 y b j_1 * ∑ i_1 ∈ range 11, Sh n1 x a i_1 * (Tc i j (node 11 i_1) (node 11 j_1) (sofU k (node 11 k_1)) + Tc j k (node 11 j_1) (node 11 k_1) (sofU i (node 11 i_1)) + Tc i k (node 11 i_1) (node 11 k_1) (sofU j (node 11 j_1)))) * t ^ a) * u ^ b) * v ^ c ≤ allowU i j k
  simp only [TN_eq]
  --> ⊢ ∑ x_1 ∈ range 11, (∑ x_2 ∈ range 11, (∑ x_3 ∈ range 11, (∑ x_4 ∈ range 11, Sh n3 z x_1 x_4 * ∑ x_5 ∈ range 11, Sh n2 y x_2 x_5 * ∑ x_6 ∈ range 11, Sh n1 x x_3 x_6 * (TNU i j x_6 x_5 (sofU k (node 11 x_4)) + TNU j k x_5 x_4 (sofU i (node 11 x_6)) + TNU i k x_6 x_4 (sofU j (node 11 x_5)))) * t ^ x_3) * u ^ x_2) * v ^ x_1 ≤ allowU i j k
  obtain ⟨t1, t2⟩ := abs_le.1 ht; obtain ⟨u1, u2⟩ := abs_le.1 hu; obtain ⟨v1, v2⟩ := abs_le.1 hv
  --> t1 : -1 ≤ t;  t2 : t ≤ 1;  u1 : -1 ≤ u;  u2 : u ≤ 1;  v1 : -1 ≤ v;  v2 : v ≤ 1
  unfold cellU at c
  extract_lets FF box3 G at c
  --> FF : ℕ → ℕ → ℕ → ℝ;  box3 : ℕ → ℕ → ℕ → ℕ → ℕ → ℕ → ℕ;  G : ℕ → ℕ → ℕ → ℕ → ℕ
  --> c : (if ∀ x < n1, ∀ y < n2, ∀ z < n3, satU j n2 y 1 + 1e-9 < satU i n1 x (-1) ∨ satU k n3 z 1 + 1e-9 < satU j n2 y (-1) ∨ reach (satU i n1 x 1) (satU j n2 y 1) + 1e-9 < satU k n3 z (-1) ∨ box3 x y z (G x y z 0) (G x y z 1) (G x y z 2) = 1 then 1 else 0) = 1
  have b := ite_one ((((ite_one c x lx y ly z lz).resolve_left (e1 t1 u2)).resolve_left (e2 u1 v2)).resolve_left (by linarith only [e3 t2 u2 v1]))
  refine grid3 _ ht hu hv (G1 := G x y z 0) (G2 := G x y z 1) (G3 := G x y z 2) (Nat.succ_pos _) (Nat.succ_pos _) (Nat.succ_pos _)
    fun p lp q lq r lr t u v => ?_
  --> ht : |t✝| ≤ 1;  hu : |u✝| ≤ 1;  o1 : sofU i (part n1 x t✝) ≤ sofU j (part n2 y u✝);  hv : |v✝| ≤ 1
  --> o2 : sofU j (part n2 y u✝) ≤ sofU k (part n3 z v✝)
  --> o3 : sofU k (part n3 z v✝) ≤ reach (sofU i (part n1 x t✝)) (sofU j (part n2 y u✝))
  --> e1 : ∀ {a b : ℝ}, a ≤ t✝ → u✝ ≤ b → ¬satU j n2 y b + 1e-9 < satU i n1 x a
  --> e2 : ∀ {a b : ℝ}, a ≤ u✝ → v✝ ≤ b → ¬satU k n3 z b + 1e-9 < satU j n2 y a
  --> e3 : ∀ {a b c : ℝ}, t✝ ≤ a → u✝ ≤ b → c ≤ v✝ → satU k n3 z c ≤ reach (satU i n1 x a) (satU j n2 y b)
  --> t1 : -1 ≤ t✝;  t2 : t✝ ≤ 1;  u1 : -1 ≤ u✝;  u2 : u✝ ≤ 1;  v1 : -1 ≤ v✝;  v2 : v✝ ≤ 1;  p : ℕ
  --> lp : p < G x y z 0 + 1;  q : ℕ;  lq : q < G x y z 1 + 1;  r : ℕ;  lr : r < G x y z 2 + 1
  --> t : glo (G x y z 0) p ≤ t✝ ∧ t✝ ≤ ghi (G x y z 0) p
  --> u : glo (G x y z 1) q ≤ u✝ ∧ u✝ ≤ ghi (G x y z 1) q
  --> v : glo (G x y z 2) r ≤ v✝ ∧ v✝ ≤ ghi (G x y z 2) r  ⊢ (long)
  exact ((ite_one ((b p lp q lq).resolve_left (e1 t.1 u.2)) r lr).resolve_left
    (not_lt.2 ((sub_le_self _ (by norm_num)).trans (e3 t.2 u.2 v.1)))).resolve_left (e2 u.1 v.2)

omit F in
lemma T_comm (s t d) : C.T s t d = C.T t s d := by
  simp only [Dat.T, C, mul_comm s, mul_right_comm _ (GF _ _ s)]; /-> ⊢ ∑ x ∈ range 8, (∑ x_1 ∈ range nqU, wtU x x_1 * GF x x_1 t * GF x x_1 s) * cheb (t * s) d x + 1e-2 * PH s * PH t * d - 2 / 6.0596 * (PH s * ZZ t + ZZ s * PH t) * d = ∑ m ∈ range 8, (∑ q ∈ range nqU, wtU m q * GF m q t * GF m q s) * cheb (t * s) d m + 1e-2 * PH t * PH s * d - 2 / 6.0596 * (PH t * ZZ s + ZZ t * PH s) * d -/ ring

lemma tri_sorted {a b c : ℝ} (p : 0 ≤ a) (o1 : a ≤ b) (o2 : b ≤ c) (tr : (a + b - c) ^ 2 ≤ 4 * a * b) :
    C.T a b (1 / 2 * (a + b - c)) + C.T b c (1 / 2 * (b + c - a)) + C.T a c (1 / 2 * (a + c - b)) ≤ 4e10 * (cl 0.16 a * kap 40 b) := by
  rcases le_or_gt 1600 b with l | l
  --> l : 1600 ≤ b
  · simp only [T_far F l, T_far F (l.trans o2)]; /-> ⊢ 0 + 0 + 0 ≤ 4e10 * (cl 0.16 a * kap 40 b) -/ linarith [mul_nonneg (cl_nn 0.16 a) (kap_nn 40 b)]
  --> l : b < 1600
  have q := p.trans o1
  --> q : 0 ≤ b
  have d {a b : ℝ} (c) (p : 0 ≤ a) (tr : (a + b - c) ^ 2 ≤ 4 * a * b) : |1 / 2 * (a + b - c)| ≤ √a * √b := by
    rw [← Real.sqrt_mul p]; /-> ⊢ |1 / 2 * (a + b - c)| ≤ √(a * b) -/ exact Real.abs_le_sqrt (by linarith)
  have d1 := d c p tr; have d2 := d (b := c) a q (by linarith); have d3 := d (b := c) b p (by linarith)
  --> d1 : |1 / 2 * (a + b - c)| ≤ √a * √b;  d2 : |1 / 2 * (b + c - a)| ≤ √b * √c
  --> d3 : |1 / 2 * (a + c - b)| ≤ √a * √c
  have o3 : c ≤ reach a b := by rw [reach, add_sq, Real.sq_sqrt p, Real.sq_sqrt q]; /-> ⊢ c ≤ a + 2 * √a * √b + b -/ linarith [abs_le.1 d1]
  have u : c ≤ 6400 := by linarith [Real.sq_sqrt p, Real.sq_sqrt q, abs_le.1 d1, sq_nonneg (√a - √b)]
  obtain ⟨i, I⟩ := ex_in F p; obtain ⟨j, J⟩ := ex_in F q; obtain ⟨k, K⟩ := ex_in F (q.trans o2)
  --> i : ℕ;  I : In i a;  j : ℕ;  J : In j b;  k : ℕ;  K : In k c
  have ij : i ≤ j := not_lt.1 ((J.lt F I.1).not.1 (by linarith [I.2]))
  have jk : j ≤ k := not_lt.1 ((K.lt F J.1).not.1 (by linarith [J.2]))
  have lj := (J.far F).1 l
  --> lj : j < ncU
  have f := F.tripleU i (by omega) j lj k (Nat.lt_succ_of_le K.1)
  --> f : tripleU i j k = 1
  rw [tripleU, if_pos ⟨ij, jk, by linarith [K.2, reach_mono (I.3 (by omega)).le (J.3 lj).le]⟩] at f
  --> f : cellU i j k (nsubU i j k 0 + 1) (nsubU i j k 1 + 1) (nsubU i j k 2 + 1) = 1
  have al : (if i = 0 then 10000000000 else 0) ≤ 4e10 * (cl 0.16 a * kap 40 b) := by
    simp only [cl, I.core F]; /-> ⊢ (if i = 0 then 10000000000 else 0) ≤ 4e10 * ((if i = 0 then 1 else 0) * kap 40 b) -/ split_ifs <;> linarith [kap_q q l.le]
  obtain ⟨t, ht, rfl⟩ := I.par F (by linarith)
  --> t : ℝ;  ht : |t| ≤ 1;  p : 0 ≤ sofU i t;  o1 : sofU i t ≤ b
  --> tr : (sofU i t + b - c) ^ 2 ≤ 4 * sofU i t * b;  d1 : |1 / 2 * (sofU i t + b - c)| ≤ √(sofU i t) * √b
  --> d2 : |1 / 2 * (b + c - sofU i t)| ≤ √b * √c;  d3 : |1 / 2 * (sofU i t + c - b)| ≤ √(sofU i t) * √c
  --> o3 : c ≤ reach (sofU i t) b;  I : In i (sofU i t)
  --> al : (if i = 0 then 10000000000 else 0) ≤ 4e10 * (cl 0.16 (sofU i t) * kap 40 b)
  --> ⊢ C.T (sofU i t) b (1 / 2 * (sofU i t + b - c)) + C.T b c (1 / 2 * (b + c - sofU i t)) + C.T (sofU i t) c (1 / 2 * (sofU i t + c - b)) ≤ 4e10 * (cl 0.16 (sofU i t) * kap 40 b)
  obtain ⟨w, hw, rfl⟩ := J.par F (by linarith)
  --> w : ℝ;  hw : |w| ≤ 1;  o2 : sofU j w ≤ c;  l : sofU j w < 1600;  q : 0 ≤ sofU j w
  --> J : In j (sofU j w);  o1 : sofU i t ≤ sofU j w
  --> tr : (sofU i t + sofU j w - c) ^ 2 ≤ 4 * sofU i t * sofU j w
  --> d1 : |1 / 2 * (sofU i t + sofU j w - c)| ≤ √(sofU i t) * √(sofU j w)
  --> d2 : |1 / 2 * (sofU j w + c - sofU i t)| ≤ √(sofU j w) * √c
  --> d3 : |1 / 2 * (sofU i t + c - sofU j w)| ≤ √(sofU i t) * √c;  o3 : c ≤ reach (sofU i t) (sofU j w)
  --> al : (if i = 0 then 10000000000 else 0) ≤ 4e10 * (cl 0.16 (sofU i t) * kap 40 (sofU j w))
  --> ⊢ C.T (sofU i t) (sofU j w) (1 / 2 * (sofU i t + sofU j w - c)) + C.T (sofU j w) c (1 / 2 * (sofU j w + c - sofU i t)) + C.T (sofU i t) c (1 / 2 * (sofU i t + c - sofU j w)) ≤ 4e10 * (cl 0.16 (sofU i t) * kap 40 (sofU j w))
  obtain ⟨v, hv, rfl⟩ := K.par F u
  --> v : ℝ;  hv : |v| ≤ 1;  u : sofU k v ≤ 6400;  K : In k (sofU k v);  o2 : sofU j w ≤ sofU k v
  --> tr : (sofU i t + sofU j w - sofU k v) ^ 2 ≤ 4 * sofU i t * sofU j w
  --> d1 : |1 / 2 * (sofU i t + sofU j w - sofU k v)| ≤ √(sofU i t) * √(sofU j w)
  --> d2 : |1 / 2 * (sofU j w + sofU k v - sofU i t)| ≤ √(sofU j w) * √(sofU k v)
  --> d3 : |1 / 2 * (sofU i t + sofU k v - sofU j w)| ≤ √(sofU i t) * √(sofU k v)
  --> o3 : sofU k v ≤ reach (sofU i t) (sofU j w)
  --> ⊢ C.T (sofU i t) (sofU j w) (1 / 2 * (sofU i t + sofU j w - sofU k v)) + C.T (sofU j w) (sofU k v) (1 / 2 * (sofU j w + sofU k v - sofU i t)) + C.T (sofU i t) (sofU k v) (1 / 2 * (sofU i t + sofU k v - sofU j w)) ≤ …
  have m := cell_ok F I.1 J.1 K.1 ht hw hv o1 o2 o3 (by simp) (by simp) (by simp) f
  --> m : Tc i j t w (sofU k v) + Tc j k w v (sofU i t) + Tc i k t v (sofU j w) ≤ allowU i j k
  have e {i j t u c} (I : In i (sofU i t)) (J : In j (sofU j u)) (ht : |t| ≤ 1) (hu : |u| ≤ 1) (d : |1 / 2 * (sofU i t + sofU j u - c)| ≤ √(sofU i t) * √(sofU j u)) :
      C.T (sofU i t) (sofU j u) (1 / 2 * (sofU i t + sofU j u - c)) ≤ Tc i j t u c + (PMU i * EZU j + PMU j * EZU i) / 3 := by
    have a := errs F I ht; have b := errs F J hu
    --> a : |phU i t| * √(sofU i t) ≤ PMU i ∧ |ZZ (sofU i t) - ZpU i t| * √(sofU i t) ≤ EZU i
    --> b : |phU j u| * √(sofU j u) ≤ PMU j ∧ |ZZ (sofU j u) - ZpU j u| * √(sofU j u) ≤ EZU j
    simp only [Dat.T, C, Tc, I.gf F, J.gf F, I.ph F, J.ph F]
    linear_combination err_le a.1 b.2 d + err_le b.1 a.2 (d.trans_eq (mul_comm _ _))
  rw [allowU] at m
  --> m : … ≤ (if i = 0 then 10000000000 else 0) - (PMU i * (EZU j + EZU k) + PMU j * (EZU i + EZU k) + PMU k * (EZU i + EZU j)) / 3
  linear_combination m + al + e I J ht hw d1 + e J K hw hv d2 + e I K ht hv d3

lemma tri_ok (a b c) : C.T (sd a b) (sd a c) (d3 a b c) + C.T (sd b c) (sd b a) (d3 b c a) + C.T (sd c a) (sd c b) (d3 c a b) ≤
    let w a b c := cl 0.16 (sd a b) * kap 40 (sd a c) + kap 40 (sd a b) * cl 0.16 (sd a c); 4e10 * (w a b c + w b c a + w c a b) := by
  have e (a b c) : d3 a b c = 1 / 2 * (sd a b + sd a c - sd b c) := by unfold d3 sd; /-> ⊢ (a.ofLp 0 - b.ofLp 0) * (a.ofLp 0 - c.ofLp 0) + (a.ofLp 1 - b.ofLp 1) * (a.ofLp 1 - c.ofLp 1) = 1 / 2 * ((a.ofLp 0 - b.ofLp 0) ^ 2 + (a.ofLp 1 - b.ofLp 1) ^ 2 + ((a.ofLp 0 - c.ofLp 0) ^ 2 + (a.ofLp 1 - c.ofLp 1) ^ 2) - ((b.ofLp 0 - c.ofLp 0) ^ 2 + (b.ofLp 1 - c.ofLp 1) ^ 2)) -/ ring
  have tr : (sd a b + sd a c - sd b c) ^ 2 ≤ 4 * sd a b * sd a c := by
    unfold sd; /-> ⊢ ((a.ofLp 0 - b.ofLp 0) ^ 2 + (a.ofLp 1 - b.ofLp 1) ^ 2 + ((a.ofLp 0 - c.ofLp 0) ^ 2 + (a.ofLp 1 - c.ofLp 1) ^ 2) - ((b.ofLp 0 - c.ofLp 0) ^ 2 + (b.ofLp 1 - c.ofLp 1) ^ 2)) ^ 2 ≤ 4 * ((a.ofLp 0 - b.ofLp 0) ^ 2 + (a.ofLp 1 - b.ofLp 1) ^ 2) * ((a.ofLp 0 - c.ofLp 0) ^ 2 + (a.ofLp 1 - c.ofLp 1) ^ 2) -/ linear_combination 4 * sq_nonneg ((a 0 - b 0) * (a 1 - c 1) - (a 1 - b 1) * (a 0 - c 0))
  simp only [e, sd_comm b a, sd_comm c a, sd_comm c b]
  --> ⊢ C.T (sd a b) (sd a c) (1 / 2 * (sd a b + sd a c - sd b c)) + C.T (sd b c) (sd a b) (1 / 2 * (sd b c + sd a b - sd a c)) + C.T (sd a c) (sd b c) (1 / 2 * (sd a c + sd b c - sd a b)) ≤ 4e10 * (… + (cl 0.16 (sd b c) * kap 40 (sd a b) + kap 40 (sd b c) * cl 0.16 (sd a b)) + (cl 0.16 (sd a c) * kap 40 (sd b c) + kap 40 (sd a c) * cl 0.16 (sd b c)))
  have p := sd_nn a b; have q := sd_nn a c; have r := sd_nn b c
  --> p : 0 ≤ sd a b;  q : 0 ≤ sd a c;  r : 0 ≤ sd b c
  generalize sd a b = x at *; generalize sd a c = y at *; generalize sd b c = z at *
  --> x : ℝ;  p : 0 ≤ x;  y : ℝ;  q : 0 ≤ y;  z : ℝ;  r : 0 ≤ z;  tr : (x + y - z) ^ 2 ≤ 4 * x * y
  --> ⊢ C.T x y (1 / 2 * (x + y - z)) + C.T z x (1 / 2 * (z + x - y)) + C.T y z (1 / 2 * (y + z - x)) ≤ 4e10 * (cl 0.16 x * kap 40 y + kap 40 x * cl 0.16 y + (cl 0.16 z * kap 40 x + kap 40 z * cl 0.16 x) + (cl 0.16 y * kap 40 z + kap 40 y * cl 0.16 z))
  have n (a b) := mul_nonneg (cl_nn 0.16 a) (kap_nn 40 b)
  --> n : ∀ (a b : ℝ), 0 ≤ cl 0.16 a * kap 40 b
  have o : x ≤ y ∧ y ≤ z ∨ x ≤ z ∧ z ≤ y ∨ y ≤ x ∧ x ≤ z ∨ y ≤ z ∧ z ≤ x ∨ z ≤ x ∧ x ≤ y ∨ z ≤ y ∧ y ≤ x := by
    rcases le_total x y with a | a <;> rcases le_total x z with b | b <;> rcases le_total y z with c | c <;> simp [a, b, c]
  rcases o with o | o | o | o | o | o <;> have := tri_sorted F (by assumption) o.1 o.2 (by linarith only [tr]) <;>
    (try simp only [T_comm y x, T_comm z x, T_comm z y, add_comm y x, add_comm z x, add_comm z y] at this ⊢) <;>
    linarith only [this, n x y, n y x, n x z, n z x, n y z, n z y]

lemma sos_ok (N) (J : Finset (Fin N)) (o : Space) (x : Conf (Fin N)) :
    ∑ k, ∑ l, ((if l = k then C.c else 0) + ∑ j ∈ J, ten C.φ C.y o (x j) k l) ^ 2 +
    ∑ k, ((∑ j ∈ J, C.f (sd o (x j)) * (o k - x j k)) ^ 2 / C.κ + 0.01 * (∑ j ∈ J, C.φ (sd o (x j)) * (o k - x j k)) ^ 2) ≤
    C.c0 + 2 * ∑ j ∈ J, C.k0 (sd o (x j)) + ∑ j ∈ J, ∑ k ∈ J, C.K (sd o (x j)) (sd o (x k)) (d3 o (x j) (x k)) := by
  obtain ⟨n0, w0, w1, w2, c, w⟩ := F.wtU
  --> n0 : 0 < nqU;  w0 : wtU 0 0 = 2;  w1 : 0 < wtU 1 0;  w2 : 2 * wtU 2 0 = 1;  c : ∀ m < 3, csU m 0 = 0
  --> w : ∀ m < 8, ∀ q < nqU, 0 ≤ wtU m q
  let R (m q) := ∑ j ∈ J, GF m q (sd o (x j)) * (cpw (o 0 - x j 0) (o 1 - x j 1) m).1
  let I (m q) := ∑ j ∈ J, GF m q (sd o (x j)) * (cpw (o 0 - x j 0) (o 1 - x j 1) m).2
  have e1 : ∑ j ∈ J, ∑ k ∈ J, C.K (sd o (x j)) (sd o (x k)) (d3 o (x j) (x k)) =
      ∑ m ∈ range 8, ∑ q ∈ range nqU, wtU m q * (R m q ^ 2 + I m q ^ 2) + 0.01 * ∑ k, (∑ j ∈ J, C.φ (sd o (x j)) * (o k - x j k)) ^ 2 := by
    simp only [R, I, pow_two, sum_mul_sum, Fin.sum_univ_two]
    simp only [← sum_add_distrib, mul_sum, sum_comm (s := range _) (t := J)]
    congrm ∑ j ∈ _, ∑ k ∈ _, ?_
    --> j k : Fin N  ⊢ (long)
    simp only [C, sum_mul]
    congrm ∑ m ∈ _, ∑ q ∈ _, ?_ + ?_
    --> m q : ℕ  ⊢ (long)
    · rw [show cheb (sd o (x j) * sd o (x k)) (d3 o (x j) (x k)) m = _ from cheb_cpw ..]; ring
    --> ⊢ 1e-2 * PH (sd o (x j)) * PH (sd o (x k)) * d3 o (x j) (x k) = 1e-2 * (PH (sd o (x j)) * (o.ofLp 0 - (x j).ofLp 0) * (PH (sd o (x k)) * (o.ofLp 0 - (x k).ofLp 0)) + PH (sd o (x j)) * (o.ofLp 1 - (x j).ofLp 1) * (PH (sd o (x k)) * (o.ofLp 1 - (x k).ofLp 1)))
    · unfold d3; /-> ⊢ … * ((o.ofLp 0 - (x j).ofLp 0) * (o.ofLp 0 - (x k).ofLp 0) + (o.ofLp 1 - (x j).ofLp 1) * (o.ofLp 1 - (x k).ofLp 1)) = … -/ ring
  have e2 : ∑ q ∈ range nqU, wtU 0 q * (g0U q + R 0 q) ^ 2 = C.c0 + 2 * ∑ j ∈ J, C.k0 (sd o (x j)) + ∑ q ∈ range nqU, wtU 0 q * (R 0 q ^ 2 + I 0 q ^ 2) := by
    simp only [C]; rw [sum_comm, mul_sum, ← sum_add_distrib, ← sum_add_distrib]
    --> ⊢ … = ∑ x_1 ∈ range nqU, (wtU 0 x_1 * g0U x_1 ^ 2 + 2 * ∑ x_2 ∈ J, wtU 0 x_1 * g0U x_1 * GF 0 x_1 (sd o (x x_2)) + wtU 0 x_1 * (R 0 x_1 ^ 2 + I 0 x_1 ^ 2))
    congr 1; ext q; simp [R, I, cpw, ← mul_sum]; /-> q : ℕ  ⊢ wtU 0 q * (g0U q + ∑ x_1 ∈ J, GF 0 q (sd o (x x_1))) ^ 2 = wtU 0 q * g0U q ^ 2 + 2 * (wtU 0 q * g0U q * ∑ x_1 ∈ J, GF 0 q (sd o (x x_1))) + wtU 0 q * (∑ x_1 ∈ J, GF 0 q (sd o (x x_1))) ^ 2 -/ ring
  have l (m) (h : m < 8) (f : ℕ → ℝ) (p : ∀ q, 0 ≤ f q) : 0 ≤ wtU m 0 * f 0 ∧ wtU m 0 * f 0 ≤ ∑ q ∈ range nqU, wtU m q * f q :=
    ⟨mul_nonneg (w m h 0 n0) (p 0), single_le_sum (fun q l => mul_nonneg (w m h q (mem_range.1 l)) (p q)) (mem_range.2 n0)⟩
  have l0 := (l 0 (by simp) _ fun q => sq_nonneg (g0U q + R 0 q)).2
  --> l0 : wtU 0 0 * (g0U 0 + R 0 0) ^ 2 ≤ ∑ q ∈ range nqU, wtU 0 q * (g0U q + R 0 q) ^ 2
  replace l (m) (h : m < 8 := by simp) := l m h (fun q => R m q ^ 2 + I m q ^ 2) fun _ => by positivity
  --> l : ∀ (m : ℕ), autoParam (m < 8) sos_ok._auto_1_7 → 0 ≤ wtU m 0 * (R m 0 ^ 2 + I m 0 ^ 2) ∧ wtU m 0 * (R m 0 ^ 2 + I m 0 ^ 2) ≤ ∑ q ∈ range nqU, wtU m q * (R m q ^ 2 + I m q ^ 2)
  have y : ∀ k l, ∑ j ∈ J, ten C.φ C.y o (x j) k l = !![R 0 0 + R 2 0 / 2, I 2 0 / 2; I 2 0 / 2, R 0 0 - R 2 0 / 2] k l := by
    intro k l; fin_cases k <;> fin_cases l <;> simp [-sum_sub_distrib, R, I, sum_div, ← sum_add_distrib, ← sum_sub_distrib, ten, C, PH, GF, c, cpw] <;>
      congr 1 <;> ext j <;> generalize SP 0 0 3 _ = a <;> generalize SP 2 0 3 (sd o (x j)) = b <;> (try unfold sd) <;> ring
  have f : ∀ k, ∑ j ∈ J, C.f (sd o (x j)) * (o k - x j k) = ![R 1 0, I 1 0] k := by simp [R, I, C, GF, c, cpw]
  have l2 := (l 2).2
  --> l2 : wtU 2 0 * (R 2 0 ^ 2 + I 2 0 ^ 2) ≤ ∑ q ∈ range nqU, wtU 2 q * (R 2 q ^ 2 + I 2 q ^ 2)
  rw [show wtU 2 0 = 1 / 2 by linarith] at l2; rw [w0] at l0
  --> l0 : 2 * (g0U 0 + R 0 0) ^ 2 ≤ ∑ q ∈ range nqU, wtU 0 q * (g0U q + R 0 q) ^ 2
  --> l2 : 1 / 2 * (R 2 0 ^ 2 + I 2 0 ^ 2) ≤ ∑ q ∈ range nqU, wtU 2 q * (R 2 q ^ 2 + I 2 q ^ 2)
  simp only [e1, y, f, show C.c = g0U 0 from rfl, show C.κ = 1 / wtU 1 0 from rfl]
  --> ⊢ ∑ x, ∑ x_1, ((if x_1 = x then g0U 0 else 0) + !![R 0 0 + R 2 0 / 2, I 2 0 / 2; I 2 0 / 2, R 0 0 - R 2 0 / 2] x x_1) ^ 2 + ∑ x_1, (![R 1 0, I 1 0] x_1 ^ 2 / (1 / wtU 1 0) + 1e-2 * (∑ x_2 ∈ J, C.φ (sd o (x x_2)) * (o.ofLp x_1 - (x x_2).ofLp x_1)) ^ 2) ≤ … + (∑ m ∈ range 8, ∑ q ∈ range nqU, wtU m q * (R m q ^ 2 + I m q ^ 2) + 1e-2 * ∑ x_1, (∑ x_2 ∈ J, C.φ (sd o (x x_2)) * (o.ofLp x_1 - (x x_2).ofLp x_1)) ^ 2)
  clear_value R I
  simp [sum_range_succ]
  linarith only [e2, l0, (l 1).2, l2, l 3, l 4, l 5, l 6, l 7]

lemma ok : C.OK := by
  obtain ⟨l0, a1, a2, -, -, kin⟩ := F.kinU
  --> l0 : 0 < lamU;  a1 : 1 < alU;  a2 : alU < 100
  --> kin : 1 / wtU 1 0 + 1301e-5 + 2 * gvU 2 1 0 + 2 * gvU 3 1 0 + gvU 4 0 0 < 6.0596 * (0.999999 + tauU) * alU + 4 * g0U 0
  have dφ : D1 C.φ C.φ1 := ((SP3 0 0).sub ((D1.id.mul (SP3 2 0)).cmul (1 / 2))).congr fun s => by simp only [C]; /-> s : ℝ  ⊢ -3 * SP 0 0 2 s - 1 / 2 * (1 * SP 2 0 3 s + s * (-3 * SP 2 0 2 s)) = -3 * SP 0 0 2 s - 1 / 2 * SP 2 0 3 s + 3 / 2 * (s * SP 2 0 2 s) -/ ring
  have dφ1 : D1 C.φ1 C.φ2 := ((((SP2 0 0).cmul _).sub ((SP3 2 0).cmul _)).add ((D1.id.mul (SP2 2 0)).cmul _)).congr fun s => by simp only [C]; /-> s : ℝ  ⊢ -3 * (-2 * SP 0 0 1 s) - 1 / 2 * (-3 * SP 2 0 2 s) + 3 / 2 * (1 * SP 2 0 2 s + s * (-2 * SP 2 0 1 s)) = 6 * SP 0 0 1 s + 3 * SP 2 0 2 s - 3 * s * SP 2 0 1 s -/ ring
  have dA : D1 C.A C.A1 := (((((gv_d 2 1).add (gv_d 3 1)).cmul _).add ((gv_d 4 0).cmul _)).sub (D1.id.mul (gv_d 3 2))).congr fun s => by simp only [C]; /-> s : ℝ  ⊢ 1 / 2 * (-gvU 2 (1 + 1) s + -gvU 3 (1 + 1) s) + 1 / 4 * -gvU 4 (0 + 1) s - (1 * gvU 3 2 s + s * -gvU 3 (2 + 1) s) = -1 / 2 * gvU 2 2 s - 3 / 2 * gvU 3 2 s - 1 / 4 * gvU 4 1 s + s * gvU 3 3 s -/ ring
  have dB : D1 C.B C.B1 := ((gv_d 3 2).sub (gv_d 2 2)).congr fun s => by simp only [C]; /-> s : ℝ  ⊢ -gvU 3 (2 + 1) s - -gvU 2 (2 + 1) s = gvU 2 3 s - gvU 3 3 s -/ ring
  have dec {f : ℝ → ℝ} (c : Continuous f) (h : ∀ s, 1600 ≤ s → |f s| ≤ kap 40 s) : Dec f := by
    obtain ⟨B, b⟩ := (isCompact_Icc (a := 0) (b := 1600)).bddAbove_image (f := fun s => |f s| * (1 + s)) (by fun_prop)
    --> B : ℝ;  b : B ∈ upperBounds ((fun s => |f s| * (1 + s)) '' Set.Icc 0 1600)
    refine ⟨max B 1600, fun s p => (le_total s 1600).elim (fun l => le_max_of_le_left (b ⟨s, ⟨p, l⟩, rfl⟩)) fun l => le_max_of_le_right ?_⟩
    --> s : ℝ;  p : 0 ≤ s;  l : 1600 ≤ s  ⊢ |f s| * (1 + s) ≤ 1600
    grw [h s l, kap]; field_simp; /-> ⊢ 40 ^ 4 * (1 + s) ≤ (40 ^ 2 + s) ^ 2 * 1600 -/ nlinarith only [p]
  refine ⟨dφ, dφ1, SP3 _ _, SP3 _ _, SP3 _ _, dA, dB, ?_, ⟨l0, zero_le_one.trans a1.le, a2.le, one_div_pos.2 F.wtU.2.2.1⟩,
    by simp only [C]; linarith, ?_, sos_ok F, fun ε e => ?_, pair_ok F, tri_ok F⟩
  --> ⊢ Dec C.φ ∧ Dec C.φ1 ∧ Dec C.y ∧ (Dec fun s => C.A s - C.φ s) ∧ Dec fun s => C.B s - C.y s
  · refine ⟨dec dφ.c ?_, dec dφ1.c ?_, dec (SP3 2 0).c ?_, dec (dA.sub dφ).c ?_, dec (dB.sub (SP3 2 0)).c ?_⟩
    --> ⊢ ∀ (s : ℝ), 1600 ≤ s → |C.φ s| ≤ kap 40 s
    all_goals
      intro s l
      have g (w k) (c : w < 7 ∧ k < 4 := by simp) := (gv_far F l w k c).imp abs_le.1 abs_le.1
      simp only [C, PH, SP_far F l, abs_le]
      constructor <;> linarith only [kap_nn 40 s, g 2 1, g 3 1, g 4 0, g 3 2, g 2 2]
  --> ⊢ C.lam * C.b + C.c0 + C.h 0 - C.H0 + C.α * (C.EU + 172e-4) + 0.34 ≤ 0
  · simp only [C, boundU, mul_div_cancel₀ _ l0.ne', v0]; apply le_of_eq; /-> ⊢ 4 * Real.pi / (6.48 * √3) * ∑ q ∈ range 24, (∑ a ∈ range 12, facU 0 q a) ^ 2 - ∑ q ∈ range nqU, wtU 0 q * g0U q ^ 2 - gvU 0 0 0 - 4 * gvU 6 1 0 - alU * (EUU + 172e-4) - 0.34 + ∑ q ∈ range nqU, wtU 0 q * g0U q ^ 2 + (gvU 0 0 0 + 4 * gvU 6 1 0 - 4 * 0 * gvU 6 2 0) - 4 * Real.pi / (6.48 * √3) * ∑ q ∈ range 24, (∑ a ∈ range 12, facU 0 q a) ^ 2 + alU * (EUU + 172e-4) + 0.34 = 0 -/ ring
  --> ε : ℝ;  e : ε > 0
  --> ⊢ ∀ᶠ (δ : ℝ) in 𝓝 0, 0 < δ → ∀ᶠ (L : ℝ) in atTop, ∀ (N : ℕ), ↑N = L ^ 2 / 6.48 → ∀ (U : Space → ℝ) (U' : Fin 2 → Space → ℝ), Wall L δ U U' → ∀ (x : Conf (Fin N)) (t : ℝ) (p : Fin N → Fin 2 → ℝ), ↑N * t ^ 2 * (C.H0 - 1e-4) ≤ ∑ i, ∑ j, C.fo (x i) (x j) t (p i) (p j) + ε * ∑ i, ((1 + U (x i)) ^ 2 * t ^ 2 + dp (p i) (p i))
  have tg (a h) := (F.tgU.1 a h).1
  --> tg : ∀ a < 12, 0 < tgU a
  refine (FK_dens tg 24 (facU 0) (facU 1) e).mono fun δ h d0 => (h d0).mono fun L h N eN U U' w x t p => ?_
  --> δ : ℝ
  --> h✝ : 0 < δ → ∀ᶠ (L : ℝ) in atTop, ∀ (N : ℕ), ↑N = L ^ 2 / 6.48 → ∀ (U : Space → ℝ) (U' : Fin 2 → Space → ℝ), Wall L δ U U' → ∀ (x : Conf (Fin N)) (z : ℝ) (u v : Fin N → ℝ), ↑N * z ^ 2 * (4 * Real.pi / v0 * ∑ q ∈ range 24, (∑ a ∈ range 12, facU 0 q a) ^ 2 - 1e-4) ≤ ∑ i, ∑ j, FK 12 24 tgU (facU 0) (facU 1) (x i) (x j) z (u i) (v i) z (u j) (v j) + ε * ∑ i, ((1 + U (x i)) ^ 2 * z ^ 2 + (u i ^ 2 + v i ^ 2))
  --> d0 : 0 < δ;  L : ℝ
  --> h : ∀ (N : ℕ), ↑N = L ^ 2 / 6.48 → ∀ (U : Space → ℝ) (U' : Fin 2 → Space → ℝ), Wall L δ U U' → ∀ (x : Conf (Fin N)) (z : ℝ) (u v : Fin N → ℝ), ↑N * z ^ 2 * (4 * Real.pi / v0 * ∑ q ∈ range 24, (∑ a ∈ range 12, facU 0 q a) ^ 2 - 1e-4) ≤ ∑ i, ∑ j, FK 12 24 tgU (facU 0) (facU 1) (x i) (x j) z (u i) (v i) z (u j) (v j) + ε * ∑ i, ((1 + U (x i)) ^ 2 * z ^ 2 + (u i ^ 2 + v i ^ 2))
  --> N : ℕ;  eN : ↑N = L ^ 2 / 6.48;  U : Space → ℝ;  U' : Fin 2 → Space → ℝ;  w : Wall L δ U U'
  --> x : Conf (Fin N);  t : ℝ;  p : Fin N → Fin 2 → ℝ
  have h1 := h N eN U U' w x t (p · 0) (p · 1)
  --> h1 : ↑N * t ^ 2 * (4 * Real.pi / v0 * ∑ q ∈ range 24, (∑ a ∈ range 12, facU 0 q a) ^ 2 - 1e-4) ≤ ∑ i, ∑ j, FK 12 24 tgU (facU 0) (facU 1) (x i) (x j) t (p i 0) (p i 1) t (p j 0) (p j 1) + ε * ∑ i, ((1 + U (x i)) ^ 2 * t ^ 2 + (p i 0 ^ 2 + p i 1 ^ 2))
  have h2 := FK_nn tg 24 (facU 2) (facU 2) x (fun _ => 0) (p · 1) (-p · 0)
  --> h2 : 0 ≤ ∑ i, ∑ j, FK 12 24 tgU (facU 2) (facU 2) (x i) (x j) 0 (p i 1) (-p i 0) 0 (p j 1) (-p j 0)
  have h3 := FK_nn tg 24 (facU 3) (facU 4) x (p · 0) (fun _ => t) (fun _ => 0)
  --> h3 : 0 ≤ ∑ i, ∑ j, FK 12 24 tgU (facU 3) (facU 4) (x i) (x j) (p i 0) t 0 (p j 0) t 0
  have h4 := FK_nn tg 24 (facU 3) (facU 4) x (p · 1) (fun _ => 0) (fun _ => t)
  --> h4 : 0 ≤ ∑ i, ∑ j, FK 12 24 tgU (facU 3) (facU 4) (x i) (x j) (p i 1) 0 t (p j 1) 0 t
  refine h1.trans (add_le_add ((le_add_of_nonneg_right (add_nonneg h2 (add_nonneg h3 h4))).trans_eq ?_) (by simp [dp, pow_two]))
  --> ⊢ ∑ i, ∑ j, FK 12 24 tgU (facU 0) (facU 1) (x i) (x j) t (p i 0) (p i 1) t (p j 0) (p j 1) + (∑ i, ∑ j, FK 12 24 tgU (facU 2) (facU 2) (x i) (x j) 0 (p i 1) (-p i 0) 0 (p j 1) (-p j 0) + (∑ i, ∑ j, FK 12 24 tgU (facU 3) (facU 4) (x i) (x j) (p i 0) t 0 (p j 0) t 0 + ∑ i, ∑ j, FK 12 24 tgU (facU 3) (facU 4) (x i) (x j) (p i 1) 0 t (p j 1) 0 t)) = …
  simp only [← sum_add_distrib]
  --> ⊢ ∑ x_1, ∑ x_2, (FK 12 24 tgU (facU 0) (facU 1) (x x_1) (x x_2) t (p x_1 0) (p x_1 1) t (p x_2 0) (p x_2 1) + (FK 12 24 tgU (facU 2) (facU 2) (x x_1) (x x_2) 0 (p x_1 1) (-p x_1 0) 0 (p x_2 1) (-p x_2 0) + (FK 12 24 tgU (facU 3) (facU 4) (x x_1) (x x_2) (p x_1 0) t 0 (p x_2 0) t 0 + FK 12 24 tgU (facU 3) (facU 4) (x x_1) (x x_2) (p x_1 1) 0 t (p x_2 1) 0 t))) = …
  congrm ∑ i, ∑ j, ?_
  --> i j : Fin N
  --> ⊢ FK 12 24 tgU (facU 0) (facU 1) (x i) (x j) t (p i 0) (p i 1) t (p j 0) (p j 1) + (FK 12 24 tgU (facU 2) (facU 2) (x i) (x j) 0 (p i 1) (-p i 0) 0 (p j 1) (-p j 0) + (FK 12 24 tgU (facU 3) (facU 4) (x i) (x j) (p i 0) t 0 (p j 0) t 0 + FK 12 24 tgU (facU 3) (facU 4) (x i) (x j) (p i 1) 0 t (p j 1) 0 t)) = C.fo (x i) (x j) t (p i) (p j)
  have g (w) : gvU w = Gs 12 tgU (Gram 24 (facU (3 * w / 4)) (facU ((2 * w + 1) / 3 + if w = 5 then 1 else 0))) := rfl
  simp only [FK, Dat.fo, C, g, Gs_comm 12 24 tgU (facU 0) (facU 1), Gs_comm 12 24 tgU (facU 3) (facU 4), Nat.reduceMul, Nat.reduceAdd, Nat.reduceDiv, Nat.reduceEqDiff, if_true, if_false, dz, dp, sd]
  ring1

lemma certified : Certified sgU tauU EUU boundU := (ok F).certified (ag_ok F)
end CertU

end

noncomputable section
open MeasureTheory Filter Topology Finset Numerics

/-! ## Checking certificate L -/

namespace CertL
def SP (m q k : ℕ) (s : ℝ) : ℝ := ∑ j ∈ range ncL, coL m q j * max (knL (j + 1) - s) 0 ^ k
def GF (m q : ℕ) (s : ℝ) : ℝ := SP m q 3 s + csL m q * cl 1600 s
def PH (s : ℝ) : ℝ := SP 0 0 3 s - 1 / 2 * (s * SP 2 0 3 s)
def C : Dat where
  σ := sgL
  τ := tauL
  EU := EUL
  b := boundL
  lam := lamL
  α := alL
  c := g0L 0
  κ := 1 / wtL 1 0
  c0 := ∑ q ∈ range nqL, wtL 0 q * g0L q ^ 2
  H0 := 4 * Real.pi / v0 * ∑ q ∈ range 24, (∑ a ∈ range 12, facL 0 q a) ^ 2
  φ := PH
  φ1 s := -3 * SP 0 0 2 s - 1 / 2 * SP 2 0 3 s + 3 / 2 * (s * SP 2 0 2 s)
  φ2 s := 6 * SP 0 0 1 s + 3 * SP 2 0 2 s - 3 * s * SP 2 0 1 s
  y := SP 2 0 3
  y1 s := -3 * SP 2 0 2 s
  f := SP 1 0 3
  f1 s := -3 * SP 1 0 2 s
  g := SP 8 0 3
  g1 s := -3 * SP 8 0 2 s
  A s := 1 / 2 * (gvL 2 1 s + gvL 3 1 s) + 1 / 4 * gvL 4 0 s - s * gvL 3 2 s
  A1 s := -1 / 2 * gvL 2 2 s - 3 / 2 * gvL 3 2 s - 1 / 4 * gvL 4 1 s + s * gvL 3 3 s
  B s := gvL 3 2 s - gvL 2 2 s
  B1 s := gvL 2 3 s - gvL 3 3 s
  h s := gvL 0 0 s + 4 * gvL 6 1 s - 4 * s * gvL 6 2 s
  l s := 2 * gvL 5 1 s - 2 * gvL 1 1 s
  k0 s := ∑ q ∈ range nqL, wtL 0 q * g0L q * GF 0 q s
  K s s' d := ∑ m ∈ range 8, (∑ q ∈ range nqL, wtL m q * GF m q s * GF m q s') * cheb (s * s') d m + 0.01 * PH s * PH s' * d

lemma SP_d (m q k : ℕ) : D1 (SP m q (k + 2)) fun s => -(k + 2) * SP m q (k + 1) s :=
  (D1.sum _ fun _ => (D1.tp k _).cmul _).congr fun s => by rw [SP, mul_sum]; congr 1; ext; ring
lemma SP3 (m q) : D1 (SP m q 3) fun s => -3 * SP m q 2 s := (SP_d m q 1).congr (by norm_num)
lemma SP2 (m q) : D1 (SP m q 2) fun s => -2 * SP m q 1 s := (SP_d m q 0).congr (by norm_num)
lemma gv_d (w k) : D1 (gvL w k) fun s => -gvL w (k + 1) s :=
  (D1.sum _ fun _ => D1.sum _ fun _ => (D1.exp.comp (D1.id.cmul _)).cmul _).congr fun s => by
    --> ⊢ ∑ i ∈ range 12, ∑ i_1 ∈ range 12, gcoL w k i i_1 * (Real.exp (-glL i i_1 * s) * (-glL i i_1 * 1)) = -gvL w (k + 1) s
    simp only [gvL, ← sum_neg_distrib, gcoL]; congrm ∑ _ ∈ _, ∑ _ ∈ _, ?_; /-> ⊢ (∑ q ∈ range 24, facL (3 * w / 4) q x✝¹ * facL ((2 * w + 1) / 3 + if w = 5 then 1 else 0) q x✝) / (tgL x✝¹ + tgL x✝) * glL x✝¹ x✝ ^ k * (Real.exp (-glL x✝¹ x✝ * s) * (-glL x✝¹ x✝ * 1)) = -((∑ q ∈ range 24, facL (3 * w / 4) q x✝¹ * facL ((2 * w + 1) / 3 + if w = 5 then 1 else 0) q x✝) / (tgL x✝¹ + tgL x✝) * glL x✝¹ x✝ ^ (k + 1) * Real.exp (-glL x✝¹ x✝ * s)) -/ ring

structure In (i : ℕ) (s : ℝ) : Prop where
  le : i ≤ ncL
  lo : knL i ≤ s
  hi : i < ncL → s < knL (i + 1)

lemma polys {a T} (h : IsP a T) : (∀ i, IsP a fun t => sofL i (T t)) ∧ (∀ m q k i, IsP (k * a) fun t => spL m q k i (sofL i (T t))) ∧
    (∀ m q i, IsP (3 * a) fun t => gfL m q i (T t)) ∧ (∀ i, IsP (4 * a) fun t => phL i (T t)) ∧ ∀ i, IsP (9 * a) fun t => ZpL i (T t) := by
  have h1 (i) : IsP a fun t => sofL i (T t) := by unfold sofL; /-> ⊢ IsP a fun t => knL i + (knL (i + 1) - knL i) / 2 * (1 + T t) -/ deg
  have h2 (m q k i) : IsP (k * a) fun t => spL m q k i (sofL i (T t)) := by unfold spL; apply IsP.mono; isp; simp
  exact ⟨h1, h2, fun _ _ _ => by unfold gfL; deg, fun _ => by unfold phL; /-> ⊢ IsP (4 * a) fun t => spL 0 0 3 x✝ (sofL x✝ (T t)) - 1 / 2 * sofL x✝ (T t) * spL 2 0 3 x✝ (sofL x✝ (T t)) -/ deg,
    fun _ => .sum fun k l => ((IsP.const _).mul (h.pow k)).mono (by nlinarith)⟩

def Tc (i j : ℕ) (t u s : ℝ) : ℝ := ∑ m ∈ range 8, (∑ q ∈ range nqL, wtL m q * gfL m q i t * gfL m q j u) *
  cheb (sofL i t * sofL j u) (1 / 2 * (sofL i t + sofL j u - s)) m +
  (0.01 * phL i t * phL j u - 2 / 6.0596 * (phL i t * ZpL j u + ZpL i t * phL j u)) * (1 / 2 * (sofL i t + sofL j u - s))
lemma TN_eq (i j a b s) : Tc i j (node 11 a) (node 11 b) s = TNL i j a b s := by
  simp only [TNL, KNL, gNL, phNL, ZNL, sNL, Tc, sum_range_succ, sum_range_zero, cheb, Nat.reduceLT, if_true, if_false]; ring
lemma Tc_P {a b c T U S} (i j) (h : IsP a T) (k : IsP b U) (l : IsP c S) (e : a + b ≤ 1 ∧ c ≤ 1 := by simp) : IsP 10 fun t => Tc i j (T t) (U t) (S t) := …  -- left out, as it's much like another proof
lemma poly_P (i w) : IsP 14 (polyL i w) := by
  obtain ⟨h1, h0, h2, h3, h4⟩ := polys IsP.id
  --> h1 : ∀ (i : ℕ), IsP 1 fun t => sofL i t
  --> h0 : ∀ (m q k i : ℕ), IsP (k * 1) fun t => spL m q k i (sofL i t)
  --> h2 : ∀ (m q i : ℕ), IsP (3 * 1) fun t => gfL m q i t;  h3 : ∀ (i : ℕ), IsP (4 * 1) fun t => phL i t
  --> h4 : ∀ (i : ℕ), IsP (9 * 1) fun t => ZpL i t
  have : IsP 13 fun t => ∑ n ∈ range 8, (∑ q ∈ range nqL, wtL n q * gfL n q i t * gfL n q i t) * sofL i t ^ n := .sum fun n l => by deg
  unfold polyL; dsimp only; deg

variable (F : Facts) {i j k : ℕ} {s t u : ℝ}
include F
lemma kn_lt (l : i ≤ ncL) : knL i < knL (i + 1) := F.knL.2.2.2.2 i (by omega)
lemma kn_le (l : i ≤ j) (u : j ≤ ncL + 1) : knL i ≤ knL j := by
  induction j, l using Nat.le_induction with
  --> u : i ≤ ncL + 1  ⊢ knL i ≤ knL i
  | base => rfl
  --> n : ℕ;  hmn✝ : i ≤ n;  ih : n ≤ ncL + 1 → knL i ≤ knL n;  u : n + 1 ≤ ncL + 1  ⊢ knL i ≤ knL (n + 1)
  | succ n _ ih => exact (ih (by omega)).trans (kn_lt F (by omega)).le
lemma kn_nc : knL ncL = 1600 := F.knL.2.2.1
lemma ex_in (p : 0 ≤ s) : ∃ i, In i s :=
  ⟨Nat.findGreatest (knL · ≤ s) ncL, Nat.findGreatest_le _, Nat.findGreatest_spec (P := (knL · ≤ s)) (Nat.zero_le _) (F.knL.2.1.trans_le p),
    fun l => not_le.1 (Nat.findGreatest_is_greatest (P := (knL · ≤ s)) (Nat.lt_succ_self _) l)⟩
lemma In.lt (h : In i s) (l : j ≤ ncL) : s < knL j ↔ i < j := by
  have := h.1
  --> this : i ≤ ncL
  exact ⟨fun a => not_le.1 fun b => by linarith [kn_le F b (by omega), h.2], fun a => (h.3 (by omega)).trans_le (kn_le F a (by omega))⟩
lemma In.far (h : In i s) : s < 1600 ↔ i < ncL := kn_nc F ▸ h.lt F le_rfl
lemma In.core (h : In i s) : s < 0.16 ↔ i = 0 := by simpa [knL] using h.lt F F.knL.1.le
lemma In.par (h : In i s) (l : s ≤ 6400) : ∃ t, |t| ≤ 1 ∧ s = sofL i t := by
  have u : s ≤ knL (i + 1) := h.1.lt_or_eq.elim (fun l => (h.3 l).le) fun e => by rwa [e, F.knL.2.2.2.1]
  obtain ⟨j, a, t, b, c⟩ := cover _ _ 1 (half_pos (sub_pos.2 (kn_lt F h.1))) one_pos h.2 (by push_cast; /-> ⊢ s ≤ knL i + 2 * 1 * ((knL (i + 1) - knL i) / 2) -/ linarith)
  --> j : ℕ;  a : j < 1;  t : ℝ;  b : |t| ≤ 1
  --> c : s = knL i + (2 * ↑j + 1) * ((knL (i + 1) - knL i) / 2) + (knL (i + 1) - knL i) / 2 * t
  exact ⟨t, b, by rw [c, Nat.lt_one_iff.1 a, sofL]; /-> ⊢ knL i + (2 * ↑0 + 1) * ((knL (i + 1) - knL i) / 2) + (knL (i + 1) - knL i) / 2 * t = knL i + (knL (i + 1) - knL i) / 2 * (1 + t) -/ ring⟩
lemma In.sp (h : In i s) (m q k) : SP m q (k + 1) s = spL m q (k + 1) i s := sum_congr rfl fun j l => by
  --> ⊢ coL m q j * max (knL (j + 1) - s) 0 ^ (k + 1) = if i ≤ j then coL m q j * (knL (j + 1) - s) ^ (k + 1) else 0
  have := (h.lt F (j := j + 1) (mem_range.1 l)).trans Nat.lt_succ_iff
  --> this : s < knL (j + 1) ↔ i ≤ j
  split_ifs with e
  --> e : i ≤ j  ⊢ coL m q j * max (knL (j + 1) - s) 0 ^ (k + 1) = coL m q j * (knL (j + 1) - s) ^ (k + 1)
  · simp [(this.2 e).le]
  --> e : ¬i ≤ j  ⊢ coL m q j * max (knL (j + 1) - s) 0 ^ (k + 1) = 0
  · simp [not_lt.1 (this.not.2 e)]
lemma In.gf (h : In i (sofL i t)) (m q) : GF m q (sofL i t) = gfL m q i t := by simp [GF, gfL, h.sp F, cl, h.far F]
lemma In.ph (h : In i (sofL i t)) : PH (sofL i t) = phL i t := by simp only [PH, phL, h.sp F, mul_assoc]
lemma SP_far (l : 1600 ≤ s) (m q k) : SP m q (k + 1) s = 0 := …  -- left out, as it's much like another proof
lemma T_far (l : 1600 ≤ s) (t d) : C.T t s d = 0 := by simp [Dat.T, C, GF, PH, SP_far F l, ZZ, cl, l.not_gt]

lemma gl_pos (a : i ∈ range 12) (b : j ∈ range 12) : 1 / 800 ≤ glL i j := by
  obtain ⟨_, _⟩ := F.tgL.1 i (mem_range.1 a); obtain ⟨_, _⟩ := F.tgL.1 j (mem_range.1 b)
  --> left✝¹ : 0 < tgL i;  right✝¹ : tgL i < 100;  left✝ : 0 < tgL j;  right✝ : tgL j < 100
  unfold glL; gcongr; /-> ⊢ 4 * (tgL i + tgL j) ≤ 800 -/ linarith
lemma gv_far0 (l : 1600 ≤ s) (w k) (c : w < 7 ∧ k < 4 := by simp) : ∀ z, 0 ≤ z → z ≤ s ^ 2 / 40 → |z * gvL w k s| ≤ 1e-9 * kap 40 s := …  -- left out, as it's much like another proof
lemma gv_far (l : 1600 ≤ s) (w k) (c : w < 7 ∧ k < 4 := by simp) : |gvL w k s| ≤ 1e-9 * kap 40 s ∧ |s * gvL w k s| ≤ 1e-9 * kap 40 s :=
  ⟨by simpa only [one_mul] using gv_far0 F l w k c 1 (by simp) (by nlinarith), gv_far0 F l w k c s (by linarith) (by nlinarith)⟩
lemma gv_far' (l : 1600 ≤ s) (w k) (c : w < 7 ∧ k < 4) : |√s * gvL w k s| ≤ 1e-9 * kap 40 s ∧ |√s * s * gvL w k s| ≤ 1e-9 * kap 40 s := …  -- left out, as it's much like another proof

lemma m_last (h : In i s) (e : ncL = i + 1) : 0 ≤ C.m s := by
  have a (m k) : SP m 0 (k + 1) s = coL m 0 i * (1600 - s) ^ (k + 1) := by
    rw [h.sp F, spL, e, sum_range_succ, sum_eq_zero fun j l => if_neg (by simpa using l), ← e, kn_nc F]; /-> ⊢ (0 + if i ≤ i then coL m 0 i * (1600 - s) ^ (k + 1) else 0) = coL m 0 i * (1600 - s) ^ (k + 1) -/ simp
  obtain ⟨b, c⟩ := F.lastL
  --> b : 0 < 6 * coL 0 0 (ncL - 1) - 4800 * coL 2 0 (ncL - 1)
  --> c : 0 < 6 * coL 0 0 (ncL - 1) + (3200 - 5 * knL (ncL - 1)) * coL 2 0 (ncL - 1)
  simp only [e, Nat.add_sub_cancel] at b c
  --> b : 0 < 6 * coL 0 0 i - 4800 * coL 2 0 i;  c : 0 < 6 * coL 0 0 i + (3200 - 5 * knL i) * coL 2 0 i
  have l := h.2; have u := (h.far F).2 (by omega)
  --> l : knL i ≤ s;  u : s < 1600
  have : 0 ≤ 6 * coL 0 0 i + (3200 - 5 * s) * coL 2 0 i := by rcases le_total 0 (coL 2 0 i) with d | d <;> nlinarith
  simp only [Dat.m, C, a]; /-> ⊢ 0 ≤ coL 2 0 i * (1600 - s) ^ (2 + 1) - 2 * (-3 * (coL 0 0 i * (1600 - s) ^ (1 + 1)) - 1 / 2 * (coL 2 0 i * (1600 - s) ^ (2 + 1)) + 3 / 2 * (s * (coL 2 0 i * (1600 - s) ^ (1 + 1)))) -/ linear_combination (1600 - s) ^ 2 * this

def a0 (i : ℕ) (t s : ℝ) : ℝ := polyL i 0 t + C.h s + (C.A s - C.φ s) ^ 2 + (C.A s - C.φ s + s * (C.B s - C.y s)) ^ 2
  - alL / 2 * ((if i = 0 then 0 else vv s) - tauL * (s * ZZ s))

lemma piece_ok {τ t0 d h : ℝ} (ht : |τ| ≤ 1) (h0 : 0 ≤ h) (lo : knL i ≤ s - h) (I : In i (sofL i t)) (l : i < ncL) (e : s + h * τ = sofL i t)
    (hP : ∀ w, Aff τ (polyL i w t) (pAL i w t0) (pBL i w t0 d) (pEL i w * d ^ 2)) : pieceL i t0 d s h = 1 →
    (∃ e, |e| ≤ 1.65e-9 ∧ ∀ z u, a0 i t (sofL i t) * z ^ 2 + (C.ll (sofL i t) - e) * z * u - 2 * C.m (sofL i t) * u ^ 2 ≤ roomL i s h * z ^ 2) ∧
    |phL i t| * √(sofL i t) ≤ PML i ∧ |ZZ (sofL i t) - ZpL i t| * √(sofL i t) ≤ EZL i := by
  have hV : Aff τ (if i = 0 then 0 else vv (sofL i t)) (if i = 0 then 0 else vA s h 0) (if i = 0 then 0 else vA s h 1) (if i = 0 then 0 else vA s h 2) ∧
      Aff τ (ZZ (sofL i t)) (if i = 0 then 0 else vA s h 3) (if i = 0 then 0 else vA s h 4) (if i = 0 then 0 else vA s h 5) := by
    simp only [ZZ, ← not_lt, I.core F, I.far F, l, and_true]
    --> ⊢ … ∧ Aff τ (if ¬i = 0 then dv (sofL i t) else 0) (if i = 0 then 0 else vA s h 3) (if i = 0 then 0 else vA s h 4) (if i = 0 then 0 else vA s h 5)
    split_ifs with z
    --> z : i = 0  ⊢ Aff τ 0 0 0 0 ∧ Aff τ 0 0 0 0
    · simp [Aff, ht]
    --> z : ¬i = 0
    --> ⊢ Aff τ (vv (sofL i t)) (vA s h 0) (vA s h 1) (vA s h 2) ∧ Aff τ (dv (sofL i t)) (vA s h 3) (vA s h 4) (vA s h 5)
    have : 0.16 ≤ knL i := kn_le F (i := 1) (by omega) (by omega)
    exact e ▸ vA_ok ht h0 (by linarith)
  have hg (w k) : Aff τ (gvL w k (sofL i t)) (gvL w k s) (-gvL w (k + 1) s * h) (∑ j ∈ range 4, |gvL w (k + (j + 2)) s| * h ^ (j + 2) + gabsL i w (k + 6) * h ^ 6) := by
    have c (k a b) : gcoL w 0 a b * glL a b ^ k = gcoL w k a b := by simp only [gcoL, pow_zero, mul_one]
    have := aff_exps (range 12 ×ˢ range 12) (fun p => gcoL w 0 p.1 p.2) (fun p => glL p.1 p.2) (gvL w) (by simp only [sum_product, c, gvL, implies_true])
      (fun p m => le_trans (by norm_num) (gl_pos F (mem_product.1 m).1 (mem_product.1 m).2)) ht h0 lo k
    --> this : Aff τ (gvL w k (s + h * τ)) (gvL w k s) (-gvL w (k + 1) s * h) (∑ j ∈ range 4, |gvL w (k + (j + 2)) s| * h ^ (j + 2) + (∑ i_1 ∈ range 12 ×ˢ range 12, |gcoL w 0 i_1.1 i_1.2 * glL i_1.1 i_1.2 ^ (k + 6)| * Real.exp (-glL i_1.1 i_1.2 * knL i)) * h ^ 6)
    simpa only [e, sum_product, c, gabsL] using this
  have mg {x a b c B} (k : Aff τ x a b c) (l : mag a b c * √(s + h) ≤ B) : |x| * √(sofL i t) ≤ B := by
    grw [← l, ← k.le, ← e, (abs_le.1 ht).2, mul_one]
  have ml (z : ncL - (i + 1) = 0) := m_last F I (by omega)
  --> ml : ncL - (i + 1) = 0 → 0 ≤ C.m (sofL i t)
  have I1 := I.sp F; have I2 := I.ph F
  --> I1 : ∀ (m q k : ℕ), SP m q (k + 1) (sofL i t) = spL m q (k + 1) i (sofL i t)
  --> I2 : PH (sofL i t) = phL i t
  unfold pieceL
  extract_lets ex GV GE z1a z1b z1e z2a z2b z2e z3a z3b z3e z4a z4b z4e z5a z5b z5e z6a z6b z6e z7a z7b z7e z8a z8b z8e z9a z9b z9e z10a z10b z10e z11a z11b z11e z12a z12b z12e z13a z13b z13e z14a z14b z14e z15a z15b z15e z16a z16b z16e z17a z17b z17e z18a z18b z18e z19a z19b z19e z20a z20b z20e z21a z21b z21e z22a z22b z22e z23a z23b z23e z24a z24b z24e z25a z25b z25e z26a z26b z26e z27a z27b z27e z28a z28b z28e z29a z29b z29e z30a z30b z30e z31a z31b z31e z32a z32b z32e z33a z33b z33e z34a z34b z34e z35a z35b z35e z36a z36b z36e z37a z37b z37e z38a z38b z38e z39a z39b z39e z40a z40b z40e z41a z41b z41e z42a z42b z42e z43a z43b z43e z44a z44b z44e z45a z45b z45e z46a z46b z46e z47a z47b z47e z48a z48b z48e z49a z49b z49e z50a z50b z50e z51a z51b z51e z52a z52b z52e z53a z53b z53e z54a z54b z54e z55a z55b z55e z56a z56b z56e z57a z57b z57e
  --> ex GV GE : ℕ → ℕ → ℝ
  --> z1a z1b z1e z2a z2b z2e z3a z3b z3e z4a z4b z4e z5a z5b z5e z6a z6b z6e z7a z7b z7e z8a z8b z8e z9a z9b z9e z10a z10b z10e z11a z11b z11e z12a z12b z12e z13a z13b z13e z14a z14b z14e z15a z15b z15e z16a z16b z16e z17a z17b z17e z18a z18b z18e z19a z19b z19e z20a z20b z20e z21a z21b z21e z22a z22b z22e z23a z23b z23e z24a z24b z24e z25a z25b z25e z26a z26b z26e z27a z27b z27e z28a z28b z28e z29a z29b z29e z30a z30b z30e z31a z31b z31e z32a z32b z32e z33a z33b z33e z34a z34b z34e z35a z35b z35e z36a z36b z36e z37a z37b z37e z38a z38b z38e z39a z39b z39e z40a z40b z40e z41a z41b z41e z42a z42b z42e z43a z43b z43e z44a z44b z44e z45a z45b z45e z46a z46b z46e z47a z47b z47e z48a z48b z48e z49a z49b z49e z50a z50b z50e z51a z51b z51e z52a z52b z52e z53a z53b z53e z54a z54b z54e z55a z55b z55e z56a z56b z56e z57a z57b z57e : ℝ
  --> ⊢ (if quad (roomL i s h) z41a z41b z41e z56a z56b z56e z3a z3b z3e (ncL - (i + 1)) = 1 ∧ mag z4a z4b z4e * √(s + h) ≤ PML i ∧ mag z57a z57b z57e * √(s + h) ≤ EZL i then 1 else 0) = 1 → …
  have hG : ∀ w k, Aff τ (gvL w k (sofL i t)) (GV w k) (-GV w (k + 1) * h) (GE w k) := hg
  have hz1 : Aff τ _ z1a z1b z1e := hP 0
  --> hz1 : Aff τ (polyL i 0 t) z1a z1b z1e
  have hz2 : Aff τ _ z2a z2b z2e := hP 1
  --> hz2 : Aff τ (polyL i 1 t) z2a z2b z2e
  have hz3 : Aff τ _ z3a z3b z3e := hP 2
  --> hz3 : Aff τ (polyL i 2 t) z3a z3b z3e
  have hz4 : Aff τ _ z4a z4b z4e := hP 3
  --> hz4 : Aff τ (polyL i 3 t) z4a z4b z4e
  have hz5 : Aff τ _ z5a z5b z5e := hP 4
  --> hz5 : Aff τ (polyL i 4 t) z5a z5b z5e
  have hz6 : Aff τ _ z6a z6b z6e := hP 5
  --> hz6 : Aff τ (polyL i 5 t) z6a z6b z6e
  have hz7 : Aff τ _ z7a z7b z7e := hP 6
  --> hz7 : Aff τ (polyL i 6 t) z7a z7b z7e
  have hz8 : Aff τ _ z8a z8b z8e := hV.1
  --> hz8 : Aff τ (if i = 0 then 0 else vv (sofL i t)) z8a z8b z8e
  have hz9 : Aff τ _ z9a z9b z9e := hV.2
  --> hz9 : Aff τ (ZZ (sofL i t)) z9a z9b z9e
  have hz10 : Aff τ _ z10a z10b z10e := hG 0 0
  --> hz10 : Aff τ (gvL 0 0 (sofL i t)) z10a z10b z10e
  have hz11 : Aff τ _ z11a z11b z11e := hG 6 1
  --> hz11 : Aff τ (gvL 6 1 (sofL i t)) z11a z11b z11e
  have hz12 : Aff τ _ z12a z12b z12e := hG 6 2
  --> hz12 : Aff τ (gvL 6 2 (sofL i t)) z12a z12b z12e
  have hz13 : Aff τ _ z13a z13b z13e := hz7.mul hz12
  --> hz13 : Aff τ (polyL i 6 t * gvL 6 2 (sofL i t)) z13a z13b z13e
  have hz14 : Aff τ _ z14a z14b z14e := hz11.sub hz13
  --> hz14 : Aff τ (gvL 6 1 (sofL i t) - polyL i 6 t * gvL 6 2 (sofL i t)) z14a z14b z14e
  have hz15 : Aff τ _ z15a z15b z15e := hz14.cm (4)
  --> hz15 : Aff τ (4 * (gvL 6 1 (sofL i t) - polyL i 6 t * gvL 6 2 (sofL i t))) z15a z15b z15e
  have hz16 : Aff τ _ z16a z16b z16e := hz10.add hz15
  --> hz16 : Aff τ (gvL 0 0 (sofL i t) + 4 * (gvL 6 1 (sofL i t) - polyL i 6 t * gvL 6 2 (sofL i t))) z16a z16b z16e
  have hz17 : Aff τ _ z17a z17b z17e := hG 2 1
  --> hz17 : Aff τ (gvL 2 1 (sofL i t)) z17a z17b z17e
  have hz18 : Aff τ _ z18a z18b z18e := hG 3 1
  --> hz18 : Aff τ (gvL 3 1 (sofL i t)) z18a z18b z18e
  have hz19 : Aff τ _ z19a z19b z19e := hz17.add hz18
  --> hz19 : Aff τ (gvL 2 1 (sofL i t) + gvL 3 1 (sofL i t)) z19a z19b z19e
  have hz20 : Aff τ _ z20a z20b z20e := hz19.cm (0.5)
  --> hz20 : Aff τ (0.5 * (gvL 2 1 (sofL i t) + gvL 3 1 (sofL i t))) z20a z20b z20e
  have hz21 : Aff τ _ z21a z21b z21e := hG 4 0
  --> hz21 : Aff τ (gvL 4 0 (sofL i t)) z21a z21b z21e
  have hz22 : Aff τ _ z22a z22b z22e := hz21.cm (0.25)
  --> hz22 : Aff τ (0.25 * gvL 4 0 (sofL i t)) z22a z22b z22e
  have hz23 : Aff τ _ z23a z23b z23e := hz20.add hz22
  --> hz23 : Aff τ (0.5 * (gvL 2 1 (sofL i t) + gvL 3 1 (sofL i t)) + 0.25 * gvL 4 0 (sofL i t)) z23a z23b z23e
  have hz24 : Aff τ _ z24a z24b z24e := hG 3 2
  --> hz24 : Aff τ (gvL 3 2 (sofL i t)) z24a z24b z24e
  have hz25 : Aff τ _ z25a z25b z25e := hz7.mul hz24
  --> hz25 : Aff τ (polyL i 6 t * gvL 3 2 (sofL i t)) z25a z25b z25e
  have hz26 : Aff τ _ z26a z26b z26e := hz23.sub hz25
  --> hz26 : Aff τ (0.5 * (gvL 2 1 (sofL i t) + gvL 3 1 (sofL i t)) + 0.25 * gvL 4 0 (sofL i t) - polyL i 6 t * gvL 3 2 (sofL i t)) z26a z26b z26e
  have hz27 : Aff τ _ z27a z27b z27e := hz26.sub hz4
  --> hz27 : Aff τ (0.5 * (gvL 2 1 (sofL i t) + gvL 3 1 (sofL i t)) + 0.25 * gvL 4 0 (sofL i t) - polyL i 6 t * gvL 3 2 (sofL i t) - polyL i 3 t) z27a z27b z27e
  have hz28 : Aff τ _ z28a z28b z28e := hG 2 2
  --> hz28 : Aff τ (gvL 2 2 (sofL i t)) z28a z28b z28e
  have hz29 : Aff τ _ z29a z29b z29e := hz7.mul hz28
  --> hz29 : Aff τ (polyL i 6 t * gvL 2 2 (sofL i t)) z29a z29b z29e
  have hz30 : Aff τ _ z30a z30b z30e := hz23.sub hz29
  --> hz30 : Aff τ (0.5 * (gvL 2 1 (sofL i t) + gvL 3 1 (sofL i t)) + 0.25 * gvL 4 0 (sofL i t) - polyL i 6 t * gvL 2 2 (sofL i t)) z30a z30b z30e
  have hz31 : Aff τ _ z31a z31b z31e := hz30.sub hz5
  --> hz31 : Aff τ (0.5 * (gvL 2 1 (sofL i t) + gvL 3 1 (sofL i t)) + 0.25 * gvL 4 0 (sofL i t) - polyL i 6 t * gvL 2 2 (sofL i t) - polyL i 4 t) z31a z31b z31e
  have hz32 : Aff τ _ z32a z32b z32e := hz27.mul hz27
  --> hz32 : Aff τ ((0.5 * (gvL 2 1 (sofL i t) + gvL 3 1 (sofL i t)) + 0.25 * gvL 4 0 (sofL i t) - polyL i 6 t * gvL 3 2 (sofL i t) - polyL i 3 t) * (0.5 * (gvL 2 1 (sofL i t) + gvL 3 1 (sofL i t)) + 0.25 * gvL 4 0 (sofL i t) - polyL i 6 t * gvL 3 2 (sofL i t) - polyL i 3 t)) z32a z32b z32e
  have hz33 : Aff τ _ z33a z33b z33e := hz31.mul hz31
  --> hz33 : Aff τ ((0.5 * (gvL 2 1 (sofL i t) + gvL 3 1 (sofL i t)) + 0.25 * gvL 4 0 (sofL i t) - polyL i 6 t * gvL 2 2 (sofL i t) - polyL i 4 t) * (0.5 * (gvL 2 1 (sofL i t) + gvL 3 1 (sofL i t)) + 0.25 * gvL 4 0 (sofL i t) - polyL i 6 t * gvL 2 2 (sofL i t) - polyL i 4 t)) z33a z33b z33e
  have hz34 : Aff τ _ z34a z34b z34e := hz1.add hz16
  --> hz34 : Aff τ (polyL i 0 t + (gvL 0 0 (sofL i t) + 4 * (gvL 6 1 (sofL i t) - polyL i 6 t * gvL 6 2 (sofL i t)))) z34a z34b z34e
  have hz35 : Aff τ _ z35a z35b z35e := hz34.add hz32
  --> hz35 : Aff τ (polyL i 0 t + (gvL 0 0 (sofL i t) + 4 * (gvL 6 1 (sofL i t) - polyL i 6 t * gvL 6 2 (sofL i t))) + (0.5 * (gvL 2 1 (sofL i t) + gvL 3 1 (sofL i t)) + 0.25 * gvL 4 0 (sofL i t) - polyL i 6 t * gvL 3 2 (sofL i t) - polyL i 3 t) * (0.5 * (gvL 2 1 (sofL i t) + gvL 3 1 (sofL i t)) + 0.25 * gvL 4 0 (sofL i t) - polyL i 6 t * gvL 3 2 (sofL i t) - polyL i 3 t)) z35a z35b z35e
  have hz36 : Aff τ _ z36a z36b z36e := hz35.add hz33
  have hz37 : Aff τ _ z37a z37b z37e := hz7.mul hz9
  --> hz37 : Aff τ (polyL i 6 t * ZZ (sofL i t)) z37a z37b z37e
  have hz38 : Aff τ _ z38a z38b z38e := hz37.cm (tauL)
  --> hz38 : Aff τ (tauL * (polyL i 6 t * ZZ (sofL i t))) z38a z38b z38e
  have hz39 : Aff τ _ z39a z39b z39e := hz8.sub hz38
  --> hz39 : Aff τ ((if i = 0 then 0 else vv (sofL i t)) - tauL * (polyL i 6 t * ZZ (sofL i t))) z39a z39b z39e
  have hz40 : Aff τ _ z40a z40b z40e := hz39.cm (alL / 2)
  --> hz40 : Aff τ (alL / 2 * ((if i = 0 then 0 else vv (sofL i t)) - tauL * (polyL i 6 t * ZZ (sofL i t)))) z40a z40b z40e
  have hz41 : Aff τ _ z41a z41b z41e := hz36.sub hz40
  have hz42 : Aff τ _ z42a z42b z42e := hz9.cm (1 / 6.0596)
  --> hz42 : Aff τ (1 / 6.0596 * ZZ (sofL i t)) z42a z42b z42e
  have hz43 : Aff τ _ z43a z43b z43e := hG 5 1
  --> hz43 : Aff τ (gvL 5 1 (sofL i t)) z43a z43b z43e
  have hz44 : Aff τ _ z44a z44b z44e := hG 1 1
  --> hz44 : Aff τ (gvL 1 1 (sofL i t)) z44a z44b z44e
  have hz45 : Aff τ _ z45a z45b z45e := hz43.sub hz44
  --> hz45 : Aff τ (gvL 5 1 (sofL i t) - gvL 1 1 (sofL i t)) z45a z45b z45e
  have hz46 : Aff τ _ z46a z46b z46e := hG 2 3
  --> hz46 : Aff τ (gvL 2 3 (sofL i t)) z46a z46b z46e
  have hz47 : Aff τ _ z47a z47b z47e := hz7.mul hz46
  --> hz47 : Aff τ (polyL i 6 t * gvL 2 3 (sofL i t)) z47a z47b z47e
  have hz48 : Aff τ _ z48a z48b z48e := hz45.sub hz47
  --> hz48 : Aff τ (gvL 5 1 (sofL i t) - gvL 1 1 (sofL i t) - polyL i 6 t * gvL 2 3 (sofL i t)) z48a z48b z48e
  have hz49 : Aff τ _ z49a z49b z49e := hz48.cm (2)
  --> hz49 : Aff τ (2 * (gvL 5 1 (sofL i t) - gvL 1 1 (sofL i t) - polyL i 6 t * gvL 2 3 (sofL i t))) z49a z49b z49e
  have hz50 : Aff τ _ z50a z50b z50e := hz28.cm (4)
  --> hz50 : Aff τ (4 * gvL 2 2 (sofL i t)) z50a z50b z50e
  have hz51 : Aff τ _ z51a z51b z51e := hG 4 1
  --> hz51 : Aff τ (gvL 4 1 (sofL i t)) z51a z51b z51e
  have hz52 : Aff τ _ z52a z52b z52e := hz51.cm (0.5)
  --> hz52 : Aff τ (0.5 * gvL 4 1 (sofL i t)) z52a z52b z52e
  have hz53 : Aff τ _ z53a z53b z53e := hz2.add hz42
  --> hz53 : Aff τ (polyL i 1 t + 1 / 6.0596 * ZZ (sofL i t)) z53a z53b z53e
  have hz54 : Aff τ _ z54a z54b z54e := hz53.add hz49
  --> hz54 : Aff τ (polyL i 1 t + 1 / 6.0596 * ZZ (sofL i t) + 2 * (gvL 5 1 (sofL i t) - gvL 1 1 (sofL i t) - polyL i 6 t * gvL 2 3 (sofL i t))) z54a z54b z54e
  have hz55 : Aff τ _ z55a z55b z55e := hz54.add hz50
  --> hz55 : Aff τ (polyL i 1 t + 1 / 6.0596 * ZZ (sofL i t) + 2 * (gvL 5 1 (sofL i t) - gvL 1 1 (sofL i t) - polyL i 6 t * gvL 2 3 (sofL i t)) + 4 * gvL 2 2 (sofL i t)) z55a z55b z55e
  have hz56 : Aff τ _ z56a z56b z56e := hz55.add hz52
  --> hz56 : Aff τ (polyL i 1 t + 1 / 6.0596 * ZZ (sofL i t) + 2 * (gvL 5 1 (sofL i t) - gvL 1 1 (sofL i t) - polyL i 6 t * gvL 2 3 (sofL i t)) + 4 * gvL 2 2 (sofL i t) + 0.5 * gvL 4 1 (sofL i t)) z56a z56b z56e
  have hz57 : Aff τ _ z57a z57b z57e := hz9.sub hz6
  --> hz57 : Aff τ (ZZ (sofL i t) - polyL i 5 t) z57a z57b z57e
  have Ha := hz41
  have Hl := hz56
  --> Hl : Aff τ (polyL i 1 t + 1 / 6.0596 * ZZ (sofL i t) + 2 * (gvL 5 1 (sofL i t) - gvL 1 1 (sofL i t) - polyL i 6 t * gvL 2 3 (sofL i t)) + 4 * gvL 2 2 (sofL i t) + 0.5 * gvL 4 1 (sofL i t)) z56a z56b z56e
  have Hm := hz3
  --> Hm : Aff τ (polyL i 2 t) z3a z3b z3e
  have Hp := hz4
  --> Hp : Aff τ (polyL i 3 t) z4a z4b z4e
  have Hz := hz57
  --> Hz : Aff τ (ZZ (sofL i t) - polyL i 5 t) z57a z57b z57e
  intro q
  --> q : (if quad (roomL i s h) z41a z41b z41e z56a z56b z56e z3a z3b z3e (ncL - (i + 1)) = 1 ∧ mag z4a z4b z4e * √(s + h) ≤ PML i ∧ mag z57a z57b z57e * √(s + h) ≤ EZL i then 1 else 0) = 1
  have q := ite_one q
  --> q : quad (roomL i s h) z41a z41b z41e z56a z56b z56e z3a z3b z3e (ncL - (i + 1)) = 1 ∧ mag z4a z4b z4e * √(s + h) ≤ PML i ∧ mag z57a z57b z57e * √(s + h) ≤ EZL i
  refine ⟨quad_ok (Ha.eq _ ?_) (Hl.eq _ ?_) (Hm.eq _ ?_) q.1 ml, mg Hp q.2.1, mg Hz q.2.2⟩ <;> clear * - I1 I2 <;>
    simp only [a0, Dat.ll, Dat.m, C, I1, I2] <;> generalize polyL i 0 t = z <;>
    simp only [polyL, Nat.reduceEqDiff, if_true, if_false] <;> ring

omit F in
lemma err_le {a b c d e : ℝ} (h : |a| * √s ≤ c) (k : |b| * √t ≤ d) (l : |e| ≤ √s * √t) : -(2 / 6.0596 * (a * b * e)) ≤ c * d / 3 := …  -- left out, as it's much like another proof

lemma cell_pair (I : In i (sofL i t)) (ht : |t| ≤ 1) (l : i < ncL) :
    (∃ e, |e| ≤ 1.65e-9 ∧ ∀ z u, C.aa (sofL i t) * z ^ 2 + (C.ll (sofL i t) - e) * z * u - 2 * C.m (sofL i t) * u ^ 2 ≤ C.rhs (sofL i t) * z ^ 2) ∧
    |phL i t| * √(sofL i t) ≤ PML i ∧ |ZZ (sofL i t) - ZpL i t| * √(sofL i t) ≤ EZL i := by
  obtain ⟨n0, f⟩ := F.pieceL i l
  --> n0 : 0 < npcL i
  --> f : ∀ x < npcL i, pieceL i (part (npcL i) x 0) (1 / ↑(npcL i)) (sofL i (part (npcL i) x 0)) ((knL (i + 1) - knL i) / 2 / ↑(npcL i)) = 1
  obtain ⟨x, hx, τ, hτ, et⟩ := cover' n0 ht
  --> x : ℕ;  hx : x < npcL i;  τ : ℝ;  hτ : |τ| ≤ 1;  et : t = part (npcL i) x τ
  replace f := f x hx
  --> f : pieceL i (part (npcL i) x 0) (1 / ↑(npcL i)) (sofL i (part (npcL i) x 0)) ((knL (i + 1) - knL i) / 2 / ↑(npcL i)) = 1
  have p := sub_pos.2 (kn_lt F I.1)
  --> p : 0 < knL (i + 1) - knL i
  generalize e1 : sofL i (part (npcL i) x 0) = s at f
  --> s : ℝ;  e1 : sofL i (part (npcL i) x 0) = s
  --> f : pieceL i (part (npcL i) x 0) (1 / ↑(npcL i)) s ((knL (i + 1) - knL i) / 2 / ↑(npcL i)) = 1
  generalize e2 : (knL (i + 1) - knL i) / 2 / npcL i = h at f
  --> h : ℝ;  e2 : (knL (i + 1) - knL i) / 2 / ↑(npcL i) = h
  --> f : pieceL i (part (npcL i) x 0) (1 / ↑(npcL i)) s h = 1
  have h0 : 0 ≤ h := by rw [← e2]; /-> ⊢ 0 ≤ (knL (i + 1) - knL i) / 2 / ↑(npcL i) -/ positivity
  have e : s + h * τ = sofL i t := by rw [← e1, ← e2, et]; unfold sofL part; /-> ⊢ knL i + (knL (i + 1) - knL i) / 2 * (1 + ((2 * ↑x + 1 + 0) / ↑(npcL i) - 1)) + (knL (i + 1) - knL i) / 2 / ↑(npcL i) * τ = knL i + (knL (i + 1) - knL i) / 2 * (1 + ((2 * ↑x + 1 + τ) / ↑(npcL i) - 1)) -/ ring
  have e' : s = knL i + (2 * x + 1) * h := by rw [← e1, ← e2]; unfold sofL part; /-> ⊢ knL i + (knL (i + 1) - knL i) / 2 * (1 + ((2 * ↑x + 1 + 0) / ↑(npcL i) - 1)) = knL i + (2 * ↑x + 1) * ((knL (i + 1) - knL i) / 2 / ↑(npcL i)) -/ ring
  obtain ⟨⟨d, d1, d2⟩, a, b⟩ := piece_ok F hτ h0 (by nlinarith only [e', h0, x.cast_nonneg (α := ℝ)]) I l e (fun w => by rw [et]; exact (poly_P i w).aff F hx hτ) f
  --> d : ℝ;  d1 : |d| ≤ 165e-11
  --> d2 : ∀ (z u : ℝ), a0 i t (sofL i t) * z ^ 2 + (C.ll (sofL i t) - d) * z * u - 2 * C.m (sofL i t) * u ^ 2 ≤ roomL i s h * z ^ 2
  --> a : |phL i t| * √(sofL i t) ≤ PML i;  b : |ZZ (sofL i t) - ZpL i t| * √(sofL i t) ≤ EZL i
  refine ⟨⟨d, d1, fun z u => ?_⟩, a, b⟩
  --> z u : ℝ
  --> ⊢ C.aa (sofL i t) * z ^ 2 + (C.ll (sofL i t) - d) * z * u - 2 * C.m (sofL i t) * u ^ 2 ≤ C.rhs (sofL i t) * z ^ 2
  suffices C.aa (sofL i t) - a0 i t (sofL i t) ≤ C.rhs (sofL i t) - roomL i s h by linear_combination d2 z u + z ^ 2 * this
  have s0 : 0 ≤ sofL i t := F.knL.2.1.ge.trans ((kn_le F (Nat.zero_le i) (by omega)).trans I.2)
  have er := err_le a b (e := sofL i t) (by rw [abs_of_nonneg s0, Real.mul_self_sqrt s0])
  --> er : -(2 / 6.0596 * (phL i t * (ZZ (sofL i t) - ZpL i t) * sofL i t)) ≤ PML i * EZL i / 3
  have pe := mul_nonneg (le_trans (by positivity) a) (le_trans (by positivity) b)
  --> pe : 0 ≤ PML i * EZL i
  obtain ⟨-, a1, a2, t1, t2, -⟩ := F.kinL
  --> a1 : 1 < alL;  a2 : alL < 100;  t1 : 0 < tauL;  t2 : tauL < 0.25
  have fr := (I.far F).2 l
  --> fr : sofL i t < 1600
  simp only [Dat.aa, Dat.T, Dat.rhs, a0, polyL, if_true, roomL, C, I.gf F, I.ph F, I.sp F, cheb_diag, ← I.core F]
  clear d2 f e1 e2 e' a b I
  generalize sofL i t = r at *
  --> r : ℝ;  e : s + h * τ = r;  s0 : 0 ≤ r
  --> er : -(2 / 6.0596 * (phL i t * (ZZ r - ZpL i t) * r)) ≤ PML i * EZL i / 3;  fr : r < 1600  ⊢ (long)
  obtain ⟨r1, r2⟩ : s - h ≤ r ∧ r ≤ s + h := by constructor <;> nlinarith only [abs_le.1 hτ, e, h0]
  have m1 (a c) : min (a * step c (s - h)) (a * step c (s + h)) ≤ a * cl c r := by
    unfold step cl; split_ifs <;> first | exact min_le_left _ _ | exact min_le_right _ _ | linarith
  have m2 : cl 4 r ≤ step 4 (s - h - 1e-9) := by unfold step cl; split_ifs <;> linarith
  have m3 : alL / 2 * ((if r < 0.16 then 0 else vv r) - tauL * (r * ZZ r) - (vv r - tauL * (r * dv r))) + (if r < 0.16 then 90000000000000 else 0) ≤ 1e14 * cl 0.16 r := by
    simp only [ZZ, ← not_lt (a := r), fr, and_true, cl]; split_ifs with c
    --> c : r < 0.16
    --> ⊢ alL / 2 * (0 - tauL * (r * 0) - (vv r - tauL * (r * dv r))) + 90000000000000 ≤ 1e14 * 1
    · have := (abs_le.1 (sdv_bd s0)).2
      --> this : r * dv r ≤ 4e6 * √r
      grw [show √r ≤ 1 by simp; linarith] at this
      --> this : r * dv r ≤ 4e6 * 1
      have : tauL * (r * dv r) - vv r ≤ 1e6 := by nlinarith only [this, t1, t2, vv_core c]
      nlinarith only [this, a1, a2]
    --> c : ¬r < 0.16  ⊢ alL / 2 * (vv r - tauL * (r * dv r) - (vv r - tauL * (r * dv r))) + 0 ≤ 1e14 * 0
    · simp
  linear_combination 2 * er + 1 / 3 * pe + m1 (lamL * sgL) (11.56 - sgL * 1e-4) + alL * (0.017 * m2 + 1e-5 * kap_nn 40 r) + m3

lemma errs (I : In i (sofL i t)) (ht : |t| ≤ 1) : |phL i t| * √(sofL i t) ≤ PML i ∧ |ZZ (sofL i t) - ZpL i t| * √(sofL i t) ≤ EZL i := by
  rcases I.1.lt_or_eq with l | rfl
  --> l : i < ncL
  · exact (cell_pair F I ht l).2
  --> I : In ncL (sofL ncL t)
  --> ⊢ |phL ncL t| * √(sofL ncL t) ≤ PML ncL ∧ |ZZ (sofL ncL t) - ZpL ncL t| * √(sofL ncL t) ≤ EZL ncL
  have l := not_lt.1 ((I.far F).not.2 (by simp))
  --> l : 1600 ≤ sofL ncL t
  have : ZpL ncL t = 0 := sum_eq_zero fun k m => by simp [F.tailL.2.2 k (mem_range.1 m)]
  simp [← I.ph F, PH, SP_far F l, this, ZZ, l.not_gt, F.tailL.1, F.tailL.2.1]

lemma pair_ok (s) (p : 0 ≤ s) : ∃ e, |2 * √s * e| ≤ 2 * gam s ∧ ∀ t u, C.aa s * t ^ 2 + (C.ll s - e / 6.0596) * t * u - 2 * C.m s * u ^ 2 ≤ C.rhs s * t ^ 2 := …  -- left out, as it's much like another proof

lemma sof_mono (l : i ≤ ncL) (h : t ≤ u) : sofL i t ≤ sofL i u := by
  have p := sub_pos.2 (kn_lt F l); unfold sofL; /-> p : 0 < knL (i + 1) - knL i  ⊢ knL i + (knL (i + 1) - knL i) / 2 * (1 + t) ≤ knL i + (knL (i + 1) - knL i) / 2 * (1 + u) -/ gcongr
omit F in
lemma reach_mono {a b c d} (h : a ≤ b) (k : c ≤ d) : reach a c ≤ reach b d := by unfold reach; gcongr

lemma cell_ok {v n1 n2 n3} (li : i ≤ ncL) (lj : j ≤ ncL) (lk : k ≤ ncL) (ht : |t| ≤ 1) (hu : |u| ≤ 1) (hv : |v| ≤ 1)
    (o1 : sofL i t ≤ sofL j u) (o2 : sofL j u ≤ sofL k v) (o3 : sofL k v ≤ reach (sofL i t) (sofL j u))
    (p1 : 0 < n1) (p2 : 0 < n2) (p3 : 0 < n3) (c : cellL i j k n1 n2 n3 = 1) :
    Tc i j t u (sofL k v) + Tc j k u v (sofL i t) + Tc i k t v (sofL j u) ≤ allowL i j k := by
  replace ht := cover' p1 ht; replace hu := cover' p2 hu; replace hv := cover' p3 hv
  --> ht : ∃ i < n1, ∃ τ, |τ| ≤ 1 ∧ t = part n1 i τ;  hu : ∃ i < n2, ∃ τ, |τ| ≤ 1 ∧ u = part n2 i τ
  --> hv : ∃ i < n3, ∃ τ, |τ| ≤ 1 ∧ v = part n3 i τ
  obtain ⟨x, lx, t, ht, rfl⟩ := ht
  --> x : ℕ;  lx : x < n1;  ht : |t| ≤ 1;  o1 : sofL i (part n1 x t) ≤ sofL j u
  --> o3 : sofL k v ≤ reach (sofL i (part n1 x t)) (sofL j u)
  --> ⊢ Tc i j (part n1 x t) u (sofL k v) + Tc j k u v (sofL i (part n1 x t)) + Tc i k (part n1 x t) v (sofL j u) ≤ allowL i j k
  obtain ⟨y, ly, u, hu, rfl⟩ := hu
  --> y : ℕ;  ly : y < n2;  hu : |u| ≤ 1;  o2 : sofL j (part n2 y u) ≤ sofL k v
  --> o1 : sofL i (part n1 x t) ≤ sofL j (part n2 y u)
  --> o3 : sofL k v ≤ reach (sofL i (part n1 x t)) (sofL j (part n2 y u))
  --> ⊢ Tc i j (part n1 x t) (part n2 y u) (sofL k v) + Tc j k (part n2 y u) v (sofL i (part n1 x t)) + Tc i k (part n1 x t) v (sofL j (part n2 y u)) ≤ allowL i j k
  obtain ⟨z, lz, v, hv, rfl⟩ := hv
  --> z : ℕ;  lz : z < n3;  hv : |v| ≤ 1;  o2 : sofL j (part n2 y u) ≤ sofL k (part n3 z v)
  --> o3 : sofL k (part n3 z v) ≤ reach (sofL i (part n1 x t)) (sofL j (part n2 y u))
  --> ⊢ Tc i j (part n1 x t) (part n2 y u) (sofL k (part n3 z v)) + Tc j k (part n2 y u) (part n3 z v) (sofL i (part n1 x t)) + Tc i k (part n1 x t) (part n3 z v) (sofL j (part n2 y u)) ≤ allowL i j k
  have m {i a b} (l : i ≤ ncL) (n x) (h : a ≤ b) := sof_mono F l (part_mono n x h)
  --> m : ∀ {i : ℕ} {a b : ℝ}, i ≤ ncL → ∀ (n x : ℕ), a ≤ b → sofL i (part n x a) ≤ sofL i (part n x b)
  have e1 {a b} (h : a ≤ t) (l : u ≤ b) : ¬satL j n2 y b + 1e-9 < satL i n1 x a := by unfold satL; /-> ⊢ ¬sofL j (part n2 y b) + 1e-9 < sofL i (part n1 x a) -/ linarith [m li n1 x h, m lj n2 y l]
  have e2 {a b} (h : a ≤ u) (l : v ≤ b) : ¬satL k n3 z b + 1e-9 < satL j n2 y a := by unfold satL; /-> ⊢ ¬sofL k (part n3 z b) + 1e-9 < sofL j (part n2 y a) -/ linarith [m lk n3 z l, m lj n2 y h]
  have e3 {a b c} (h : t ≤ a) (l : u ≤ b) (e : c ≤ v) : satL k n3 z c ≤ reach (satL i n1 x a) (satL j n2 y b) :=
    (m lk _ _ e).trans (o3.trans (reach_mono (m li _ _ h) (m lj _ _ l)))
  have S := (polys IsP.id).1
  --> S : ∀ (i : ℕ), IsP 1 fun t => sofL i t
  rw [shift3 F (f := fun t u v => Tc i j t u (sofL k v) + Tc j k u v (sofL i t) + Tc i k t v (sofL j u))
    (fun a b => ((Tc_P i j .id (.const a) (.const _)).add (Tc_P j k (.const a) (.const b) (S i))).add (Tc_P i k .id (.const b) (.const _)))
    (fun a b => ((Tc_P i j (.const a) .id (.const _)).add (Tc_P j k .id (.const b) (.const _))).add (Tc_P i k (.const a) (.const b) (S j)))
    (fun a b => ((Tc_P i j (.const a) (.const b) (S k)).add (Tc_P j k (.const b) .id (.const _))).add (Tc_P i k (.const a) .id (.const _))) lx ly lz]
  --> ⊢ ∑ c ∈ range 11, (∑ b ∈ range 11, (∑ a ∈ range 11, (∑ k_1 ∈ range 11, Sh n3 z c k_1 * ∑ j_1 ∈ range 11, Sh n2 y b j_1 * ∑ i_1 ∈ range 11, Sh n1 x a i_1 * (Tc i j (node 11 i_1) (node 11 j_1) (sofL k (node 11 k_1)) + Tc j k (node 11 j_1) (node 11 k_1) (sofL i (node 11 i_1)) + Tc i k (node 11 i_1) (node 11 k_1) (sofL j (node 11 j_1)))) * t ^ a) * u ^ b) * v ^ c ≤ allowL i j k
  simp only [TN_eq]
  --> ⊢ ∑ x_1 ∈ range 11, (∑ x_2 ∈ range 11, (∑ x_3 ∈ range 11, (∑ x_4 ∈ range 11, Sh n3 z x_1 x_4 * ∑ x_5 ∈ range 11, Sh n2 y x_2 x_5 * ∑ x_6 ∈ range 11, Sh n1 x x_3 x_6 * (TNL i j x_6 x_5 (sofL k (node 11 x_4)) + TNL j k x_5 x_4 (sofL i (node 11 x_6)) + TNL i k x_6 x_4 (sofL j (node 11 x_5)))) * t ^ x_3) * u ^ x_2) * v ^ x_1 ≤ allowL i j k
  obtain ⟨t1, t2⟩ := abs_le.1 ht; obtain ⟨u1, u2⟩ := abs_le.1 hu; obtain ⟨v1, v2⟩ := abs_le.1 hv
  --> t1 : -1 ≤ t;  t2 : t ≤ 1;  u1 : -1 ≤ u;  u2 : u ≤ 1;  v1 : -1 ≤ v;  v2 : v ≤ 1
  unfold cellL at c
  extract_lets FF box3 G at c
  --> FF : ℕ → ℕ → ℕ → ℝ;  box3 : ℕ → ℕ → ℕ → ℕ → ℕ → ℕ → ℕ;  G : ℕ → ℕ → ℕ → ℕ → ℕ
  --> c : (if ∀ x < n1, ∀ y < n2, ∀ z < n3, satL j n2 y 1 + 1e-9 < satL i n1 x (-1) ∨ satL k n3 z 1 + 1e-9 < satL j n2 y (-1) ∨ reach (satL i n1 x 1) (satL j n2 y 1) + 1e-9 < satL k n3 z (-1) ∨ box3 x y z (G x y z 0) (G x y z 1) (G x y z 2) = 1 then 1 else 0) = 1
  have b := ite_one ((((ite_one c x lx y ly z lz).resolve_left (e1 t1 u2)).resolve_left (e2 u1 v2)).resolve_left (by linarith only [e3 t2 u2 v1]))
  refine grid3 _ ht hu hv (G1 := G x y z 0) (G2 := G x y z 1) (G3 := G x y z 2) (Nat.succ_pos _) (Nat.succ_pos _) (Nat.succ_pos _)
    fun p lp q lq r lr t u v => ?_
  --> ht : |t✝| ≤ 1;  hu : |u✝| ≤ 1;  o1 : sofL i (part n1 x t✝) ≤ sofL j (part n2 y u✝);  hv : |v✝| ≤ 1
  --> o2 : sofL j (part n2 y u✝) ≤ sofL k (part n3 z v✝)
  --> o3 : sofL k (part n3 z v✝) ≤ reach (sofL i (part n1 x t✝)) (sofL j (part n2 y u✝))
  --> e1 : ∀ {a b : ℝ}, a ≤ t✝ → u✝ ≤ b → ¬satL j n2 y b + 1e-9 < satL i n1 x a
  --> e2 : ∀ {a b : ℝ}, a ≤ u✝ → v✝ ≤ b → ¬satL k n3 z b + 1e-9 < satL j n2 y a
  --> e3 : ∀ {a b c : ℝ}, t✝ ≤ a → u✝ ≤ b → c ≤ v✝ → satL k n3 z c ≤ reach (satL i n1 x a) (satL j n2 y b)
  --> t1 : -1 ≤ t✝;  t2 : t✝ ≤ 1;  u1 : -1 ≤ u✝;  u2 : u✝ ≤ 1;  v1 : -1 ≤ v✝;  v2 : v✝ ≤ 1;  p : ℕ
  --> lp : p < G x y z 0 + 1;  q : ℕ;  lq : q < G x y z 1 + 1;  r : ℕ;  lr : r < G x y z 2 + 1
  --> t : glo (G x y z 0) p ≤ t✝ ∧ t✝ ≤ ghi (G x y z 0) p
  --> u : glo (G x y z 1) q ≤ u✝ ∧ u✝ ≤ ghi (G x y z 1) q
  --> v : glo (G x y z 2) r ≤ v✝ ∧ v✝ ≤ ghi (G x y z 2) r  ⊢ (long)
  exact ((ite_one ((b p lp q lq).resolve_left (e1 t.1 u.2)) r lr).resolve_left
    (not_lt.2 ((sub_le_self _ (by norm_num)).trans (e3 t.2 u.2 v.1)))).resolve_left (e2 u.1 v.2)

omit F in
lemma T_comm (s t d) : C.T s t d = C.T t s d := by
  simp only [Dat.T, C, mul_comm s, mul_right_comm _ (GF _ _ s)]; ring

lemma tri_sorted {a b c : ℝ} (p : 0 ≤ a) (o1 : a ≤ b) (o2 : b ≤ c) (tr : (a + b - c) ^ 2 ≤ 4 * a * b) :
    C.T a b (1 / 2 * (a + b - c)) + C.T b c (1 / 2 * (b + c - a)) + C.T a c (1 / 2 * (a + c - b)) ≤ 4e10 * (cl 0.16 a * kap 40 b) := …  -- left out, as it's much like another proof

lemma tri_ok (a b c) : C.T (sd a b) (sd a c) (d3 a b c) + C.T (sd b c) (sd b a) (d3 b c a) + C.T (sd c a) (sd c b) (d3 c a b) ≤
    let w a b c := cl 0.16 (sd a b) * kap 40 (sd a c) + kap 40 (sd a b) * cl 0.16 (sd a c); 4e10 * (w a b c + w b c a + w c a b) := …  -- left out, as it's much like another proof

lemma sos_ok (N) (J : Finset (Fin N)) (o : Space) (x : Conf (Fin N)) :
    ∑ k, ∑ l, ((if l = k then C.c else 0) + ∑ j ∈ J, ten C.φ C.y o (x j) k l) ^ 2 +
    ∑ k, ((∑ j ∈ J, C.f (sd o (x j)) * (o k - x j k)) ^ 2 / C.κ + 0.01 * (∑ j ∈ J, C.φ (sd o (x j)) * (o k - x j k)) ^ 2) ≤
    C.c0 + 2 * ∑ j ∈ J, C.k0 (sd o (x j)) + ∑ j ∈ J, ∑ k ∈ J, C.K (sd o (x j)) (sd o (x k)) (d3 o (x j) (x k)) := …  -- left out, as it's much like another proof

lemma ok : C.OK := by
  obtain ⟨l0, a1, a2, -, -, kin⟩ := F.kinL
  --> l0 : 0 < lamL;  a1 : 1 < alL;  a2 : alL < 100
  --> kin : 1 / wtL 1 0 + 1301e-5 + 2 * gvL 2 1 0 + 2 * gvL 3 1 0 + gvL 4 0 0 < 6.0596 * (0.999999 + tauL) * alL + 4 * g0L 0
  have dφ : D1 C.φ C.φ1 := ((SP3 0 0).sub ((D1.id.mul (SP3 2 0)).cmul (1 / 2))).congr fun s => by simp only [C]; ring
  have dφ1 : D1 C.φ1 C.φ2 := ((((SP2 0 0).cmul _).sub ((SP3 2 0).cmul _)).add ((D1.id.mul (SP2 2 0)).cmul _)).congr fun s => by simp only [C]; ring
  have dA : D1 C.A C.A1 := (((((gv_d 2 1).add (gv_d 3 1)).cmul _).add ((gv_d 4 0).cmul _)).sub (D1.id.mul (gv_d 3 2))).congr fun s => by simp only [C]; /-> s : ℝ  ⊢ 1 / 2 * (-gvL 2 (1 + 1) s + -gvL 3 (1 + 1) s) + 1 / 4 * -gvL 4 (0 + 1) s - (1 * gvL 3 2 s + s * -gvL 3 (2 + 1) s) = -1 / 2 * gvL 2 2 s - 3 / 2 * gvL 3 2 s - 1 / 4 * gvL 4 1 s + s * gvL 3 3 s -/ ring
  have dB : D1 C.B C.B1 := ((gv_d 3 2).sub (gv_d 2 2)).congr fun s => by simp only [C]; /-> s : ℝ  ⊢ -gvL 3 (2 + 1) s - -gvL 2 (2 + 1) s = gvL 2 3 s - gvL 3 3 s -/ ring
  have dec {f : ℝ → ℝ} (c : Continuous f) (h : ∀ s, 1600 ≤ s → |f s| ≤ kap 40 s) : Dec f := by
    obtain ⟨B, b⟩ := (isCompact_Icc (a := 0) (b := 1600)).bddAbove_image (f := fun s => |f s| * (1 + s)) (by fun_prop)
    --> B : ℝ;  b : B ∈ upperBounds ((fun s => |f s| * (1 + s)) '' Set.Icc 0 1600)
    refine ⟨max B 1600, fun s p => (le_total s 1600).elim (fun l => le_max_of_le_left (b ⟨s, ⟨p, l⟩, rfl⟩)) fun l => le_max_of_le_right ?_⟩
    --> s : ℝ;  p : 0 ≤ s;  l : 1600 ≤ s  ⊢ |f s| * (1 + s) ≤ 1600
    grw [h s l, kap]; field_simp; nlinarith only [p]
  refine ⟨dφ, dφ1, SP3 _ _, SP3 _ _, SP3 _ _, dA, dB, ?_, ⟨l0, zero_le_one.trans a1.le, a2.le, one_div_pos.2 F.wtL.2.2.1⟩,
    by simp only [C]; linarith, ?_, sos_ok F, fun ε e => ?_, pair_ok F, tri_ok F⟩
  --> ⊢ Dec C.φ ∧ Dec C.φ1 ∧ Dec C.y ∧ (Dec fun s => C.A s - C.φ s) ∧ Dec fun s => C.B s - C.y s
  · refine ⟨dec dφ.c ?_, dec dφ1.c ?_, dec (SP3 2 0).c ?_, dec (dA.sub dφ).c ?_, dec (dB.sub (SP3 2 0)).c ?_⟩
    --> ⊢ ∀ (s : ℝ), 1600 ≤ s → |C.φ s| ≤ kap 40 s
    all_goals
      intro s l
      have g (w k) (c : w < 7 ∧ k < 4 := by simp) := (gv_far F l w k c).imp abs_le.1 abs_le.1
      simp only [C, PH, SP_far F l, abs_le]
      constructor <;> linarith only [kap_nn 40 s, g 2 1, g 3 1, g 4 0, g 3 2, g 2 2]
  --> ⊢ C.lam * C.b + C.c0 + C.h 0 - C.H0 + C.α * (C.EU + 172e-4) + 0.34 ≤ 0
  · simp only [C, boundL, mul_div_cancel₀ _ l0.ne', v0]; apply le_of_eq; /-> ⊢ 4 * Real.pi / (6.48 * √3) * ∑ q ∈ range 24, (∑ a ∈ range 12, facL 0 q a) ^ 2 - ∑ q ∈ range nqL, wtL 0 q * g0L q ^ 2 - gvL 0 0 0 - 4 * gvL 6 1 0 - alL * (EUL + 172e-4) - 0.34 + ∑ q ∈ range nqL, wtL 0 q * g0L q ^ 2 + (gvL 0 0 0 + 4 * gvL 6 1 0 - 4 * 0 * gvL 6 2 0) - 4 * Real.pi / (6.48 * √3) * ∑ q ∈ range 24, (∑ a ∈ range 12, facL 0 q a) ^ 2 + alL * (EUL + 172e-4) + 0.34 = 0 -/ ring
  --> ε : ℝ;  e : ε > 0
  --> ⊢ ∀ᶠ (δ : ℝ) in 𝓝 0, 0 < δ → ∀ᶠ (L : ℝ) in atTop, ∀ (N : ℕ), ↑N = L ^ 2 / 6.48 → ∀ (U : Space → ℝ) (U' : Fin 2 → Space → ℝ), Wall L δ U U' → ∀ (x : Conf (Fin N)) (t : ℝ) (p : Fin N → Fin 2 → ℝ), ↑N * t ^ 2 * (C.H0 - 1e-4) ≤ ∑ i, ∑ j, C.fo (x i) (x j) t (p i) (p j) + ε * ∑ i, ((1 + U (x i)) ^ 2 * t ^ 2 + dp (p i) (p i))
  have tg (a h) := (F.tgL.1 a h).1
  --> tg : ∀ a < 12, 0 < tgL a
  refine (FK_dens tg 24 (facL 0) (facL 1) e).mono fun δ h d0 => (h d0).mono fun L h N eN U U' w x t p => ?_
  --> δ : ℝ
  --> h✝ : 0 < δ → ∀ᶠ (L : ℝ) in atTop, ∀ (N : ℕ), ↑N = L ^ 2 / 6.48 → ∀ (U : Space → ℝ) (U' : Fin 2 → Space → ℝ), Wall L δ U U' → ∀ (x : Conf (Fin N)) (z : ℝ) (u v : Fin N → ℝ), ↑N * z ^ 2 * (4 * Real.pi / v0 * ∑ q ∈ range 24, (∑ a ∈ range 12, facL 0 q a) ^ 2 - 1e-4) ≤ ∑ i, ∑ j, FK 12 24 tgL (facL 0) (facL 1) (x i) (x j) z (u i) (v i) z (u j) (v j) + ε * ∑ i, ((1 + U (x i)) ^ 2 * z ^ 2 + (u i ^ 2 + v i ^ 2))
  --> d0 : 0 < δ;  L : ℝ
  --> h : ∀ (N : ℕ), ↑N = L ^ 2 / 6.48 → ∀ (U : Space → ℝ) (U' : Fin 2 → Space → ℝ), Wall L δ U U' → ∀ (x : Conf (Fin N)) (z : ℝ) (u v : Fin N → ℝ), ↑N * z ^ 2 * (4 * Real.pi / v0 * ∑ q ∈ range 24, (∑ a ∈ range 12, facL 0 q a) ^ 2 - 1e-4) ≤ ∑ i, ∑ j, FK 12 24 tgL (facL 0) (facL 1) (x i) (x j) z (u i) (v i) z (u j) (v j) + ε * ∑ i, ((1 + U (x i)) ^ 2 * z ^ 2 + (u i ^ 2 + v i ^ 2))
  --> N : ℕ;  eN : ↑N = L ^ 2 / 6.48;  U : Space → ℝ;  U' : Fin 2 → Space → ℝ;  w : Wall L δ U U'
  --> x : Conf (Fin N);  t : ℝ;  p : Fin N → Fin 2 → ℝ
  have h1 := h N eN U U' w x t (p · 0) (p · 1)
  --> h1 : ↑N * t ^ 2 * (4 * Real.pi / v0 * ∑ q ∈ range 24, (∑ a ∈ range 12, facL 0 q a) ^ 2 - 1e-4) ≤ ∑ i, ∑ j, FK 12 24 tgL (facL 0) (facL 1) (x i) (x j) t (p i 0) (p i 1) t (p j 0) (p j 1) + ε * ∑ i, ((1 + U (x i)) ^ 2 * t ^ 2 + (p i 0 ^ 2 + p i 1 ^ 2))
  have h2 := FK_nn tg 24 (facL 2) (facL 2) x (fun _ => 0) (p · 1) (-p · 0)
  --> h2 : 0 ≤ ∑ i, ∑ j, FK 12 24 tgL (facL 2) (facL 2) (x i) (x j) 0 (p i 1) (-p i 0) 0 (p j 1) (-p j 0)
  have h3 := FK_nn tg 24 (facL 3) (facL 4) x (p · 0) (fun _ => t) (fun _ => 0)
  --> h3 : 0 ≤ ∑ i, ∑ j, FK 12 24 tgL (facL 3) (facL 4) (x i) (x j) (p i 0) t 0 (p j 0) t 0
  have h4 := FK_nn tg 24 (facL 3) (facL 4) x (p · 1) (fun _ => 0) (fun _ => t)
  --> h4 : 0 ≤ ∑ i, ∑ j, FK 12 24 tgL (facL 3) (facL 4) (x i) (x j) (p i 1) 0 t (p j 1) 0 t
  refine h1.trans (add_le_add ((le_add_of_nonneg_right (add_nonneg h2 (add_nonneg h3 h4))).trans_eq ?_) (by simp [dp, pow_two]))
  --> ⊢ ∑ i, ∑ j, FK 12 24 tgL (facL 0) (facL 1) (x i) (x j) t (p i 0) (p i 1) t (p j 0) (p j 1) + (∑ i, ∑ j, FK 12 24 tgL (facL 2) (facL 2) (x i) (x j) 0 (p i 1) (-p i 0) 0 (p j 1) (-p j 0) + (∑ i, ∑ j, FK 12 24 tgL (facL 3) (facL 4) (x i) (x j) (p i 0) t 0 (p j 0) t 0 + ∑ i, ∑ j, FK 12 24 tgL (facL 3) (facL 4) (x i) (x j) (p i 1) 0 t (p j 1) 0 t)) = …
  simp only [← sum_add_distrib]
  --> ⊢ ∑ x_1, ∑ x_2, (FK 12 24 tgL (facL 0) (facL 1) (x x_1) (x x_2) t (p x_1 0) (p x_1 1) t (p x_2 0) (p x_2 1) + (FK 12 24 tgL (facL 2) (facL 2) (x x_1) (x x_2) 0 (p x_1 1) (-p x_1 0) 0 (p x_2 1) (-p x_2 0) + (FK 12 24 tgL (facL 3) (facL 4) (x x_1) (x x_2) (p x_1 0) t 0 (p x_2 0) t 0 + FK 12 24 tgL (facL 3) (facL 4) (x x_1) (x x_2) (p x_1 1) 0 t (p x_2 1) 0 t))) = …
  congrm ∑ i, ∑ j, ?_
  --> i j : Fin N
  --> ⊢ FK 12 24 tgL (facL 0) (facL 1) (x i) (x j) t (p i 0) (p i 1) t (p j 0) (p j 1) + (FK 12 24 tgL (facL 2) (facL 2) (x i) (x j) 0 (p i 1) (-p i 0) 0 (p j 1) (-p j 0) + (FK 12 24 tgL (facL 3) (facL 4) (x i) (x j) (p i 0) t 0 (p j 0) t 0 + FK 12 24 tgL (facL 3) (facL 4) (x i) (x j) (p i 1) 0 t (p j 1) 0 t)) = C.fo (x i) (x j) t (p i) (p j)
  have g (w) : gvL w = Gs 12 tgL (Gram 24 (facL (3 * w / 4)) (facL ((2 * w + 1) / 3 + if w = 5 then 1 else 0))) := rfl
  simp only [FK, Dat.fo, C, g, Gs_comm 12 24 tgL (facL 0) (facL 1), Gs_comm 12 24 tgL (facL 3) (facL 4), Nat.reduceMul, Nat.reduceAdd, Nat.reduceDiv, Nat.reduceEqDiff, if_true, if_false, dz, dp, sd]
  ring1

lemma certified : Certified sgL tauL EUL boundL := (ok F).certified (ag_ok F)
end CertL

end

noncomputable section
open MeasureTheory Filter Topology Finset Numerics

/-! ## Polynomial orbitals and their integrals -/

def cut (a b : ℝ) (x : ℝ) : ℝ := if a < x ∧ x ≤ b then 1 else 0
lemma cut_pow {h} (p : 0 ≤ h) (n : ℕ) : HI (fun x => cut (-h) h x * x ^ n) ((h ^ (n + 1) - (-h) ^ (n + 1)) / (n + 1)) :=
  HI.congr (f := (Set.Ioc (-h) h).indicator (· ^ n)) ⟨(integrable_indicator_iff measurableSet_Ioc).2 (continuous_pow n).integrableOn_Ioc, rfl⟩
    (by simp [Set.indicator, cut]) (by rw [integral_indicator measurableSet_Ioc, ← intervalIntegral.integral_of_le (by linarith), integral_pow])

def prim (d a : ℕ) (x : ℝ) : ℝ := cut (-1) 1 x * ∑ l ∈ range 3, ec d a l * x ^ (a + 2 * l - d)
def wm (m : ℕ) (x : ℝ) : ℝ := cut (-1) 1 x * (1 - x ^ 2) ^ 4 * x ^ m
lemma cut_sq (a b x) : cut a b x * cut a b x = cut a b x := by unfold cut; split_ifs <;> simp
lemma prim0 (a x) : prim 0 a x = cut (-1) 1 x * (1 - x ^ 2) ^ 2 * x ^ a := by simp [prim, ec, sum_range_succ]; /-> ⊢ cut (-1) 1 x * (x ^ a + -(2 * x ^ (a + 2)) + x ^ (a + 4)) = cut (-1) 1 x * (1 - x ^ 2) ^ 2 * x ^ a -/ ring
lemma prim_mul (a b x) : prim 0 a x * prim 0 b x = wm (a + b) x := by
  rw [wm, ← cut_sq, prim0, prim0]; /-> ⊢ cut (-1) 1 x * (1 - x ^ 2) ^ 2 * x ^ a * (cut (-1) 1 x * (1 - x ^ 2) ^ 2 * x ^ b) = cut (-1) 1 x * cut (-1) 1 x * (1 - x ^ 2) ^ 4 * x ^ (a + b) -/ ring
lemma prim_d (a) : D1 (prim 0 a) (prim 1 a) := by
  have e (x : ℝ) : max (1 - x * x) 0 = cut (-1) 1 x * (1 - x ^ 2) := by
    unfold cut; split_ifs with h
    --> h : -1 < x ∧ x ≤ 1  ⊢ max (1 - x * x) 0 = 1 * (1 - x ^ 2)
    · rw [max_eq_left] <;> nlinarith
    --> h : ¬(-1 < x ∧ x ≤ 1)  ⊢ max (1 - x * x) 0 = 0 * (1 - x ^ 2)
    · rw [max_eq_right, zero_mul]; /-> ⊢ 1 - x * x ≤ 0 -/ rcases not_and_or.1 h with h | h <;> nlinarith
  convert ((D1.tp 0 1).comp (D1.id.mul .id)).mul ⟨hasDerivAt_pow a, by fun_prop⟩ using 2 with x x
  --> x : ℝ  ⊢ prim 0 a x = max (1 - x * x) 0 ^ (0 + 2) * x ^ a
  · rw [prim0, ← cut_sq, e]; /-> ⊢ cut (-1) 1 x * cut (-1) 1 x * (1 - x ^ 2) ^ 2 * x ^ a = (cut (-1) 1 x * (1 - x ^ 2)) ^ (0 + 2) * x ^ a -/ ring
  --> x : ℝ
  --> ⊢ prim 1 a x = -(↑0 + 2) * max (1 - x * x) 0 ^ (0 + 1) * (1 * x + x * 1) * x ^ a + max (1 - x * x) 0 ^ (0 + 2) * (↑a * x ^ (a - 1))
  · rw [e, prim, cut]; /-> ⊢ (if -1 < x ∧ x ≤ 1 then 1 else 0) * ∑ l ∈ range 3, ec 1 a l * x ^ (a + 2 * l - 1) = -(↑0 + 2) * ((if -1 < x ∧ x ≤ 1 then 1 else 0) * (1 - x ^ 2)) ^ (0 + 1) * (1 * x + x * 1) * x ^ a + ((if -1 < x ∧ x ≤ 1 then 1 else 0) * (1 - x ^ 2)) ^ (0 + 2) * (↑a * x ^ (a - 1)) -/ cases a <;> split_ifs <;> simp [ec, sum_range_succ] <;> ring
lemma prim_ov (d a b) : HI (fun x => prim d a x * prim d b x) (ov d a b) :=
  (HI.sum (range 3) fun l _ => HI.sum (range 3) fun k _ => (cut_pow zero_le_one ((a + 2 * l - d) + (b + 2 * k - d))).cm (ec d a l * ec d b k)).congr
    (fun x => by rw [prim, prim, mul_mul_mul_comm, cut_sq, sum_mul_sum]; simp only [mul_sum]; congrm ∑ _ ∈ _, ∑ _ ∈ _, ?_; /-> ⊢ ec d a x✝¹ * ec d b x✝ * (cut (-1) 1 x * x ^ (a + 2 * x✝¹ - d + (b + 2 * x✝ - d))) = cut (-1) 1 x * (ec d a x✝¹ * x ^ (a + 2 * x✝¹ - d) * (ec d b x✝ * x ^ (b + 2 * x✝ - d))) -/ ring)
    (by simp only [one_pow]; /-> ⊢ ∑ x ∈ range 3, ∑ x_1 ∈ range 3, ec d a x * ec d b x_1 * ((1 - (-1) ^ (a + 2 * x - d + (b + 2 * x_1 - d) + 1)) / (↑(a + 2 * x - d + (b + 2 * x_1 - d)) + 1)) = ov d a b -/ rfl)

def cel (c : ℕ) (x : ℝ) : ℝ := cut (-(1 / 8)) (1 / 8) (x - xc c)
lemma nu_hi (c m i) : HI (fun x => cel c x * (x - xc c) ^ i * x ^ m) (nu c m i) := by
  have h : HI (fun x => cut (-(1 / 8)) (1 / 8) x * x ^ i * (x + xc c) ^ m) (nu c m i) :=
    (HI.sum (range (m + 1)) fun r _ => (cut_pow (h := 1 / 8) (by simp) (r + i)).cm (xc c ^ (m - r) * m.choose r)).congr
      (fun x => by rw [add_pow, mul_sum]; congr 1; ext; ring) rfl
  exact HI.congr ⟨h.1.comp_sub_right (xc c), (integral_sub_right_eq_self (fun x => cut (-(1 / 8)) (1 / 8) x * x ^ i * (x + xc c) ^ m) _).trans h.2⟩ (by simp [cel]) rfl
lemma mu_hi (c i m) : HI (fun x => cel c x * (x - xc c) ^ i * ((1 - x ^ 2) ^ 4 * x ^ m)) (mu c m i) :=
  (HI.sum (range 5) fun l _ => (nu_hi c (m + 2 * l) i).cm ((-1) ^ l * Nat.choose 4 l)).congr (fun x => by simp [sum_range_succ, Nat.choose]; ring) rfl
lemma mu_hi' {c} (l : c < 8) (i m) : HI (fun x => cel c x * (x - xc c) ^ i * wm m x) (mu c m i) :=
  (mu_hi c i m).congr (fun x => by
    --> ⊢ cel c x * (x - xc c) ^ i * ((1 - x ^ 2) ^ 4 * x ^ m) = cel c x * (x - xc c) ^ i * wm m x
    have : (c:ℝ) + 1 ≤ 8 := mod_cast l
    have := c.cast_nonneg (α := ℝ)
    --> this : 0 ≤ ↑c
    rw [cel, cut, xc]; split_ifs
    --> h✝ : -(1 / 8) < x - (↑c / 4 - 7 / 8) ∧ x - (↑c / 4 - 7 / 8) ≤ 1 / 8
    --> ⊢ 1 * (x - (↑c / 4 - 7 / 8)) ^ i * ((1 - x ^ 2) ^ 4 * x ^ m) = 1 * (x - (↑c / 4 - 7 / 8)) ^ i * wm m x
    · rw [wm, cut, if_pos (by constructor <;> linarith)]; /-> ⊢ … = 1 * (x - (↑c / 4 - 7 / 8)) ^ i * (1 * (1 - x ^ 2) ^ 4 * x ^ m) -/ ring
    --> h✝ : ¬(-(1 / 8) < x - (↑c / 4 - 7 / 8) ∧ x - (↑c / 4 - 7 / 8) ≤ 1 / 8)
    --> ⊢ 0 * (x - (↑c / 4 - 7 / 8)) ^ i * ((1 - x ^ 2) ^ 4 * x ^ m) = 0 * (x - (↑c / 4 - 7 / 8)) ^ i * wm m x
    · simp) rfl

lemma Sepa.sum' {X I : Type} [MeasureSpace X] {u v : I → X → ℝ} (n) {K : ℕ → _} {M : ℕ → _} (h : ∀ r < n, Sepa u v (K r) (M r)) :
    Sepa u v (fun x y => ∑ r ∈ range n, K r x y) fun i j => ∑ r ∈ range n, M r i j := by
  induction n with
  --> h : ∀ r < 0, Sepa u v (K r) (M r)
  --> ⊢ Sepa u v (fun x y => ∑ r ∈ range 0, K r x y) fun i j => ∑ r ∈ range 0, M r i j
  | zero => exact .zero
  --> ih : (∀ r < n, Sepa u v (K r) (M r)) → Sepa u v (fun x y => ∑ r ∈ range n, K r x y) fun i j => ∑ r ∈ range n, M r i j
  --> h : ∀ r < n + 1, Sepa u v (K r) (M r)
  --> ⊢ Sepa u v (fun x y => ∑ r ∈ range (n + 1), K r x y) fun i j => ∑ r ∈ range (n + 1), M r i j
  | succ n ih => simpa only [sum_range_succ] using (ih fun r l => h r (by omega)).add (h n (by simp))

lemma tayl_ok {a u : ℝ} (p : 0 ≤ a) (q : a ≤ 13) (h : |u| ≤ 1 / 4) (x) : |∑ j ∈ range 80, tayl a x j * u ^ j - Real.exp (-a * (x + u) ^ 2)| ≤ 2e-16 := by
  have e : ∑ j ∈ range 80, tayl a x j * u ^ j = Real.exp (-a * x ^ 2) * ∑ k ∈ range 40, (-a * u * (u + 2 * x)) ^ k / k.factorial := by
    simp only [tayl, mul_assoc (Real.exp _), ← mul_sum, sum_mul, sum_comm (s := range 80)]
    --> ⊢ Real.exp (-a * x ^ 2) * ∑ x_1 ∈ range 40, ∑ y ∈ range (x_1 + 1), ∑ x_2 ∈ range 80, (if x_1 + y = x_2 then (-a) ^ x_1 / ↑x_1.factorial * (2 * x) ^ (x_1 - y) * ↑(x_1.choose y) else 0) * u ^ x_2 = …
    refine congrArg _ (sum_congr rfl fun k m => ?_)
    --> k : ℕ;  m : k ∈ range 40
    --> ⊢ ∑ y ∈ range (k + 1), ∑ x_1 ∈ range 80, (if k + y = x_1 then (-a) ^ k / ↑k.factorial * (2 * x) ^ (k - y) * ↑(k.choose y) else 0) * u ^ x_1 = …
    rw [mul_pow _ (_ + _), add_pow, mul_sum, sum_div]
    --> ⊢ … = ∑ i ∈ range (k + 1), (-a * u) ^ k * (u ^ i * (2 * x) ^ (k - i) * ↑(k.choose i)) / ↑k.factorial
    refine sum_congr rfl fun l n => ?_
    --> l : ℕ;  n : l ∈ range (k + 1)
    --> ⊢ ∑ x_1 ∈ range 80, (if k + l = x_1 then (-a) ^ k / ↑k.factorial * (2 * x) ^ (k - l) * ↑(k.choose l) else 0) * u ^ x_1 = (-a * u) ^ k * (u ^ l * (2 * x) ^ (k - l) * ↑(k.choose l)) / ↑k.factorial
    simp only [ite_mul, zero_mul, sum_ite_eq]
    --> ⊢ (if k + l ∈ range 80 then … * u ^ (k + l) else 0) = …
    rw [if_pos (by simp at m n ⊢; omega), mul_pow (-a)]; /-> ⊢ … = (-a) ^ k * u ^ k * … / ↑k.factorial -/ ring
  have b : -a * x ^ 2 + 4 * |-a * u * (u + 2 * x)| ≤ 16.25 := by
    grw [abs_mul, abs_mul, abs_add_le, abs_mul, h, h, abs_neg, abs_of_nonneg p, abs_two, ← sq_abs]
    --> ⊢ -a * |x| ^ 2 + 4 * (a * (1 / 4) * (1 / 4 + 2 * |x|)) ≤ 16.25
    linear_combination a * sq_nonneg (|x| - 1) + 1.25 * q
  rw [e, show -a * (x + u) ^ 2 = -a * x ^ 2 + -a * u * (u + 2 * x) by ring, Real.exp_add, ← mul_sub, abs_mul, Real.abs_exp, abs_sub_comm]
  --> ⊢ Real.exp (-a * x ^ 2) * |Real.exp (-a * u * (u + 2 * x)) - ∑ k ∈ range 40, (-a * u * (u + 2 * x)) ^ k / ↑k.factorial| ≤ 2e-16
  clear e
  generalize -a * u * (u + 2 * x) = z at *
  --> z : ℝ;  b : -a * x ^ 2 + 4 * |z| ≤ 16.25
  --> ⊢ Real.exp (-a * x ^ 2) * |Real.exp z - ∑ k ∈ range 40, z ^ k / ↑k.factorial| ≤ 2e-16
  have s (z : ℝ) : HasSum (fun k => z ^ (k + 40) / (k + 40).factorial) (Real.exp z - ∑ k ∈ range 40, z ^ k / k.factorial) :=
    (hasSum_nat_add_iff' (f := fun k => z ^ k / k.factorial) 40).2 (Real.exp_eq_exp_ℝ ▸ NormedSpace.expSeries_div_hasSum_exp z)
  have := (s z).norm_le_of_bounded ((s (4 * |z|)).div_const (4 ^ 40)) fun k => by
    --> k : ℕ  ⊢ ‖z ^ (k + 40) / ↑(k + 40).factorial‖ ≤ (4 * |z|) ^ (k + 40) / ↑(k + 40).factorial / 4 ^ 40
    rw [norm_div, norm_pow, Real.norm_natCast, div_right_comm, mul_pow, mul_div_right_comm, pow_add 4, mul_div_cancel_right₀ _ (by simp)]
    --> ⊢ ‖z‖ ^ (k + 40) / ↑(k + 40).factorial ≤ 4 ^ k * |z| ^ (k + 40) / ↑(k + 40).factorial
    gcongr ?_ / _; /-> ⊢ ‖z‖ ^ (k + 40) ≤ 4 ^ k * |z| ^ (k + 40) -/ exact le_mul_of_one_le_left (by positivity) (one_le_pow₀ (by simp))
  --> this : ‖Real.exp z - ∑ k ∈ range 40, z ^ k / ↑k.factorial‖ ≤ (Real.exp (4 * |z|) - ∑ k ∈ range 40, (4 * |z|) ^ k / ↑k.factorial) / 4 ^ 40
  grw [← Real.norm_eq_abs, this, sub_le_self _ (by positivity), ← mul_div_assoc, ← Real.exp_add, b]
  --> ⊢ Real.exp 16.25 / 4 ^ 40 ≤ 2e-16
  have : Real.exp 16.25 ≤ 2.7182818286 ^ 17 := by grw [← Real.exp_one_lt_d9.le, Real.exp_one_pow]; /-> ⊢ Real.exp 16.25 ≤ Real.exp ↑17 -/ norm_num
  grw [this]; /-> ⊢ 2.7182818286 ^ 17 / 4 ^ 40 ≤ 2e-16 -/ norm_num

lemma cel_ex {x} (h : |x| < 1) : ∃ c < 8, |x - xc c| ≤ 1 / 8 ∧ ∀ d, cel d x = if d = c then 1 else 0 := by
  obtain ⟨a, b⟩ := abs_lt.1 h
  --> a : -1 < x;  b : x < 1
  obtain ⟨c, e⟩ := Nat.exists_eq_add_one.2 (Nat.ceil_pos.2 (show 0 < 4 * x + 4 by linarith))
  --> c : ℕ;  e : ⌈4 * x + 4⌉₊ = c + 1
  have k (d : ℕ) : -(1 / 8) < x - xc d ∧ x - xc d ≤ 1 / 8 ↔ d = c := by
    rw [eq_comm, ← add_left_inj 1, ← e, Nat.ceil_eq_iff (by simp), xc]; push_cast
    --> ⊢ -(1 / 8) < x - (↑d / 4 - 7 / 8) ∧ x - (↑d / 4 - 7 / 8) ≤ 1 / 8 ↔ ↑d < 4 * x + 4 ∧ 4 * x + 4 ≤ ↑d + 1
    constructor <;> intro h <;> constructor <;> linarith
  obtain ⟨u, v⟩ := (k c).2 rfl
  --> u : -(1 / 8) < x - xc c;  v : x - xc c ≤ 1 / 8
  exact ⟨c, by unfold xc at u; rify; linarith, abs_le.2 ⟨u.le, v⟩, fun d => by simp only [cel, cut, k]⟩

lemma gauss_sep {a : ℝ} (p : 0 ≤ a) (q : a ≤ 13) (δ) : ∃ K, Sepa wm wm K
    (fun m n => ∑ e ∈ range 15, ∑ j ∈ range 80, tayl a (δ + (e - 7) / 4) j * Mom e m n j) ∧
    ∀ x y, |x| < 1 → |y| < 1 → |K x y - Real.exp (-a * (δ + x - y) ^ 2)| ≤ 2e-16 := by
  refine ⟨_, .sum 15 fun e => .sum 80 fun j => .cm (.sum' 8 fun c lc => .sum' 8 fun d ld => .ite
    ((Sepa.sum (j + 1) fun i => (Sepa.base (mu_hi' lc i) (mu_hi' ld (j - i))).cm (bino j i)).congr
      (K' := fun x y => cel d y * (cel c x * ((x - xc c) - (y - xc d)) ^ j)) (fun x y => ?_) fun _ _ => rfl) _) _, fun x y hx hy => ?_⟩
  --> e j c : ℕ;  lc : c < 8;  d : ℕ;  ld : d < 8;  x y : ℝ
  --> ⊢ ∑ r ∈ range (j + 1), bino j r * (cel c x * (x - xc c) ^ r * (cel d y * (y - xc d) ^ (j - r))) = cel d y * (cel c x * (x - xc c - (y - xc d)) ^ j)
  · rw [sub_pow (_ - _), mul_sum, mul_sum]; congr 1; ext; unfold bino; /-> ⊢ (-1) ^ (x✝ + j) * ↑(j.choose x✝) * (cel c x * (x - xc c) ^ x✝ * (cel d y * (y - xc d) ^ (j - x✝))) = cel d y * (cel c x * ((-1) ^ (x✝ + j) * (x - xc c) ^ x✝ * (y - xc d) ^ (j - x✝) * ↑(j.choose x✝))) -/ ring
  --> x y : ℝ;  hx : |x| < 1;  hy : |y| < 1
  --> ⊢ |(∑ r ∈ range 15, ∑ r_1 ∈ range 80, tayl a (δ + (↑r - 7) / 4) r_1 * ∑ r_2 ∈ range 8, ∑ r_3 ∈ range 8, if r_2 + 7 = r_3 + r then cel r_3 y * (cel r_2 x * (x - xc r_2 - (y - xc r_3)) ^ r_1) else 0) - Real.exp (-a * (δ + x - y) ^ 2)| ≤ 2e-16
  obtain ⟨c, c1, c2, c3⟩ := cel_ex hx
  --> c : ℕ;  c1 : c < 8;  c2 : |x - xc c| ≤ 1 / 8;  c3 : ∀ (d : ℕ), cel d x = if d = c then 1 else 0
  obtain ⟨d, d1, d2, d3⟩ := cel_ex hy
  --> d : ℕ;  d1 : d < 8;  d2 : |y - xc d| ≤ 1 / 8;  d3 : ∀ (d_1 : ℕ), cel d_1 y = if d_1 = d then 1 else 0
  have k (e j : ℕ) : ∑ u ∈ range 8, ∑ v ∈ range 8, (if u + 7 = v + e then cel v y * (cel u x * ((x - xc u) - (y - xc v)) ^ j) else 0) =
      if e = c + 7 - d then ((x - xc c) - (y - xc d)) ^ j else 0 := by
    rw [sum_eq_single c, sum_eq_single d] <;> simp +contextual [c3, d3, c1, d1, show c + 7 = d + e ↔ e = c + 7 - d by omega]
  simp only [k, mul_ite, mul_zero, sum_ite_irrel, sum_const_zero, sum_ite_eq', mem_range]
  --> ⊢ |(if c + 7 - d < 15 then ∑ x_1 ∈ range 80, tayl a (δ + (↑(c + 7 - d) - 7) / 4) x_1 * (x - xc c - (y - xc d)) ^ x_1 else 0) - Real.exp (-a * (δ + x - y) ^ 2)| ≤ 2e-16
  rw [if_pos (by omega)]
  --> ⊢ |… - Real.exp (-a * (δ + x - y) ^ 2)| ≤ 2e-16
  convert tayl_ok p q (u := (x - xc c) - (y - xc d)) ((abs_sub _ _).trans (by linarith)) _ using 6
  --> ⊢ δ + x - y = δ + (↑(c + 7 - d) - 7) / 4 + (x - xc c - (y - xc d))
  rw [Nat.cast_sub (by omega)]; push_cast [xc]; /-> ⊢ δ + x - y = δ + (↑c + 7 - ↑d - 7) / 4 + (x - (↑c / 4 - 7 / 8) - (y - (↑d / 4 - 7 / 8))) -/ ring

/-- An orbital centred at `(u, v)`, differentiated `d` and `e` times in the scaled coordinates. -/
def ob (w u v : ℝ) (c : ℕ → ℝ) (d e : ℕ) (y : Space) : ℝ :=
  ∑ k ∈ range 120, c k / w * (prim d (px k) (1 / w * (y 0 - u)) * prim e (py k) (1 / w * (y 1 - v)))
def Sqr (w u v : ℝ) : Set Space := {y | |y 0 - u| < w ∧ |y 1 - v| < w}
lemma ob_h1 (w u v c) : H1 (ob w u v c 0 0) fun k y => 1 / w * ob w u v c (1 - k) k y := by
  have := fun a => (prim_d a).c; have := fun a => (prim_d a).2
  --> this✝ : ∀ (a : ℕ), Continuous (prim 0 a);  this : ∀ (a : ℕ), Continuous (prim 1 a)
  refine ⟨by unfold ob; fun_prop, fun k => by fin_cases k <;> simp only [ob, Nat.reduceSub] <;> fun_prop, fun i => ?_⟩
  --> κ✝ : Type;  i : κ✝
  --> ⊢ HG (fun x => ob w u v c 0 0 (x i)) fun a x => if a.1 = i then 1 / w * ob w u v c (1 - ↑a.2) (↑a.2) (x i) else 0
  have d (a u k) := (HG.coord i k).comp ((prim_d a).comp ((D1.id.sub (.const u)).cmul (1 / w)))
  --> d : ∀ (a : ℕ) (u : ℝ) (k : Fin 2), HG (fun x => prim 0 a (1 / w * ((x i).ofLp k - u))) fun a_1 x => prim 1 a (1 / w * ((x i).ofLp k - u)) * (1 / w * (1 - 0)) * if a_1 = (i, k) then 1 else 0
  refine (HG.sum _ fun k => (HG.const _).mul ((d _ u 0).mul (d _ v 1))).congr fun ⟨j, k⟩ x => ?_
  --> x✝ : κ✝ × Fin 2;  x : Conf κ✝;  j : κ✝;  k : Fin 2  ⊢ (long)
  by_cases e : j = i <;> fin_cases k <;> simp [e, ob, mul_sum] <;> exact sum_congr rfl fun _ _ => by ring
lemma ob_ov {w} (p : 0 < w) (u v c c' d e) : HI (fun y => ob w u v c d e y * ob w u v c' d e y)
    (∑ k ∈ range 120, ∑ l ∈ range 120, c k * c' l * (ov d (px k) (px l) * ov e (py k) (py l))) := by
  simp only [ob, sum_mul_sum]
  --> ⊢ HI (fun y => ∑ i ∈ range 120, ∑ j ∈ range 120, c i / w * (prim d (px i) (1 / w * (y.ofLp 0 - u)) * prim e (py i) (1 / w * (y.ofLp 1 - v))) * (c' j / w * (prim d (px j) (1 / w * (y.ofLp 0 - u)) * prim e (py j) (1 / w * (y.ofLp 1 - v))))) …
  exact .sum _ fun k _ => .sum _ fun l _ => ((((prim_ov d (px k) (px l)).aff p u).plane ((prim_ov e (py k) (py l)).aff p v)).cm (c k * c' l)).congr (fun _ => by ring) rfl
lemma scaled {w x : ℝ} (p : 0 < w) : |1 / w * x| < 1 ↔ |x| < w := by simp [abs_of_pos p, inv_mul_lt_iff₀ p]
lemma ob_su {w} (p : 0 < w) {u v c y} (n : ob w u v c 0 0 y ≠ 0) : y ∈ Sqr w u v := by
  obtain ⟨k, -, n⟩ := exists_ne_zero_of_sum_ne_zero n
  --> k : ℕ
  --> n : c k / w * (prim 0 (px k) (1 / w * (y.ofLp 0 - u)) * prim 0 (py k) (1 / w * (y.ofLp 1 - v))) ≠ 0
  have z {a x} (n : prim 0 a x ≠ 0) : |x| < 1 := by
    rw [prim0, cut] at n; split_ifs at n with h
    --> h : -1 < x ∧ x ≤ 1;  n : 1 * (1 - x ^ 2) ^ 2 * x ^ a ≠ 0
    · exact abs_lt.2 ⟨h.1, h.2.lt_of_ne fun e => by simp [e] at n⟩
    --> h : ¬(-1 < x ∧ x ≤ 1);  n : 0 * (1 - x ^ 2) ^ 2 * x ^ a ≠ 0
    · simp at n
  exact (mul_ne_zero_iff.1 (right_ne_zero_of_mul n)).imp (fun n => (scaled p).1 (z n)) fun n => (scaled p).1 (z n)

lemma ob_mul (F : Facts) (w u v c c' y) : ob w u v c 0 0 y * ob w u v c' 0 0 y = ∑ m ∈ range 435,
    (∑ k ∈ range 120, if dix k m < 120 ∧ pix k (dix k m) = m then c k * c' (dix k m) else 0) *
    (1 / w * wm (px m) (1 / w * (y 0 - u)) * (1 / w * wm (py m) (1 / w * (y 1 - v)))) := by
  rw [ob, ob, sum_mul_sum]; simp only [sum_mul, sum_comm (s := range 435)]
  refine sum_congr rfl fun k m => ?_
  --> k : ℕ;  m : k ∈ range 120
  --> ⊢ ∑ x ∈ range 120, c k / w * (prim 0 (px k) (1 / w * (y.ofLp 0 - u)) * prim 0 (py k) (1 / w * (y.ofLp 1 - v))) * (c' x / w * (prim 0 (px x) (1 / w * (y.ofLp 0 - u)) * prim 0 (py x) (1 / w * (y.ofLp 1 - v)))) = ∑ x ∈ range 435, (if dix k x < 120 ∧ pix k (dix k x) = x then c k * c' (dix k x) else 0) * (1 / w * wm (px x) (1 / w * (y.ofLp 0 - u)) * (1 / w * wm (py x) (1 / w * (y.ofLp 1 - v))))
  have f (l) (n : l ∈ range 120) := F.pix k (mem_range.1 m) l (mem_range.1 n)
  --> f : ∀ l ∈ range 120, pix k l < 435 ∧ px (pix k l) = px k + px l ∧ py (pix k l) = py k + py l ∧ dix k (pix k l) = l
  simp only [ite_mul, zero_mul, ← sum_filter]
  --> ⊢ … = ∑ a ∈ range 435 with dix k a < 120 ∧ pix k (dix k a) = a, c k * c' (dix k a) * (1 / w * wm (px a) (1 / w * (y.ofLp 0 - u)) * (1 / w * wm (py a) (1 / w * (y.ofLp 1 - v))))
  refine sum_nbij' (pix k) (dix k) (fun l n => by simp [f l n, mem_range.1 n]) (by simp +contextual) (fun l n => (f l n).2.2.2) (by simp) fun l n => ?_
  --> l : ℕ;  n : l ∈ range 120
  --> ⊢ … * (c' l / w * (prim 0 (px l) (1 / w * (y.ofLp 0 - u)) * prim 0 (py l) (1 / w * (y.ofLp 1 - v)))) = c k * c' (dix k (pix k l)) * (1 / w * wm (px (pix k l)) (1 / w * (y.ofLp 0 - u)) * (1 / w * wm (py (pix k l)) (1 / w * (y.ofLp 1 - v))))
  simp only [f l n, ← prim_mul]; /-> ⊢ … = c k * c' l * (1 / w * (prim 0 (px k) (1 / w * (y.ofLp 0 - u)) * prim 0 (px l) (1 / w * (y.ofLp 0 - u))) * (1 / w * (prim 0 (py k) (1 / w * (y.ofLp 1 - v)) * prim 0 (py l) (1 / w * (y.ofLp 1 - v))))) -/ ring

lemma pot_sep (F : Facts) {w} (p : 0 < w) (q : ∀ g < 24, ga g * w ^ 2 < 13) {u v u' v' : ℝ} (r : (|u - u'| + 2 * w) ^ 2 + (|v - v'| + 2 * w) ^ 2 < 320) :
    let M (δ m n g) := ∑ e ∈ range 15, ∑ j ∈ range 80, tayl (ga g * w ^ 2) (δ / w + (e - 7) / 4) j * Mom e m n j
    let W (u v) (i : ℕ × ℕ) (y : Space) := 1 / w * wm i.1 (1 / w * (y 0 - u)) * (1 / w * wm i.2 (1 / w * (y 1 - v)))
    ∃ K, Sepa (W u v) (W u' v') K (fun i j => ∑ g ∈ range 24, gc g * (M (u - u') i.1 j.1 g * M (v - v') i.2 j.2 g)) ∧
      ∀ x ∈ Sqr w u v, ∀ y ∈ Sqr w u' v', vv (sd x y) ≤ K x y := by
  choose! K s e using fun g (l : g < 24) => gauss_sep (mul_nonneg (F.ga.1 g l).le (sq_nonneg w)) (q g l).le
  --> K : ℕ → ℝ → ℝ → ℝ → ℝ
  --> s : ∀ g < 24, ∀ (δ : ℝ), Sepa wm wm (K g δ) fun m n => ∑ e ∈ range 15, ∑ j ∈ range 80, tayl (ga g * w ^ 2) (δ + (↑e - 7) / 4) j * Mom e m n j
  --> e : ∀ g < 24, ∀ (δ x y : ℝ), |x| < 1 → |y| < 1 → |K g δ x y - Real.exp (-(ga g * w ^ 2) * (δ + x - y) ^ 2)| ≤ 2e-16
  refine ⟨_, .sum' 24 fun g l => (((s g l _).aff p u u').plane ((s g l _).aff p v v')).cm _, fun x hx y hy => ?_⟩
  --> x : Space;  hx : x ∈ Sqr w u v;  y : Space;  hy : y ∈ Sqr w u' v'
  --> ⊢ vv (sd x y) ≤ ∑ r ∈ range 24, gc r * (K r ((u - u') / w) (1 / w * (x.ofLp 0 - u)) (1 / w * (y.ofLp 0 - u')) * K r ((v - v') / w) (1 / w * (x.ofLp 1 - v)) (1 / w * (y.ofLp 1 - v')))
  have d {x y u u'} (a : |x - u| < w) (b : |y - u'| < w) : (x - y) ^ 2 ≤ (|u - u'| + 2 * w) ^ 2 := by
    apply sq_le_sq' <;> linarith [abs_lt.1 a, abs_lt.1 b, le_abs_self (u - u'), neg_le_abs (u - u')]
  have k {x y u u' g} (l : g < 24) (a : |x - u| < w) (b : |y - u'| < w) : |K g ((u - u') / w) (1 / w * (x - u)) (1 / w * (y - u')) -
      Real.exp (-ga g * (x - y) ^ 2)| ≤ 2e-16 ∧ |Real.exp (-ga g * (x - y) ^ 2)| ≤ 1 := by
    refine ⟨?_, by simp [F.ga.1 g l, sq_nonneg]⟩
    --> ⊢ |K g ((u - u') / w) (1 / w * (x - u)) (1 / w * (y - u')) - Real.exp (-ga g * (x - y) ^ 2)| ≤ 2e-16
    convert e g l ((u - u') / w) _ _ ((scaled p).2 a) ((scaled p).2 b) using 4
    --> ⊢ -ga g * (x - y) ^ 2 = -(ga g * w ^ 2) * ((u - u') / w + 1 / w * (x - u) - 1 / w * (y - u')) ^ 2
    field_simp; /-> ⊢ -(ga g * (x - y) ^ 2) = -(ga g * (u - u' + (x - u) - (y - u')) ^ 2) -/ ring
  trans gsum 0 (sd x y) - (∑ g ∈ range 24, |gc g|) * 1e-15
  --> ⊢ vv (sd x y) ≤ gsum 0 (sd x y) - (∑ g ∈ range 24, |gc g|) * 1e-15
  · linarith [gs_ok F (sd_nn x y) ((add_le_add (d hx.1 hy.1) (d hx.2 hy.2)).trans r.le), F.ga.2]
  --> ⊢ gsum 0 (sd x y) - (∑ g ∈ range 24, |gc g|) * 1e-15 ≤ …
  rw [gsum, sum_mul, ← sum_sub_distrib]
  --> ⊢ ∑ x_1 ∈ range 24, (gc x_1 * ga x_1 ^ 0 * Real.exp (-ga x_1 * sd x y) - |gc x_1| * 1e-15) ≤ …
  refine sum_le_sum fun g m => ?_
  --> g : ℕ;  m : g ∈ range 24
  --> ⊢ gc g * ga g ^ 0 * Real.exp (-ga g * sd x y) - |gc g| * 1e-15 ≤ gc g * (K g ((u - u') / w) (1 / w * (x.ofLp 0 - u)) (1 / w * (y.ofLp 0 - u')) * K g ((v - v') / w) (1 / w * (x.ofLp 1 - v)) (1 / w * (y.ofLp 1 - v')))
  obtain ⟨a, b⟩ := k (mem_range.1 m) hx.1 hy.1
  --> a : |K g ((u - u') / w) (1 / w * (x.ofLp 0 - u)) (1 / w * (y.ofLp 0 - u')) - Real.exp (-ga g * (x.ofLp 0 - y.ofLp 0) ^ 2)| ≤ 2e-16
  --> b : |Real.exp (-ga g * (x.ofLp 0 - y.ofLp 0) ^ 2)| ≤ 1
  obtain ⟨c, d⟩ := k (mem_range.1 m) hx.2 hy.2
  --> c : |K g ((v - v') / w) (1 / w * (x.ofLp 1 - v)) (1 / w * (y.ofLp 1 - v')) - Real.exp (-ga g * (x.ofLp 1 - y.ofLp 1) ^ 2)| ≤ 2e-16
  --> d : |Real.exp (-ga g * (x.ofLp 1 - y.ofLp 1) ^ 2)| ≤ 1
  rw [sd, mul_add, Real.exp_add]
  --> ⊢ gc g * ga g ^ 0 * (Real.exp (-ga g * (x.ofLp 0 - y.ofLp 0) ^ 2) * Real.exp (-ga g * (x.ofLp 1 - y.ofLp 1) ^ 2)) - |gc g| * 1e-15 ≤ …
  linarith only [(abs_le.1 (abs_mul_le' (le_refl |gc g|) (abs_add2 (abs_mul_le' a c) (abs_add2 (abs_mul_le' a d) (abs_mul_le' b c))))).1, abs_nonneg (gc g)]

lemma pr_comm (a b) : pr a b = pr b a := by simp only [pr, max_comm, min_comm]
lemma psd_fin {n M} (h : psd n M) (x : Fin n → ℝ) : 0 ≤ ∑ a : Fin n, ∑ b : Fin n, x a * M a b * x b := by
  simpa [sum_range] using h fun i => if l : i < n then x ⟨i, l⟩ else 0
lemma psd_pd {n} {M : ℕ → ℝ} (h : psd n fun a b => M (pr a b)) : PD fun a b : Fin n => M (pr a b) := .of (fun a b => by rw [pr_comm]) (psd_fin h)
lemma psd_pd2 {n} (M : ℕ → ℕ → ℝ) (h : psd (n * n) fun i j => M (pr (i / n) (j / n)) (pr (i % n) (j % n))) :
    PD2 fun p q : Fin n × Fin n => M (pr p.1 p.2) (pr q.1 q.2) := by
  have k : PD fun i j : Fin (n * n) => M (pr (finProdFinEquiv.symm i).1 (finProdFinEquiv.symm j).1) (pr (finProdFinEquiv.symm i).2 (finProdFinEquiv.symm j).2) :=
    .of (fun a b => congrArg₂ M (pr_comm ..) (pr_comm ..)) (psd_fin h)
  simpa only [PD2, Equiv.symm_apply_apply] using k.comp finProdFinEquiv

lemma Tr_apply {d χ} (A : Fin d → Mx χ) (O X j v) : Tr A O X j v = ∑ i, ∑ a, A a i j * ∑ u, X i u * ∑ b, O a b * A b u v := by
  simp only [Tr, Matrix.sum_apply, Matrix.smul_apply, mul_assoc, Matrix.mul_apply, Matrix.transpose_apply, smul_eq_mul, mul_sum,
    sum_comm (γ := Fin χ) (α := Fin d)]
  --> ⊢ ∑ x, ∑ x_1, ∑ x_2, ∑ i, O x x_1 * (A x x_2 j * (X x_2 i * A x_1 i v)) = ∑ x, ∑ y, ∑ x_1, ∑ i, A x x_1 j * (X x_1 i * (O x y * A y i v))
  congrm ∑ _, ∑ _, ∑ _, ∑ _, ?_; /-> x✝³ x✝² : Fin d  ⊢ O x✝³ x✝² * (A x✝³ x✝¹ j * (X x✝¹ x✝ * A x✝² x✝ v)) = A x✝³ x✝¹ j * (X x✝¹ x✝ * (O x✝³ x✝² * A x✝² x✝ v)) -/ ring

end

noncomputable section
open MeasureTheory Filter Topology Finset Numerics

/-! ## Checking trial state U -/

namespace TrialU
def A (m : ℕ) (a : Fin ndU) : Mx nxU := .of fun i j => mpsU (m % 4) j i a
def S (m : ℕ) (a b : Fin ndU) : ℝ := SSU (m % 4) a b
def σ (m : ℕ) : Mx nxU := .diagonal fun i => sigU (m % 4) i

def XX (t y r : ℕ) : ℕ → ℕ → ℕ → ℝ
  | 0 => fun j v => ∑ i ∈ range nxU, ∑ a ∈ range ndU, mpsU ((t + 0) % 4) j i a * (sigU ((t + 0) % 4) i * ∑ b ∈ range ndU, opU y r 0 (pr a b) * mpsU ((t + 0) % 4) v i b)
  | n + 1 => fun j v => ∑ i ∈ range nxU, ∑ a ∈ range ndU, mpsU ((t + (n + 1)) % 4) j i a * ∑ u ∈ range nxU, XX t y r n i u * SAU ((t + (n + 1)) % 4) v a u

lemma win_eq (m y r) {k} (l : k < 8) : (Tr (A (m + (k + 1))) (fun a b => opU y r 1 (pr a b)) (Opn A S σ m (fun a b => opU y r 0 (pr a b)) k)).trace =
    winU (m % 4) (k + 1) y r := by
  have e (k i j) : Opn A S σ m (fun a b => opU y r 0 (pr a b)) k i j = XX (m % 4) y r k i j := by
    induction k generalizing i j with
    --> l : k < 8  ⊢ Opn A S σ m (fun a b => opU y r 0 (pr ↑a ↑b)) 0 i j = XX (m % 4) y r 0 ↑i ↑j
    | zero => simp [Opn, XX, Tr_apply, sum_range, A, σ, Matrix.diagonal_apply]
    --> ih : ∀ (i j : Fin nxU), Opn A S σ m (fun a b => opU y r 0 (pr ↑a ↑b)) k i j = XX (m % 4) y r k ↑i ↑j
    --> ⊢ Opn A S σ m (fun a b => opU y r 0 (pr ↑a ↑b)) (k + 1) i j = XX (m % 4) y r (k + 1) ↑i ↑j
    | succ k ih => simp only [Opn, Tr_apply, ih]; /-> ⊢ ∑ x, ∑ x_1, A (m + (k + 1)) x_1 x i * ∑ x_2, XX (m % 4) y r k ↑x ↑x_2 * ∑ b, S (m + (k + 1)) x_1 b * A (m + (k + 1)) b x_2 j = XX (m % 4) y r (k + 1) ↑i ↑j -/ simp [XX, sum_range, A, S, SAU]
  unfold winU
  extract_lets Y0 X0 Y1 X1 Y2 X2 Y3 X3 Y4 X4 Y5 X5 Y6 X6 Y7 X7 X OA
  --> Y0 : ℕ → ℕ → ℕ → ℝ;  X0 : ℕ → ℕ → ℝ;  Y1 : ℕ → ℕ → ℕ → ℝ;  X1 : ℕ → ℕ → ℝ;  Y2 : ℕ → ℕ → ℕ → ℝ
  --> X2 : ℕ → ℕ → ℝ;  Y3 : ℕ → ℕ → ℕ → ℝ;  X3 : ℕ → ℕ → ℝ;  Y4 : ℕ → ℕ → ℕ → ℝ;  X4 : ℕ → ℕ → ℝ
  --> Y5 : ℕ → ℕ → ℕ → ℝ;  X5 : ℕ → ℕ → ℝ;  Y6 : ℕ → ℕ → ℕ → ℝ;  X6 : ℕ → ℕ → ℝ;  Y7 : ℕ → ℕ → ℕ → ℝ
  --> X7 X : ℕ → ℕ → ℝ;  OA : ℕ → ℕ → ℕ → ℝ
  --> ⊢ … = ∑ j ∈ range nxU, ∑ i ∈ range nxU, ∑ a ∈ range ndU, mpsU ((m % 4 + (k + 1)) % 4) j i a * ∑ u ∈ range nxU, X i u * OA j a u
  have e0 : XX (m % 4) y r 0 = X0 := by rw [XX]
  have e1 : XX (m % 4) y r 1 = X1 := by rw [XX, e0]
  have e2 : XX (m % 4) y r 2 = X2 := by rw [XX, e1]
  have e3 : XX (m % 4) y r 3 = X3 := by rw [XX, e2]
  have e4 : XX (m % 4) y r 4 = X4 := by rw [XX, e3]
  have e5 : XX (m % 4) y r 5 = X5 := by rw [XX, e4]
  have e6 : XX (m % 4) y r 6 = X6 := by rw [XX, e5]
  have e7 : XX (m % 4) y r 7 = X7 := by rw [XX, e6]
  have : X = XX (m % 4) y r k := by ext i u; simp only [X]; clear_value X; /-> i u : ℕ  ⊢ (if k + 1 = 1 then X0 i u else if k + 1 = 2 then X1 i u else if k + 1 = 3 then X2 i u else if k + 1 = 4 then X3 i u else if k + 1 = 5 then X4 i u else if k + 1 = 6 then X5 i u else if k + 1 = 7 then X6 i u else X7 i u) = XX (m % 4) y r k i u -/ interval_cases k <;> simp only [e0, e1, e2, e3, e4, e5, e6, e7] <;> rfl
  simp only [this, Matrix.trace, Matrix.diag, Tr_apply, e]; /-> ⊢ ∑ i, ∑ x, ∑ x_1, A (m + (k + 1)) x_1 x i * ∑ x_2, XX (m % 4) y r k ↑x ↑x_2 * ∑ b, opU y r 1 (pr ↑x_1 ↑b) * A (m + (k + 1)) b x_2 i = ∑ x ∈ range nxU, ∑ x_1 ∈ range nxU, ∑ x_2 ∈ range ndU, mpsU ((m % 4 + (k + 1)) % 4) x x_1 x_2 * ∑ x_3 ∈ range nxU, XX (m % 4) y r k x_1 x_3 * OA x x_2 x_3 -/ simp [sum_range, A, OA]

variable (F : Facts)
include F
lemma w0 : 0 < wwU := one_pos.trans F.geoU.1
lemma sym (f : ℕ → ℝ) (a b : Fin ndU) : f (px (pr a b)) * f (px (pr a b) + py (pr a b)) = f a * f b := by
  obtain ⟨u, v⟩ := F.prU a a.2 b b.2
  --> u : px (pr ↑a ↑b) = min ↑a ↑b;  v : px (pr ↑a ↑b) + py (pr ↑a ↑b) = max ↑a ↑b
  rw [v, u, fn_min_mul_fn_max]
lemma one_hi (t u v d e) (a b : Fin ndU) : HI (fun y => ob wwU u v (orbU t a) d e y * ob wwU u v (orbU t b) d e y) (oneU d e t (pr a b)) :=
  (ob_ov (w0 F) u v _ _ d e).congr (fun y => sym F (fun a => ob wwU u v (orbU t a) d e y) a b) rfl

lemma ch : Ch A S σ := by
  have s (m) : PD (S m) := .of (fun a b => congrArg (oneU 0 0 _) (pr_comm ..)) fun x =>
    (HI.sum univ fun a _ => HI.sum univ fun b _ => ((one_hi F (m % 4) 0 0 0 0 a b).cm (x a * x b)).congr
      (fun y => mul_mul_mul_comm ..) (mul_right_comm ..)).nn fun y => by rw [← sum_mul_sum]; /-> m : ℕ;  x : Fin ndU → ℝ;  y : Space  ⊢ 0 ≤ (∑ i, x i * ob wwU 0 0 (orbU (m % 4) ↑i) 0 0 y) * ∑ j, x j * ob wwU 0 0 (orbU (m % 4) ↑j) 0 0 y -/ exact mul_self_nonneg _
  have f (m : ℕ) := F.mpsU (m % 4) (by omega)
  --> f : ∀ (m : ℕ), (∀ i < nxU, 0 < sigU (m % 4) i) ∧ 1 < ∑ i ∈ range nxU, sigU (m % 4) i ∧ (psd nxU fun i j => 1.000000000001 * dgU ((m % 4 + 1) % 4) i j - fwdU (m % 4) i j) ∧ (psd nxU fun i j => fwdU (m % 4) i j - 0.999999999999 * dgU ((m % 4 + 1) % 4) i j) ∧ (psd nxU fun i j => (1.000000000001 * if i = j then 1 else 0) - bwdU (m % 4) i j) ∧ psd ndU fun a b => TTU (m % 4) a b
  have p (m) : (σ m).PosSemidef := .diagonal fun i => ((f m).1 i i.2).le
  have k {X : Mx nxU} {M} (h : X.IsHermitian) (p : psd nxU M) (e : ∀ i j, X i j = M i j) : X.PosSemidef :=
    PD.of (K := X) (fun a b => h.apply b a) (by simpa only [e] using psd_fin p)
  have t (m) := (Tr_psd (A m) (s m) (p m)).1
  --> t : ∀ (m : ℕ), Matrix.IsHermitian (Tr (A m) (S m) (σ m))
  refine ⟨s, p, fun m => by simpa [σ, sum_range] using (f m).2.1.le, fun m => k (((p _).smul (by norm_num)).1.sub (t m)) (f m).2.2.1 ?_,
    fun m => k ((t m).sub ((p _).smul (by norm_num)).1) (f m).2.2.2.1 ?_,
    fun m => k ((Matrix.PosSemidef.one.smul (by norm_num)).1.sub (Tr_psd _ (s m) .one).1) (f m).2.2.2.2.1 ?_⟩ <;>
  simp [Tr_apply, A, S, σ, Matrix.diagonal_apply, Matrix.one_apply, dgU, fwdU, bwdU, SAU, sum_range, Fin.val_inj]

variable {L : ℕ}
def Y (i : Fin L × Fin L) : ℝ := geoU (i.2 % 4) + i.1 * lhU
def φ (i : Fin L × Fin L) (a : Fin ndU) := ob wwU (posxU i.2) (Y i) (orbU (i.2 % 4) a) 0 0
def R (i : Fin L × Fin L) := Sqr wwU (posxU i.2) (Y i)

lemma above (i j : Fin L × Fin L) {y} (e1 : tyU y 0 = i.2 % 4) (e2 : (tyU y 0 + tyU y 1) % 4 = j.2 % 4) (l : y < ntyU)
    (e3 : dlU (tyU y 2) = posxU i.2 - posxU j.2) (e4 : dlU (tyU y 3) = Y i - Y j) :
    Above (φ i) (φ j) (R i) (R j) fun p q => M4U y (pr q.1 q.2) (pr p.1 p.2) := by
  have r := F.totU.2.2 y l
  --> r : (|dlU (tyU y 2)| + 2 * wwU) ^ 2 + (|dlU (tyU y 3)| + 2 * wwU) ^ 2 < 320
  rw [e3, e4] at r
  --> r : (|posxU ↑i.2 - posxU ↑j.2| + 2 * wwU) ^ 2 + (|Y i - Y j| + 2 * wwU) ^ 2 < 320
  obtain ⟨K, s, b⟩ := pot_sep F (w0 F) F.geoU.2.2.2.2.2.1 r
  --> K : Space → Space → ℝ
  --> b : ∀ x ∈ Sqr wwU (posxU ↑i.2) (Y i), ∀ y ∈ Sqr wwU (posxU ↑j.2) (Y j), vv (sd x y) ≤ K x y
  rw [← e3, ← e4] at s
  refine ⟨K, s.map 435 (fun m => (px m, py m)) (fun p : Fin ndU × Fin ndU => denU (tyU y 0) (pr p.1 p.2))
    (fun p => denU ((tyU y 0 + tyU y 1) % 4) (pr p.1 p.2)) (fun p x => ?_) fun p x => ?_, b⟩
  --> p : Fin ndU × Fin ndU;  x : Space
  --> ⊢ φ i p.1 x * φ i p.2 x = ∑ m ∈ range 435, denU (tyU y 0) (pr ↑p.1 ↑p.2) m * (fun u v i y => 1 / wwU * wm i.1 (1 / wwU * (y.ofLp 0 - u)) * (1 / wwU * wm i.2 (1 / wwU * (y.ofLp 1 - v)))) (posxU ↑i.2) (Y i) (px m, py m) x
  · rw [e1]; /-> ⊢ φ i p.1 x * φ i p.2 x = ∑ m ∈ range 435, denU (↑i.2 % 4) (pr ↑p.1 ↑p.2) m * … -/ exact (sym F (fun a => ob wwU _ _ (orbU _ a) 0 0 x) p.1 p.2).symm.trans (ob_mul F ..)
  --> p : Fin ndU × Fin ndU;  x : Space
  --> ⊢ φ j p.1 x * φ j p.2 x = ∑ m ∈ range 435, denU ((tyU y 0 + tyU y 1) % 4) (pr ↑p.1 ↑p.2) m * (fun u v i y => 1 / wwU * wm i.1 (1 / wwU * (y.ofLp 0 - u)) * (1 / wwU * wm i.2 (1 / wwU * (y.ofLp 1 - v)))) (posxU ↑j.2) (Y j) (px m, py m) x
  · rw [e2]; /-> ⊢ φ j p.1 x * φ j p.2 x = ∑ m ∈ range 435, denU (↑j.2 % 4) (pr ↑p.1 ↑p.2) m * … -/ exact (sym F (fun a => ob wwU _ _ (orbU _ a) 0 0 x) p.1 p.2).symm.trans (ob_mul F ..)

lemma back (i j : Fin L × Fin L) (o : i.1.1 < j.1 ∨ i.1.1 = j.1 ∧ i.2.1 ≤ j.2) : band bondU j i = 0 := by
  unfold band bondU; split_ifs with a b c <;> try rfl
  --> a : ↑j.1 ≤ ↑i.1 + 0 ∧ ↑i.1 + 0 - ↑j.1 < 2;  b : ↑j.2 ≤ ↑i.2 + 20 ∧ ↑i.2 + 20 - ↑j.2 < 41
  --> c : tidU (↑i.1 + 0 - ↑j.1) (↑j.2 % 4) (↑i.2 + 20 - ↑j.2) < ntyU
  --> ⊢ valU (tidU (↑i.1 + 0 - ↑j.1) (↑j.2 % 4) (↑i.2 + 20 - ↑j.2)) = 0
  have := F.tidU _ a.2 (j.2 % 4) (by omega) _ b.2
  rw [if_pos c] at this; have := this.2.2.2.2.2; /-> this : ↑i.1 + 0 - ↑j.1 = 1 ∨ 20 < ↑i.2 + 20 - ↑j.2 -/ omega

lemma ach (eL : L = 4 * 250000) : Ach (Fin L × Fin L) (Rect (-2) (250002 * laU + 2) (-2) (1000001 * lhU - 2)) (EUU * L ^ 2) := by
  obtain ⟨ρ, st, cr, wi⟩ := (ch F).stack L (L := L) (by omega) (fun m a b => rdmU (m % 4) a b) fun m O => by
    --> m : ℕ;  O : Fin ndU → Fin ndU → ℝ
    --> ⊢ Matrix.trace (Tr (A m) O (σ m)) = ∑ a, ∑ b, rdmU (m % 4) ↑a ↑b * O a b
    simp only [Tr, Matrix.trace_sum, Matrix.trace_smul]; congrm ∑ a, ∑ b, ?_
    --> a b : Fin ndU  ⊢ O a b • (Matrix.transpose (A m a) * σ m * A m b).trace = rdmU (m % 4) ↑a ↑b * O a b
    rw [mul_comm (rdmU _ _ _)]; /-> ⊢ O a b • (Matrix.transpose (A m a) * σ m * A m b).trace = O a b * rdmU (m % 4) ↑a ↑b -/ simp [Matrix.trace, Matrix.mul_apply, rdmU, sum_range, A, σ, Matrix.diagonal_apply]
  --> ρ : (Fin L × Fin L → Fin ndU) → (Fin L × Fin L → Fin ndU) → ℝ
  --> st : St ρ (fun i => S ↑i.2) fun i a b => rdmU (↑i.2 % 4) ↑a ↑b
  --> cr : ∀ (i j : Fin L × Fin L), i.1 ≠ j.1 → ∀ (a b : Fin ndU → Fin ndU → ℝ), EV ρ (Function.update (Function.update (fun i => S ↑i.2) i a) j b) = EV ρ (Function.update (fun i => S ↑i.2) i a) * EV ρ (Function.update (fun i => S ↑i.2) j b)
  --> wi : ∀ (i j : Fin L × Fin L) (k : ℕ), i.1 = j.1 → ↑j.2 = ↑i.2 + (k + 1) → ∀ (n : ℕ) (a b : ℕ → Fin ndU → Fin ndU → ℝ), (PD2 fun p q => ∑ r ∈ range n, a r p.1 p.2 * b r q.1 q.2) → (E2 ρ (fun i => S ↑i.2) i j fun p q => ∑ r ∈ range n, a r p.1 p.2 * b r q.1 q.2) ≤ 1.00001 * ∑ r ∈ range n, Matrix.trace (Tr (A (↑i.2 + (k + 1))) (b r) (Opn A S σ (↑i.2) (a r) k))
  obtain ⟨w1, w2, a3, h0, gy, -⟩ := F.geoU
  --> w1 : 1 < wwU;  w2 : wwU < 2;  a3 : 3 < laU;  h0 : 0 < lhU
  --> gy : ∀ t < 4, 0 ≤ geoU t ∧ geoU t + 7 < 2 * lhU
  replace gy (m : ℕ) := gy (m % 4) (by omega)
  --> gy : ∀ (m : ℕ), 0 ≤ geoU (m % 4) ∧ geoU (m % 4) + 7 < 2 * lhU
  have px (m : ℕ) : posxU m = laU / 2 * (2 * (m / 4) + m % 4 : ℕ) := by rw [posxU, Nat.cast_add, Nat.cast_mul]; /-> ⊢ laU * (↑(m / 4) + ↑(m % 4) / 2) = laU / 2 * (↑2 * ↑(m / 4) + ↑(m % 4)) -/ ring
  have G (i j : Fin L × Fin L) (o : i.1.1 < j.1 ∨ i.1.1 = j.1 ∧ i.2.1 < j.2) :
      ∃ V, Above (φ i) (φ j) (R i) (R j) V ∧ E2 ρ (fun i => S i.2) i j V ≤ band bondU i j + band bondU j i := by
    have ne : i ≠ j := by rintro rfl; /-> o : ↑i.1 < ↑i.1 ∨ ↑i.1 = ↑i.1 ∧ ↑i.2 < ↑i.2  ⊢ False -/ omega
    have far (h : 3 + 2 * wwU < |posxU i.2 - posxU j.2| ∨ 3 + 2 * wwU < |Y i - Y j|) :
        ∃ V, Above (φ i) (φ j) (R i) (R j) V ∧ E2 ρ (fun i => S i.2) i j V ≤ 0 := by
      have d {x y u v : ℝ} (a : |x - u| < wwU) (b : |y - v| < wwU) (h : 3 + 2 * wwU < |u - v|) : 9 ≤ (x - y) ^ 2 := by
        have : 3 ≤ |x - y| := le_abs.2 ((lt_abs.1 h).imp (fun _ => by linarith [abs_lt.1 a, abs_lt.1 b]) fun _ => by linarith [abs_lt.1 a, abs_lt.1 b])
        grw [← sq_abs, ← this]; /-> ⊢ 9 ≤ 3 ^ 2 -/ norm_num
      exact ⟨_, ⟨_, .zero, fun x a y b => vv_neg (h.elim (fun h => le_add_of_le_of_nonneg (d a.1 b.1 h) (sq_nonneg _))
        fun h => le_add_of_nonneg_of_le (sq_nonneg _) (d a.2 b.2 h))⟩, by simp [E2]⟩
    rw [back F i j (by omega), add_zero, band]
    --> ⊢ ∃ V, Above (φ i) (φ j) (R i) (R j) V ∧ E2 ρ (fun i => S ↑i.2) i j V ≤ if ↑i.1 ≤ ↑j.1 + 0 ∧ ↑j.1 + 0 - ↑i.1 < 2 then if ↑i.2 ≤ ↑j.2 + 20 ∧ ↑j.2 + 20 - ↑i.2 < 41 then bondU (↑j.1 + 0 - ↑i.1) (↑i.2 % 4) (↑j.2 + 20 - ↑i.2) else 0 else 0
    split_ifs with c1 c2
    rotate_left
    --> c1 : ↑i.1 ≤ ↑j.1 + 0 ∧ ↑j.1 + 0 - ↑i.1 < 2;  c2 : ¬(↑i.2 ≤ ↑j.2 + 20 ∧ ↑j.2 + 20 - ↑i.2 < 41)
    --> ⊢ ∃ V, Above (φ i) (φ j) (R i) (R j) V ∧ E2 ρ (fun i => S ↑i.2) i j V ≤ 0
    · have d {m n} (h : m + 20 < n) : 3 + 2 * wwU < posxU n - posxU m := by
        have : ((2 * (m / 4) + m % 4 : ℕ) : ℝ) + 7 ≤ (2 * (n / 4) + n % 4 : ℕ) := by norm_cast; /-> ⊢ 2 * (m / 4) + m % 4 + 7 ≤ 2 * (n / 4) + n % 4 -/ omega
        rw [px, px]; /-> ⊢ 3 + 2 * wwU < laU / 2 * ↑(2 * (n / 4) + n % 4) - laU / 2 * ↑(2 * (m / 4) + m % 4) -/ nlinarith only [this, a3, w2]
      refine far (.inl (lt_abs.2 ?_)); rw [neg_sub]; /-> ⊢ 3 + 2 * wwU < posxU ↑i.2 - posxU ↑j.2 ∨ 3 + 2 * wwU < posxU ↑j.2 - posxU ↑i.2 -/ exact Or.imp d d (by omega)
    --> c1 : ¬(↑i.1 ≤ ↑j.1 + 0 ∧ ↑j.1 + 0 - ↑i.1 < 2)
    --> ⊢ ∃ V, Above (φ i) (φ j) (R i) (R j) V ∧ E2 ρ (fun i => S ↑i.2) i j V ≤ 0
    · have : (i.1:ℝ) + 2 ≤ j.1 := by norm_cast; /-> ⊢ ↑i.1 + 2 ≤ ↑j.1 -/ omega
      refine far (.inr (lt_abs.2 (.inr ?_))); unfold Y; /-> ⊢ 3 + 2 * wwU < -(geoU (↑i.2 % 4) + ↑↑i.1 * lhU - (geoU (↑j.2 % 4) + ↑↑j.1 * lhU)) -/ nlinarith only [this, w2, h0, (gy i.2).2, (gy j.2).1]
    --> c1 : ↑i.1 ≤ ↑j.1 + 0 ∧ ↑j.1 + 0 - ↑i.1 < 2;  c2 : ↑i.2 ≤ ↑j.2 + 20 ∧ ↑j.2 + 20 - ↑i.2 < 41
    --> ⊢ ∃ V, Above (φ i) (φ j) (R i) (R j) V ∧ E2 ρ (fun i => S ↑i.2) i j V ≤ …
    generalize es : j.1.1 + 0 - i.1 = s at *
    --> s : ℕ;  es : ↑j.1 + 0 - ↑i.1 = s;  c1 : ↑i.1 ≤ ↑j.1 + 0 ∧ s < 2
    --> ⊢ ∃ V, Above (φ i) (φ j) (R i) (R j) V ∧ E2 ρ (fun i => S ↑i.2) i j V ≤ bondU s (↑i.2 % 4) (↑j.2 + 20 - ↑i.2)
    generalize eD : j.2.1 + 20 - i.2 = D at *
    --> D : ℕ;  eD : ↑j.2 + 20 - ↑i.2 = D;  c2 : ↑i.2 ≤ ↑j.2 + 20 ∧ D < 41
    --> ⊢ ∃ V, Above (φ i) (φ j) (R i) (R j) V ∧ E2 ρ (fun i => S ↑i.2) i j V ≤ bondU s (↑i.2 % 4) D
    have f := F.tidU s c1.2 (i.2 % 4) (by omega) D c2.2
    --> f : if tidU s (↑i.2 % 4) D < ntyU then tyU (tidU s (↑i.2 % 4) D) 0 = ↑i.2 % 4 ∧ tyU (tidU s (↑i.2 % 4) D) 1 = D ∧ dlU (tyU (tidU s (↑i.2 % 4) D) 2) = dxU (↑i.2 % 4) D ∧ dlU (tyU (tidU s (↑i.2 % 4) D) 3) = dyU s (↑i.2 % 4) D ∧ tyU (tidU s (↑i.2 % 4) D) 4 = s ∧ (s = 1 ∨ 20 < D) else s = 0 ∧ D ≤ 20 ∨ 3 + 2 * wwU < |dxU (↑i.2 % 4) D| ∨ 3 + 2 * wwU < |dyU s (↑i.2 % 4) D|
    have eu : (i.2 % 4 + D) % 4 = j.2 % 4 := by omega
    have ex : dxU (i.2 % 4) D = posxU i.2 - posxU j.2 := by
      simp only [dxU, px, ← mul_sub]; congr 1; rw [sub_eq_sub_iff_add_eq_add]; norm_cast; /-> ⊢ 2 * ((↑i.2 % 4 + 20) / 4) + (↑i.2 % 4 + 20) % 4 + (2 * (↑j.2 / 4) + ↑j.2 % 4) = 2 * (↑i.2 / 4) + ↑i.2 % 4 + (2 * ((↑i.2 % 4 + D) / 4) + (↑i.2 % 4 + D) % 4) -/ omega
    have ey : dyU s (i.2 % 4) D = Y i - Y j := by rw [dyU, Y, Y, eu, show j.1.1 = i.1 + s by omega]; push_cast; /-> ⊢ geoU (↑i.2 % 4) - geoU (↑j.2 % 4) - ↑s * lhU = geoU (↑i.2 % 4) + ↑↑i.1 * lhU - (geoU (↑j.2 % 4) + (↑↑i.1 + ↑s) * lhU) -/ ring
    rw [ex, ey] at f; rw [bondU]
    --> f : if tidU s (↑i.2 % 4) D < ntyU then … ∧ tyU (tidU s (↑i.2 % 4) D) 1 = D ∧ dlU (tyU (tidU s (↑i.2 % 4) D) 2) = posxU ↑i.2 - posxU ↑j.2 ∧ dlU (tyU (tidU s (↑i.2 % 4) D) 3) = Y i - Y j ∧ … else s = 0 ∧ D ≤ 20 ∨ 3 + 2 * wwU < |posxU ↑i.2 - posxU ↑j.2| ∨ 3 + 2 * wwU < |Y i - Y j|
    --> ⊢ ∃ V, Above (φ i) (φ j) (R i) (R j) V ∧ E2 ρ (fun i => S ↑i.2) i j V ≤ if tidU s (↑i.2 % 4) D < ntyU then valU (tidU s (↑i.2 % 4) D) else 0
    generalize tidU s (i.2 % 4) D = y at *
    --> y : ℕ
    --> f : if y < ntyU then tyU y 0 = ↑i.2 % 4 ∧ tyU y 1 = D ∧ dlU (tyU y 2) = posxU ↑i.2 - posxU ↑j.2 ∧ dlU (tyU y 3) = Y i - Y j ∧ tyU y 4 = s ∧ (s = 1 ∨ 20 < D) else …
    --> ⊢ ∃ V, Above (φ i) (φ j) (R i) (R j) V ∧ E2 ρ (fun i => S ↑i.2) i j V ≤ if y < ntyU then valU y else 0
    split_ifs at f ⊢ with l
    swap; /-> l : ¬y < ntyU;  f : s = 0 ∧ D ≤ 20 ∨ 3 + 2 * wwU < |posxU ↑i.2 - posxU ↑j.2| ∨ 3 + 2 * wwU < |Y i - Y j|  ⊢ ∃ V, Above (φ i) (φ j) (R i) (R j) V ∧ E2 ρ (fun i => S ↑i.2) i j V ≤ 0 -/ exact far (f.resolve_left (by omega))
    --> l : y < ntyU
    --> f : tyU y 0 = ↑i.2 % 4 ∧ tyU y 1 = D ∧ dlU (tyU y 2) = posxU ↑i.2 - posxU ↑j.2 ∧ dlU (tyU y 3) = Y i - Y j ∧ tyU y 4 = s ∧ (s = 1 ∨ 20 < D)
    --> ⊢ ∃ V, Above (φ i) (φ j) (R i) (R j) V ∧ E2 ρ (fun i => S ↑i.2) i j V ≤ valU y
    obtain ⟨f0, f1, f2, f3, f4, f5⟩ := f
    --> f0 : tyU y 0 = ↑i.2 % 4;  f1 : tyU y 1 = D;  f2 : dlU (tyU y 2) = posxU ↑i.2 - posxU ↑j.2
    --> f3 : dlU (tyU y 3) = Y i - Y j;  f4 : tyU y 4 = s;  f5 : s = 1 ∨ 20 < D
    refine ⟨_, above F i j f0 (by rw [f0, f1, eu]) l f2 f3, st.shift ne ?_⟩
    trans E2 ρ (fun i => S i.2) i j fun p q => VSU y (pr p.1 p.2) (pr q.1 q.2)
    --> ⊢ (E2 ρ (fun i => S ↑i.2) i j fun p q => M4U y (pr ↑q.1 ↑q.2) (pr ↑p.1 ↑p.2) + shiftU y * (S (↑i.2) p.1 p.2 * S (↑j.2) q.1 q.2)) ≤ E2 ρ (fun i => S ↑i.2) i j fun p q => VSU y (pr ↑p.1 ↑p.2) (pr ↑q.1 ↑q.2)
    · simp only [VSU, f0, f1, eu]; /-> ⊢ … ≤ E2 ρ (fun i => S ↑i.2) i j fun p q => M4U y (pr ↑q.1 ↑q.2) (pr ↑p.1 ↑p.2) + shiftU y * (oneU 0 0 (↑i.2 % 4) (pr ↑p.1 ↑p.2) * oneU 0 0 (↑j.2 % 4) (pr ↑q.1 ↑q.2)) -/ rfl
    have r := F.resU y l
    --> r : if tyU y 4 = 1 then psd (ndU * ndU) fun i j => flatU y 0 i j else if tyU y 5 = 0 then (psd (ndU * ndU) fun i j => flatU y 1 i j) ∧ ∀ s < 2, psd ndU fun a b => opU y 0 s (pr a b) else (psd (ndU * ndU) fun i j => flatU y 2 i j) ∧ (psd (ndU * ndU) fun i j => flatU y 3 i j) ∧ tyU y 1 < 29
    --> ⊢ (long)
    simp only [f0, f1, f4, eu] at r ⊢
    --> r : if s = 1 then … else if tyU y 5 = 0 then … else … ∧ … ∧ D < 29  ⊢ (long)
    split_ifs at r ⊢ with s1 r0
    --> s1 : s = 1;  r : psd (ndU * ndU) fun i j => flatU y 0 i j
    --> ⊢ (E2 ρ (fun i => S ↑i.2) i j fun p q => VSU y (pr ↑p.1 ↑p.2) (pr ↑q.1 ↑q.2)) ≤ 1.00001 * (1.00001 * ∑ x ∈ range ndU, ∑ x_1 ∈ range ndU, rdmU (↑i.2 % 4) x x_1 * ∑ x_2 ∈ range ndU, ∑ x_3 ∈ range ndU, rdmU (↑j.2 % 4) x_2 x_3 * VSU y (pr x x_1) (pr x_2 x_3))
    · simp only [sum_range]; /-> ⊢ … ≤ 1.00001 * (1.00001 * ∑ i_1, ∑ i_2, rdmU (↑i.2 % 4) ↑i_1 ↑i_2 * ∑ i, ∑ i_3, rdmU (↑j.2 % 4) ↑i ↑i_3 * VSU y (pr ↑i_1 ↑i_2) (pr ↑i ↑i_3)) -/ exact st.cross ne (cr i j (by omega)) (psd_pd2 (VSU y) r) (fun a b _ => by simp only [pr_comm a b]) fun a b _ => by simp only [pr_comm a b]
    --> s1 : ¬s = 1;  r0 : tyU y 5 = 0
    --> r : (psd (ndU * ndU) fun i j => flatU y 1 i j) ∧ ∀ s < 2, psd ndU fun a b => opU y 0 s (pr a b)
    --> ⊢ (E2 ρ (fun i => S ↑i.2) i j fun p q => VSU y (pr ↑p.1 ↑p.2) (pr ↑q.1 ↑q.2)) ≤ 1.00001 * ∑ x ∈ range ndU, ∑ x_1 ∈ range ndU, rdmU (↑i.2 % 4) x x_1 * opU y 0 0 (pr x x_1) + 1.00001 * ∑ x ∈ range ndU, ∑ x_1 ∈ range ndU, rdmU (↑j.2 % 4) x x_1 * opU y 0 1 (pr x x_1)
    · refine le_of_le_of_eq (st.far ne (psd_pd (r.2 0 (by simp))) (psd_pd (r.2 1 (by simp))) ?_) (by simp only [sum_range])
      --> ⊢ PD2 fun p q => opU y 0 0 (pr ↑p.1 ↑p.2) * S (↑j.2) q.1 q.2 + S (↑i.2) p.1 p.2 * opU y 0 1 (pr ↑q.1 ↑q.2) - VSU y (pr ↑p.1 ↑p.2) (pr ↑q.1 ↑q.2)
      simpa only [resU, f0, f1, eu, S, SSU, one_ne_zero, if_true, if_false] using psd_pd2 (resU y 1) r.1
    --> s1 : ¬s = 1;  r0 : ¬tyU y 5 = 0
    --> r : (psd (ndU * ndU) fun i j => flatU y 2 i j) ∧ (psd (ndU * ndU) fun i j => flatU y 3 i j) ∧ D < 29
    --> ⊢ (E2 ρ (fun i => S ↑i.2) i j fun p q => VSU y (pr ↑p.1 ↑p.2) (pr ↑q.1 ↑q.2)) ≤ 1.00001 * ∑ r ∈ range (tyU y 5), winsU y r
    · refine (E2_le st.p st.s (W := fun p q : Fin ndU × Fin ndU => LRU y (pr p.1 p.2) (pr q.1 q.2)) (psd_pd2 (resU y 3) r.2.1)).trans
        ((wi i j (D - 21) (by omega) (by omega) (tyU y 5) (fun r a b => opU y r 0 (pr a b)) (fun r a b => opU y r 1 (pr a b)) (psd_pd2 (LRU y) r.1)).trans_eq
        (congrArg _ (sum_congr rfl fun q m => ?_)))
      --> q : ℕ;  m : q ∈ range (tyU y 5)
      --> ⊢ Matrix.trace (Tr (A (↑i.2 + (D - 21 + 1))) (fun a b => opU y q 1 (pr ↑a ↑b)) (Opn A S σ (↑i.2) (fun a b => opU y q 0 (pr ↑a ↑b)) (D - 21))) = winsU y q
      rw [win_eq _ _ _ (by omega), winsU, if_pos (mem_range.1 m), f0, f1, show D - 21 + 1 = D - 20 by omega]
  refine ach_orb (φ := φ) (R := R) (S := fun i => S i.2) (T := fun i a b => TTU (i.2 % 4) a b) (fun i a => ob_h1 ..) (fun i a x => ob_su (w0 F)) (Rect_cpt ..)
    (fun i a b => one_hi F ..) (fun i a b => ?_) st.p st.n (band bondU) (fun i x m => ?_) (fun i j ne => Or.imp (G i j) (G j i) ?_) ?_
  --> i : Fin L × Fin L;  a b : Fin ndU
  --> ⊢ HI (fun x => ∑ k, 1 / wwU * ob wwU (posxU ↑i.2) (Y i) (orbU (↑i.2 % 4) ↑a) (1 - ↑k) (↑k) x * (1 / wwU * ob wwU (posxU ↑i.2) (Y i) (orbU (↑i.2 % 4) ↑b) (1 - ↑k) (↑k) x)) (TTU (↑i.2 % 4) ↑a ↑b)
  · exact (((one_hi F (i.2 % 4) (posxU i.2) (Y i) 1 0 a b).cm ((1 / wwU) ^ 2)).add ((one_hi F (i.2 % 4) (posxU i.2) (Y i) 0 1 a b).cm ((1 / wwU) ^ 2))).congr
      (fun x => by simp; ring) rfl
  --> i : Fin L × Fin L;  x : Space;  m : x ∈ R i
  --> ⊢ x ∈ Rect (-2) (250002 * laU + 2) (-2) (1000001 * lhU - 2)
  · obtain ⟨a, b⟩ := abs_lt.1 m.1; obtain ⟨c, d⟩ := abs_lt.1 m.2
    --> a : -wwU < x.ofLp 0 - posxU ↑i.2;  b : x.ofLp 0 - posxU ↑i.2 < wwU;  c : -wwU < x.ofLp 1 - Y i
    --> d : x.ofLp 1 - Y i < wwU
    have u : ((2 * (i.2 / 4) + i.2 % 4 : ℕ) : ℝ) ≤ 500004 := by norm_cast; /-> ⊢ 2 * (↑i.2 / 4) + ↑i.2 % 4 ≤ 500004 -/ omega
    have v : (i.1:ℝ) ≤ 999999 := by norm_cast; /-> ⊢ ↑i.1 ≤ 999999 -/ omega
    rw [px] at a b; rw [Y] at c d
    --> a : -wwU < x.ofLp 0 - laU / 2 * ↑(2 * (↑i.2 / 4) + ↑i.2 % 4)
    --> b : x.ofLp 0 - laU / 2 * ↑(2 * (↑i.2 / 4) + ↑i.2 % 4) < wwU
    --> c : -wwU < x.ofLp 1 - (geoU (↑i.2 % 4) + ↑↑i.1 * lhU)
    --> d : x.ofLp 1 - (geoU (↑i.2 % 4) + ↑↑i.1 * lhU) < wwU
    exact ⟨⟨by nlinarith only [a, w2, a3, (2 * (i.2.1 / 4) + i.2 % 4).cast_nonneg (α := ℝ)], by nlinarith only [b, u, w2, a3]⟩,
      by nlinarith only [c, w2, h0, (gy i.2).1, i.1.1.cast_nonneg (α := ℝ)], by nlinarith only [d, w2, h0, (gy i.2).2, v]⟩
  --> i j : Fin L × Fin L;  ne : i ≠ j
  --> ⊢ (↑i.1 < ↑j.1 ∨ ↑i.1 = ↑j.1 ∧ ↑i.2 < ↑j.2) ∨ ↑j.1 < ↑i.1 ∨ ↑j.1 = ↑i.1 ∧ ↑j.2 < ↑i.2
  · simp only [Ne, Prod.ext_iff] at ne; /-> ne : ¬(i.1 = j.1 ∧ i.2 = j.2) -/ omega
  --> ⊢ ∑ i, (6.0596 * EV ρ (Function.update (fun i => S ↑i.2) i fun a b => TTU (↑i.2 % 4) ↑a ↑b) + ∑ j ∈ {i}ᶜ, band bondU i j) ≤ EUU * ↑L ^ 2
  refine le_trans (sum_le_sum fun i _ => ?_) ((band_tot eL bondU _ F.totU.1).trans (mul_le_mul_of_nonneg_right F.totU.2.1.le (sq_nonneg _)))
  --> i : Fin L × Fin L;  x✝ : i ∈ univ
  --> ⊢ … + ∑ j ∈ {i}ᶜ, band bondU i j ≤ 6.0596 * (1.00001 * ∑ a ∈ range ndU, ∑ b ∈ range ndU, rdmU (↑i.2 % 4) a b * TTU (↑i.2 % 4) a b) + ∑ j, band bondU i j
  rw [sum_split i, back F i i (by simp), zero_add]
  --> ⊢ … ≤ … + ∑ j ∈ {i}ᶜ, band bondU i j
  grw [st.one i _ (.of (fun a b => by simp only [TTU, pr_comm a b]) (psd_fin (F.mpsU (i.2 % 4) (by omega)).2.2.2.2.2))]
  --> ⊢ 6.0596 * (1.00001 * ∑ a, ∑ b, rdmU (↑i.2 % 4) ↑a ↑b * TTU (↑i.2 % 4) ↑a ↑b) + ∑ j ∈ {i}ᶜ, band bondU i j ≤ …
  simp only [sum_range]; /-> ⊢ … ≤ 6.0596 * (1.00001 * ∑ a, ∑ b, rdmU (↑i.2 % 4) ↑a ↑b * TTU (↑i.2 % 4) ↑a ↑b) + ∑ j ∈ {i}ᶜ, band bondU i j -/ rfl

lemma cl : Cl (v0 * (1 - tauU)) EUU := by
  obtain ⟨L, eL⟩ : ∃ L, L = 4 * 250000 := ⟨_, rfl⟩
  obtain ⟨-, -, a3, h0, gy, -, ar⟩ := F.geoU
  --> a3 : 3 < laU;  h0 : 0 < lhU;  gy : ∀ t < 4, 0 ≤ geoU t ∧ geoU t + 7 < 2 * lhU
  --> ar : 250005 * laU * (1000002 * lhU) < 6.48 * √3 * (1 - tauU) * 1000000000000
  have gy := gy 0 (by simp)
  --> gy : 0 ≤ geoU 0 ∧ geoU 0 + 7 < 2 * lhU
  refine AR.cl (((ach F eL).shift 2 2).fin.mono ?_ (by simp [pow_two])) (by linarith) (by linarith) (ar.le.trans_eq ?_)
  --> ⊢ Rect (-2 + 2) (250002 * laU + 2 + 2) (-2 + 2) (1000001 * lhU - 2 + 2) ⊆ Rect 0 (250005 * laU - 3) 0 (1000002 * lhU - 3)
  · rintro y ⟨⟨_, _⟩, _, _⟩; /-> y : Space;  left✝¹ : -2 + 2 ≤ y.ofLp 0;  right✝¹ : y.ofLp 0 ≤ 250002 * laU + 2 + 2;  left✝ : -2 + 2 ≤ y.ofLp 1;  right✝ : y.ofLp 1 ≤ 1000001 * lhU - 2 + 2  ⊢ y ∈ Rect 0 (250005 * laU - 3) 0 (1000002 * lhU - 3) -/ refine ⟨⟨?_, ?_⟩, ?_, ?_⟩ <;> linarith
  --> ⊢ 6.48 * √3 * (1 - tauU) * 1000000000000 = v0 * (1 - tauU) * ↑(Fintype.card (Fin L × Fin L))
  · rw [Fintype.card_prod, Fintype.card_fin, eL]; /-> ⊢ 6.48 * √3 * (1 - tauU) * 1000000000000 = v0 * (1 - tauU) * ↑(4 * 250000 * (4 * 250000)) -/ norm_num [v0]
end TrialU

end

noncomputable section
open MeasureTheory Filter Topology Finset Numerics

/-! ## Checking trial state L -/

namespace TrialL
def A (m : ℕ) (a : Fin ndL) : Mx nxL := .of fun i j => mpsL (m % 4) j i a
def S (m : ℕ) (a b : Fin ndL) : ℝ := SSL (m % 4) a b
def σ (m : ℕ) : Mx nxL := .diagonal fun i => sigL (m % 4) i

def XX (t y r : ℕ) : ℕ → ℕ → ℕ → ℝ
  | 0 => fun j v => ∑ i ∈ range nxL, ∑ a ∈ range ndL, mpsL ((t + 0) % 4) j i a * (sigL ((t + 0) % 4) i * ∑ b ∈ range ndL, opL y r 0 (pr a b) * mpsL ((t + 0) % 4) v i b)
  | n + 1 => fun j v => ∑ i ∈ range nxL, ∑ a ∈ range ndL, mpsL ((t + (n + 1)) % 4) j i a * ∑ u ∈ range nxL, XX t y r n i u * SAL ((t + (n + 1)) % 4) v a u

lemma win_eq (m y r) {k} (l : k < 8) : (Tr (A (m + (k + 1))) (fun a b => opL y r 1 (pr a b)) (Opn A S σ m (fun a b => opL y r 0 (pr a b)) k)).trace =
    winL (m % 4) (k + 1) y r := by
  have e (k i j) : Opn A S σ m (fun a b => opL y r 0 (pr a b)) k i j = XX (m % 4) y r k i j := by
    induction k generalizing i j with
    --> l : k < 8  ⊢ Opn A S σ m (fun a b => opL y r 0 (pr ↑a ↑b)) 0 i j = XX (m % 4) y r 0 ↑i ↑j
    | zero => simp [Opn, XX, Tr_apply, sum_range, A, σ, Matrix.diagonal_apply]
    --> ih : ∀ (i j : Fin nxL), Opn A S σ m (fun a b => opL y r 0 (pr ↑a ↑b)) k i j = XX (m % 4) y r k ↑i ↑j
    --> ⊢ Opn A S σ m (fun a b => opL y r 0 (pr ↑a ↑b)) (k + 1) i j = XX (m % 4) y r (k + 1) ↑i ↑j
    | succ k ih => simp only [Opn, Tr_apply, ih]; simp [XX, sum_range, A, S, SAL]
  unfold winL
  extract_lets Y0 X0 Y1 X1 Y2 X2 Y3 X3 Y4 X4 Y5 X5 Y6 X6 Y7 X7 X OA
  --> Y0 : ℕ → ℕ → ℕ → ℝ;  X0 : ℕ → ℕ → ℝ;  Y1 : ℕ → ℕ → ℕ → ℝ;  X1 : ℕ → ℕ → ℝ;  Y2 : ℕ → ℕ → ℕ → ℝ
  --> X2 : ℕ → ℕ → ℝ;  Y3 : ℕ → ℕ → ℕ → ℝ;  X3 : ℕ → ℕ → ℝ;  Y4 : ℕ → ℕ → ℕ → ℝ;  X4 : ℕ → ℕ → ℝ
  --> Y5 : ℕ → ℕ → ℕ → ℝ;  X5 : ℕ → ℕ → ℝ;  Y6 : ℕ → ℕ → ℕ → ℝ;  X6 : ℕ → ℕ → ℝ;  Y7 : ℕ → ℕ → ℕ → ℝ
  --> X7 X : ℕ → ℕ → ℝ;  OA : ℕ → ℕ → ℕ → ℝ
  --> ⊢ … = ∑ j ∈ range nxL, ∑ i ∈ range nxL, ∑ a ∈ range ndL, mpsL ((m % 4 + (k + 1)) % 4) j i a * ∑ u ∈ range nxL, X i u * OA j a u
  have e0 : XX (m % 4) y r 0 = X0 := by rw [XX]
  have e1 : XX (m % 4) y r 1 = X1 := by rw [XX, e0]
  have e2 : XX (m % 4) y r 2 = X2 := by rw [XX, e1]
  have e3 : XX (m % 4) y r 3 = X3 := by rw [XX, e2]
  have e4 : XX (m % 4) y r 4 = X4 := by rw [XX, e3]
  have e5 : XX (m % 4) y r 5 = X5 := by rw [XX, e4]
  have e6 : XX (m % 4) y r 6 = X6 := by rw [XX, e5]
  have e7 : XX (m % 4) y r 7 = X7 := by rw [XX, e6]
  have : X = XX (m % 4) y r k := by ext i u; simp only [X]; clear_value X; interval_cases k <;> simp only [e0, e1, e2, e3, e4, e5, e6, e7] <;> rfl
  simp only [this, Matrix.trace, Matrix.diag, Tr_apply, e]; /-> ⊢ ∑ i, ∑ x, ∑ x_1, A (m + (k + 1)) x_1 x i * ∑ x_2, XX (m % 4) y r k ↑x ↑x_2 * ∑ b, opL y r 1 (pr ↑x_1 ↑b) * A (m + (k + 1)) b x_2 i = ∑ x ∈ range nxL, ∑ x_1 ∈ range nxL, ∑ x_2 ∈ range ndL, mpsL ((m % 4 + (k + 1)) % 4) x x_1 x_2 * ∑ x_3 ∈ range nxL, XX (m % 4) y r k x_1 x_3 * OA x x_2 x_3 -/ simp [sum_range, A, OA]

variable (F : Facts)
include F
lemma w0 : 0 < wwL := one_pos.trans F.geoL.1
lemma sym (f : ℕ → ℝ) (a b : Fin ndL) : f (px (pr a b)) * f (px (pr a b) + py (pr a b)) = f a * f b := by
  obtain ⟨u, v⟩ := F.prL a a.2 b b.2
  --> u : px (pr ↑a ↑b) = min ↑a ↑b;  v : px (pr ↑a ↑b) + py (pr ↑a ↑b) = max ↑a ↑b
  rw [v, u, fn_min_mul_fn_max]
lemma one_hi (t u v d e) (a b : Fin ndL) : HI (fun y => ob wwL u v (orbL t a) d e y * ob wwL u v (orbL t b) d e y) (oneL d e t (pr a b)) :=
  (ob_ov (w0 F) u v _ _ d e).congr (fun y => sym F (fun a => ob wwL u v (orbL t a) d e y) a b) rfl

lemma ch : Ch A S σ := …  -- left out, as it's much like another proof

variable {L : ℕ}
def Y (i : Fin L × Fin L) : ℝ := geoL (i.2 % 4) + i.1 * lhL
def φ (i : Fin L × Fin L) (a : Fin ndL) := ob wwL (posxL i.2) (Y i) (orbL (i.2 % 4) a) 0 0
def R (i : Fin L × Fin L) := Sqr wwL (posxL i.2) (Y i)

lemma above (i j : Fin L × Fin L) {y} (e1 : tyL y 0 = i.2 % 4) (e2 : (tyL y 0 + tyL y 1) % 4 = j.2 % 4) (l : y < ntyL)
    (e3 : dlL (tyL y 2) = posxL i.2 - posxL j.2) (e4 : dlL (tyL y 3) = Y i - Y j) :
    Above (φ i) (φ j) (R i) (R j) fun p q => M4L y (pr q.1 q.2) (pr p.1 p.2) := by
  have r := F.totL.2.2 y l
  --> r : (|dlL (tyL y 2)| + 2 * wwL) ^ 2 + (|dlL (tyL y 3)| + 2 * wwL) ^ 2 < 320
  rw [e3, e4] at r
  --> r : (|posxL ↑i.2 - posxL ↑j.2| + 2 * wwL) ^ 2 + (|Y i - Y j| + 2 * wwL) ^ 2 < 320
  obtain ⟨K, s, b⟩ := pot_sep F (w0 F) F.geoL.2.2.2.2.2.1 r
  --> K : Space → Space → ℝ
  --> b : ∀ x ∈ Sqr wwL (posxL ↑i.2) (Y i), ∀ y ∈ Sqr wwL (posxL ↑j.2) (Y j), vv (sd x y) ≤ K x y
  rw [← e3, ← e4] at s
  refine ⟨K, s.map 435 (fun m => (px m, py m)) (fun p : Fin ndL × Fin ndL => denL (tyL y 0) (pr p.1 p.2))
    (fun p => denL ((tyL y 0 + tyL y 1) % 4) (pr p.1 p.2)) (fun p x => ?_) fun p x => ?_, b⟩
  --> p : Fin ndL × Fin ndL;  x : Space
  --> ⊢ φ i p.1 x * φ i p.2 x = ∑ m ∈ range 435, denL (tyL y 0) (pr ↑p.1 ↑p.2) m * (fun u v i y => 1 / wwL * wm i.1 (1 / wwL * (y.ofLp 0 - u)) * (1 / wwL * wm i.2 (1 / wwL * (y.ofLp 1 - v)))) (posxL ↑i.2) (Y i) (px m, py m) x
  · rw [e1]; /-> ⊢ φ i p.1 x * φ i p.2 x = ∑ m ∈ range 435, denL (↑i.2 % 4) (pr ↑p.1 ↑p.2) m * … -/ exact (sym F (fun a => ob wwL _ _ (orbL _ a) 0 0 x) p.1 p.2).symm.trans (ob_mul F ..)
  --> p : Fin ndL × Fin ndL;  x : Space
  --> ⊢ φ j p.1 x * φ j p.2 x = ∑ m ∈ range 435, denL ((tyL y 0 + tyL y 1) % 4) (pr ↑p.1 ↑p.2) m * (fun u v i y => 1 / wwL * wm i.1 (1 / wwL * (y.ofLp 0 - u)) * (1 / wwL * wm i.2 (1 / wwL * (y.ofLp 1 - v)))) (posxL ↑j.2) (Y j) (px m, py m) x
  · rw [e2]; /-> ⊢ φ j p.1 x * φ j p.2 x = ∑ m ∈ range 435, denL (↑j.2 % 4) (pr ↑p.1 ↑p.2) m * … -/ exact (sym F (fun a => ob wwL _ _ (orbL _ a) 0 0 x) p.1 p.2).symm.trans (ob_mul F ..)

lemma back (i j : Fin L × Fin L) (o : i.1.1 < j.1 ∨ i.1.1 = j.1 ∧ i.2.1 ≤ j.2) : band bondL j i = 0 := by
  unfold band bondL; split_ifs with a b c <;> try rfl
  --> a : ↑j.1 ≤ ↑i.1 + 0 ∧ ↑i.1 + 0 - ↑j.1 < 2;  b : ↑j.2 ≤ ↑i.2 + 20 ∧ ↑i.2 + 20 - ↑j.2 < 41
  --> c : tidL (↑i.1 + 0 - ↑j.1) (↑j.2 % 4) (↑i.2 + 20 - ↑j.2) < ntyL
  --> ⊢ valL (tidL (↑i.1 + 0 - ↑j.1) (↑j.2 % 4) (↑i.2 + 20 - ↑j.2)) = 0
  have := F.tidL _ a.2 (j.2 % 4) (by omega) _ b.2
  rw [if_pos c] at this; have := this.2.2.2.2.2; omega

lemma ach (eL : L = 4 * 250000) : Ach (Fin L × Fin L) (Rect (-2) (250002 * laL + 2) (-2) (1000001 * lhL - 2)) (EUL * L ^ 2) := by
  obtain ⟨ρ, st, cr, wi⟩ := (ch F).stack L (L := L) (by omega) (fun m a b => rdmL (m % 4) a b) fun m O => by
    --> m : ℕ;  O : Fin ndL → Fin ndL → ℝ
    --> ⊢ Matrix.trace (Tr (A m) O (σ m)) = ∑ a, ∑ b, rdmL (m % 4) ↑a ↑b * O a b
    simp only [Tr, Matrix.trace_sum, Matrix.trace_smul]; congrm ∑ a, ∑ b, ?_
    --> a b : Fin ndL  ⊢ O a b • (Matrix.transpose (A m a) * σ m * A m b).trace = rdmL (m % 4) ↑a ↑b * O a b
    rw [mul_comm (rdmL _ _ _)]; /-> ⊢ O a b • (Matrix.transpose (A m a) * σ m * A m b).trace = O a b * rdmL (m % 4) ↑a ↑b -/ simp [Matrix.trace, Matrix.mul_apply, rdmL, sum_range, A, σ, Matrix.diagonal_apply]
  --> ρ : (Fin L × Fin L → Fin ndL) → (Fin L × Fin L → Fin ndL) → ℝ
  --> st : St ρ (fun i => S ↑i.2) fun i a b => rdmL (↑i.2 % 4) ↑a ↑b
  --> cr : ∀ (i j : Fin L × Fin L), i.1 ≠ j.1 → ∀ (a b : Fin ndL → Fin ndL → ℝ), EV ρ (Function.update (Function.update (fun i => S ↑i.2) i a) j b) = EV ρ (Function.update (fun i => S ↑i.2) i a) * EV ρ (Function.update (fun i => S ↑i.2) j b)
  --> wi : ∀ (i j : Fin L × Fin L) (k : ℕ), i.1 = j.1 → ↑j.2 = ↑i.2 + (k + 1) → ∀ (n : ℕ) (a b : ℕ → Fin ndL → Fin ndL → ℝ), (PD2 fun p q => ∑ r ∈ range n, a r p.1 p.2 * b r q.1 q.2) → (E2 ρ (fun i => S ↑i.2) i j fun p q => ∑ r ∈ range n, a r p.1 p.2 * b r q.1 q.2) ≤ 1.00001 * ∑ r ∈ range n, Matrix.trace (Tr (A (↑i.2 + (k + 1))) (b r) (Opn A S σ (↑i.2) (a r) k))
  obtain ⟨w1, w2, a3, h0, gy, -⟩ := F.geoL
  --> w1 : 1 < wwL;  w2 : wwL < 2;  a3 : 3 < laL;  h0 : 0 < lhL
  --> gy : ∀ t < 4, 0 ≤ geoL t ∧ geoL t + 7 < 2 * lhL
  replace gy (m : ℕ) := gy (m % 4) (by omega)
  --> gy : ∀ (m : ℕ), 0 ≤ geoL (m % 4) ∧ geoL (m % 4) + 7 < 2 * lhL
  have px (m : ℕ) : posxL m = laL / 2 * (2 * (m / 4) + m % 4 : ℕ) := by rw [posxL, Nat.cast_add, Nat.cast_mul]; /-> ⊢ laL * (↑(m / 4) + ↑(m % 4) / 2) = laL / 2 * (↑2 * ↑(m / 4) + ↑(m % 4)) -/ ring
  have G (i j : Fin L × Fin L) (o : i.1.1 < j.1 ∨ i.1.1 = j.1 ∧ i.2.1 < j.2) :
      ∃ V, Above (φ i) (φ j) (R i) (R j) V ∧ E2 ρ (fun i => S i.2) i j V ≤ band bondL i j + band bondL j i := by
    have ne : i ≠ j := by rintro rfl; omega
    have far (h : 3 + 2 * wwL < |posxL i.2 - posxL j.2| ∨ 3 + 2 * wwL < |Y i - Y j|) :
        ∃ V, Above (φ i) (φ j) (R i) (R j) V ∧ E2 ρ (fun i => S i.2) i j V ≤ 0 := by
      have d {x y u v : ℝ} (a : |x - u| < wwL) (b : |y - v| < wwL) (h : 3 + 2 * wwL < |u - v|) : 9 ≤ (x - y) ^ 2 := by
        have : 3 ≤ |x - y| := le_abs.2 ((lt_abs.1 h).imp (fun _ => by linarith [abs_lt.1 a, abs_lt.1 b]) fun _ => by linarith [abs_lt.1 a, abs_lt.1 b])
        grw [← sq_abs, ← this]; norm_num
      exact ⟨_, ⟨_, .zero, fun x a y b => vv_neg (h.elim (fun h => le_add_of_le_of_nonneg (d a.1 b.1 h) (sq_nonneg _))
        fun h => le_add_of_nonneg_of_le (sq_nonneg _) (d a.2 b.2 h))⟩, by simp [E2]⟩
    rw [back F i j (by omega), add_zero, band]
    --> ⊢ ∃ V, Above (φ i) (φ j) (R i) (R j) V ∧ E2 ρ (fun i => S ↑i.2) i j V ≤ if ↑i.1 ≤ ↑j.1 + 0 ∧ ↑j.1 + 0 - ↑i.1 < 2 then if ↑i.2 ≤ ↑j.2 + 20 ∧ ↑j.2 + 20 - ↑i.2 < 41 then bondL (↑j.1 + 0 - ↑i.1) (↑i.2 % 4) (↑j.2 + 20 - ↑i.2) else 0 else 0
    split_ifs with c1 c2
    rotate_left
    --> c1 : ↑i.1 ≤ ↑j.1 + 0 ∧ ↑j.1 + 0 - ↑i.1 < 2;  c2 : ¬(↑i.2 ≤ ↑j.2 + 20 ∧ ↑j.2 + 20 - ↑i.2 < 41)
    --> ⊢ ∃ V, Above (φ i) (φ j) (R i) (R j) V ∧ E2 ρ (fun i => S ↑i.2) i j V ≤ 0
    · have d {m n} (h : m + 20 < n) : 3 + 2 * wwL < posxL n - posxL m := by
        have : ((2 * (m / 4) + m % 4 : ℕ) : ℝ) + 7 ≤ (2 * (n / 4) + n % 4 : ℕ) := by norm_cast; omega
        rw [px, px]; /-> ⊢ 3 + 2 * wwL < laL / 2 * ↑(2 * (n / 4) + n % 4) - laL / 2 * ↑(2 * (m / 4) + m % 4) -/ nlinarith only [this, a3, w2]
      refine far (.inl (lt_abs.2 ?_)); rw [neg_sub]; /-> ⊢ 3 + 2 * wwL < posxL ↑i.2 - posxL ↑j.2 ∨ 3 + 2 * wwL < posxL ↑j.2 - posxL ↑i.2 -/ exact Or.imp d d (by omega)
    --> c1 : ¬(↑i.1 ≤ ↑j.1 + 0 ∧ ↑j.1 + 0 - ↑i.1 < 2)
    --> ⊢ ∃ V, Above (φ i) (φ j) (R i) (R j) V ∧ E2 ρ (fun i => S ↑i.2) i j V ≤ 0
    · have : (i.1:ℝ) + 2 ≤ j.1 := by norm_cast; omega
      refine far (.inr (lt_abs.2 (.inr ?_))); unfold Y; /-> ⊢ 3 + 2 * wwL < -(geoL (↑i.2 % 4) + ↑↑i.1 * lhL - (geoL (↑j.2 % 4) + ↑↑j.1 * lhL)) -/ nlinarith only [this, w2, h0, (gy i.2).2, (gy j.2).1]
    --> c1 : ↑i.1 ≤ ↑j.1 + 0 ∧ ↑j.1 + 0 - ↑i.1 < 2;  c2 : ↑i.2 ≤ ↑j.2 + 20 ∧ ↑j.2 + 20 - ↑i.2 < 41
    --> ⊢ ∃ V, Above (φ i) (φ j) (R i) (R j) V ∧ E2 ρ (fun i => S ↑i.2) i j V ≤ …
    generalize es : j.1.1 + 0 - i.1 = s at *
    --> s : ℕ;  es : ↑j.1 + 0 - ↑i.1 = s;  c1 : ↑i.1 ≤ ↑j.1 + 0 ∧ s < 2
    --> ⊢ ∃ V, Above (φ i) (φ j) (R i) (R j) V ∧ E2 ρ (fun i => S ↑i.2) i j V ≤ bondL s (↑i.2 % 4) (↑j.2 + 20 - ↑i.2)
    generalize eD : j.2.1 + 20 - i.2 = D at *
    --> D : ℕ;  eD : ↑j.2 + 20 - ↑i.2 = D;  c2 : ↑i.2 ≤ ↑j.2 + 20 ∧ D < 41
    --> ⊢ ∃ V, Above (φ i) (φ j) (R i) (R j) V ∧ E2 ρ (fun i => S ↑i.2) i j V ≤ bondL s (↑i.2 % 4) D
    have f := F.tidL s c1.2 (i.2 % 4) (by omega) D c2.2
    --> f : if tidL s (↑i.2 % 4) D < ntyL then tyL (tidL s (↑i.2 % 4) D) 0 = ↑i.2 % 4 ∧ tyL (tidL s (↑i.2 % 4) D) 1 = D ∧ dlL (tyL (tidL s (↑i.2 % 4) D) 2) = dxL (↑i.2 % 4) D ∧ dlL (tyL (tidL s (↑i.2 % 4) D) 3) = dyL s (↑i.2 % 4) D ∧ tyL (tidL s (↑i.2 % 4) D) 4 = s ∧ (s = 1 ∨ 20 < D) else s = 0 ∧ D ≤ 20 ∨ 3 + 2 * wwL < |dxL (↑i.2 % 4) D| ∨ 3 + 2 * wwL < |dyL s (↑i.2 % 4) D|
    have eu : (i.2 % 4 + D) % 4 = j.2 % 4 := by omega
    have ex : dxL (i.2 % 4) D = posxL i.2 - posxL j.2 := by
      simp only [dxL, px, ← mul_sub]; congr 1; rw [sub_eq_sub_iff_add_eq_add]; norm_cast; omega
    have ey : dyL s (i.2 % 4) D = Y i - Y j := by rw [dyL, Y, Y, eu, show j.1.1 = i.1 + s by omega]; push_cast; /-> ⊢ geoL (↑i.2 % 4) - geoL (↑j.2 % 4) - ↑s * lhL = geoL (↑i.2 % 4) + ↑↑i.1 * lhL - (geoL (↑j.2 % 4) + (↑↑i.1 + ↑s) * lhL) -/ ring
    rw [ex, ey] at f; rw [bondL]
    --> f : if tidL s (↑i.2 % 4) D < ntyL then … ∧ tyL (tidL s (↑i.2 % 4) D) 1 = D ∧ dlL (tyL (tidL s (↑i.2 % 4) D) 2) = posxL ↑i.2 - posxL ↑j.2 ∧ dlL (tyL (tidL s (↑i.2 % 4) D) 3) = Y i - Y j ∧ … else s = 0 ∧ D ≤ 20 ∨ 3 + 2 * wwL < |posxL ↑i.2 - posxL ↑j.2| ∨ 3 + 2 * wwL < |Y i - Y j|
    --> ⊢ ∃ V, Above (φ i) (φ j) (R i) (R j) V ∧ E2 ρ (fun i => S ↑i.2) i j V ≤ if tidL s (↑i.2 % 4) D < ntyL then valL (tidL s (↑i.2 % 4) D) else 0
    generalize tidL s (i.2 % 4) D = y at *
    --> y : ℕ
    --> f : if y < ntyL then tyL y 0 = ↑i.2 % 4 ∧ tyL y 1 = D ∧ dlL (tyL y 2) = posxL ↑i.2 - posxL ↑j.2 ∧ dlL (tyL y 3) = Y i - Y j ∧ tyL y 4 = s ∧ (s = 1 ∨ 20 < D) else …
    --> ⊢ ∃ V, Above (φ i) (φ j) (R i) (R j) V ∧ E2 ρ (fun i => S ↑i.2) i j V ≤ if y < ntyL then valL y else 0
    split_ifs at f ⊢ with l
    swap; /-> l : ¬y < ntyL;  f : s = 0 ∧ D ≤ 20 ∨ 3 + 2 * wwL < |posxL ↑i.2 - posxL ↑j.2| ∨ 3 + 2 * wwL < |Y i - Y j|  ⊢ ∃ V, Above (φ i) (φ j) (R i) (R j) V ∧ E2 ρ (fun i => S ↑i.2) i j V ≤ 0 -/ exact far (f.resolve_left (by omega))
    --> l : y < ntyL
    --> f : tyL y 0 = ↑i.2 % 4 ∧ tyL y 1 = D ∧ dlL (tyL y 2) = posxL ↑i.2 - posxL ↑j.2 ∧ dlL (tyL y 3) = Y i - Y j ∧ tyL y 4 = s ∧ (s = 1 ∨ 20 < D)
    --> ⊢ ∃ V, Above (φ i) (φ j) (R i) (R j) V ∧ E2 ρ (fun i => S ↑i.2) i j V ≤ valL y
    obtain ⟨f0, f1, f2, f3, f4, f5⟩ := f
    --> f0 : tyL y 0 = ↑i.2 % 4;  f1 : tyL y 1 = D;  f2 : dlL (tyL y 2) = posxL ↑i.2 - posxL ↑j.2
    --> f3 : dlL (tyL y 3) = Y i - Y j;  f4 : tyL y 4 = s;  f5 : s = 1 ∨ 20 < D
    refine ⟨_, above F i j f0 (by rw [f0, f1, eu]) l f2 f3, st.shift ne ?_⟩
    trans E2 ρ (fun i => S i.2) i j fun p q => VSL y (pr p.1 p.2) (pr q.1 q.2)
    --> ⊢ (E2 ρ (fun i => S ↑i.2) i j fun p q => M4L y (pr ↑q.1 ↑q.2) (pr ↑p.1 ↑p.2) + shiftL y * (S (↑i.2) p.1 p.2 * S (↑j.2) q.1 q.2)) ≤ E2 ρ (fun i => S ↑i.2) i j fun p q => VSL y (pr ↑p.1 ↑p.2) (pr ↑q.1 ↑q.2)
    · simp only [VSL, f0, f1, eu]; /-> ⊢ … ≤ E2 ρ (fun i => S ↑i.2) i j fun p q => M4L y (pr ↑q.1 ↑q.2) (pr ↑p.1 ↑p.2) + shiftL y * (oneL 0 0 (↑i.2 % 4) (pr ↑p.1 ↑p.2) * oneL 0 0 (↑j.2 % 4) (pr ↑q.1 ↑q.2)) -/ rfl
    have r := F.resL y l
    --> r : if tyL y 4 = 1 then psd (ndL * ndL) fun i j => flatL y 0 i j else if tyL y 5 = 0 then (psd (ndL * ndL) fun i j => flatL y 1 i j) ∧ ∀ s < 2, psd ndL fun a b => opL y 0 s (pr a b) else (psd (ndL * ndL) fun i j => flatL y 2 i j) ∧ (psd (ndL * ndL) fun i j => flatL y 3 i j) ∧ tyL y 1 < 29
    --> ⊢ (long)
    simp only [f0, f1, f4, eu] at r ⊢
    --> r : if s = 1 then … else if tyL y 5 = 0 then … else … ∧ … ∧ D < 29  ⊢ (long)
    split_ifs at r ⊢ with s1 r0
    --> s1 : s = 1;  r : psd (ndL * ndL) fun i j => flatL y 0 i j
    --> ⊢ (E2 ρ (fun i => S ↑i.2) i j fun p q => VSL y (pr ↑p.1 ↑p.2) (pr ↑q.1 ↑q.2)) ≤ 1.00001 * (1.00001 * ∑ x ∈ range ndL, ∑ x_1 ∈ range ndL, rdmL (↑i.2 % 4) x x_1 * ∑ x_2 ∈ range ndL, ∑ x_3 ∈ range ndL, rdmL (↑j.2 % 4) x_2 x_3 * VSL y (pr x x_1) (pr x_2 x_3))
    · simp only [sum_range]; /-> ⊢ … ≤ 1.00001 * (1.00001 * ∑ i_1, ∑ i_2, rdmL (↑i.2 % 4) ↑i_1 ↑i_2 * ∑ i, ∑ i_3, rdmL (↑j.2 % 4) ↑i ↑i_3 * VSL y (pr ↑i_1 ↑i_2) (pr ↑i ↑i_3)) -/ exact st.cross ne (cr i j (by omega)) (psd_pd2 (VSL y) r) (fun a b _ => by simp only [pr_comm a b]) fun a b _ => by simp only [pr_comm a b]
    --> s1 : ¬s = 1;  r0 : tyL y 5 = 0
    --> r : (psd (ndL * ndL) fun i j => flatL y 1 i j) ∧ ∀ s < 2, psd ndL fun a b => opL y 0 s (pr a b)
    --> ⊢ (E2 ρ (fun i => S ↑i.2) i j fun p q => VSL y (pr ↑p.1 ↑p.2) (pr ↑q.1 ↑q.2)) ≤ 1.00001 * ∑ x ∈ range ndL, ∑ x_1 ∈ range ndL, rdmL (↑i.2 % 4) x x_1 * opL y 0 0 (pr x x_1) + 1.00001 * ∑ x ∈ range ndL, ∑ x_1 ∈ range ndL, rdmL (↑j.2 % 4) x x_1 * opL y 0 1 (pr x x_1)
    · refine le_of_le_of_eq (st.far ne (psd_pd (r.2 0 (by simp))) (psd_pd (r.2 1 (by simp))) ?_) (by simp only [sum_range])
      --> ⊢ PD2 fun p q => opL y 0 0 (pr ↑p.1 ↑p.2) * S (↑j.2) q.1 q.2 + S (↑i.2) p.1 p.2 * opL y 0 1 (pr ↑q.1 ↑q.2) - VSL y (pr ↑p.1 ↑p.2) (pr ↑q.1 ↑q.2)
      simpa only [resL, f0, f1, eu, S, SSL, one_ne_zero, if_true, if_false] using psd_pd2 (resL y 1) r.1
    --> s1 : ¬s = 1;  r0 : ¬tyL y 5 = 0
    --> r : (psd (ndL * ndL) fun i j => flatL y 2 i j) ∧ (psd (ndL * ndL) fun i j => flatL y 3 i j) ∧ D < 29
    --> ⊢ (E2 ρ (fun i => S ↑i.2) i j fun p q => VSL y (pr ↑p.1 ↑p.2) (pr ↑q.1 ↑q.2)) ≤ 1.00001 * ∑ r ∈ range (tyL y 5), winsL y r
    · refine (E2_le st.p st.s (W := fun p q : Fin ndL × Fin ndL => LRL y (pr p.1 p.2) (pr q.1 q.2)) (psd_pd2 (resL y 3) r.2.1)).trans
        ((wi i j (D - 21) (by omega) (by omega) (tyL y 5) (fun r a b => opL y r 0 (pr a b)) (fun r a b => opL y r 1 (pr a b)) (psd_pd2 (LRL y) r.1)).trans_eq
        (congrArg _ (sum_congr rfl fun q m => ?_)))
      --> q : ℕ;  m : q ∈ range (tyL y 5)
      --> ⊢ Matrix.trace (Tr (A (↑i.2 + (D - 21 + 1))) (fun a b => opL y q 1 (pr ↑a ↑b)) (Opn A S σ (↑i.2) (fun a b => opL y q 0 (pr ↑a ↑b)) (D - 21))) = winsL y q
      rw [win_eq _ _ _ (by omega), winsL, if_pos (mem_range.1 m), f0, f1, show D - 21 + 1 = D - 20 by omega]
  refine ach_orb (φ := φ) (R := R) (S := fun i => S i.2) (T := fun i a b => TTL (i.2 % 4) a b) (fun i a => ob_h1 ..) (fun i a x => ob_su (w0 F)) (Rect_cpt ..)
    (fun i a b => one_hi F ..) (fun i a b => ?_) st.p st.n (band bondL) (fun i x m => ?_) (fun i j ne => Or.imp (G i j) (G j i) ?_) ?_
  --> i : Fin L × Fin L;  a b : Fin ndL
  --> ⊢ HI (fun x => ∑ k, 1 / wwL * ob wwL (posxL ↑i.2) (Y i) (orbL (↑i.2 % 4) ↑a) (1 - ↑k) (↑k) x * (1 / wwL * ob wwL (posxL ↑i.2) (Y i) (orbL (↑i.2 % 4) ↑b) (1 - ↑k) (↑k) x)) (TTL (↑i.2 % 4) ↑a ↑b)
  · exact (((one_hi F (i.2 % 4) (posxL i.2) (Y i) 1 0 a b).cm ((1 / wwL) ^ 2)).add ((one_hi F (i.2 % 4) (posxL i.2) (Y i) 0 1 a b).cm ((1 / wwL) ^ 2))).congr
      (fun x => by simp; ring) rfl
  --> i : Fin L × Fin L;  x : Space;  m : x ∈ R i
  --> ⊢ x ∈ Rect (-2) (250002 * laL + 2) (-2) (1000001 * lhL - 2)
  · obtain ⟨a, b⟩ := abs_lt.1 m.1; obtain ⟨c, d⟩ := abs_lt.1 m.2
    --> a : -wwL < x.ofLp 0 - posxL ↑i.2;  b : x.ofLp 0 - posxL ↑i.2 < wwL;  c : -wwL < x.ofLp 1 - Y i
    --> d : x.ofLp 1 - Y i < wwL
    have u : ((2 * (i.2 / 4) + i.2 % 4 : ℕ) : ℝ) ≤ 500004 := by norm_cast; omega
    have v : (i.1:ℝ) ≤ 999999 := by norm_cast; omega
    rw [px] at a b; rw [Y] at c d
    --> a : -wwL < x.ofLp 0 - laL / 2 * ↑(2 * (↑i.2 / 4) + ↑i.2 % 4)
    --> b : x.ofLp 0 - laL / 2 * ↑(2 * (↑i.2 / 4) + ↑i.2 % 4) < wwL
    --> c : -wwL < x.ofLp 1 - (geoL (↑i.2 % 4) + ↑↑i.1 * lhL)
    --> d : x.ofLp 1 - (geoL (↑i.2 % 4) + ↑↑i.1 * lhL) < wwL
    exact ⟨⟨by nlinarith only [a, w2, a3, (2 * (i.2.1 / 4) + i.2 % 4).cast_nonneg (α := ℝ)], by nlinarith only [b, u, w2, a3]⟩,
      by nlinarith only [c, w2, h0, (gy i.2).1, i.1.1.cast_nonneg (α := ℝ)], by nlinarith only [d, w2, h0, (gy i.2).2, v]⟩
  --> i j : Fin L × Fin L;  ne : i ≠ j
  --> ⊢ (↑i.1 < ↑j.1 ∨ ↑i.1 = ↑j.1 ∧ ↑i.2 < ↑j.2) ∨ ↑j.1 < ↑i.1 ∨ ↑j.1 = ↑i.1 ∧ ↑j.2 < ↑i.2
  · simp only [Ne, Prod.ext_iff] at ne; omega
  --> ⊢ ∑ i, (6.0596 * EV ρ (Function.update (fun i => S ↑i.2) i fun a b => TTL (↑i.2 % 4) ↑a ↑b) + ∑ j ∈ {i}ᶜ, band bondL i j) ≤ EUL * ↑L ^ 2
  refine le_trans (sum_le_sum fun i _ => ?_) ((band_tot eL bondL _ F.totL.1).trans (mul_le_mul_of_nonneg_right F.totL.2.1.le (sq_nonneg _)))
  --> i : Fin L × Fin L;  x✝ : i ∈ univ
  --> ⊢ … + ∑ j ∈ {i}ᶜ, band bondL i j ≤ 6.0596 * (1.00001 * ∑ a ∈ range ndL, ∑ b ∈ range ndL, rdmL (↑i.2 % 4) a b * TTL (↑i.2 % 4) a b) + ∑ j, band bondL i j
  rw [sum_split i, back F i i (by simp), zero_add]
  --> ⊢ … ≤ … + ∑ j ∈ {i}ᶜ, band bondL i j
  grw [st.one i _ (.of (fun a b => by simp only [TTL, pr_comm a b]) (psd_fin (F.mpsL (i.2 % 4) (by omega)).2.2.2.2.2))]
  --> ⊢ 6.0596 * (1.00001 * ∑ a, ∑ b, rdmL (↑i.2 % 4) ↑a ↑b * TTL (↑i.2 % 4) ↑a ↑b) + ∑ j ∈ {i}ᶜ, band bondL i j ≤ …
  simp only [sum_range]; /-> ⊢ … ≤ 6.0596 * (1.00001 * ∑ a, ∑ b, rdmL (↑i.2 % 4) ↑a ↑b * TTL (↑i.2 % 4) ↑a ↑b) + ∑ j ∈ {i}ᶜ, band bondL i j -/ rfl

lemma cl : Cl (v0 * (1 - tauL)) EUL := by
  obtain ⟨L, eL⟩ : ∃ L, L = 4 * 250000 := ⟨_, rfl⟩
  obtain ⟨-, -, a3, h0, gy, -, ar⟩ := F.geoL
  --> a3 : 3 < laL;  h0 : 0 < lhL;  gy : ∀ t < 4, 0 ≤ geoL t ∧ geoL t + 7 < 2 * lhL
  --> ar : 250005 * laL * (1000002 * lhL) < 6.48 * √3 * (1 - tauL) * 1000000000000
  have gy := gy 0 (by simp)
  --> gy : 0 ≤ geoL 0 ∧ geoL 0 + 7 < 2 * lhL
  refine AR.cl (((ach F eL).shift 2 2).fin.mono ?_ (by simp [pow_two])) (by linarith) (by linarith) (ar.le.trans_eq ?_)
  --> ⊢ Rect (-2 + 2) (250002 * laL + 2 + 2) (-2 + 2) (1000001 * lhL - 2 + 2) ⊆ Rect 0 (250005 * laL - 3) 0 (1000002 * lhL - 3)
  · rintro y ⟨⟨_, _⟩, _, _⟩; /-> y : Space;  left✝¹ : -2 + 2 ≤ y.ofLp 0;  right✝¹ : y.ofLp 0 ≤ 250002 * laL + 2 + 2;  left✝ : -2 + 2 ≤ y.ofLp 1;  right✝ : y.ofLp 1 ≤ 1000001 * lhL - 2 + 2  ⊢ y ∈ Rect 0 (250005 * laL - 3) 0 (1000002 * lhL - 3) -/ refine ⟨⟨?_, ?_⟩, ?_, ?_⟩ <;> linarith
  --> ⊢ 6.48 * √3 * (1 - tauL) * 1000000000000 = v0 * (1 - tauL) * ↑(Fintype.card (Fin L × Fin L))
  · rw [Fintype.card_prod, Fintype.card_fin, eL]; /-> ⊢ 6.48 * √3 * (1 - tauL) * 1000000000000 = v0 * (1 - tauL) * ↑(4 * 250000 * (4 * 250000)) -/ norm_num [v0]
end TrialL

end

open Numerics in
theorem main : Facts → Claim (1.5511) ∧ ¬Claim (3.9009) := fun F => by
  --> ⊢ Claim 1.5511 ∧ ¬Claim 3.9009
  obtain ⟨a, b, c, d⟩ := F.fin
  --> a : ↑(goal 0) / 10000 < boundL;  b : sgL = 1;  c : -(↑(goal 1) / 10000) < boundU;  d : sgU = -1
  obtain ⟨-, -, -, l0, l1, -⟩ := F.kinL
  --> l0 : 0 < tauL;  l1 : tauL < 0.25
  obtain ⟨-, -, -, u0, u1, -⟩ := F.kinU
  --> u0 : 0 < tauU;  u1 : tauU < 0.25
  exact both_sides (vk_ok F) (ag_ok F) ⟨l0, l1.trans (by norm_num), TrialL.cl F, b ▸ CertL.certified F⟩
    ⟨u0, u1.trans (by norm_num), TrialU.cl F, d ▸ CertU.certified F⟩
    (lt_of_eq_of_lt (by norm_num [goal]) a) (lt_of_eq_of_lt (by norm_num [goal]) c)
```
